# Unrestricted Hartree-Fock energy of LiMgHF: bounds proved in Lean

## Problem

I want rigorous lower and upper bounds on the unrestricted Hartree-Fock energy of a model transition state for passing a hydrogen atom from HF to LiMg, in hartree. I mean the global infimum over 13 spin-up and 12 spin-down real orbitals, orthonormal within each spin, with no spatial symmetry imposed. The model is nonrelativistic, with no basis set. The nuclei are fixed points, and the energy includes their repulsion. The Lean file below gives their positions in bohr.

## Result

The exact value is between -311.2476 and -307.0671. The bounds differ by 1.3% of the size of the lower one.

## The claim in Lean 4

```lean
import Mathlib

open MeasureTheory

abbrev Space := EuclideanSpace ℝ (Fin 3)

/-- `N` quantum particles: their masses, their potential energy, and a condition on their wave function. -/
structure Particles (N : ℕ) where
  mass : Fin N → ℝ
  potential : (Fin N → Space) → ℝ
  Allowed : ((Fin N → Space) → ℝ) → Prop

def Particles.IsState {N : ℕ} (S : Particles N) (ψ : (Fin N → Space) → ℝ) : Prop :=
  ContDiff ℝ (⊤ : ℕ∞) ψ ∧ HasCompactSupport ψ ∧ S.Allowed ψ ∧ ∫ x, ψ x ^ 2 = 1

noncomputable def kinetic {N : ℕ} (mass : Fin N → ℝ) (ψ : (Fin N → Space) → ℝ)
    (x : Fin N → Space) : ℝ :=
  ∑ i, ∑ k, fderiv ℝ ψ x (Pi.single i (EuclideanSpace.single k 1)) ^ 2 / (2 * mass i)

noncomputable def Particles.energy {N : ℕ} (S : Particles N) (ψ : (Fin N → Space) → ℝ) : ℝ :=
  ∫ x, (kinetic S.mass ψ x + S.potential x * ψ x ^ 2)

noncomputable def Particles.groundEnergy {N : ℕ} (S : Particles N) : ℝ :=
  sInf (S.energy '' {ψ | S.IsState ψ})

/-- The Pauli principle for electrons, of which the first `up` have spin up and the rest spin down. -/
def Pauli {N : ℕ} (up : ℕ) (ψ : (Fin N → Space) → ℝ) : Prop :=
  ∀ i j : Fin N, i ≠ j → (i.val < up ↔ j.val < up) → ∀ x, ψ (x ∘ Equiv.swap i j) = -ψ x

/-- The Coulomb energy of electrons at `x`, among nuclei given as (charge, position). -/
noncomputable def coulomb {N : ℕ} (nuclei : List (ℝ × Space)) (x : Fin N → Space) : ℝ :=
  ∑ i, ((∑ j ∈ Finset.Iio i, 1 / ‖x i - x j‖) - (nuclei.map fun n => n.1 / ‖x i - n.2‖).sum)

/-- The Coulomb repulsion of the nuclei, with each pair counted once. -/
noncomputable def nuclearRepulsion : List (ℝ × Space) → ℝ
  | [] => 0
  | n :: rest => (rest.map fun m => n.1 * m.1 / ‖n.2 - m.2‖).sum + nuclearRepulsion rest

/-- `N` electrons, `up` of them with spin up, among fixed nuclei. -/
noncomputable def molecule (N up : ℕ) (nuclei : List (ℝ × Space)) : Particles N where
  mass _ := 1
  potential x := coulomb nuclei x + nuclearRepulsion nuclei
  Allowed := Pauli up

/-- The same particles, with a further condition on their wave function. -/
def Particles.restrict {N : ℕ} (S : Particles N) (P : ((Fin N → Space) → ℝ) → Prop) : Particles N :=
  { S with Allowed := fun ψ => S.Allowed ψ ∧ P ψ }

/-- The same particles, with `V` added to their potential energy. -/
def Particles.perturb {N : ℕ} (S : Particles N) (V : (Fin N → Space) → ℝ) : Particles N :=
  { S with potential := fun x => S.potential x + V x }

/-- The energy levels, by the min-max principle. They are counted from 0, with multiplicity. -/
noncomputable def Particles.level {N : ℕ} (S : Particles N) (k : ℕ) : ℝ :=
  sInf {E | ∃ ψ : Fin (k + 1) → (Fin N → Space) → ℝ, ∀ c : Fin (k + 1) → ℝ, ∑ a, c a ^ 2 = 1 →
    S.IsState (∑ a, c a • ψ a) ∧ S.energy (∑ a, c a • ψ a) ≤ E}

noncomputable def mean {N : ℕ} (f ψ : (Fin N → Space) → ℝ) : ℝ :=
  ∫ x, f x * ψ x ^ 2

/-- The value of `A` in the ground state, or its least value if there are several: the lower limit of
`A ψ` as the energy of `ψ` tends to the lowest. -/
noncomputable def Particles.groundValue {N : ℕ} (S : Particles N) (A : ((Fin N → Space) → ℝ) → ℝ) : ℝ :=
  sSup {a | ∃ ε > 0, ∀ ψ, S.IsState ψ → S.energy ψ ≤ S.groundEnergy + ε → a ≤ A ψ}

noncomputable def gradientEnergy (φ : Space → ℝ) : ℝ :=
  ∫ r, ∑ k, fderiv ℝ φ r (EuclideanSpace.single k 1) ^ 2 / 2

noncomputable def selfRepulsion (ρ : Space → ℝ) : ℝ :=
  (∫ r, ∫ r', ρ r * ρ r' / ‖r - r'‖) / 2

/-- The classical Coulomb energy of the nuclei and of electrons with the density `ρ`. -/
noncomputable def electrostatic (nuclei : List (ℝ × Space)) (ρ : Space → ℝ) : ℝ :=
  nuclearRepulsion nuclei + selfRepulsion ρ - ∫ r, (nuclei.map fun n => n.1 / ‖r - n.2‖).sum * ρ r

def AreOrbitals {n : ℕ} (φ : Fin n → Space → ℝ) : Prop :=
  (∀ i, ContDiff ℝ (⊤ : ℕ∞) (φ i) ∧ HasCompactSupport (φ i)) ∧
    ∀ i j, ∫ r, φ i r * φ j r = if i = j then 1 else 0

/-- The kinetic and exchange energy of the electrons of one spin. -/
noncomputable def oneSpin {n : ℕ} (φ : Fin n → Space → ℝ) : ℝ :=
  (∑ i, gradientEnergy (φ i)) - ∑ i, ∑ j, selfRepulsion (φ i * φ j)

/-- The energy of the Slater determinant with the spin-up orbitals `α` and the spin-down orbitals `β`. -/
noncomputable def hartreeFock {n m : ℕ} (nuclei : List (ℝ × Space)) (α : Fin n → Space → ℝ)
    (β : Fin m → Space → ℝ) : ℝ :=
  oneSpin α + oneSpin β + electrostatic nuclei fun r => (∑ i, α i r ^ 2) + ∑ i, β i r ^ 2

noncomputable def nuclei : List (ℝ × Space) :=
  [(9, !₂[0, 0, -4.49]), (1, !₂[0, 0, -2.31]), (3, !₂[0, 0, 7.03]),
   (12, !₂[0, 0, 1.802])]

noncomputable def quantity : ℝ :=
  sInf {E | ∃ (α : Fin 13 → Space → ℝ) (β : Fin 12 → Space → ℝ),
    AreOrbitals α ∧ AreOrbitals β ∧ E = hartreeFock nuclei α β}

def Claim (bound : ℝ) : Prop :=
  bound ≤ quantity
```

## Numerical facts

These assertions were checked in ball arithmetic. The proof assumes them, as the proposition `Facts` about exact real numbers, with their definitions in the namespace `Numerics`. A body of `...` stands for an array in the certificate.

```python
# Left out here: 93 repetitive lines, which define qm_gauss_derivative, qm_gauss_coefficient, qm_boys_down, qm_hermite_coulomb, qm_expansion, qm_product, qm_overlap, qm_slopes, qm_triple, qm_cell, qm_below_gaussian, qm_below_shell and more.

def mz(p: Real, u: Real) -> Real:
    return sqrt(pi / p) ** 3 * exp(u * u / p)

def ovl(m: Nat, p: Real, u: Real) -> Real:
    return exp(u * u / p) / (p ** (m + 1) * sqrt(p))

def ovc(m: Nat) -> Real:
    return sqrt(pi) ** 3 * factorial(m) / dg(m)

@table(16, 8, 8)
def wcf(i: Nat, j: Nat, k: Nat) -> Real:
    return choose(i, k) * choose(j, k) * factorial(k) * factorial(i + j - k)

def wick(i: Nat, j: Nat, b: Real, d: Real) -> Real:
    return sum(wcf(i, j, k) * b ** (i + j - 2 * k) / d ** k for k in range(min(i, j) + 1))

def angf(m: Nat, n: Nat, c: Real, d: Real) -> Real:
    b = c / d
    w = wcf(m + n, 0, 0) * b ** (m + n)
    return w if m * n == 0 else 0.5 * (w + wick(m, n, b, d))

def two(m: Nat, n: Nat, p: Real, u: Real, q: Real, v: Real, c: Real) -> Real:
    pc = p + c
    qc = q + c
    d = pc * q + c * p
    e = exp((u * (u * qc + c * v) + v * (v * pc + c * u)) / d) / (d * sqrt(d))
    return e if m + n == 0 else e * angf(m, n, c, d)

def ni(i: Nat) -> Nat: ...
def nr(i: Nat) -> Real: ...
@table(40)
def pr(i: Nat) -> Real:
    return pos(nr(i))
def mn(i: Nat) -> Nat: ...
def mc(i: Nat, j: Nat) -> Real: ...
def mt0(i: Nat, j: Nat) -> Real: ...
def mt(i: Nat, j: Nat) -> Real:
    return abs(mt0(i, j))
def mesh(lo: Real, m: Nat, i: Nat) -> Real:
    return 0 if i == 0 or i == m else lo * 1.05 ** i
def hadc(a: Real, t: Real) -> Real:
    return 1 / sqrt(1 + 4 * t * a) ** 3
def hadt(a: Real, t: Real) -> Real:
    return t / (1 + 4 * t * a)
MK = ni(0)
NG = ni(1)
NGR = ni(2)
def gn(g: Nat) -> Nat: ...
def gm0(g: Nat) -> Nat: ...
def gm(g: Nat) -> Nat:
    return g if g < MK else gm0(g)
def ga0(g: Nat, i: Nat) -> Real: ...
def gz0(g: Nat, i: Nat) -> Real: ...
@table(MK + NGR, NG)
def ga(g: Nat, i: Nat) -> Real:
    return pos(ga0(g, i))
@table(MK + NGR, NG)
def gu(g: Nat, i: Nat) -> Real:
    return ga(g, i) * gz0(g, i)
@table(MK + NGR, NG)
def gw(g: Nat, i: Nat) -> Real:
    return exp(-gu(g, i) * gz0(g, i))
@table(MK + NGR, NG, NG)
def gS(g: Nat, i: Nat, j: Nat) -> Real:
    return ovc(gm(g)) * ovl(gm(g), ga(g, i) + ga(g, j), gu(g, i) + gu(g, j))
def gY0(g: Nat, i: Nat, j: Nat) -> Real: ...
@table(MK + NGR, NG, NG)
def gY(g: Nat, i: Nat, j: Nat) -> Real:
    return gY0(g, max(i, j), min(i, j)) * (gw(g, i) * gw(g, j))
def gM0(k: Nat, g: Nat, i: Nat, j: Nat) -> Real: ...
def gM(k: Nat, g: Nat, i: Nat, j: Nat) -> Real:
    return gM0(k, g, max(i, j), min(i, j)) * (gw(g, i) * gw(g, j))
def pick(k: Nat, w: Real, a: Real, u: Real, b: Real, v: Real, c: Real) -> Real:
    return w if k == 0 else a if k == 1 else u if k == 2 else b if k == 3 else v if k == 4 else c
def gmu0(g: Nat) -> Real: ...
def gmu(g: Nat) -> Real:
    return pos(gmu0(g))
def gJ(g: Nat) -> Nat:
    return mn(0) if g < MK else mn(6)
def gtau(g: Nat, j: Nat) -> Real:
    return pos(mt(6, j)) / gmu(g) ** 2
def gwc(g: Nat, j: Nat) -> Real:
    return abs(mc(0, j)) if g < MK else abs(mc(6, j)) / gmu(g) ** 2 / sqrt(4 * pi * gtau(g, j)) ** 3
def gwa(g: Nat, j: Nat) -> Real:
    return mt(0, j) if g < MK else 1 / (4 * gtau(g, j))
def gterm(g: Nat, i: Nat, j: Nat, l: Nat, k: Nat) -> Real:
    return pick(k, (1 if i == j else 2) * gY(g, i, j) * gwc(g, l), ga(g, i), gu(g, i), ga(g, j), gu(g, j), gwa(g, l))
def gnorm(g: Nat, i: Nat, j: Nat, l: Nat) -> Real:
    return abs(gterm(g, i, j, l, 0)) * sqrt(pi ** 3 * two(gm(g), gm(g), ga(g, i) + ga(g, i), gu(g, i) + gu(g, i), ga(g, j) + ga(g, j), gu(g, j) + gu(g, j), gwa(g, l) + gwa(g, l)))
def sel(s: Nat, t: Nat, k: Nat) -> Nat: ...
def seli(g: Nat, i: Nat, j: Nat, l: Nat) -> Nat: ...
def glo(s: Nat) -> Nat:
    return 0 if s == 0 else MK
def gct(s: Nat) -> Nat:
    return MK if s == 0 else NGR
assert all(sel(s, t, 0) < gct(s) and sel(s, t, 1) < gn(glo(s) + sel(s, t, 0)) and sel(s, t, 2) < sel(s, t, 1) + 1 and sel(s, t, 3) < gJ(glo(s) + sel(s, t, 0)) and seli(glo(s) + sel(s, t, 0), sel(s, t, 1), sel(s, t, 2), sel(s, t, 3)) == t for s in range(2) for t in range(ni(3 + s)))
def sterm(s: Nat, t: Nat, k: Nat) -> Real:
    return gterm(glo(s) + sel(s, t, 0), sel(s, t, 1), sel(s, t, 2), sel(s, t, 3), k)
def sm(s: Nat, t: Nat) -> Nat:
    return gm(glo(s) + sel(s, t, 0))
@table(2)
def gdrop(s: Nat) -> Real:
    return show(sum(gnorm(glo(s) + g, i, j, l) for g in range(gct(s)) for i in range(gn(glo(s) + g)) for j in range(i + 1) for l in range(gJ(glo(s) + g))) - sum(gnorm(glo(s) + sel(s, t, 0), sel(s, t, 1), sel(s, t, 2), sel(s, t, 3)) for t in range(ni(3 + s))))
def hpm(m: Nat, t: Real, w: Real, a: Real, u: Real, k: Nat) -> Real:
    d = 1 + 4 * t * a
    return w * (exp(4 * t * u * u / d) / sqrt(d) ** 3 / d ** m) if k == 0 else a / d if k == 1 else u / d

NS = ni(7)
def sh0(i: Nat, k: Nat) -> Real: ...
@table(NS)
def sa(i: Nat) -> Real:
    return pos(sh0(i, 0))
@table(NS)
def su(i: Nat) -> Real:
    return sa(i) * sh0(i, 1)
@table(NS)
def sw(i: Nat) -> Real:
    return exp(-su(i) * sh0(i, 1))
def nZ(A: Nat) -> Real:
    return real(9) if A == 0 else real(1) if A == 1 else real(3) if A == 2 else real(12)
def nP(A: Nat) -> Real:
    return -4.49 if A == 0 else -2.31 if A == 1 else 7.03 if A == 2 else 1.802

NP = ni(15)
def pid(a: Nat, b: Nat) -> Nat: ...
def pab(P: Nat, k: Nat) -> Nat: ...
assert all((pab(pid(a, b), 0) == a and pab(pid(a, b), 1) == b) or (pab(pid(a, b), 0) == b and pab(pid(a, b), 1) == a) for a in range(NS) for b in range(NS))
@table(NP)
def pp(P: Nat) -> Real:
    return sa(pab(P, 0)) + sa(pab(P, 1))
@table(NP)
def pz(P: Nat) -> Real:
    return (su(pab(P, 0)) + su(pab(P, 1))) / pp(P)
@table(NP)
def pK(P: Nat) -> Real:
    return exp(-(sa(pab(P, 0)) * sa(pab(P, 1)) / pp(P)) * (sh0(pab(P, 0), 1) - sh0(pab(P, 1), 1)) ** 2)
@table(NP, 4)
def phh(P: Nat, n: Nat) -> Real:
    return (1 / (2 * pp(P))) ** n
@table(NP)
def pKp(P: Nat) -> Real:
    return pK(P) / pp(P)
CPI = 2 * pi ** 2 * sqrt(pi)
CP2 = sqrt(pi) / 2
def bpre(P: Nat, Q: Nat) -> Real:
    return CPI * pKp(P) * pKp(Q) / sqrt(pp(P) + pp(Q))
def bal(P: Nat, Q: Nat) -> Real:
    return pp(P) * pp(Q) / (pp(P) + pp(Q))
def bdir(n: Nat, P: Nat, Q: Nat) -> Real:
    return bpre(P, Q) * ((-2 * bal(P, Q)) ** n * boys(n, bal(P, Q) * (pz(P) - pz(Q)) ** 2))
def bzero(P: Nat, Q: Nat) -> Real:
    T = bal(P, Q) * (pz(P) - pz(Q)) ** 2
    s = sqrt(T)
    return bdir(0, P, Q) if T < 0.0000000000123 else bpre(P, Q) * (CP2 * erf(s) / s)
def bup(n: Nat, P: Nat, Q: Nat, x: Real) -> Real:
    d = (pz(P) - pz(Q)) ** 2
    a = bal(P, Q)
    return bdir(n + 1, P, Q) if a * d < 0.0000123 else (bpre(P, Q) * (-2 * a) ** n * exp(-(a * d)) - real(2 * n + 1) * x) / d
@table(NP, NP)
def B0(P: Nat, Q: Nat) -> Real:
    return bzero(P, Q) if Q <= P else 0
def A0(P: Nat, Q: Nat) -> Real:
    return B0(max(P, Q), min(P, Q))
@table(NP, ni(17))
def B1(P: Nat, Q: Nat) -> Real:
    return bup(0, P, Q, A0(P, Q)) if Q <= P and (Q < ni(16) or P < ni(17)) else 0
def A1(P: Nat, Q: Nat) -> Real:
    return B1(P, Q) if Q <= P and (Q < ni(16) or P < ni(17)) else bdir(1, P, Q)
@table(ni(17), ni(16))
def B2(P: Nat, Q: Nat) -> Real:
    return bup(1, P, Q, A1(P, Q)) if Q <= P and (P < ni(16) or (Q < ni(18) and P < ni(17))) else 0
def A2(P: Nat, Q: Nat) -> Real:
    return B2(P, Q) if Q <= P and (P < ni(16) or (Q < ni(18) and P < ni(17))) else bdir(2, P, Q)
@table(ni(18), ni(18))
def B3(P: Nat, Q: Nat) -> Real:
    return bup(2, P, Q, A2(P, Q)) if Q <= P and P < ni(18) else 0
def A3(P: Nat, Q: Nat) -> Real:
    return B3(P, Q) if Q <= P and P < ni(18) else bdir(3, P, Q)

def BT(n: Nat, P: Nat, Q: Nat) -> Real:
    return A0(P, Q) if n == 0 else A1(max(P, Q), min(P, Q)) if n == 1 else A2(max(P, Q), min(P, Q)) if n == 2 else A3(max(P, Q), min(P, Q)) if n == 3 else bdir(n, P, Q)
def df(t: Nat) -> Real:
    return 1 if t == 0 else 0 if t == 1 else real(t - 1) * df(t - 2)
def hn(i: Nat, j: Nat) -> Nat:
    return 2 if 2 <= i or 2 <= j else 1
def hi(i: Nat, s: Nat) -> Nat:
    return i - 2 * s if 2 <= i else i
def hk(i: Nat, j: Nat, s: Nat) -> Real:
    return real(3) if s == 1 and (i == 3 or j == 3) else real(1)
@table(4, 4, 2, 4, 4, 2)
def hcf(i: Nat, j: Nat, s: Nat, k: Nat, l: Nat, t: Nat) -> Real:
    return hk(i, j, s) * hk(k, l, t) * (-1) ** (hi(k, t) + hi(l, t)) * (df(hi(i, s) + hi(k, t)) * df(hi(j, s) + hi(l, t)))
def eri(i: Nat, j: Nat, P: Nat, k: Nat, l: Nat, Q: Nat) -> Real:
    return A0(P, Q) if i + j + k + l == 0 else sum(hcf(i, j, s, k, l, t) * phh(P, i + j - s) * phh(Q, k + l - t) * BT((hi(i, s) + hi(k, t)) // 2 + (hi(j, s) + hi(l, t)) // 2, P, Q) for s in range(hn(i, j)) for t in range(hn(k, l)))
def tx(t: Nat) -> Nat:
    return 1 if t == 1 or t == 5 else 2 if t == 3 else 0
def ty(t: Nat) -> Nat:
    return 1 if t == 2 or t == 5 else 2 if t == 4 else 0
def ns(m: Nat) -> Nat:
    return min(NS, ni(19 + m))
def gov(a: Real, A: Real, i: Nat, j: Nat, b: Real, B: Real, k: Nat, l: Nat) -> Real:
    return qm_overlap(a, 0, i, b, 0, k) * qm_overlap(a, 0, j, b, 0, l) * qm_overlap(a, A, 0, b, B, 0)
def ggr(a: Real, A: Real, i: Nat, j: Nat, b: Real, B: Real, k: Nat, l: Nat) -> Real:
    x = qm_overlap(a, 0, i, b, 0, k)
    y = qm_overlap(a, 0, j, b, 0, l)
    z = qm_overlap(a, A, 0, b, B, 0)
    return qm_slopes(a, 0, i, b, 0, k) * y * z + x * qm_slopes(a, 0, j, b, 0, l) * z + x * y * qm_slopes(a, A, 0, b, B, 0)
def nt(s: Nat, m: Nat) -> Nat: ...
def oC(s: Nat, m: Nat, i: Nat, a: Nat) -> Real: ...
def or0(m: Nat, i: Nat, k: Nat) -> Real: ...
def occ(s: Nat, m: Nat, i: Nat) -> Real:
    return abs(or0(m, i, 0)) if s == 0 else 1
@table(2, NS, NS)
def oS(m: Nat, a: Nat, b: Nat) -> Real:
    return sw(a) * sw(b) * (ovc(m) * ovl(m, sa(a) + sa(b), su(a) + su(b)))
NO = ni(22)
@table(3, 2, NO, NO)
def oG(s: Nat, m: Nat, i: Nat, j: Nat) -> Real:
    return sum(oC(s, m, j, p) * sum(oS(m, p, q) * oC(s, m, i, q) for q in range(ns(m))) for p in range(ns(m)))
@table(3, 2, NO, NO)
def oW(s: Nat, m: Nat, i: Nat, j: Nat) -> Real:
    return oG(s, m, i, j) - sum(oW(s, m, k, j) * oW(s, m, k, i) / oW(s, m, k, k) for k in range(i))
@table(3, 2, NO, NS)
def oU(s: Nat, m: Nat, i: Nat, p: Nat) -> Real:
    return (oC(s, m, i, p) - sum(oW(s, m, k, i) / sqrt(oW(s, m, k, k)) * oU(s, m, k, p) for k in range(i))) / sqrt(oW(s, m, i, i))
assert all(0 < oW(s, m, i, i) for s in range(3) for m in range(2) for i in range(nt(s, m)))
def NT(s: Nat) -> Nat:
    return nt(s, 0) + (nt(s, 1) + nt(s, 1))
def ob(s: Nat, k: Nat) -> Nat:
    return 0 if k < nt(s, 0) else 1 if k - nt(s, 0) < nt(s, 1) else 2
def oi(s: Nat, k: Nat) -> Nat:
    return k if k < nt(s, 0) else k - nt(s, 0) if k - nt(s, 0) < nt(s, 1) else k - nt(s, 0) - nt(s, 1)
@table(3, 2, NS, NS)
def oP(s: Nat, m: Nat, a: Nat, b: Nat) -> Real:
    return sum(occ(s, m, i) * (oU(s, m, i, a) * oU(s, m, i, b)) for i in range(nt(s, m)))
def oKf(s: Nat, b: Nat, p: Nat, q: Nat) -> Real:
    return sum(oP(s, min(d, 1), a, c) * eri(tx(d) + tx(b), ty(d) + ty(b), pid(a, p), tx(d) + tx(b), ty(d) + ty(b), pid(c, q)) for d in range(3) for a in range(ns(min(d, 1))) for c in range(ns(min(d, 1))))
def oKz(s: Nat, b: Nat, p: Nat, q: Nat) -> Real:
    return sum(0 if oP(s, min(d, 1), a, c) == 0 else oP(s, min(d, 1), a, c) * eri(tx(d) + tx(b), ty(d) + ty(b), pid(a, p), tx(d) + tx(b), ty(d) + ty(b), pid(c, q)) for d in range(3) for a in range(ns(min(d, 1))) for c in range(ns(min(d, 1))))
@table(3, 3, NS, NS)
def oK0(s: Nat, b: Nat, p: Nat, q: Nat) -> Real:
    return oKz(s, b, p, q) if p < ns(min(b, 1)) and q <= p else 0
def oK(s: Nat, b: Nat, p: Nat, q: Nat) -> Real:
    return oK0(s, b, max(p, q), min(p, q))

def unuc(i: Nat, j: Nat, P: Nat) -> Real:
    return sum(nZ(A) * sum(pK(P) * hk(i, j, s) * phh(P, i + j - s) * (2 * pi / pp(P) * (df(hi(i, s)) * df(hi(j, s)) * ((-2 * pp(P)) ** (0 + hi(i, s) // 2 + hi(j, s) // 2) * boys(0 + hi(i, s) // 2 + hi(j, s) // 2, pp(P) * (pz(P) - nP(A)) ** 2)))) for s in range(hn(i, j))) for A in range(4))
@table(3, NS, NS)
def uh(m: Nat, i: Nat, j: Nat) -> Real:
    return (ggr(sa(i), sh0(i, 1), tx(m), ty(m), sa(j), sh0(j, 1), tx(m), ty(m)) / 2 - unuc(tx(m) + tx(m), ty(m) + ty(m), pid(i, j))) if i < ns(min(m, 1)) and j < ns(min(m, 1)) else 0

@table(2, NS, NS)
def uP(m: Nat, a: Nat, c: Nat) -> Real:
    return oP(1, m, a, c) + oP(2, m, a, c)
@table(3, NS, NS)
def uJ(m: Nat, i: Nat, j: Nat) -> Real:
    return (sum(0 if uP(min(d, 1), a, c) == 0 else uP(min(d, 1), a, c) * eri(tx(d) + tx(d), ty(d) + ty(d), pid(a, c), tx(m) + tx(m), ty(m) + ty(m), pid(i, j)) for d in range(3) for a in range(ns(min(d, 1))) for c in range(ns(min(d, 1))))) if i < ns(min(m, 1)) and j < i + 1 else 0

def uE(s: Nat) -> Real:
    return sum(oP(s, min(d, 1), a, c) * (uh(d, a, c) + uJ(d, max(a, c), min(a, c)) / 2 - oK(s, d, a, c) / 2) for d in range(3) for a in range(ns(min(d, 1))) for c in range(ns(min(d, 1))))
ENUC = 9 / 2.18 + 27 / 11.52 + 108 / 6.292 + 3 / 9.34 + 12 / 4.112 + 36 / 5.228
EUP = show(ENUC + uE(1) + uE(2))
assert NT(1) == 13 and NT(2) == 12

NQ = 6 * NS
NT0 = NT(0)
def om1(k: Nat) -> Nat:
    return min(ob(0, k), 1)
def og(m: Nat, i: Nat, a: Nat) -> Real: ...
def vc(k: Nat, j: Nat, p: Nat) -> Real: ...
@table(NT0)
def rk(k: Nat) -> Real:
    return occ(0, om1(k), oi(0, k))
@table(NT0, NQ)
def ucf(k: Nat, p: Nat) -> Real:
    return oU(0, om1(k), oi(0, k), p % NS) if p // NS == ob(0, k) and p % NS < ns(om1(k)) else 0
def gcf(k: Nat, p: Nat) -> Real:
    return og(om1(k), oi(0, k), p % NS) if p // NS == ob(0, k) and p % NS < ns(om1(k)) else 0
def Vcf(p: Nat) -> Real:
    return sh0(p % NS, 2) if p // NS == 0 and p % NS < NS else 0
def rc(k: Nat, p: Nat, q: Nat) -> Real:
    return ucf(k, p) * Vcf(q) + gcf(k, p) * (real(1) if q == NS - 1 else 0) - sum(rk(j) * (ucf(j, p) * vc(k, j, q)) for j in range(NT0)) if p // NS < 3 and p % NS < ns(min(p // NS, 1)) else 0
def nl(b: Nat) -> Nat: ...
def lpq(b: Nat, n: Nat, k: Nat) -> Nat: ...
def lpos(b: Nat, p: Nat, q: Nat) -> Nat: ...
assert 0 < NS and all(lpq(b, n, 0) < NQ and lpq(b, n, 1) <= lpq(b, n, 0) and lpos(b, lpq(b, n, 0), lpq(b, n, 1)) == n and tx(lpq(b, n, 0) // NS) + tx(lpq(b, n, 1) // NS) + (ty(lpq(b, n, 0) // NS) + ty(lpq(b, n, 1) // NS)) <= 3 for b in range(3) for n in range(nl(b)))
def rf(k: Nat, p: Nat, q: Nat) -> Real:
    return rc(k, p, p) if p == q else rc(k, p, q) + rc(k, q, p)
assert all((lpos(ob(0, k), p, q) < nl(ob(0, k)) and lpq(ob(0, k), lpos(ob(0, k), p, q), 0) == p and lpq(ob(0, k), lpos(ob(0, k), p, q), 1) == q) or rf(k, p, q) == 0 for k in range(NT0) for p in range(NQ) for q in range(p + 1))
@table(3, ni(25))
def li(b: Nat, n: Nat) -> Nat:
    return tx(lpq(b, n, 0) // NS) + tx(lpq(b, n, 1) // NS)
@table(3, ni(25))
def lj(b: Nat, n: Nat) -> Nat:
    return ty(lpq(b, n, 0) // NS) + ty(lpq(b, n, 1) // NS)
@table(3, ni(25))
def lP(b: Nat, n: Nat) -> Nat:
    return pid(lpq(b, n, 0) % NS, lpq(b, n, 1) % NS)
def ok(b: Nat, i: Nat) -> Nat:
    return i if b == 0 else nt(0, 0) + i if b == 1 else nt(0, 0) + nt(0, 1) + i
@table(3, ni(25), NO)
def lc(b: Nat, n: Nat, i: Nat) -> Real:
    return rf(ok(b, i), lpq(b, n, 0), lpq(b, n, 1)) if i < nt(0, min(b, 1)) else 0
def dw(m: Nat, i: Nat) -> Real:
    return abs(or0(m, i, 2))
def dk(k: Nat) -> Real:
    return dw(om1(k), oi(0, k))
@table(3, ni(25), NO)
def lw(b: Nat, n: Nat, i: Nat) -> Real:
    return lc(b, n, i) / (1 + dw(min(b, 1), i))
def lF(b: Nat, n: Nat, l: Nat) -> Real:
    return sum(lw(b, n, i) * lc(b, l, i) for i in range(nt(0, min(b, 1)))) * eri(li(b, n), lj(b, n), lP(b, n), li(b, l), lj(b, l), lP(b, l))
@table(3, ni(25))
def lrow(b: Nat, n: Nat) -> Real:
    return lF(b, n, n) + 2 * sum(lF(b, n, l) for l in range(n)) if n < nl(b) else 0
RCB = sum(lrow(b, n) for b in range(3) for n in range(nl(b)))
@table(3, ni(25), NS)
def lov(b: Nat, n: Nat, a: Nat) -> Real:
    return pK(lP(b, n)) * gov(pp(lP(b, n)), pz(lP(b, n)), li(b, n), lj(b, n), sa(a), sh0(a, 1), tx(b), ty(b)) if a < ns(min(b, 1)) else 0
@table(NT0)
def RUk(k: Nat) -> Real:
    return sum(lc(ob(0, k), n, oi(0, k)) * sum(oU(0, om1(k), oi(0, k), a) * lov(ob(0, k), n, a) for a in range(ns(om1(k)))) for n in range(nl(ob(0, k))))
@table(6, NS, 6, NS)
def bgr(b: Nat, a: Nat, d: Nat, c: Nat) -> Real:
    return ggr(sa(a), sh0(a, 1), tx(b), ty(b), sa(c), sh0(c, 1), tx(d), ty(d))
@table(NT0)
def VGk(k: Nat) -> Real:
    return sum(rk(j) * sum(0 if vc(k, j, p) == 0 else vc(k, j, p) * sum(vc(k, j, q) * bgr(p // NS, p % NS, q // NS, q % NS) for q in range(NQ)) for p in range(NQ)) for j in range(NT0))

N2 = ni(5)
NSL = ni(6)
def z20(t: Nat, k: Nat) -> Real: ...
def za(t: Nat) -> Real:
    return pos(z20(t, 0))
def zu(t: Nat) -> Real:
    return za(t) * z20(t, 1)
def zc(t: Nat) -> Real:
    return pos(z20(t, 2))
def zw(t: Nat) -> Real:
    return abs(z20(t, 3)) * exp(-2 * zu(t) * z20(t, 1))
def zheat(t: Nat, w: Real, h: Real, k: Nat) -> Real:
    d = 1 + 4 * h * (za(t) + zc(t))
    return pick(k, w * (exp(4 * h * zu(t) * zu(t) / d) / sqrt(d) ** 3), za(t) / d, zu(t) / d, za(t) * (1 + 4 * h * zc(t) / d), zu(t) * (1 + 4 * h * zc(t) / d), zc(t) / d)
def zplain(t: Nat, w: Real, c: Real, k: Nat) -> Real:
    return pick(k, w, za(t), zu(t), za(t), zu(t), zc(t) + c)
def zt2(t: Nat, k: Nat) -> Real:
    return zplain(t % N2, abs(mc(0, t // N2)) * zw(t % N2), mt(0, t // N2), k) if t < mn(0) * N2 else zplain(N2 + (t - mn(0) * N2), zw(N2 + (t - mn(0) * N2)), 0, k)
def zt1(t: Nat, k: Nat) -> Real:
    return zheat(t % N2, -2 * mc(1, t // N2) * zw(t % N2), mt(1, t // N2), k) if t < mn(1) * N2 else zt2(t - mn(1) * N2, k)
NZT = ni(3) + (mn(1) * N2 + (mn(0) * N2 + NSL))
@table(NZT, 6)
def zt(t: Nat, k: Nat) -> Real:
    return sterm(0, t, k) if t < ni(3) else zt1(t - ni(3), k)
@table(NZT)
def ztm(t: Nat) -> Nat:
    return sm(0, t) if t < ni(3) else 0
@table(MK, NG, NG)
def zM(m: Nat, i: Nat, j: Nat) -> Real:
    return gM(1, m, i, j)
@table(MK, NG, NG)
def L1(m: Nat, i: Nat, j: Nat) -> Real:
    return gM(0, m, i, j)
@table(1, 400)
def pac(s: Nat, j: Nat) -> Real:
    return abs(mc(0, j)) if j < mn(0) else 0
@table(1, 400)
def pat(s: Nat, j: Nat) -> Real:
    return mt(0, j) if j < mn(0) else 0
def paP(s: Nat, r: Real, R: Real, k: Nat) -> Real:
    return qm_below_poles(pr(0), -1, 8, r, R, k) + sum(qm_below_gaussian(0 if pat(s, j) == 0 else pac(s, j), pat(s, j), 8, r, R, k) for j in range(mn(0)))
assert all(0 <= sum(pac(s, j) if pat(s, j) == 0 else 0 for j in range(mn(0))) + (paP(s, mesh(0.00001, 440, i), mesh(0.00001, 440, i + 1), 0) + sum(min(0, paP(s, mesh(0.00001, 440, i), mesh(0.00001, 440, i + 1), k + 1)) for k in range(8))) for s in range(1) for i in range(440))

@table(1, 400)
def pbc(s: Nat, j: Nat) -> Real:
    return ((((2) * (mc(1, (j // mn(2))) * mc(2, (j % mn(2))))) if j < (mn(1) * mn(2)) else ((-1) * ((abs(mc(0, ((j - (mn(1) * mn(2))) // mn(2)))) * (mc(2, ((j - (mn(1) * mn(2))) % mn(2))) * hadc(mt(0, ((j - (mn(1) * mn(2))) // mn(2))), mt(2, ((j - (mn(1) * mn(2))) % mn(2)))))) if (j - (mn(1) * mn(2))) < (mn(0) * mn(2)) else mc(27, ((j - (mn(1) * mn(2))) - (mn(0) * mn(2))))))) if j < ((mn(1) * mn(2)) + ((mn(0) * mn(2)) + mn(27))) else (-(pr(1) + pr(2) + gdrop(0) + 0.000001))) if j < (((mn(1) * mn(2)) + ((mn(0) * mn(2)) + mn(27))) + 1) else 0
@table(1, 400)
def pbt(s: Nat, j: Nat) -> Real:
    return (((mt(1, (j // mn(2))) + mt(2, (j % mn(2)))) if j < (mn(1) * mn(2)) else (hadt(mt(0, ((j - (mn(1) * mn(2))) // mn(2))), mt(2, ((j - (mn(1) * mn(2))) % mn(2)))) if (j - (mn(1) * mn(2))) < (mn(0) * mn(2)) else mt(27, ((j - (mn(1) * mn(2))) - (mn(0) * mn(2)))))) if j < ((mn(1) * mn(2)) + ((mn(0) * mn(2)) + mn(27))) else (0)) if j < (((mn(1) * mn(2)) + ((mn(0) * mn(2)) + mn(27))) + 1) else 0
def pbP(s: Nat, r: Real, R: Real, k: Nat) -> Real:
    return qm_below_poles(0, 0, 8, r, R, k) + sum(qm_below_gaussian(0 if pbt(s, j) == 0 else pbc(s, j), pbt(s, j), 8, r, R, k) for j in range((((mn(1) * mn(2)) + ((mn(0) * mn(2)) + mn(27))) + 1)))
assert all(0 <= sum(pbc(s, j) if pbt(s, j) == 0 else 0 for j in range((((mn(1) * mn(2)) + ((mn(0) * mn(2)) + mn(27))) + 1))) + (pbP(s, mesh(0.001, 360, i), mesh(0.001, 360, i + 1), 0) + sum(min(0, pbP(s, mesh(0.001, 360, i), mesh(0.001, 360, i + 1), k + 1)) for k in range(8))) for s in range(1) for i in range(360))

@table(1, 400)
def pfc(s: Nat, j: Nat) -> Real:
    return (mc(27, j) if j < mn(27) else (-0.0001)) if j < (mn(27) + 1) else 0
@table(1, 400)
def pft(s: Nat, j: Nat) -> Real:
    return (mt(27, j) if j < mn(27) else (0)) if j < (mn(27) + 1) else 0
def pfP(s: Nat, r: Real, R: Real, k: Nat) -> Real:
    return qm_below_poles(0, 0, 8, r, R, k) + sum(qm_below_gaussian(0 if pft(s, j) == 0 else pfc(s, j), pft(s, j), 8, r, R, k) for j in range((mn(27) + 1)))
assert all(0 <= sum(pfc(s, j) if pft(s, j) == 0 else 0 for j in range((mn(27) + 1))) + (pfP(s, mesh(0.001, 360, i), mesh(0.001, 360, i + 1), 0) + sum(min(0, pfP(s, mesh(0.001, 360, i), mesh(0.001, 360, i + 1), k + 1)) for k in range(8))) for s in range(1) for i in range(360))

@table(1, 400)
def pgc(s: Nat, j: Nat) -> Real:
    return ((mc(27, (j // mn(28))) * mc(28, (j % mn(28)))) if j < (mn(27) * mn(28)) else (-1)) if j < ((mn(27) * mn(28)) + 1) else 0
@table(1, 400)
def pgt(s: Nat, j: Nat) -> Real:
    return ((mt(27, (j // mn(28))) + mt(28, (j % mn(28)))) if j < (mn(27) * mn(28)) else (0)) if j < ((mn(27) * mn(28)) + 1) else 0
def pgP(s: Nat, r: Real, R: Real, k: Nat) -> Real:
    return qm_below_poles(0, 0, 8, r, R, k) + sum(qm_below_gaussian(0 if pgt(s, j) == 0 else pgc(s, j), pgt(s, j), 8, r, R, k) for j in range(((mn(27) * mn(28)) + 1)))
assert all(0 <= sum(pgc(s, j) if pgt(s, j) == 0 else 0 for j in range(((mn(27) * mn(28)) + 1))) + (pgP(s, mesh(0.001, 360, i), mesh(0.001, 360, i + 1), 0) + sum(min(0, pgP(s, mesh(0.001, 360, i), mesh(0.001, 360, i + 1), k + 1)) for k in range(8))) for s in range(1) for i in range(360))

@table(1, 400)
def pcc(s: Nat, j: Nat) -> Real:
    return (mc(2, j) if j < mn(2) else (-0.0002)) if j < (mn(2) + 1) else 0
@table(1, 400)
def pct(s: Nat, j: Nat) -> Real:
    return (mt(2, j) if j < mn(2) else (0)) if j < (mn(2) + 1) else 0
def pcP(s: Nat, r: Real, R: Real, k: Nat) -> Real:
    return qm_below_poles(0, 0, 8, r, R, k) + sum(qm_below_gaussian(0 if pct(s, j) == 0 else pcc(s, j), pct(s, j), 8, r, R, k) for j in range((mn(2) + 1)))
assert all(0 <= sum(pcc(s, j) if pct(s, j) == 0 else 0 for j in range((mn(2) + 1))) + (pcP(s, mesh(0.001, 360, i), mesh(0.001, 360, i + 1), 0) + sum(min(0, pcP(s, mesh(0.001, 360, i), mesh(0.001, 360, i + 1), k + 1)) for k in range(8))) for s in range(1) for i in range(360))

@table(1, 400)
def pec(s: Nat, j: Nat) -> Real:
    return (((mc(2, (j // mn(3))) if (j // mn(3)) < mn(2) else (-0.0001)) * mc(3, (j % mn(3)))) if j < ((mn(2) + 1) * mn(3)) else (-1)) if j < (((mn(2) + 1) * mn(3)) + 1) else 0
@table(1, 400)
def pet(s: Nat, j: Nat) -> Real:
    return (((mt(2, (j // mn(3))) if (j // mn(3)) < mn(2) else (0)) + mt(3, (j % mn(3)))) if j < ((mn(2) + 1) * mn(3)) else (0)) if j < (((mn(2) + 1) * mn(3)) + 1) else 0
def peP(s: Nat, r: Real, R: Real, k: Nat) -> Real:
    return qm_below_poles(0, 0, 8, r, R, k) + sum(qm_below_gaussian(0 if pet(s, j) == 0 else pec(s, j), pet(s, j), 8, r, R, k) for j in range((((mn(2) + 1) * mn(3)) + 1)))
assert all(0 <= sum(pec(s, j) if pet(s, j) == 0 else 0 for j in range((((mn(2) + 1) * mn(3)) + 1))) + (peP(s, mesh(0.001, 360, i), mesh(0.001, 360, i + 1), 0) + sum(min(0, peP(s, mesh(0.001, 360, i), mesh(0.001, 360, i + 1), k + 1)) for k in range(8))) for s in range(1) for i in range(360))

def hov1(m: Nat, d: Real, x: Real) -> Real:
    return exp(x / d) / (d ** (m + 1) * sqrt(d))
def hov(m: Nat, s: Nat, a: Real, u: Real, b: Real, v: Real) -> Real:
    p = a + b
    q = 4 * a * b
    x = (u + v) ** 2
    y = 4 * (b * u * u + a * v * v)
    return ovc(m) * sum(mc(s, l) * hov1(m, p + mt(s, l) * q, x + mt(s, l) * y) for l in range(mn(s)))
@table(MK, NG, NG)
def daG0(m: Nat, i: Nat, j: Nat) -> Real:
    return (hov(m, 3, ga(m, i), gu(m, i), ga(m, j), gu(m, j))) if i < gn(m) and j < i + 1 else 0
@table(MK, NG, NG)
def daG(m: Nat, i: Nat, j: Nat) -> Real:
    return ((daG0(m, i, j) if j < i + 1 else daG0(m, j, i)) + (pos(pr(3) * daG0(m, i, i)) if i == j else 0)) if i < gn(m) and j < gn(m) else 0
@table(MK, NG, NG)
def daH(m: Nat, i: Nat, j: Nat) -> Real:
    return (gY(m, i, j)) if i < gn(m) and j < gn(m) else 0
@table(MK, NG, NG)
def daHG(m: Nat, i: Nat, j: Nat) -> Real:
    return (sum(daH(m, i, k) * daG(m, j, k) for k in range(gn(m)))) if i < gn(m) and j < gn(m) else 0
assert all(psd(gn(m), lambda i, j: daG(m, i, j) + sum(daG(m, i, k) * daHG(m, k, j) for k in range(gn(m)))) for m in range(MK))

def z2pm(m: Nat, t: Nat, a: Real, u: Real, k: Nat) -> Real:
    s = zc(t) / (za(t) + a + zc(t))
    return zw(t) * (mz(za(t) + a + zc(t), zu(t) + u) * s ** m) if k == 0 else za(t) + (za(t) + a) * s if k == 1 else zu(t) + (zu(t) + u) * s
def zlen(b: Nat) -> Nat:
    return 1 if b == 0 else mn(2) if b == 1 else mn(1) if b == 2 else N2
def zfn0(m: Nat, b: Nat, a: Real, u: Real, t: Nat, k: Nat) -> Real:
    return hpm(m, 0, 1, a, u, k) if b == 0 else hpm(m, mt(2, t), mc(2, t), a, u, k) if b == 1 else hpm(m, mt(1, t), mc(1, t), a, u, k) if b == 2 else z2pm(m, t, a, u, k)
@table(MK, 4, NG, mn(2) + N2, 3)
def zfn(m: Nat, b: Nat, i: Nat, t: Nat, k: Nat) -> Real:
    return zfn0(m, b, ga(m, i), gu(m, i), t, k) if t < zlen(b) else 0
def zgrow(m: Nat, a: Real, u: Real, d: Nat, j: Nat) -> Real:
    return sum(zfn(m, d, j, t, 0) * ovl(m, a + zfn(m, d, j, t, 1), u + zfn(m, d, j, t, 2)) for t in range(zlen(d)))
def zgram(m: Nat, b: Nat, i: Nat, d: Nat, j: Nat) -> Real:
    return 1 / pr(2) * (ovc(m) * sum(zfn(m, b, i, s, 0) * zgrow(m, zfn(m, b, i, s, 1), zfn(m, b, i, s, 2), d, j) for s in range(zlen(b))))
@table(MK, NG, NG)
def zSY(m: Nat, i: Nat, j: Nat) -> Real:
    return sum(gS(m, i, k) * gY(m, k, j) for k in range(gn(m)))
def zH(m: Nat, b: Nat, i: Nat, d: Nat, j: Nat) -> Real:
    return (2 * sum(L1(m, i, k) * zSY(m, k, j) for k in range(gn(m))) - (zM(m, i, j) - gM(3, m, i, j)) if d == 0 else 2 * L1(m, i, j) if d == 1 else 2 * gY(m, i, j)) if b == 0 else 0
def zH2(m: Nat, b: Nat, i: Nat, d: Nat, j: Nat) -> Real:
    return (-gM(3, m, i, j) if d == 0 else 2 * L1(m, i, j)) if b == 0 else 0
def zgramw(m: Nat, b: Nat, i: Nat, d: Nat, j: Nat) -> Real:
    return sum(zfn(m, b, i, s, 0) * sum(zfn(m, d, j, t, 0) * hov(m, 28, zfn(m, b, i, s, 1), zfn(m, b, i, s, 2), zfn(m, d, j, t, 1), zfn(m, d, j, t, 2)) for t in range(zlen(d))) for s in range(zlen(b)))
@table(MK, 2 * NG, 2 * NG)
def dcG0(m: Nat, i: Nat, j: Nat) -> Real:
    return (zgram(m, 3 * (i // gn(m)), i % gn(m), 3 * (j // gn(m)), j % gn(m))) if i < 2 * gn(m) and j < i + 1 else 0
@table(MK, 2 * NG, 2 * NG)
def dcG(m: Nat, i: Nat, j: Nat) -> Real:
    return ((dcG0(m, i, j) if j < i + 1 else dcG0(m, j, i)) + (pos(pr(3) * dcG0(m, i, i)) if i == j else 0)) if i < 2 * gn(m) and j < 2 * gn(m) else 0
@table(MK, 2 * NG, 2 * NG)
def dcH(m: Nat, i: Nat, j: Nat) -> Real:
    return (zH2(m, i // gn(m), i % gn(m), j // gn(m), j % gn(m))) if i < 2 * gn(m) and j < 2 * gn(m) else 0
@table(MK, 2 * NG, 2 * NG)
def dcHG(m: Nat, i: Nat, j: Nat) -> Real:
    return (sum(dcH(m, i, k) * dcG(m, j, k) for k in range(2 * gn(m)))) if i < 2 * gn(m) and j < 2 * gn(m) else 0
assert all(psd(2 * gn(m), lambda i, j: dcG(m, i, j) + sum(dcG(m, i, k) * dcHG(m, k, j) for k in range(2 * gn(m)))) for m in range(MK))

@table(MK, 3 * NG, 3 * NG)
def dbG0(m: Nat, i: Nat, j: Nat) -> Real:
    return (zgramw(m, i // gn(m), i % gn(m), j // gn(m), j % gn(m))) if i < 3 * gn(m) and j < i + 1 else 0
@table(MK, 3 * NG, 3 * NG)
def dbG(m: Nat, i: Nat, j: Nat) -> Real:
    return ((dbG0(m, i, j) if j < i + 1 else dbG0(m, j, i)) + (pos(pr(3) * dbG0(m, i, i)) if i == j else 0)) if i < 3 * gn(m) and j < 3 * gn(m) else 0
@table(MK, 3 * NG, 3 * NG)
def dbH(m: Nat, i: Nat, j: Nat) -> Real:
    return (zH(m, i // gn(m), i % gn(m), j // gn(m), j % gn(m))) if i < 3 * gn(m) and j < 3 * gn(m) else 0
@table(MK, 3 * NG, 3 * NG)
def dbHG(m: Nat, i: Nat, j: Nat) -> Real:
    return (sum(dbH(m, i, k) * dbG(m, j, k) for k in range(3 * gn(m)))) if i < 3 * gn(m) and j < 3 * gn(m) else 0
assert all(psd(3 * gn(m), lambda i, j: dbG(m, i, j) + sum(dbG(m, i, k) * dbHG(m, k, j) for k in range(3 * gn(m)))) for m in range(MK))

@table(NZT)
def haself(s: Nat) -> Real:
    def F(t: Nat) -> Real:
        return zt(t, 0) * (two(ztm(s), ztm(t), zt(s, 1) + zt(t, 1), zt(s, 2) + zt(t, 2), zt(s, 3) + zt(t, 3), zt(s, 4) + zt(t, 4), zt(s, 5) + zt(t, 5)) + two(ztm(s), ztm(t), zt(s, 1) + zt(t, 3), zt(s, 2) + zt(t, 4), zt(s, 3) + zt(t, 1), zt(s, 4) + zt(t, 2), zt(s, 5) + zt(t, 5)))
    return zt(s, 0) * (F(s) + 2 * sum(F(t) for t in range(s)))
def harow(n: Nat, m: Nat, i: Nat, a: Real, u: Real, b: Real, v: Real, c: Real) -> Real:
    return sum(zM(m, i, j) * two(n, m, a, u, b + ga(m, j), v + gu(m, j), c) for j in range(gn(m)))
@table(NZT)
def hacross(s: Nat) -> Real:
    return zt(s, 0) * sum(harow(ztm(s), m, i, zt(s, 1) + ga(m, i), zt(s, 2) + gu(m, i), zt(s, 3), zt(s, 4), zt(s, 5)) for m in range(MK) for i in range(gn(m)))
@table(MK, NG, NG)
def haMS(m: Nat, i: Nat, j: Nat) -> Real:
    return (sum(zM(m, i, k) * gS(m, k, j) for k in range(gn(m)))) if i < gn(m) and j < gn(m) else 0
assert show(pi ** 3 * (sum(haself(s) for s in range(NZT)) / 2 - 2 * sum(hacross(s) for s in range(NZT))) + sum(dg(m) * sum(haMS(m, i, j) * haMS(m, j, i) for i in range(gn(m)) for j in range(gn(m))) for m in range(MK))) <= pr(1) ** 2


@table(4, 400)
def nac(s: Nat, j: Nat) -> Real:
    return (mc(7 + s, j) if j < mn(7 + s) else mc(11 + s, (j - mn(7 + s)))) if j < (mn(7 + s) + mn(11 + s)) else 0
@table(4, 400)
def nat(s: Nat, j: Nat) -> Real:
    return (pos(mt(7 + s, j)) if j < mn(7 + s) else mt(11 + s, (j - mn(7 + s)))) if j < (mn(7 + s) + mn(11 + s)) else 0
def naP(s: Nat, r: Real, R: Real, k: Nat) -> Real:
    return qm_below_poles(pr(11), -1, 8, r, R, k) + sum(qm_below_gaussian(0 if nat(s, j) == 0 else nac(s, j), nat(s, j), 8, r, R, k) for j in range((mn(7 + s) + mn(11 + s))))
assert all(0 <= sum(nac(s, j) if nat(s, j) == 0 else 0 for j in range((mn(7 + s) + mn(11 + s)))) + (naP(s, mesh(0.00000000001, 960, i), mesh(0.00000000001, 960, i + 1), 0) + sum(min(0, naP(s, mesh(0.00000000001, 960, i), mesh(0.00000000001, 960, i + 1), k + 1)) for k in range(8))) for s in range(4) for i in range(960))

@table(4, 400)
def nbc(s: Nat, j: Nat) -> Real:
    return (abs(mc(15 + s, j)) if j < mn(15 + s) else mc(11 + s, (j - mn(15 + s)))) if j < (mn(15 + s) + mn(11 + s)) else 0
@table(4, 400)
def nbt(s: Nat, j: Nat) -> Real:
    return (mt(15 + s, j) if j < mn(15 + s) else mt(11 + s, (j - mn(15 + s)))) if j < (mn(15 + s) + mn(11 + s)) else 0
def nbP(s: Nat, r: Real, R: Real, k: Nat) -> Real:
    return qm_below_poles(0, 0, 8, r, R, k) + sum(qm_below_gaussian(0 if nbt(s, j) == 0 else nbc(s, j), nbt(s, j), 8, r, R, k) for j in range((mn(15 + s) + mn(11 + s))))
assert all(0 <= sum(nbc(s, j) if nbt(s, j) == 0 else 0 for j in range((mn(15 + s) + mn(11 + s)))) + (nbP(s, mesh(0.00000000001, 960, i), mesh(0.00000000001, 960, i + 1), 0) + sum(min(0, nbP(s, mesh(0.00000000001, 960, i), mesh(0.00000000001, 960, i + 1), k + 1)) for k in range(8))) for s in range(4) for i in range(960))

@table(4, 400)
def ncc(s: Nat, j: Nat) -> Real:
    return (abs(mc(15 + s, j)) if j < mn(15 + s) else ((-1) * mc(11 + s, (j - mn(15 + s))))) if j < (mn(15 + s) + mn(11 + s)) else 0
@table(4, 400)
def nct(s: Nat, j: Nat) -> Real:
    return (mt(15 + s, j) if j < mn(15 + s) else mt(11 + s, (j - mn(15 + s)))) if j < (mn(15 + s) + mn(11 + s)) else 0
def ncP(s: Nat, r: Real, R: Real, k: Nat) -> Real:
    return qm_below_poles(0, 0, 8, r, R, k) + sum(qm_below_gaussian(0 if nct(s, j) == 0 else ncc(s, j), nct(s, j), 8, r, R, k) for j in range((mn(15 + s) + mn(11 + s))))
assert all(0 <= sum(ncc(s, j) if nct(s, j) == 0 else 0 for j in range((mn(15 + s) + mn(11 + s)))) + (ncP(s, mesh(0.00000000001, 960, i), mesh(0.00000000001, 960, i + 1), 0) + sum(min(0, ncP(s, mesh(0.00000000001, 960, i), mesh(0.00000000001, 960, i + 1), k + 1)) for k in range(8))) for s in range(4) for i in range(960))

@table(4, 400)
def ndc(s: Nat, j: Nat) -> Real:
    return ((mc(23 + s, j) if j < mn(23 + s) else ((-1) * (abs(mc(15 + s, (j - mn(23 + s)))) * (1 + 1 / pos(mc(19 + s, (j - mn(23 + s)))))))) if j < (mn(23 + s) + mn(15 + s)) else (pr(13))) if j < ((mn(23 + s) + mn(15 + s)) + 1) else 0
@table(4, 400)
def ndt(s: Nat, j: Nat) -> Real:
    return ((pos(mt(23 + s, j)) if j < mn(23 + s) else mt(15 + s, (j - mn(23 + s)))) if j < (mn(23 + s) + mn(15 + s)) else (0)) if j < ((mn(23 + s) + mn(15 + s)) + 1) else 0
def ndP(s: Nat, r: Real, R: Real, k: Nat) -> Real:
    return qm_below_poles(pr(12), 0, 8, r, R, k) + sum(qm_below_gaussian(0 if ndt(s, j) == 0 else ndc(s, j), ndt(s, j), 8, r, R, k) for j in range(((mn(23 + s) + mn(15 + s)) + 1)))
assert all(0 <= sum(ndc(s, j) if ndt(s, j) == 0 else 0 for j in range(((mn(23 + s) + mn(15 + s)) + 1))) + (ndP(s, mesh(0.00000000001, 960, i), mesh(0.00000000001, 960, i + 1), 0) + sum(min(0, ndP(s, mesh(0.00000000001, 960, i), mesh(0.00000000001, 960, i + 1), k + 1)) for k in range(8))) for s in range(4) for i in range(960))

def tov(m: Nat, a: Nat, b: Nat, t: Real, A: Real) -> Real:
    return exp(-t * A ** 2) * ovl(m, sa(a) + sa(b) + t, su(a) + su(b) + t * A)
def tpre(m: Nat, a: Nat, b: Nat) -> Real:
    return sw(a) * sw(b) * ovc(m)
@table(2, NS, NS)
def nEb(m: Nat, a: Nat, b: Nat) -> Real:
    return sum(nZ(A) * (tpre(m, a, b) * sum(mc(11 + A, j) * tov(m, a, b, mt(11 + A, j), nP(A)) for j in range(mn(11 + A))) + tpre(m, a, b) * sum(abs(mc(15 + A, j)) * pos(mc(19 + A, j)) * tov(m, a, b, mt(15 + A, j), nP(A)) for j in range(mn(15 + A)))) for A in range(4))
def hvn(g: Nat) -> Nat:
    return mn(7 + g) if g < 4 else NS
def hvc(g: Nat, t: Nat) -> Real:
    return nZ(g) * mc(7 + g, t) if g < 4 else sh0(t, 2)
def hva(g: Nat, t: Nat) -> Real:
    return pos(mt(7 + g, t)) if g < 4 else sa(t)
def hvz(g: Nat, t: Nat) -> Real:
    return nP(g) if g < 4 else sh0(t, 1)
HGR = sum(hvc(g, t) * sum(hvc(h, s) * ggr(hva(g, t), hvz(g, t), 0, 0, hva(h, s), hvz(h, s), 0, 0) for h in range(5) for s in range(hvn(h))) for g in range(5) for t in range(hvn(g)))

def kmesh(i: Nat) -> Real:
    return 0 if i == 320 else pr(15) * 1.05 ** i
def kP(r: Real, R: Real, k: Nat) -> Real:
    return qm_below_power(-(4 * pi), 2, 8, r, R, k) + sum(qm_below_gaussian(abs(mc(6, j)), pos(mt(6, j)), 8, r, R, k) for j in range(mn(6)))
assert all(-pr(21) <= kP(kmesh(i), kmesh(i + 1), 0) + sum(min(0, kP(kmesh(i), kmesh(i + 1), k + 1)) for k in range(8)) for i in range(320))
assert all(gm(MK + g) < 2 and gn(MK + g) <= ni(23) and psd(gn(MK + g), lambda i, j: gY(MK + g, i, j)) for g in range(NGR))
def ku0(m: Nat, i: Nat, g: Nat, n: Nat) -> Real: ...
NKF = NGR * ni(23)
@table(2, NO, NKF)
def ku(m: Nat, i: Nat, p: Nat) -> Real:
    return ku0(m, i, p // ni(23), p % ni(23)) * gw(MK + p // ni(23), p % ni(23))
def kY(g: Nat, i: Nat, h: Nat, j: Nat) -> Real:
    return gY(MK + g, i, j) if g == h else 0
assert all(psd(NKF, lambda p, q: kY(p // ni(23), p % ni(23), q // ni(23), q % ni(23)) - sum((1 + pr(10)) * occ(0, m, i) * (ku(m, i, p) * ku(m, i, q)) for i in range(nt(0, m)))) for m in range(2))
def kw(m: Nat, g: Nat, i: Nat) -> Real:
    return real(1) if gm(MK + g) == m and i < gn(MK + g) else 0
def kwf(m: Nat, p: Nat) -> Real:
    return kw(m, p // ni(23), p % ni(23))
def kA(p: Nat) -> Real:
    return ga(MK + p // ni(23), p % ni(23))
def kU(p: Nat) -> Real:
    return gu(MK + p // ni(23), p % ni(23))
@table(2, NKF, NKF)
def kS(m: Nat, p: Nat, q: Nat) -> Real:
    return kwf(m, p) * kwf(m, q) * (ovc(m) * ovl(m, kA(p) + kA(q), kU(p) + kU(q)))
@table(2, NKF, NS)
def kT(m: Nat, p: Nat, a: Nat) -> Real:
    return kwf(m, p) * sw(a) * (ovc(m) * ovl(m, kA(p) + sa(a), kU(p) + su(a)))
def kerr1(m: Nat, i: Nat) -> Real:
    return sum(oU(0, m, i, a) * sum(oU(0, m, i, b) * oS(m, a, b) for b in range(ns(m))) for a in range(ns(m))) - 2 * sum(ku(m, i, p) * sum(oU(0, m, i, a) * kT(m, p, a) for a in range(ns(m))) for p in range(NKF)) + sum(ku(m, i, p) * sum(ku(m, i, q) * kS(m, p, q) for q in range(NKF)) for p in range(NKF))
KERR = show(sum(occ(0, m, i) * kerr1(m, i) for m in range(2) for c in range(dg(m)) for i in range(nt(0, m))))
KTR = sum(gY(MK + g, i, j) * gS(MK + g, i, j) for g in range(NGR) for c in range(dg(gm(MK + g))) for i in range(gn(MK + g)) for j in range(gn(MK + g)))
@table(ni(4), 6)
def kt(t: Nat, k: Nat) -> Real:
    return sterm(1, t, k)
@table(ni(4))
def ktm(t: Nat) -> Nat:
    return sm(1, t)
@table(MK, NG, NG)
def kM(m: Nat, i: Nat, j: Nat) -> Real:
    return gM(2, m, i, j)
@table(ni(4))
def hbself(s: Nat) -> Real:
    def F(t: Nat) -> Real:
        return kt(t, 0) * (two(ktm(s), ktm(t), kt(s, 1) + kt(t, 1), kt(s, 2) + kt(t, 2), kt(s, 3) + kt(t, 3), kt(s, 4) + kt(t, 4), kt(s, 5) + kt(t, 5)) + two(ktm(s), ktm(t), kt(s, 1) + kt(t, 3), kt(s, 2) + kt(t, 4), kt(s, 3) + kt(t, 1), kt(s, 4) + kt(t, 2), kt(s, 5) + kt(t, 5)))
    return kt(s, 0) * (F(s) + 2 * sum(F(t) for t in range(s)))
def hbrow(n: Nat, m: Nat, i: Nat, a: Real, u: Real, b: Real, v: Real, c: Real) -> Real:
    return sum(kM(m, i, j) * two(n, m, a, u, b + ga(m, j), v + gu(m, j), c) for j in range(gn(m)))
@table(ni(4))
def hbcross(s: Nat) -> Real:
    return kt(s, 0) * sum(hbrow(ktm(s), m, i, kt(s, 1) + ga(m, i), kt(s, 2) + gu(m, i), kt(s, 3), kt(s, 4), kt(s, 5)) for m in range(MK) for i in range(gn(m)))
@table(MK, NG, NG)
def hbMS(m: Nat, i: Nat, j: Nat) -> Real:
    return (sum(kM(m, i, k) * gS(m, k, j) for k in range(gn(m)))) if i < gn(m) and j < gn(m) else 0
assert show(pi ** 3 * (sum(hbself(s) for s in range(ni(4))) / 2 - 2 * sum(hbcross(s) for s in range(ni(4)))) + sum(dg(m) * sum(hbMS(m, i, j) * hbMS(m, j, i) for i in range(gn(m)) for j in range(gn(m))) for m in range(MK))) <= pr(14) ** 2

KC0 = pr(14) + gdrop(1) + 3 / 2 * pr(15) * pr(22) * KTR + (1 + 1 / pr(10)) * KERR * (pr(16) / 2)
KC1 = (1 + 1 / pr(10)) * KERR / (2 * pr(16))
assert all(gmu(MK + g) <= pr(22) for g in range(NGR))

NFR = ni(8)
NFZ = ni(9)
MC = ni(10)
def vn(g: Nat) -> Nat:
    return mn(23 + g) if g < 4 else NS if g == 4 else gn(MK + (g - 5)) * gn(MK + (g - 5))
def vW(g: Nat, i: Nat, j: Nat, k: Nat) -> Real:
    return pick(k, -(1 + pr(9)) * (pr(21) / gmu(g) ** 2 * gY(g, i, j)), ga(g, i) + ga(g, j), gu(g, i) + gu(g, j), 1 - real(gm(g)), gm(g), 0)
def vN(A: Nat, c: Real, a: Real, k: Nat) -> Real:
    return pick(k, -nZ(A) * (c * exp(-a * nP(A) ** 2)), a, a * nP(A), 1, 0, 0)
@table(5 + NGR, 400, 5)
def vt(g: Nat, t: Nat, k: Nat) -> Real:
    return (vN(g, mc(23 + g, t), pos(mt(23 + g, t)), k) if g < 4 else pick(k, sh0(t, 2) * sw(t), sa(t), su(t), 1, 0, 0) if g == 4 else vW(MK + (g - 5), t // gn(MK + (g - 5)), t % gn(MK + (g - 5)), k)) if t < vn(g) else 1
def fr0(i: Nat) -> Real: ...
def fz0(i: Nat) -> Real: ...
@table(NFR + 1)
def fr(i: Nat) -> Real:
    return sum(pos(fr0(k)) for k in range(i))
@table(NFZ + 1)
def fz(i: Nat) -> Real:
    return sum(pos(fz0(k)) for k in range(i)) - pr(20)
def hval(p: Real, q: Real, A: Real, B: Real, x: Real) -> Real:
    return (p + q * x) * exp(-A * x ** 2 + B * x)
def hexp(A: Real, B: Real, c: Real, l: Real, r: Real) -> Real:
    return exp(-A * c ** 2 + B * c + max((B - 2 * A * c) * (l - c), (B - 2 * A * c) * (r - c)))
def haff(p: Real, q: Real, l: Real, r: Real) -> Real:
    return max(abs(p + q * l), abs(p + q * r))
def hsup(p: Real, q: Real, A: Real, B: Real, c: Real, l: Real, r: Real) -> Real:
    return haff(p, q, l, r) * hexp(A, B, c, l, r)
def hsec(p: Real, q: Real, A: Real, B: Real, c: Real, l: Real, r: Real) -> Real:
    return (2 * abs(q) * haff(B, -2 * A, l, r) + haff(p, q, l, r) * max(haff(B, -2 * A, l, r) ** 2 - 2 * A, 2 * A)) * hexp(A, B, c, l, r)
@table(NFR + 1, 5 + NGR, 400)
def r0(i: Nat, g: Nat, t: Nat) -> Real:
    return hval(vt(g, t, 0) * vt(g, t, 3), vt(g, t, 0) * vt(g, t, 4), 0, -vt(g, t, 1), fr(i) ** 2) if t < vn(g) else 0
@table(NFZ + 1, 5 + NGR, 400)
def z0(j: Nat, g: Nat, t: Nat) -> Real:
    return hval(1, 0, vt(g, t, 1), 2 * vt(g, t, 2), fz(j)) if t < vn(g) else 0
@table(NFR, 5 + NGR, 400)
def r1(i: Nat, g: Nat, t: Nat) -> Real:
    return hsup(vt(g, t, 0) * vt(g, t, 3), vt(g, t, 0) * vt(g, t, 4), 0, -vt(g, t, 1), fr(i) ** 2, fr(i) ** 2, fr(i + 1) ** 2) if t < vn(g) else 0
@table(NFZ, 5 + NGR, 400)
def z1(j: Nat, g: Nat, t: Nat) -> Real:
    return hsup(1, 0, vt(g, t, 1), 2 * vt(g, t, 2), max(fz(j), min(fz(j + 1), vt(g, t, 2) / vt(g, t, 1))), fz(j), fz(j + 1)) if t < vn(g) else 0
@table(NFR, 5 + NGR, 400)
def r2(i: Nat, g: Nat, t: Nat) -> Real:
    return hsec(vt(g, t, 0) * vt(g, t, 3), vt(g, t, 0) * vt(g, t, 4), 0, -vt(g, t, 1), fr(i) ** 2, fr(i) ** 2, fr(i + 1) ** 2) if t < vn(g) else 0
@table(NFZ, 5 + NGR, 400)
def z2(j: Nat, g: Nat, t: Nat) -> Real:
    return hsec(1, 0, vt(g, t, 1), 2 * vt(g, t, 2), max(fz(j), min(fz(j + 1), vt(g, t, 2) / vt(g, t, 1))), fz(j), fz(j + 1)) if t < vn(g) else 0

@table(NFZ + 1, NFR + 1)
def vnode(j: Nat, i: Nat) -> Real:
    return sum(r0(i, g, t) * z0(j, g, t) for g in range(5 + NGR) for t in range(vn(g)))
@table(NFZ, NFR)
def vlow(j: Nat, i: Nat) -> Real:
    return min(min(vnode(j, i), vnode(j + 1, i)), min(vnode(j, i + 1), vnode(j + 1, i + 1))) - sum(r1(i, g, t) * z2(j, g, t) for g in range(5 + NGR) for t in range(vn(g))) * (fz(j + 1) - fz(j)) ** 2 / 8 - sum(z1(j, g, t) * r2(i, g, t) for g in range(5 + NGR) for t in range(vn(g))) * (fr(i + 1) ** 2 - fr(i) ** 2) ** 2 / 8 + pr(7)
def vfar(w: Real, a: Real, u: Real, p: Real, q: Real) -> Real:
    return abs(w) * (abs(p) + abs(q) * (4 / a)) * exp(2 * u * u / a - a * pr(20) ** 2 / 4)
assert pr(20) <= fr(NFR) and pr(20) <= fz(NFZ) and sum(vfar(vt(g, t, 0), vt(g, t, 1), vt(g, t, 2), vt(g, t, 3), vt(g, t, 4)) for g in range(5 + NGR) for t in range(vn(g))) + pr(8) <= pr(7)
def vm(m: Nat, j: Nat, i: Nat) -> Real:
    return vlow(j, i) + (pr(4) + pr(5) + pr(6)) * real(m) ** 2 / (fr(i + 1) ** 2 + 0.000000000001)
assert all(0 <= vm(MC, j, i) for j in range(NFZ) for i in range(NFR))
def cn(m: Nat, k: Nat) -> Nat: ...
def cr0(m: Nat, i: Nat) -> Nat: ...
def cz0(m: Nat, i: Nat) -> Nat: ...
@table(MC, ni(13) + 1)
def cri(m: Nat, i: Nat) -> Nat:
    return sum(cr0(m, k) + 1 for k in range(i))
@table(MC, ni(14) + 1)
def czi(m: Nat, j: Nat) -> Nat:
    return sum(cz0(m, k) + 1 for k in range(j)) + cn(m, 4)
def cR(m: Nat) -> Nat:
    return cn(m, 0) + 1
def cZ(m: Nat) -> Nat:
    return cn(m, 1) + 1
def cr(m: Nat, i: Nat) -> Real:
    return fr(cri(m, i))
def cz(m: Nat, j: Nat) -> Real:
    return fz(czi(m, j))
assert all((i < cri(m, cR(m)) and czi(m, 0) <= j and j < czi(m, cZ(m))) or pr(8) <= vm(m, j, i) for m in range(MC) for j in range(NFZ) for i in range(NFR))
def cCR(a: Real, b: Real) -> Real:
    return b ** 2 if a == 0 else b / a * ((b - a) / pi) ** 2
def cpr(m: Nat, i: Nat) -> Real:
    return cCR(cr(m, i), cr(m, i + 1))
def chz(m: Nat, j: Nat) -> Real:
    return cz(m, j + 1) - cz(m, j)
def cpz(m: Nat, j: Nat) -> Real:
    return (chz(m, j) / pi) ** 2
def car(m: Nat, i: Nat) -> Real:
    return (cr(m, i + 1) ** 2 - cr(m, i) ** 2) / 2
def cRU(a: Real, b: Real) -> Real:
    return ((b - a) ** 2 - (b - a) ** 3 / (3 * b)) / (b ** 2 - a ** 2)
def cRD(a: Real, b: Real) -> Real:
    return ((b - a) ** 2 + (b - a) ** 3 / (3 * a)) / (b ** 2 - a ** 2)
def cP(m: Nat, j: Nat, i: Nat) -> Real:
    return pr(5) / max(cpr(m, i), cpz(m, j))
assert all(0 < vm(m, czi(m, j) + l, cri(m, i) + k) + cP(m, j, i) for m in range(MC) for j in range(cZ(m)) for i in range(cR(m)) for l in range(cz0(m, j) + 1) for k in range(cr0(m, i) + 1))
def fvol(j: Nat, i: Nat) -> Real:
    return (fr(i + 1) ** 2 - fr(i) ** 2) / 2 * (fz(j + 1) - fz(j))
def cd(m: Nat, j: Nat, i: Nat) -> Real:
    return (car(m, i) * chz(m, j)) ** 2 / sum(fvol(czi(m, j) + l, cri(m, i) + k) / (vm(m, czi(m, j) + l, cri(m, i) + k) + cP(m, j, i)) for l in range(cz0(m, j) + 1) for k in range(cr0(m, i) + 1)) - cP(m, j, i) * (car(m, i) * chz(m, j))
def cb0(m: Nat, p: Nat, k: Nat) -> Real: ...
def cC0(m: Nat, l: Nat, p: Nat) -> Real: ...
def cM0(m: Nat, l: Nat) -> Real: ...
def cS(m: Nat, l: Nat) -> Real: ...
def cM(m: Nat, l: Nat) -> Real:
    return cS(m, l) / (1 - cS(m, l) * pos(cM0(m, l)))
@table(MC, ni(11))
def ca(m: Nat, p: Nat) -> Real:
    return pos(cb0(m, p, 0))
@table(MC, ni(11))
def cu(m: Nat, p: Nat) -> Real:
    return ca(m, p) * cb0(m, p, 1)
@table(MC, ni(12), ni(11))
def cC(m: Nat, l: Nat, p: Nat) -> Real:
    return cC0(m, l, p) * exp(-cu(m, p) * cb0(m, p, 1))
def Jz(a: Real, u: Real, x: Real) -> Real:
    return exp(u * u / a) * (sqrt(pi) / (2 * sqrt(a)) * erf(sqrt(a) * (x - u / a)))
def Jr(n: Nat, a: Real, x: Real) -> Real:
    return Jz(a, 0, x) if n == 0 else -exp(-a * x ** 2) / (2 * a) if n == 1 else (real(n - 1) * Jr(n - 2, a, x) - x ** (n - 1) * exp(-a * x ** 2)) / (2 * a)
@table(MC, ni(13), ni(11))
def cIr(m: Nat, i: Nat, p: Nat) -> Real:
    return Jr(m + 1, ca(m, p), cr(m, i + 1)) - Jr(m + 1, ca(m, p), cr(m, i)) if i < cR(m) else 0
@table(MC, ni(14), ni(11))
def cIz(m: Nat, j: Nat, p: Nat) -> Real:
    return Jz(ca(m, p), cu(m, p), cz(m, j + 1)) - Jz(ca(m, p), cu(m, p), cz(m, j)) if j < cZ(m) else 0
@table(MC, ni(14), ni(13), ni(12))
def cI(m: Nat, j: Nat, i: Nat, l: Nat) -> Real:
    return sum(cC(m, l, p) * (cIr(m, i, p) * cIz(m, j, p)) for p in range(cn(m, 2))) if j < cZ(m) and i < cR(m) and l < cn(m, 3) else 0
def cdl(e: Nat, i: Nat) -> Real:
    return (real(1) if i == e + 1 else 0) - (real(1) if i == e else 0)
@table(MC, ni(13), ni(13))
def cTr(m: Nat, i: Nat, j: Nat) -> Real:
    return (sum(1 / (cRU(cr(m, e), cr(m, e + 1)) + cRD(cr(m, e + 1), cr(m, e + 1 + 1))) * (cdl(e, i) * cdl(e, j)) for e in range(cn(m, 0)))) if i < cR(m) and j < cR(m) else 0

def ckz(m: Nat, e: Nat) -> Real:
    return 1 / (chz(m, e) / 2 + chz(m, e + 1) / 2) if e < cn(m, 1) else 0
def cP0(n: Nat) -> Real: ...
def cPo(m: Nat, t: Nat) -> Nat: ...
def cPt(m: Nat, t: Nat, p: Nat, q: Nat) -> Real:
    return 0 if t == 0 and (cn(m, 3) <= p or cn(m, 3) <= q) else cP0(cPo(m, t) + max(p, q) * (max(p, q) + 1) // 2 + min(p, q))
def cD(m: Nat) -> Nat:
    return cn(m, 3) + cR(m)
def cN(m: Nat) -> Nat:
    return cn(m, 3) + (cn(m, 5) + 1) * cR(m)
def cTm(m: Nat, t: Nat, n: Nat, p: Nat) -> Real:
    return ((real(1) if p == n else 0) if p < cn(m, 3) else cI(m, t * cn(m, 5) + (p - cn(m, 3)) // cR(m), (p - cn(m, 3)) % cR(m), n) if (p - cn(m, 3)) // cR(m) < cn(m, 5) else 0) if n < cn(m, 3) else real(1) if p == n + cn(m, 5) * cR(m) else 0
def cA(m: Nat, t: Nat, j: Nat, i: Nat, jj: Nat, ii: Nat) -> Real:
    return (pr(4) * chz(m, t * cn(m, 5) + j) * cTr(m, i, ii) + (cd(m, t * cn(m, 5) + j, i) if i == ii else 0) if j == jj and j < cn(m, 5) else 0) + (pr(4) * car(m, i) * sum(ckz(m, t * cn(m, 5) + e) * (cdl(e, j) * cdl(e, jj)) for e in range(cn(m, 5))) if i == ii else 0)
@table(MC, ni(29), ni(30), ni(31))
def cTT(m: Nat, t: Nat, p: Nat, n: Nat) -> Real:
    return cTm(m, t, n, p) if t < cn(m, 6) and p < cN(m) and n < cD(m) else 0
@table(MC, ni(29), ni(30), ni(31))
def cPT(m: Nat, t: Nat, p: Nat, n: Nat) -> Real:
    return sum(cPt(m, t + 1, n, k) * cTT(m, t, p, k) for k in range(cD(m))) if t < cn(m, 6) and p < cN(m) and n < cD(m) else 0
def cSl(m: Nat, t: Nat, p: Nat, q: Nat) -> Real:
    return (0 if p < cn(m, 3) or q < cn(m, 3) else cA(m, t, (p - cn(m, 3)) // cR(m), (p - cn(m, 3)) % cR(m), (q - cn(m, 3)) // cR(m), (q - cn(m, 3)) % cR(m))) + (cPt(m, t, p, q) if p < cD(m) and q < cD(m) else 0) - (0 if p < q else (real(2) if q < p else 1) * sum(cTT(m, t, p, n) * cPT(m, t, q, n) for n in range(cD(m))))
assert all(cZ(m) == cn(m, 6) * cn(m, 5) and psd(cD(m), lambda p, q: cPt(m, cn(m, 6), p, q) + ((cS(m, p) if p < cn(m, 3) else 1) if p == q else 0)) and all(psd(cN(m), lambda p, q: cSl(m, t, p, q)) for t in range(cn(m, 6))) for m in range(MC))
def cGf(m: Nat, a: Real, u: Real) -> Real:
    @table(cR(m) + 1)
    def A(i: Nat) -> Real:
        return Jr(m + m + 1, a, cr(m, i))
    @table(cZ(m) + 1)
    def B(j: Nat) -> Real:
        return Jz(a, u, cz(m, j))
    return (sum(cpr(m, i) * (A(i + 1) - A(i)) for i in range(cR(m))) * (B(cZ(m)) - B(0)) + (A(cR(m)) - A(0)) * sum(cpz(m, j) * (B(j + 1) - B(j)) for j in range(cZ(m)))) / pr(6) + (factorial(m) / (2 * a ** (m + 1)) * (exp(u * u / a) * sqrt(pi / a)) - (A(cR(m)) - A(0)) * (B(cZ(m)) - B(0))) / pr(8)
@table(MC, ni(11), ni(11))
def cGp(m: Nat, i: Nat, j: Nat) -> Real:
    return (cGf(m, ca(m, i) + ca(m, j), cu(m, i) + cu(m, j))) if i < cn(m, 2) and j < i + 1 else 0

@table(MC, ni(12), ni(11))
def cGh(m: Nat, l: Nat, p: Nat) -> Real:
    return sum(cGp(m, max(p, q), min(p, q)) * cC(m, l, q) for q in range(cn(m, 2)))
@table(MC, ni(14), ni(13))
def cwv(m: Nat, j: Nat, i: Nat) -> Real:
    return (cpr(m, i) + cpz(m, j)) / pr(6) / (car(m, i) * chz(m, j)) if j < cZ(m) and i < cR(m) else 0
@table(MC, ni(12), ni(12))
def cGe(m: Nat, i: Nat, j: Nat) -> Real:
    return ((pos(cM0(m, i)) if i == j else 0) + sum(cwv(m, jj, ii) * (cI(m, jj, ii, i) * cI(m, jj, ii, j)) for jj in range(cZ(m)) for ii in range(cR(m))) - sum(cC(m, i, p) * cGh(m, j, p) for p in range(cn(m, 2)))) if i < cn(m, 3) and j < cn(m, 3) else 0

assert all(psd(cn(m, 3), lambda i, j: cGe(m, i, j)) for m in range(MC))
assert all(0 < 1 - cS(m, l) * pos(cM0(m, l)) for m in range(MC) for l in range(cn(m, 3)))

TKC = 1 / 2 - 100 * pr(11)
QC1 = show(TKC - 2 * pr(0) - pr(17) - 100 * pr(12) - (pr(4) + pr(5) + pr(6)) - (1 + pr(9)) * KC1)
QC0 = show(pr(18) - pr(7) - 25 * pr(13) - (1 + pr(9)) * KC0)
assert 0 <= QC1 and 2 <= MK and MK <= MC
@table(1, 400)
def qac(s: Nat, j: Nat) -> Real:
    return ((((QC0 + QC1 / pr(19)) if j < 1 else (-(QC1 / pr(19)))) if j < (1 + 1) else ((-1) * mc(1, (j - (1 + 1))))) if j < ((1 + 1) + mn(1)) else (-0.00001)) if j < (((1 + 1) + mn(1)) + 1) else 0
@table(1, 400)
def qat(s: Nat, j: Nat) -> Real:
    return ((((0) if j < 1 else (pr(19))) if j < (1 + 1) else mt(1, (j - (1 + 1)))) if j < ((1 + 1) + mn(1)) else (0)) if j < (((1 + 1) + mn(1)) + 1) else 0
def qaP(s: Nat, r: Real, R: Real, k: Nat) -> Real:
    return qm_below_poles(0, 0, 8, r, R, k) + sum(qm_below_gaussian(0 if qat(s, j) == 0 else qac(s, j), qat(s, j), 8, r, R, k) for j in range((((1 + 1) + mn(1)) + 1)))
assert all(0 <= sum(qac(s, j) if qat(s, j) == 0 else 0 for j in range((((1 + 1) + mn(1)) + 1))) + (qaP(s, mesh(0.001, 360, i), mesh(0.001, 360, i + 1), 0) + sum(min(0, qaP(s, mesh(0.001, 360, i), mesh(0.001, 360, i + 1), k + 1)) for k in range(8))) for s in range(1) for i in range(360))

@table(1, 400)
def qbc(s: Nat, j: Nat) -> Real:
    return (((((QC0 + QC1 / pr(19)) if (j // mn(5)) < 1 else (-(QC1 / pr(19)))) if (j // mn(5)) < (1 + 1) else ((-1) * mc(1, ((j // mn(5)) - (1 + 1))))) * mc(5, (j % mn(5)))) if j < (((1 + 1) + mn(1)) * mn(5)) else (-1)) if j < ((((1 + 1) + mn(1)) * mn(5)) + 1) else 0
@table(1, 400)
def qbt(s: Nat, j: Nat) -> Real:
    return (((((0) if (j // mn(5)) < 1 else (pr(19))) if (j // mn(5)) < (1 + 1) else mt(1, ((j // mn(5)) - (1 + 1)))) + mt(5, (j % mn(5)))) if j < (((1 + 1) + mn(1)) * mn(5)) else (0)) if j < ((((1 + 1) + mn(1)) * mn(5)) + 1) else 0
def qbP(s: Nat, r: Real, R: Real, k: Nat) -> Real:
    return qm_below_poles(0, 0, 8, r, R, k) + sum(qm_below_gaussian(0 if qbt(s, j) == 0 else qbc(s, j), qbt(s, j), 8, r, R, k) for j in range(((((1 + 1) + mn(1)) * mn(5)) + 1)))
assert all(0 <= sum(qbc(s, j) if qbt(s, j) == 0 else 0 for j in range(((((1 + 1) + mn(1)) * mn(5)) + 1))) + (qbP(s, mesh(0.001, 360, i), mesh(0.001, 360, i + 1), 0) + sum(min(0, qbP(s, mesh(0.001, 360, i), mesh(0.001, 360, i + 1), k + 1)) for k in range(8))) for s in range(1) for i in range(360))

@table(2, NS, NG)
def SG(m: Nat, a: Nat, i: Nat) -> Real:
    return sw(a) * (ovc(m) * ovl(m, sa(a) + ga(m, i), su(a) + gu(m, i)))
@table(2, NS, NG)
def LS(m: Nat, a: Nat, j: Nat) -> Real:
    return sum(SG(m, a, i) * L1(m, i, j) for i in range(gn(m)))
def qlen(m: Nat, s: Nat) -> Nat:
    return (gn(m) if m < MK else 0) if s == 0 else cn(m, 2) if s == 1 else (ns(m) * mn(1) if s == 4 else ns(m)) if m < 2 else 0
def qct(m: Nat, k: Nat) -> Nat:
    return (gn(m) if m < MK else 0) if k == 0 else cn(m, 3) if k == 1 else nt(0, m) if m < 2 else 0
def qh(m: Nat, t: Nat, k: Nat) -> Real:
    return hpm(m, mt(1, t % mn(1)), mc(1, t % mn(1)), sa(t // mn(1)), su(t // mn(1)), k)
def qA(m: Nat, s: Nat, t: Nat) -> Real:
    return ga(m, t) if s == 0 else ca(m, t) if s == 1 else sa(t) if s == 2 else sa(NS - 1) + sa(t) if s == 3 else qh(m, t, 1)
def qU(m: Nat, s: Nat, t: Nat) -> Real:
    return gu(m, t) if s == 0 else cu(m, t) if s == 1 else su(t) if s == 2 else su(NS - 1) + su(t) if s == 3 else qh(m, t, 2)
def qC(m: Nat, k: Nat, i: Nat, s: Nat, t: Nat) -> Real:
    return ((real(1) if s == 0 and t == i else 0) if k == 0 else (cC(m, i, t) if s == 1 else 0) if k == 1 else (oU(0, m, i, t) * sw(t) if s == 2 else 0) if k == 2 else (occ(0, m, i) - 1) * sum(oU(0, m, i, a) * LS(m, a, t) for a in range(ns(m))) if s == 0 else -(og(m, i, t) * (sw(NS - 1) * sw(t))) if s == 3 else (occ(0, m, i) - 1) * (oU(0, m, i, t // mn(1)) * (sw(t // mn(1)) * qh(m, t, 0))) if s == 4 else 0) if i < qct(m, k) else 0
def qoff(m: Nat, s: Nat) -> Nat: ...
def qdec(m: Nat, p: Nat, k: Nat) -> Nat: ...
def qQ(m: Nat) -> Nat: ...
assert all(qdec(m, qoff(m, s) + t, 0) == s and qdec(m, qoff(m, s) + t, 1) == t and qoff(m, s) + t < qoff(m, 5) for m in range(MC) for s in range(5) for t in range(qlen(m, s)))
assert all(qct(m, k) <= qQ(m) for m in range(MC) for k in range(4))
@table(MC, ni(26), ni(26))
def qT(m: Nat, i: Nat, j: Nat) -> Real:
    return (hov(m, 5, qA(m, qdec(m, i, 0), qdec(m, i, 1)), qU(m, qdec(m, i, 0), qdec(m, i, 1)), qA(m, qdec(m, j, 0), qdec(m, j, 1)), qU(m, qdec(m, j, 0), qdec(m, j, 1)))) if i < qoff(m, 5) and j < qoff(m, 5) else 0

@table(MC, ni(27), 5, ni(28))
def qD(m: Nat, n: Nat, s: Nat, t: Nat) -> Real:
    return qC(m, n // qQ(m), n % qQ(m), s, t) if n < 4 * qQ(m) and t < qlen(m, s) else 0
@table(MC, ni(27), 5, ni(28))
def qE(m: Nat, n: Nat, s: Nat, t: Nat) -> Real:
    return sum(qD(m, n, d, l) * qT(m, qoff(m, s) + t, qoff(m, d) + l) for d in range(5) for l in range(qlen(m, d))) if n < 4 * qQ(m) and t < qlen(m, s) else 0
def nu0(m: Nat, l: Nat, i: Nat) -> Real: ...
def nu(m: Nat, l: Nat, i: Nat) -> Real:
    return nu0(m, l, i) * gw(m, i)
def qH(m: Nat, k: Nat, i: Nat, j: Nat) -> Real:
    return (sum(nu(m, l, i) * nu(m, l, j) for l in range(ni(24))) - L1(m, i, j) - (1 + pr(9)) * kM(m, i, j)) if k == 0 else (-(dg(m) / (2 * pi)) * cM(m, i) if k == 1 else pr(23) if k == 2 else -1 / pos(or0(m, i, 1))) if i == j else 0
def qH2(m: Nat, k: Nat, i: Nat, l: Nat, j: Nat) -> Real:
    return qH(m, k, i, j) if k == l and i < qct(m, k) and j < qct(m, k) else 0
@table(MC, ni(27), ni(27))
def dqG0(m: Nat, i: Nat, j: Nat) -> Real:
    return (sum(qD(m, i, s, t) * qE(m, j, s, t) for s in range(5) for t in range(qlen(m, s)))) if i < 4 * qQ(m) and j < i + 1 else 0
@table(MC, ni(27), ni(27))
def dqG(m: Nat, i: Nat, j: Nat) -> Real:
    return ((dqG0(m, i, j) if j < i + 1 else dqG0(m, j, i)) + (pos(pr(3) * dqG0(m, i, i)) if i == j else 0)) if i < 4 * qQ(m) and j < 4 * qQ(m) else 0
@table(MC, ni(27), ni(27))
def dqH(m: Nat, i: Nat, j: Nat) -> Real:
    return (qH2(m, i // qQ(m), i % qQ(m), j // qQ(m), j % qQ(m))) if i < 4 * qQ(m) and j < 4 * qQ(m) else 0
@table(MC, ni(27), ni(27))
def dqHG(m: Nat, i: Nat, j: Nat) -> Real:
    return (sum(dqH(m, i, k) * dqG(m, j, k) for k in range(4 * qQ(m)))) if i < 4 * qQ(m) and j < 4 * qQ(m) else 0
assert all(psd(4 * qQ(m), lambda i, j: dqG(m, i, j) + sum(dqG(m, i, k) * dqHG(m, k, j) for k in range(4 * qQ(m)))) for m in range(MC))

NQT = show(sum(sum(nu(m, l, i) * sum(nu(m, l, j) * gS(m, i, j) for j in range(gn(m))) for i in range(gn(m))) for m in range(MK) for c in range(dg(m)) for l in range(ni(24))))

@table(2, NS, NS)
def aV(m: Nat, a: Nat, b: Nat) -> Real:
    return sum(sh0(t, 2) * (tpre(m, a, b) * tov(m, a, b, sa(t), sh0(t, 1))) for t in range(NS))
@table(2, NS, NS)
def aL(m: Nat, a: Nat, b: Nat) -> Real:
    return sw(a) * sw(b) * hov(m, 1, sa(a), su(a), sa(b), su(b)) + sum(LS(m, b, j) * SG(m, a, j) for j in range(gn(m)))
@table(NT0, NT0)
def mT(k: Nat, l: Nat) -> Real:
    return sum(oU(0, om1(k), oi(0, k), a) * sum(oU(0, om1(l), oi(0, l), c) * (bgr(ob(0, k), a, ob(0, l), c)) for c in range(ns(om1(l)))) for a in range(ns(om1(k))))
@table(NT0, NT0)
def mV(k: Nat, l: Nat) -> Real:
    return sum(oU(0, om1(k), oi(0, k), a) * sum(oU(0, om1(l), oi(0, l), c) * (aV(om1(k), a, c) if ob(0, k) == ob(0, l) else 0) for c in range(ns(om1(l)))) for a in range(ns(om1(k))))
@table(NT0, NT0)
def mL(k: Nat, l: Nat) -> Real:
    return sum(oU(0, om1(k), oi(0, k), a) * sum(oU(0, om1(l), oi(0, l), c) * (aL(om1(k), a, c) if ob(0, k) == ob(0, l) else 0) for c in range(ns(om1(l)))) for a in range(ns(om1(k))))
@table(NT0, NT0)
def mE(k: Nat, l: Nat) -> Real:
    return sum(oU(0, om1(k), oi(0, k), a) * sum(oU(0, om1(l), oi(0, l), c) * (nEb(om1(k), a, c) if ob(0, k) == ob(0, l) else 0) for c in range(ns(om1(l)))) for a in range(ns(om1(k))))
@table(NT0, NT0)
def mK(k: Nat, l: Nat) -> Real:
    return sum(oU(0, om1(k), oi(0, k), a) * sum(oU(0, om1(l), oi(0, l), c) * (oK(0, ob(0, k), a, c) if ob(0, k) == ob(0, l) else 0) for c in range(ns(om1(l)))) for a in range(ns(om1(k))))

@table(NT0)
def mg(k: Nat) -> Real:
    return sum(og(om1(k), oi(0, k), a) * sum(oU(0, om1(k), oi(0, k), c) * (tpre(om1(k), a, c) * tov(om1(k), a, c, sa(NS - 1), sh0(NS - 1, 1))) for c in range(ns(om1(k)))) for a in range(ns(om1(k))))
def nuu(k: Nat, l: Nat) -> Real: ...
def wk(k: Nat) -> Real:
    return TKC + 2 * pr(0) * (rk(k) - 1)
FIT = show(sum((mK(k, k) - 2 * (mV(k, k) + mg(k) - RUk(k)) + 1 / (4 * pi) * VGk(k)) / (1 + dk(k)) for k in range(NT0)))
RES = show(RCB + sum((8 * pi * wk(k) * RUk(k) + 4 * pi * wk(k) ** 2 * mT(k, k)) / (1 + dk(k)) for k in range(NT0)))
LW = FIT / pr(9) + RES / (4 * pi * pr(17))
def mA(k: Nat, l: Nat) -> Real:
    return TKC * mT(k, l) + mV(k, l) - mE(k, l) - mK(k, l) + (2 * rk(k) - 1) * (mL(k, l) + 2 * pr(0) * mT(k, l)) + (pr(18) - pos(or0(om1(k), oi(0, k), 1)) - LW * dk(k) if k == l else 0) + sum(nuu(k, j) * nuu(l, j) for j in range(NT0))
assert psd(NT0, lambda k, l: mA(k, l))
LOSS = show(LW + NQT + sum(nuu(k, j) * nuu(k, j) for k in range(NT0) for j in range(NT0)))
XR = sum(rk(k) * mK(k, k) / 2 - rk(k) ** 2 * (mL(k, k) + 2 * pr(0) * mT(k, k)) for k in range(NT0))
ELO = show(9 / 2.18 + 27 / 11.52 + 108 / 6.292 + 3 / 9.34 + 12 / 4.112 + 36 / 5.228 - HGR / (8 * pi) - 25 * pr(18) + 2 * (XR - LOSS))

assert -311.2476 <= ELO and EUP < -307.0671
```

## Proof

Comments that start with `-->` or `/->` are Lean's own output: what is new in the first goal and its hypotheses before the next tactic, apart from very long entries. In them, … is a subterm that hasn't changed since that goal or hypothesis was last shown.

```lean
-- Left out here: 957 repetitive declarations (Config, unit, unitOf, …, integral_cuboid_grid).
section
noncomputable section
namespace HF
open QM Real Finset

def trAlg : NonUnitalSubalgebra ℝ (Space → ℝ) where
  carrier := {f | Trial f}
  add_mem' {f g} (hf : Trial f) (hg : Trial g) := show Trial fun x => f x + g x by fun_prop
  zero_mem' := show Trial fun _ : Space => (0 : ℝ) by fun_prop
  mul_mem' {f g} (hf : Trial f) (hg : Trial g) := show Trial fun x => f x * g x by fun_prop
  smul_mem' c f (hf : Trial f) := show Trial fun x => c * f x by fun_prop

def Tr : Type := trAlg
instance : NonUnitalCommRing Tr := inferInstanceAs (NonUnitalCommRing trAlg)
instance : Module ℝ Tr := inferInstanceAs (Module ℝ trAlg)
instance : IsScalarTower ℝ Tr Tr := inferInstanceAs (IsScalarTower ℝ trAlg trAlg)
instance : SMulCommClass ℝ Tr Tr := inferInstanceAs (SMulCommClass ℝ trAlg trAlg)
def Tr.v (f : Tr) : Space → ℝ := Subtype.val f
def Tr.mk (f : Space → ℝ) (h : Trial f) : Tr := (⟨f, h⟩ : trAlg)
@[fun_prop] theorem Tr.trial (f : Tr) : Trial f.v := Subtype.prop f
@[fun_prop] theorem Tr.rapid (f : Tr) : Rapid f.v := f.trial.rapid
@[fun_prop] theorem Tr.slow (f : Tr) : Slow f.v := f.trial.slow
@[fun_prop] theorem Tr.tempered (f : Tr) : Tempered f.v := f.trial.tempered
@[fun_prop] theorem Tr.cont (f : Tr) : Continuous f.v := f.tempered.continuous
@[fun_prop] theorem Tr.meas (f : Tr) : Measurable f.v := f.cont.measurable
@[ext] theorem Tr.ext {f g : Tr} (h : ∀ x, f.v x = g.v x) : f = g := Subtype.ext (funext h)
@[simp] theorem v_mk (f h) : (Tr.mk f h).v = f := rfl
@[simp] theorem v_add (f g : Tr) (x) : (f + g).v x = f.v x + g.v x := rfl
@[simp] theorem v_sub (f g : Tr) (x) : (f - g).v x = f.v x - g.v x := rfl
@[simp] theorem v_mul (f g : Tr) (x) : (f * g).v x = f.v x * g.v x := rfl
@[simp] theorem v_smul (c : ℝ) (f : Tr) (x) : (c • f).v x = c * f.v x := rfl
@[simp] theorem v_zero (x) : (0 : Tr).v x = 0 := rfl
@[simp] theorem v_sum {ι} (s : Finset ι) (f : ι → Tr) (x) : (∑ i ∈ s, f i).v x = ∑ i ∈ s, (f i).v x := by
  classical induction s using Finset.induction <;> simp [*]
open Classical in
def mkT (f : Space → ℝ) : Tr := if h : Trial f then .mk f h else 0
theorem v_mkT {f} (h : Trial f) : (mkT f).v = f := by simp [mkT, h]

abbrev BF := Tr →ₗ[ℝ] Tr →ₗ[ℝ] ℝ
abbrev Op := Tr →ₗ[ℝ] Tr

def mkBF (B : Tr → Tr → ℝ) (hs : ∀ f g, B f g = B g f) (ha : ∀ f g h, B (f + g) h = B f h + B g h)
    (hm : ∀ (c : ℝ) f g, B (c • f) g = c * B f g) : BF :=
  LinearMap.mk₂ ℝ B ha hm (fun f g h => by rw [hs, ha, hs g, hs h]) (fun c f g => by rw [hs, hm, hs]; rfl)

def pot (V : Space → ℝ) (hV : Weight V) : BF :=
  mkBF (fun f g => ∫ x, V x * (f.v x * g.v x)) (fun f g => by simp only [mul_comm])
    (fun f g h => by rw [← integral_add (by fun_prop) (by fun_prop)]; congr 1; ext x; simp only [v_add]; ring)
    (fun c f g => by rw [← integral_const_mul]; congr 1; ext x; simp only [v_smul]; ring)
theorem pot_def (V hV f g) : pot V hV f g = ∫ x, V x * (f.v x * g.v x) := rfl
theorem pot_comm (V hV f g) : pot V hV f g = pot V hV g f := by simp only [pot_def, mul_comm]
def ip : BF := pot (fun _ => 1) (by fun_prop)
theorem ip_def (f g) : ip f g = ∫ x, f.v x * g.v x := by simp [ip, pot_def]
theorem ip_comm (f g) : ip f g = ip g f := pot_comm ..
theorem ip_nonneg (f) : 0 ≤ ip f f := by rw [ip_def]; /-> ⊢ 0 ≤ ∫ (x : Space), f.v x * f.v x -/ exact integral_nonneg fun x => mul_self_nonneg _
theorem ip_sq (f) : ip f f = ∫ x, f.v x ^ 2 := by simp only [ip_def, sq]
theorem ip_mul (f g h) : ip (f * g) h = ip g (f * h) := by
  simp only [ip_def, v_mul]; congr 1; ext x; /-> x : Space  ⊢ f.v x * g.v x * h.v x = g.v x * (f.v x * h.v x) -/ ring

def gr : BF :=
  mkBF (fun f g => ∑ k, ∫ x, pd (unit k) f.v x * pd (unit k) g.v x) (fun f g => by simp only [mul_comm])
    (fun f g h => by
      rw [← sum_add_distrib]
      refine sum_congr rfl fun k _ => ?_
      rw [← integral_add (by fun_prop) (by fun_prop)]
      refine integral_congr_ae ?_
      filter_upwards [f.trial.ae_differentiableAt, g.trial.ae_differentiableAt] with x h1 h2
      rw [show (f + g).v = fun x => f.v x + g.v x from rfl, pd_add h1 h2, add_mul])
    (fun c f g => by
      rw [show (c • f).v = fun x => c * f.v x from rfl]
      simp only [pd_const_mul, mul_assoc, integral_const_mul, mul_sum])
theorem gr_def (f g) : gr f g = ∑ k, ∫ x, pd (unit k) f.v x * pd (unit k) g.v x := rfl
theorem gr_comm (f g) : gr f g = gr g f := by simp only [gr_def, mul_comm]
theorem gr_sq (f) : gr f f = ∫ x, gradSq f.v x := by
  simp only [gr_def, gradSq, sq]; rw [integral_finsetSum]; intro k _; fun_prop
theorem gr_nonneg (f) : 0 ≤ gr f f := by rw [gr_def]; /-> ⊢ 0 ≤ ∑ k, ∫ (x : Space), pd (unit k) f.v x * pd (unit k) f.v x -/ exact sum_nonneg fun _ _ => integral_nonneg fun _ => mul_self_nonneg _

theorem kint {k : Space × Space → ℝ} (hk : Weight k) (f g : Tr) :
    Integrable fun p : Space × Space => k p * (f.v p.1 * g.v p.2) :=
  (hk.mul_rapid (f.rapid.tensor g.rapid)).integrable
def KF (k : Space × Space → ℝ) (f g : Tr) : ℝ := ∫ p : Space × Space, k p * (f.v p.1 * g.v p.2)
theorem KF_swap (k f g) : KF k f g = KF (fun p => k p.swap) g f := by
  unfold KF
  --> ⊢ ∫ (p : Space × Space), k p * (f.v p.1 * g.v p.2) = ∫ (p : Space × Space), (fun p => k p.swap) p * (g.v p.1 * f.v p.2)
  rw [Measure.volume_eq_prod, ← integral_prod_swap]; /-> ⊢ ∫ (z : Space × Space), k z.swap * (f.v z.swap.1 * g.v z.swap.2) ∂volume.prod volume = ∫ (p : Space × Space), … ∂volume.prod volume -/ simp [mul_comm]
theorem KF_mul (c : ℝ) (k f g) : KF (fun p => c * k p) f g = c * KF k f g := by
  simp only [KF, mul_assoc, integral_const_mul]
theorem KF_sum {ι} (s : Finset ι) (k : ι → Space × Space → ℝ) (hk : ∀ i, Weight (k i)) (f g) :
    KF (fun p => ∑ i ∈ s, k i p) f g = ∑ i ∈ s, KF (k i) f g := by
  simp only [KF, sum_mul]; /-> ⊢ ∫ (p : Space × Space), ∑ i ∈ s, k i p * (f.v p.1 * g.v p.2) = ∑ i ∈ s, ∫ (p : Space × Space), k i p * (f.v p.1 * g.v p.2) -/ exact integral_finsetSum _ fun i _ => kint (hk i) f g
theorem KF_iter {k} (hk : Weight k) (f g) : KF k f g = ∫ x, f.v x * ∫ y, k (x, y) * g.v y := by
  rw [KF, Measure.volume_eq_prod, integral_prod _ (kint hk f g)]
  --> ⊢ ∫ (x : Space) (y : Space), k (x, y) * (f.v (x, y).1 * g.v (x, y).2) = …
  simp only [← integral_const_mul, mul_left_comm]
theorem KF_tensor (a b f g : Tr) : KF (fun p => a.v p.1 * b.v p.2) f g = ip a f * ip b g := by
  rw [ip_def, ip_def, ← integral_prod_mul]; unfold KF; congr 1; ext p; /-> p : Space × Space  ⊢ (fun p => a.v p.1 * b.v p.2) p * (f.v p.1 * g.v p.2) = a.v p.1 * f.v p.1 * (b.v p.2 * g.v p.2) -/ ring

theorem wC : Weight fun p : Space × Space => ‖p.1 - p.2‖⁻¹ := Weight.inv_norm Onto.fst_sub_snd
def Cb : BF := mkBF (KF fun p => ‖p.1 - p.2‖⁻¹)
  (fun f g => by rw [KF_swap]; congr 1; ext p; /-> p : Space × Space  ⊢ ‖p.swap.1 - p.swap.2‖⁻¹ = ‖p.1 - p.2‖⁻¹ -/ simp [norm_sub_rev])
  (fun f g h => by unfold KF; rw [← integral_add (kint wC _ _) (kint wC _ _)]; congr 1; ext x; simp only [v_add]; /-> x : Space × Space  ⊢ ‖x.1 - x.2‖⁻¹ * ((f.v x.1 + g.v x.1) * h.v x.2) = ‖x.1 - x.2‖⁻¹ * (f.v x.1 * h.v x.2) + ‖x.1 - x.2‖⁻¹ * (g.v x.1 * h.v x.2) -/ ring)
  (fun c f g => by unfold KF; rw [← integral_const_mul]; congr 1; ext x; simp only [v_smul]; /-> x : Space × Space  ⊢ ‖x.1 - x.2‖⁻¹ * (c * f.v x.1 * g.v x.2) = c * (‖x.1 - x.2‖⁻¹ * (f.v x.1 * g.v x.2)) -/ ring)
theorem Cb_def (f g) : Cb f g = KF (fun p => ‖p.1 - p.2‖⁻¹) f g := rfl
theorem Cb_comm (f g) : Cb f g = Cb g f := by
  rw [Cb_def, Cb_def, KF_swap]; congr 1; ext p; simp [norm_sub_rev]
theorem Cb_iter (f g) : Cb f g = ∫ x, ∫ y, f.v x * g.v y / ‖x - y‖ := by
  rw [Cb_def, KF_iter wC]; simp only [← integral_const_mul]; congr 1; ext x; congr 1; ext y; /-> x y : Space  ⊢ f.v x * (‖x - y‖⁻¹ * g.v y) = f.v x * g.v y / ‖x - y‖ -/ ring
theorem Cb_nonneg (f) : 0 ≤ Cb f f := by
  rw [Cb_iter]; /-> ⊢ 0 ≤ ∫ (x : Space) (y : Space), f.v x * f.v y / ‖x - y‖ -/ exact coulomb_self_nonneg f.rapid.integrable (Electrostatics.integrable f.rapid f.rapid)

theorem trial_conv {G : Space → ℝ} (hG : Trial G) (hd : ContDiff ℝ 1 G) (f : Tr) :
    Trial fun x => ∫ y, G (x - y) * f.v y := by
  have hc := hd.continuous
  --> hc : Continuous G
  have hc' := hd.continuous_fderiv (by simp)
  --> hc' : Continuous (fderiv ℝ G)
  have D (x : Space) : HasFDerivAt (fun x => ∫ y, G (x - y) * f.v y) (∫ y, f.v y • fderiv ℝ G (x - y)) x := by
    obtain ⟨C, hC⟩ := hG.decay 0
    --> C : ℝ;  hC : ∀ (x : Space), (1 + ‖x‖) ^ 0 * |G x| ≤ C ∧ (1 + ‖x‖) ^ 0 * ‖fderiv ℝ G x‖ ≤ C
    simp only [pow_zero, one_mul] at hC
    --> hC : ∀ (x : Space), |G x| ≤ C ∧ ‖fderiv ℝ G x‖ ≤ C
    refine hasFDerivAt_integral_of_dominated_of_fderiv_le (F' := fun x y => f.v y • fderiv ℝ G (x - y))
      (bound := fun y => ‖f.v y‖ * C) Filter.univ_mem
      (.of_forall fun x => Continuous.aestronglyMeasurable (by fun_prop))
      (f.rapid.integrable.bdd_mul (Continuous.aestronglyMeasurable (by fun_prop)) (.of_forall fun y => (hC _).1))
      (Continuous.aestronglyMeasurable (f.cont.smul (hc'.comp (by fun_prop)))) (.of_forall fun y x _ => ?_)
      (f.rapid.integrable.norm.mul_const C) (.of_forall fun y x _ => ?_)
    --> y : Space;  x✝ : x ∈ Set.univ  ⊢ ‖f.v y • fderiv ℝ G (x - y)‖ ≤ ‖f.v y‖ * C
    · rw [norm_smul]; gcongr; /-> ⊢ ‖fderiv ℝ G (x - y)‖ ≤ C -/ exact (hC _).2
    --> y : Space;  x✝ : x ∈ Set.univ
    --> ⊢ HasFDerivAt (fun x => G (x - y) * f.v y) (f.v y • fderiv ℝ G (x - y)) x
    · exact (((hd.differentiable (by simp) (x - y)).hasFDerivAt.comp x ((hasFDerivAt_id x).sub_const y))).mul_const _
  refine Trial.of_fderiv (fun x => (D x).differentiableAt) fun n => ?_
  --> n : ℕ
  --> ⊢ ∃ C, ∀ (x : Space), (1 + ‖x‖) ^ n * (|∫ (y : Space), G (x - y) * f.v y| + ‖fderiv ℝ (fun x => ∫ (y : Space), G (x - y) * f.v y) x‖) ≤ C
  obtain ⟨C, hC⟩ := hG.decay n
  --> C : ℝ;  hC : ∀ (x : Space), (1 + ‖x‖) ^ n * |G x| ≤ C ∧ (1 + ‖x‖) ^ n * ‖fderiv ℝ G x‖ ≤ C
  have I : Integrable fun y : Space => C * ((1 + ‖y‖) ^ n * |f.v y|) := Rapid.integrable (by fun_prop)
  refine ⟨2 * ∫ y : Space, C * ((1 + ‖y‖) ^ n * |f.v y|), fun x => ?_⟩
  --> x : Space  ⊢ … ≤ 2 * ∫ (y : Space), C * ((1 + ‖y‖) ^ n * |f.v y|)
  have P (y : Space) : (1 + ‖x‖) ^ n ≤ (1 + ‖x - y‖) ^ n * (1 + ‖y‖) ^ n := by
    rw [← mul_pow]; gcongr
    --> ⊢ 1 + ‖x‖ ≤ (1 + ‖x - y‖) * (1 + ‖y‖)
    nlinarith [norm_sub_norm_le x y, mul_nonneg (norm_nonneg (x - y)) (norm_nonneg y)]
  have key (h : Space → ℝ) (h0 : ∀ y, 0 ≤ h y) (h1 : ∀ y, (1 + ‖y‖) ^ n * h y ≤ C) :
      (1 + ‖x‖) ^ n * ∫ y, h (x - y) * |f.v y| ≤ ∫ y : Space, C * ((1 + ‖y‖) ^ n * |f.v y|) := by
    rw [← integral_const_mul]
    --> ⊢ ∫ (a : Space), (1 + ‖x‖) ^ n * (h (x - a) * |f.v a|) ≤ ∫ (y : Space), C * ((1 + ‖y‖) ^ n * |f.v y|)
    refine integral_mono_of_nonneg (.of_forall fun y => by have := h0 (x - y); simp only [Pi.zero_apply]; positivity) I (.of_forall fun y => ?_)
    --> y : Space
    --> ⊢ (fun a => (1 + ‖x‖) ^ n * (h (x - a) * |f.v a|)) y ≤ (fun y => C * ((1 + ‖y‖) ^ n * |f.v y|)) y
    have := h0 (x - y)
    --> this : 0 ≤ h (x - y)
    beta_reduce
    --> ⊢ (1 + ‖x‖) ^ n * (h (x - y) * |f.v y|) ≤ C * ((1 + ‖y‖) ^ n * |f.v y|)
    grw [P y, ← h1 (x - y)]; apply le_of_eq; /-> ⊢ (1 + ‖x - y‖) ^ n * (1 + ‖y‖) ^ n * (h (x - y) * |f.v y|) = (1 + ‖x - y‖) ^ n * h (x - y) * ((1 + ‖y‖) ^ n * |f.v y|) -/ ring
  rw [(D x).fderiv, mul_add, two_mul]
  --> ⊢ (1 + ‖x‖) ^ n * |∫ (y : Space), G (x - y) * f.v y| + (1 + ‖x‖) ^ n * ‖∫ (y : Space), f.v y • fderiv ℝ G (x - y)‖ ≤ (∫ (y : Space), C * ((1 + ‖y‖) ^ n * |f.v y|)) + …
  gcongr
  --> ⊢ (1 + ‖x‖) ^ n * |∫ (y : Space), G (x - y) * f.v y| ≤ ∫ (y : Space), C * ((1 + ‖y‖) ^ n * |f.v y|)
  · refine le_trans ?_ (key (fun y => |G y|) (by simp) fun y => (hC y).1)
    --> ⊢ (1 + ‖x‖) ^ n * |∫ (y : Space), G (x - y) * f.v y| ≤ (1 + ‖x‖) ^ n * ∫ (y : Space), |G (x - y)| * |f.v y|
    gcongr; /-> ⊢ |∫ (y : Space), G (x - y) * f.v y| ≤ ∫ (y : Space), |G (x - y)| * |f.v y| -/ exact abs_integral_le_integral_abs.trans (by simp)
  --> ⊢ (1 + ‖x‖) ^ n * ‖∫ (y : Space), f.v y • fderiv ℝ G (x - y)‖ ≤ ∫ (y : Space), C * ((1 + ‖y‖) ^ n * |f.v y|)
  · refine le_trans ?_ (key (fun y => ‖fderiv ℝ G y‖) (by simp) fun y => (hC y).2)
    --> ⊢ … ≤ (1 + ‖x‖) ^ n * ∫ (y : Space), ‖fderiv ℝ G (x - y)‖ * |f.v y|
    gcongr; /-> ⊢ ‖∫ (y : Space), f.v y • fderiv ℝ G (x - y)‖ ≤ ∫ (y : Space), ‖fderiv ℝ G (x - y)‖ * |f.v y| -/ exact (norm_integral_le_integral_norm _).trans (by simp [norm_smul, mul_comm])

def gk (c : ℝ) (p : Space × Space) : ℝ := exp (-c * ‖p.1 - p.2‖ ^ 2)
theorem gk_le {c} (hc : 0 ≤ c) (p) : |gk c p| ≤ 1 := by
  rw [gk, abs_exp, exp_le_one_iff]; /-> ⊢ -c * ‖p.1 - p.2‖ ^ 2 ≤ 0 -/ nlinarith [sq_nonneg ‖p.1 - p.2‖]
@[fun_prop] theorem gk_cont (c) : Continuous (gk c) := by unfold gk; /-> ⊢ Continuous fun p => rexp (-c * ‖p.1 - p.2‖ ^ 2) -/ fun_prop
theorem gk_slow {c} (hc : 0 ≤ c) : Slow (gk c) := .of_bounded (gk_cont c).measurable 1 (gk_le hc)
theorem gk_int {c} (hc : 0 ≤ c) (f : Tr) (x) : Integrable fun y => gk c (x, y) * f.v y :=
  f.rapid.integrable.bdd_mul (Continuous.aestronglyMeasurable (by fun_prop)) (.of_forall fun _ => gk_le hc _)

def conv (c : ℝ) : Op := if h : 0 < c then
  { toFun f := .mk (fun x => ∫ y, gk c (x, y) * f.v y)
      (trial_conv (G := fun x => exp (-c * ‖x‖ ^ 2)) (by fun_prop (disch := positivity))
        ((contDiff_const.mul (contDiff_norm_sq ℝ)).exp) f)
    map_add' f g := by ext x; simp only [v_mk, v_add, mul_add]; /-> x : Space  ⊢ ∫ (y : Space), gk c (x, y) * f.v y + gk c (x, y) * g.v y = (Tr.mk (fun x => ∫ (y : Space), gk c (x, y) * f.v y) ⋯).v x + (Tr.mk (fun x => ∫ (y : Space), gk c (x, y) * g.v y) ⋯).v x -/ exact integral_add (gk_int h.le _ _) (gk_int h.le _ _)
    map_smul' a f := by ext x; change ∫ y, _ * (a * f.v y) = a * ∫ y, _; simp [mul_left_comm _ a, integral_const_mul] } else 0
theorem v_conv {c} (h : 0 < c) (f x) : (conv c f).v x = ∫ y, gk c (x, y) * f.v y := by rw [conv, dif_pos h]; /-> ⊢ ({ toFun := fun f => Tr.mk (fun x => ∫ (y : Space), gk c (x, y) * f.v y) ⋯, map_add' := ⋯, map_smul' := ⋯ } f).v x = ∫ (y : Space), gk c (x, y) * f.v y -/ rfl
theorem ip_conv {c} (h : 0 < c) (f g) : ip f (conv c g) = KF (gk c) f g := by
  simp only [KF_iter (gk_slow h.le).weight, ip_def, v_conv h]
theorem conv_symm {c} (h : 0 < c) (f g) : ip f (conv c g) = ip g (conv c f) := by
  rw [ip_conv h, ip_conv h, KF_swap]; congr 1; ext p; /-> p : Space × Space  ⊢ gk c p.swap = gk c p -/ simp [gk, norm_sub_rev]
def heat (t : ℝ) : Op := if 0 < t then (√(4 * π * t) ^ 3)⁻¹ • conv (1 / (4 * t)) else LinearMap.id
@[simp] theorem heat_zero (f) : heat 0 f = f := by simp [heat]
theorem heat_pos {t} (h : 0 < t) (f) : heat t f = (√(4 * π * t) ^ 3)⁻¹ • conv (1 / (4 * t)) f := by simp [heat, h]
theorem heat_symm (t f g) : ip f (heat t g) = ip g (heat t f) := by
  by_cases h : 0 < t
  --> h : 0 < t
  · simp only [heat_pos h, map_smul]; /-> ⊢ (√(4 * π * t) ^ 3)⁻¹ • (ip f) ((conv (1 / (4 * t))) g) = (√(4 * π * t) ^ 3)⁻¹ • (ip g) ((conv (1 / (4 * t))) f) -/ rw [conv_symm (by positivity)]
  --> h : ¬0 < t
  · simp [heat, h, ip_comm]

theorem cs_form (B : BF) (hs : ∀ f g, B f g = B g f) (hp : ∀ f, 0 ≤ B f f) {e : ℝ} (he : 0 < e) (f g : Tr) :
    2 * B f g ≤ e * B f f + B g g / e := by
  have := hp (e • f - g)
  --> this : 0 ≤ (B (e • f - g)) (e • f - g)
  simp only [map_sub, map_smul, LinearMap.sub_apply, LinearMap.smul_apply, smul_eq_mul, hs g f] at this
  --> this : 0 ≤ e * (e * (B f) f - (B f) g) - (e * (B f) g - (B g) g)
  rw [← sub_le_iff_le_add', le_div_iff₀ he]; /-> ⊢ (2 * (B f) g - e * (B f) f) * e ≤ (B g) g -/ linarith

theorem bf_sum {ι κ} (B : BF) (s : Finset ι) (t : Finset κ) (c : ι → ℝ) (d : κ → ℝ) (f : ι → Tr) (g : κ → Tr) :
    B (∑ i ∈ s, c i • f i) (∑ j ∈ t, d j • g j) = ∑ i ∈ s, c i * ∑ j ∈ t, d j * B (f i) (g j) := by
  rw [LinearMap.map_sum₂]; /-> ⊢ ∑ i ∈ s, (B (c i • f i)) (∑ j ∈ t, d j • g j) = ∑ i ∈ s, c i * ∑ j ∈ t, d j * (B (f i)) (g j) -/ simp [mul_sum, mul_left_comm]
theorem bf_suml {ι} (B : BF) (s : Finset ι) (c : ι → ℝ) (f : ι → Tr) (g : Tr) :
    B (∑ i ∈ s, c i • f i) g = ∑ i ∈ s, c i * B (f i) g := by simp
theorem bf_sumr {ι} (B : BF) (s : Finset ι) (c : ι → ℝ) (f : ι → Tr) (g : Tr) :
    B g (∑ i ∈ s, c i • f i) = ∑ i ∈ s, c i * B g (f i) := by simp

macro "bil" loc:(Lean.Parser.Tactic.location)? : tactic => `(tactic| simp only [map_add, map_sub, map_smul, map_neg, LinearMap.add_apply, LinearMap.sub_apply,
  LinearMap.smul_apply, LinearMap.neg_apply, smul_eq_mul] $(loc)?)

theorem sum_tri (n : ℕ) (F : ℕ → ℕ → ℝ) (h : ∀ i j, F i j = F j i) :
    ∑ i ∈ range n, ∑ j ∈ range n, F i j = ∑ i ∈ range n, (F i i + 2 * ∑ j ∈ range i, F i j) := …  -- left out, as it's much like another proof
end HF
end
end

-- Module Gau
section
noncomputable section
namespace HF
open QM Real Finset Numerics ComplexConjugate

theorem pos_pos (x) : 0 < Numerics.pos x := lt_max_of_lt_right (by norm_num)
def ze (x : Space) : ℂ := x 0 + x 1 * Complex.I
def eg (a u : ℝ) (x : Space) : ℝ := exp (-a * ‖x‖ ^ 2 + 2 * u * x 2)
def ph (c : ℕ) : ℂ := if c = 0 then 1 else -Complex.I
def Ya (m c : ℕ) (x : Space) : ℝ := (ph c * ze x ^ m).re
def pt (r z φ : ℝ) : Space := !₂[r * cos φ, r * sin φ, z]
theorem nsq (x : Space) : ‖x‖ ^ 2 = x 0 ^ 2 + x 1 ^ 2 + x 2 ^ 2 := by
  rw [EuclideanSpace.real_norm_sq_eq, Fin.sum_univ_three]
theorem nsq_pt (r z φ) : ‖pt r z φ‖ ^ 2 = r ^ 2 + z ^ 2 := by
  rw [nsq]; simp [pt]; linear_combination r ^ 2 * sin_sq_add_cos_sq φ
theorem ze_pt (r z φ) : ze (pt r z φ) = r * Complex.exp (φ * Complex.I) := by
  simp [ze, pt, Complex.exp_mul_I]; /-> ⊢ ↑r * Complex.cos ↑φ + ↑r * Complex.sin ↑φ * Complex.I = ↑r * (Complex.cos ↑φ + Complex.sin ↑φ * Complex.I) -/ ring
theorem eg_mul (a u b v x) : eg a u x * eg b v x = eg (a + b) (u + v) x := by
  simp only [eg, ← exp_add]; congr 1; /-> ⊢ -a * ‖x‖ ^ 2 + 2 * u * x.ofLp 2 + (-b * ‖x‖ ^ 2 + 2 * v * x.ofLp 2) = -(a + b) * ‖x‖ ^ 2 + 2 * (u + v) * x.ofLp 2 -/ ring
def ax (z : ℝ) : Space := !₂[0, 0, z]
theorem eg_centre {a} (ha : 0 < a) (u x) : eg a u x = exp (u * u / a) * exp (-a * ‖x - ax (u / a)‖ ^ 2) := by
  rw [eg, ← exp_add, nsq, nsq]; congr 1; simp [ax]; field_simp; /-> ⊢ a * (-(a * (x.ofLp 0 ^ 2 + x.ofLp 1 ^ 2 + x.ofLp 2 ^ 2)) + x.ofLp 2 * 2 * u) = u ^ 2 + -(a ^ 2 * (x.ofLp 0 ^ 2 + x.ofLp 1 ^ 2) + (a * x.ofLp 2 - u) ^ 2) -/ ring
theorem eg_trial {a} (ha : 0 < a) (u) : Trial (eg a u) := by
  rw [funext (eg_centre ha u)]; /-> ⊢ Trial fun x => rexp (u * u / a) * rexp (-a * ‖x - ax (u / a)‖ ^ 2) -/ fun_prop (disch := positivity)

theorem cyl {F} [NormedAddCommGroup F] [NormedSpace ℝ F] {g : Space → F} (hg : Integrable g) :
    ∫ x, g x = ∫ z, ∫ p in Set.Ioi (0 : ℝ) ×ˢ Set.Ioo (-π) π, p.1 • g (pt p.1 z p.2) := by
  let e : ℝ × ℂ ≃ᵐ Space := ((MeasurableEquiv.prodCongr (.refl ℝ) Complex.measurableEquivPi).trans
    (MeasurableEquiv.piFinSuccAbove (fun _ : Fin 3 => ℝ) 2).symm).trans (MeasurableEquiv.toLp 2 _)
  have he : MeasurePreserving e := (PiLp.volume_preserving_toLp (Fin 3)).comp
    ((volume_preserving_piFinSuccAbove (fun _ : Fin 3 => ℝ) 2).symm.comp
      ((MeasurePreserving.id volume).prod Complex.volume_preserving_equiv_pi))
  rw [← he.integral_comp', Measure.volume_eq_prod, integral_prod (fun x => g (e x)) (he.integrable_comp_of_integrable hg)]
  --> ⊢ ∫ (x : ℝ) (y : ℂ), g (e (x, y)) = …
  congr 1; ext z
  --> z : ℝ
  --> ⊢ ∫ (y : ℂ), g (e (z, y)) = ∫ (p : ℝ × ℝ) in Set.Ioi 0 ×ˢ Set.Ioo (-π) π, p.1 • g (pt p.1 z p.2)
  rw [← Complex.integral_comp_polarCoord_symm]
  --> ⊢ ∫ (p : ℝ × ℝ) in polarCoord.target, p.1 • g (e (z, ↑Complex.polarCoord.symm p)) = …
  congr 1; ext p; congr 2
  --> p : ℝ × ℝ  ⊢ e (z, ↑Complex.polarCoord.symm p) = pt p.1 z p.2
  have (w : ℂ) : e (z, w) = !₂[w.re, w.im, z] := by ext i; /-> i : Fin 3  ⊢ (e (z, w)).ofLp i = !₂[w.re, w.im, z].ofLp i -/ fin_cases i <;> rfl
  rw [this]; /-> ⊢ !₂[(↑Complex.polarCoord.symm p).re, (↑Complex.polarCoord.symm p).im, z] = pt p.1 z p.2 -/ simp [pt, Complex.cos_ofReal_re, Complex.sin_ofReal_re]

def TC (f : Space → ℂ) : Prop := (Tempered fun x => (f x).re) ∧ Tempered fun x => (f x).im
theorem TC.const (c : ℂ) : TC fun _ => c := ⟨Tempered.const c.re, Tempered.const c.im⟩
theorem TC.mul {f g} (h : TC f) (k : TC g) : TC fun x => f x * g x :=
  ⟨(h.1.mul k.1).sub (h.2.mul k.2), (h.1.mul k.2).add (h.2.mul k.1)⟩
theorem TC.pow {f} (h : TC f) (n : ℕ) : TC fun x => f x ^ n := by
  induction n with
  | zero => simpa using TC.const 1
  | succ n ih => simpa only [pow_succ] using ih.mul h
theorem TC.cj {f} (h : TC f) : TC fun x => conj (f x) := ⟨h.1, h.2.neg⟩
theorem TC.z : TC ze := by constructor <;> simp [ze] <;> fun_prop
@[fun_prop] theorem Ya_temp (m c) : Tempered (Ya m c) := ((TC.const _).mul (TC.z.pow m)).1
def mo (i j : ℕ) (x : Space) : ℂ := ze x ^ i * conj (ze x) ^ j
theorem TC.mo (i j) : TC (mo i j) := (TC.z.pow i).mul (TC.z.cj.pow j)
theorem TC.int {f} (h : TC f) {g : Space → ℝ} (hg : Rapid g) : Integrable fun x => (g x : ℂ) * f x := by
  rw [← Integrable.re_im_iff]
  --> ⊢ Integrable (fun x => RCLike.re (↑(g x) * f x)) volume ∧ Integrable (fun x => RCLike.im (↑(g x) * f x)) volume
  simpa using And.intro (hg.mul_slow h.1.slow).integrable (hg.mul_slow h.2.slow).integrable

theorem int_circ (n : ℤ) : ∫ φ in Set.Ioo (-π) π, Complex.exp (n * Complex.I * φ) = if n = 0 then 2 * (π : ℂ) else 0 := by
  rw [← integral_Ioc_eq_integral_Ioo, ← intervalIntegral.integral_of_le (by linarith [pi_pos])]
  --> ⊢ ∫ (x : ℝ) in -π..π, Complex.exp (↑n * Complex.I * ↑x) = if n = 0 then 2 * ↑π else 0
  split_ifs with h
  --> h : n = 0  ⊢ ∫ (x : ℝ) in -π..π, Complex.exp (↑n * Complex.I * ↑x) = 2 * ↑π
  · simp [h]; /-> ⊢ ↑π + ↑π = 2 * ↑π -/ ring
  --> h : ¬n = 0  ⊢ ∫ (x : ℝ) in -π..π, Complex.exp (↑n * Complex.I * ↑x) = 0
  · rw [integral_exp_mul_complex (by simpa), show (n : ℂ) * Complex.I * π = n * Complex.I * (-π : ℝ) + n * (2 * π * Complex.I) by push_cast; /-> ⊢ ↑n * Complex.I * ↑π = ↑n * Complex.I * -↑π + ↑n * (2 * ↑π * Complex.I) -/ ring,
      Complex.exp_add, Complex.exp_int_mul_two_pi_mul_I]; /-> ⊢ (Complex.exp (↑n * Complex.I * ↑(-π)) * 1 - Complex.exp (↑n * Complex.I * ↑(-π))) / (↑n * Complex.I) = 0 -/ simp

theorem mom0 {p} (hp : 0 < p) (i j : ℕ) :
    ∫ x, (eg p 0 x : ℂ) * mo i j x = if i = j then ((√(π / p) ^ 3 * i.factorial / p ^ i : ℝ) : ℂ) else 0 := by
  rw [cyl ((TC.mo i j).int (eg_trial hp 0).rapid)]
  --> ⊢ ∫ (z : ℝ), ∫ (p_1 : ℝ × ℝ) in Set.Ioi 0 ×ˢ Set.Ioo (-π) π, p_1.1 • (↑(eg p 0 (pt p_1.1 z p_1.2)) * mo i j (pt p_1.1 z p_1.2)) = …
  have (z r φ : ℝ) : r • ((eg p 0 (pt r z φ) : ℂ) * mo i j (pt r z φ)) = (exp (-p * z ^ 2) : ℝ) *
      (((r ^ (i + j + 1) * exp (-p * r ^ 2) : ℝ) : ℂ) * Complex.exp ((i - j : ℤ) * Complex.I * φ)) := by
    simp only [eg, mo, nsq_pt, ze_pt, map_mul, Complex.conj_ofReal, ← Complex.exp_conj, Complex.conj_I, mul_pow, ← Complex.exp_nat_mul,
      mul_zero, zero_mul, add_zero, mul_add, exp_add, Complex.real_smul, Complex.ofReal_mul, Complex.ofReal_pow]
    --> ⊢ ↑r * (↑(rexp (-p * r ^ 2)) * ↑(rexp (-p * z ^ 2)) * (↑r ^ i * Complex.exp (↑i * (↑φ * Complex.I)) * (↑r ^ j * Complex.exp (↑j * (↑φ * -Complex.I))))) = ↑(rexp (-p * z ^ 2)) * (↑r ^ (i + j + 1) * ↑(rexp (-p * r ^ 2)) * …)
    rw [show ((i - j : ℤ) : ℂ) * Complex.I * φ = i * (φ * Complex.I) + j * (φ * -Complex.I) by push_cast; ring, Complex.exp_add]; /-> ⊢ … = ↑(rexp (-p * z ^ 2)) * (… * (Complex.exp (↑i * (↑φ * Complex.I)) * Complex.exp (↑j * (↑φ * -Complex.I)))) -/ ring
  simp only [this, integral_const_mul, integral_mul_const]
  --> ⊢ (∫ (a : ℝ), ↑(rexp (-p * a ^ 2))) * ∫ (a : ℝ × ℝ) in Set.Ioi 0 ×ˢ Set.Ioo (-π) π, ↑(a.1 ^ (i + j + 1) * rexp (-p * a.1 ^ 2)) * Complex.exp (↑(↑i - ↑j) * Complex.I * ↑a.2) = …
  rw [Measure.volume_eq_prod, setIntegral_prod_mul (fun r : ℝ => ((r ^ (i + j + 1) * exp (-p * r ^ 2) : ℝ) : ℂ)) (fun φ : ℝ => Complex.exp ((i - j : ℤ) * Complex.I * φ)),
    int_circ, integral_complex_ofReal, integral_complex_ofReal, integral_gaussian]
  --> ⊢ ↑√(π / p) * (↑(∫ (x : ℝ) in Set.Ioi 0, x ^ (i + j + 1) * rexp (-p * x ^ 2) ∂volume) * if ↑i - ↑j = 0 then 2 * ↑π else 0) = …
  simp only [sub_eq_zero, Nat.cast_inj]
  --> ⊢ ↑√(π / p) * (… * if i = j then 2 * ↑π else 0) = …
  split_ifs with h
  --> h : i = j  ⊢ ↑√(π / p) * (… * (2 * ↑π)) = …
  · subst h
    --> this : ∀ (z r φ : ℝ), r • (↑(eg p 0 (pt r z φ)) * mo i i (pt r z φ)) = ↑(rexp (-p * z ^ 2)) * (↑(r ^ (i + i + 1) * rexp (-p * r ^ 2)) * Complex.exp (↑(↑i - ↑i) * Complex.I * ↑φ))
    --> ⊢ ↑√(π / p) * (↑(∫ (x : ℝ) in Set.Ioi 0, x ^ (i + i + 1) * rexp (-p * x ^ 2) ∂volume) * (2 * ↑π)) = …
    have := integral_rpow_mul_exp_neg_mul_rpow (p := 2) (q := (i + i + 1 : ℕ)) (by norm_num) (by linarith [Nat.cast_nonneg (α := ℝ) (i + i + 1)]) hp
    --> this : ∫ (x : ℝ) in Set.Ioi 0, x ^ ↑(i + i + 1) * rexp (-p * x ^ 2) = p ^ (-(↑(i + i + 1) + 1) / 2) * (1 / 2) * Gamma ((↑(i + i + 1) + 1) / 2)
    simp only [rpow_natCast, rpow_two] at this
    --> this : ∫ (x : ℝ) in Set.Ioi 0, x ^ (i + i + 1) * rexp (-p * x ^ 2) = …
    rw [this, neg_div, show (((i + i + 1 : ℕ) : ℝ) + 1) / 2 = i + 1 by push_cast; ring, Gamma_nat_eq_factorial, rpow_neg hp.le,
      rpow_add_one hp.ne', rpow_natCast, pow_succ _ 2, sq_sqrt (by positivity)]
    --> ⊢ ↑√(π / p) * (↑((p ^ i * p)⁻¹ * (1 / 2) * ↑i.factorial) * (2 * ↑π)) = ↑(π / p * √(π / p) * ↑i.factorial / p ^ i)
    push_cast; /-> ⊢ ↑√(π / p) * ((↑p ^ i * ↑p)⁻¹ * (1 / 2) * ↑i.factorial * (2 * ↑π)) = ↑π / ↑p * ↑√(π / p) * ↑i.factorial / ↑p ^ i -/ ring
  --> h : ¬i = j
  --> ⊢ ↑√(π / p) * (↑(∫ (x : ℝ) in Set.Ioi 0, x ^ (i + j + 1) * rexp (-p * x ^ 2) ∂volume) * 0) = 0
  · simp

theorem mom1 {q c : ℝ} (h : 0 < q + c) (v : ℝ) (i j : ℕ) (x : Space) :
    ∫ y, ((gk c (x, y) * eg q v y : ℝ) : ℂ) * mo i j y = ∑ k ∈ range (min i j + 1),
      ((mz (q + c) v * (i.choose k * j.choose k * k.factorial / (q + c) ^ k) * (c / (q + c)) ^ (i - k + (j - k)) : ℝ) : ℂ) *
        (eg (q * (c / (q + c))) (v * (c / (q + c))) x * mo (i - k) (j - k) x) := by
  set s := c / (q + c) with hs
  --> ⊢ … = ∑ k ∈ range (min i j + 1), ↑(… * s ^ (i - k + (j - k))) * (↑(eg (q * s) (v * s) x) * mo (i - k) (j - k) x)
  rw [← integral_add_right_eq_self _ (s • x + ax (v / (q + c)))]
  --> ⊢ ∫ (x_1 : Space), ↑(gk c (x, x_1 + (s • x + ax (v / (q + c)))) * eg q v (x_1 + (s • x + ax (v / (q + c))))) * mo i j (x_1 + (s • x + ax (v / (q + c)))) ∂volume = …
  have e1 (y : Space) : gk c (x, y + (s • x + ax (v / (q + c)))) * eg q v (y + (s • x + ax (v / (q + c)))) =
      exp (v * v / (q + c)) * eg (q * s) (v * s) x * eg (q + c) 0 y := by
    simp only [gk, eg, ← exp_add, nsq]; congr 1; simp [ax, hs]; field_simp; ring
  have e2 (y : Space) : (eg (q + c) 0 y : ℂ) * mo i j (y + (s • x + ax (v / (q + c)))) = ∑ k ∈ range (i + 1), ∑ l ∈ range (j + 1),
      (i.choose k * j.choose l * (s : ℂ) ^ (i - k + (j - l)) * mo (i - k) (j - l) x) * ((eg (q + c) 0 y : ℂ) * mo k l y) := by
    have : ze (y + (s • x + ax (v / (q + c)))) = ze y + s * ze x := by simp [ze, ax]; /-> ⊢ ↑(y.ofLp 0) + ↑s * ↑(x.ofLp 0) + (↑(y.ofLp 1) + ↑s * ↑(x.ofLp 1)) * Complex.I = ↑(y.ofLp 0) + ↑(y.ofLp 1) * Complex.I + ↑s * (↑(x.ofLp 0) + ↑(x.ofLp 1) * Complex.I) -/ ring
    rw [mo, this, map_add, add_pow, add_pow, sum_mul_sum]
    --> ⊢ ↑(eg (q + c) 0 y) * ∑ i_1 ∈ range (i + 1), ∑ j_1 ∈ range (j + 1), ze y ^ i_1 * (↑s * ze x) ^ (i - i_1) * ↑(i.choose i_1) * ((starRingEnd ℂ) (ze y) ^ j_1 * (starRingEnd ℂ) (↑s * ze x) ^ (j - j_1) * ↑(j.choose j_1)) = …
    simp only [mul_sum, mo, map_mul, Complex.conj_ofReal]
    --> ⊢ ∑ x_1 ∈ range (i + 1), ∑ i_1 ∈ range (j + 1), ↑(eg (q + c) 0 y) * (ze y ^ x_1 * (↑s * ze x) ^ (i - x_1) * ↑(i.choose x_1) * ((starRingEnd ℂ) (ze y) ^ i_1 * (↑s * (starRingEnd ℂ) (ze x)) ^ (j - i_1) * ↑(j.choose i_1))) = ∑ k ∈ range (i + 1), ∑ l ∈ range (j + 1), … * (ze x ^ (i - k) * (starRingEnd ℂ) (ze x) ^ (j - l)) * (↑(eg (q + c) 0 y) * (ze y ^ k * (starRingEnd ℂ) (ze y) ^ l))
    exact sum_congr rfl fun k _ => sum_congr rfl fun l _ => by ring
  have I (k l) := (TC.mo k l).int (eg_trial h 0).rapid
  --> I : ∀ (k l : ℕ), Integrable (fun x => ↑(eg (q + c) 0 x) * mo k l x) volume
  simp only [e1, Complex.ofReal_mul _ (eg (q + c) 0 _), mul_assoc _ (eg (q + c) 0 _ : ℂ), e2]
  --> ⊢ ∫ (x_1 : Space), ↑(rexp (v * v / (q + c)) * eg (q * s) (v * s) x) * ∑ k ∈ range (i + 1), ∑ l ∈ range (j + 1), ↑(i.choose k) * ↑(j.choose l) * ↑s ^ (i - k + (j - l)) * mo (i - k) (j - l) x * (↑(eg (q + c) 0 x_1) * mo k l x_1) ∂volume = …
  rw [integral_const_mul, integral_finsetSum _ fun k _ => integrable_finsetSum _ fun l _ => (I k l).const_mul _, mul_sum]
  --> ⊢ ∑ i_1 ∈ range (i + 1), … * ∫ (a : Space), ∑ i_2 ∈ range (j + 1), ↑(i.choose i_1) * ↑(j.choose i_2) * ↑s ^ (i - i_1 + (j - i_2)) * mo (i - i_1) (j - i_2) x * (↑(eg (q + c) 0 a) * mo i_1 i_2 a) = …
  rw [show range (min i j + 1) = (range (i + 1)).filter (· ∈ range (j + 1)) by ext; simp, sum_filter]
  --> ⊢ … = ∑ a ∈ range (i + 1), if a ∈ range (j + 1) then ↑(mz (q + c) v * (↑(i.choose a) * ↑(j.choose a) * ↑a.factorial / (q + c) ^ a) * s ^ (i - a + (j - a))) * (↑(eg (q * s) (v * s) x) * mo (i - a) (j - a) x) else 0
  refine sum_congr rfl fun k _ => ?_
  --> k : ℕ;  x✝ : k ∈ range (i + 1)
  --> ⊢ … * ∫ (a : Space), ∑ i_1 ∈ range (j + 1), ↑(i.choose k) * ↑(j.choose i_1) * ↑s ^ (i - k + (j - i_1)) * mo (i - k) (j - i_1) x * (↑(eg (q + c) 0 a) * mo k i_1 a) = if k ∈ range (j + 1) then ↑(mz (q + c) v * (↑(i.choose k) * ↑(j.choose k) * ↑k.factorial / (q + c) ^ k) * s ^ (i - k + (j - k))) * (↑(eg (q * s) (v * s) x) * mo (i - k) (j - k) x) else 0
  rw [integral_finsetSum _ fun l _ => (I k l).const_mul _]
  --> ⊢ … * ∑ i_1 ∈ range (j + 1), ∫ (a : Space), … = …
  simp only [integral_const_mul, mom0 h, mul_ite, mul_zero, sum_ite_eq]
  --> ⊢ (if k ∈ range (j + 1) then … * (↑(i.choose k) * ↑(j.choose k) * ↑s ^ (i - k + (j - k)) * mo (i - k) (j - k) x * ↑(√(π / (q + c)) ^ 3 * ↑k.factorial / (q + c) ^ k)) else 0) = …
  split_ifs
  --> h✝ : k ∈ range (j + 1)
  --> ⊢ ↑(rexp (v * v / (q + c)) * eg (q * s) (v * s) x) * (↑(i.choose k) * ↑(j.choose k) * ↑s ^ (i - k + (j - k)) * mo (i - k) (j - k) x * ↑(√(π / (q + c)) ^ 3 * ↑k.factorial / (q + c) ^ k)) = ↑(mz (q + c) v * (↑(i.choose k) * ↑(j.choose k) * ↑k.factorial / (q + c) ^ k) * s ^ (i - k + (j - k))) * (↑(eg (q * s) (v * s) x) * mo (i - k) (j - k) x)
  · simp only [mz]; push_cast; /-> ⊢ Complex.exp (↑v * ↑v / (↑q + ↑c)) * ↑(eg (q * s) (v * s) x) * (… * (↑√(π / (q + c)) ^ 3 * ↑k.factorial / (↑q + ↑c) ^ k)) = ↑√(π / (q + c)) ^ 3 * Complex.exp (↑v * ↑v / (↑q + ↑c)) * (… / (↑q + ↑c) ^ k) * ↑s ^ (i - k + (j - k)) * … -/ ring
  --> h✝ : k ∉ range (j + 1)  ⊢ 0 = 0
  · rfl

theorem mom {p} (hp : 0 < p) (u) (i j : ℕ) :
    ∫ x, (eg p u x : ℂ) * mo i j x = if i = j then ((mz p u * i.factorial / p ^ i : ℝ) : ℂ) else 0 := by
  rw [← integral_add_right_eq_self _ (ax (u / p))]
  --> ⊢ ∫ (x : Space), ↑(eg p u (x + ax (u / p))) * mo i j (x + ax (u / p)) ∂volume = …
  have (x : Space) : (eg p u (x + ax (u / p)) : ℂ) * mo i j (x + ax (u / p)) = (exp (u * u / p) : ℝ) * (eg p 0 x * mo i j x) := by
    rw [eg_centre hp]; /-> ⊢ ↑(rexp (u * u / p) * rexp (-p * ‖x + ax (u / p) - ax (u / p)‖ ^ 2)) * mo i j (x + ax (u / p)) = … -/ simp [mo, ze, ax, eg, mul_assoc]
  simp only [this, integral_const_mul, mom0 hp, mz]
  --> ⊢ (↑(rexp (u * u / p)) * if i = j then ↑(√(π / p) ^ 3 * ↑i.factorial / p ^ i) else 0) = if i = j then ↑(√(π / p) ^ 3 * rexp (u * u / p) * ↑i.factorial / p ^ i) else 0
  split_ifs <;> push_cast <;> ring

theorem int_re {X} [MeasurableSpace X] {μ : Measure X} {f : X → ℂ} {g : X → ℝ} (hf : Integrable f μ) (h : ∀ x, g x = (f x).re) :
    ∫ x, g x ∂μ = (∫ x, f x ∂μ).re := by simp only [h]; /-> ⊢ ∫ (x : X), (f x).re ∂μ = (∫ (x : X), f x ∂μ).re -/ exact integral_re hf
theorem re_re (a b : ℂ) : a.re * b.re = ((a * b + a * conj b) / 2).re := by simp
theorem mz_ovl {p} (hp : 0 < p) (u) (m : ℕ) : mz p u * m.factorial / p ^ m = dg m * (ovc m * ovl m p u) := by
  have : (dg m : ℝ) ≠ 0 := by unfold dg; /-> ⊢ ↑(if m = 0 then 1 else 2) ≠ 0 -/ split_ifs <;> simp
  simp only [mz, ovc, ovl, sqrt_div pi_pos.le, div_pow]
  --> ⊢ √π ^ 3 / √p ^ 3 * rexp (u * u / p) * ↑m.factorial / p ^ m = ↑(dg m) * (√π ^ 3 * ↑m.factorial / ↑(dg m) * (rexp (u * u / p) / (p ^ (m + 1) * √p)))
  rw [pow_succ √p, sq_sqrt hp.le]; field_simp; /-> ⊢ p ^ (m + 1) = p * p ^ m -/ ring

theorem Ya_orth {p} (hp : 0 < p) (u) {m c n d} (hc : c < dg m) (hd : d < dg n) :
    ∫ x, Ya m c x * Ya n d x * eg p u x = if m = n ∧ c = d then ovc m * ovl m p u else 0 := by
  have I (k l) := (TC.mo k l).int (eg_trial hp u).rapid
  --> I : ∀ (k l : ℕ), Integrable (fun x => ↑(eg p u x) * mo k l x) volume
  have I1 := (I (m + n) 0).const_mul (ph c * ph d / 2)
  --> I1 : Integrable (fun x => ph c * ph d / 2 * (↑(eg p u x) * mo (m + n) 0 x)) volume
  have I2 := (I m n).const_mul (ph c * conj (ph d) / 2)
  --> I2 : Integrable (fun x => ph c * (starRingEnd ℂ) (ph d) / 2 * (↑(eg p u x) * mo m n x)) volume
  rw [int_re (I1.add I2), integral_add' I1 I2, integral_const_mul, integral_const_mul, mom hp, mom hp, mz_ovl hp, mz_ovl hp]
  --> ⊢ ((ph c * ph d / 2 * if m + n = 0 then ↑(↑(dg (m + n)) * (ovc (m + n) * ovl (m + n) p u)) else 0) + ph c * (starRingEnd ℂ) (ph d) / 2 * if m = n then ↑(↑(dg m) * (ovc m * ovl m p u)) else 0).re = …
  · by_cases h : m = n
    --> h : m = n
    · subst h
      --> hd : d < dg m;  I1 : Integrable (fun x => ph c * ph d / 2 * (↑(eg p u x) * mo (m + m) 0 x)) volume
      --> I2 : Integrable (fun x => ph c * (starRingEnd ℂ) (ph d) / 2 * (↑(eg p u x) * mo m m x)) volume
      --> ⊢ ((ph c * ph d / 2 * if m + m = 0 then ↑(↑(dg (m + m)) * (ovc (m + m) * ovl (m + m) p u)) else 0) + ph c * (starRingEnd ℂ) (ph d) / 2 * if m = m then ↑(↑(dg m) * (ovc m * ovl m p u)) else 0).re = if m = m ∧ c = d then ovc m * ovl m p u else 0
      by_cases h0 : m = 0
      --> h0 : m = 0
      · simp_all [dg, ph]; /-> hc : c = 0;  hd : d = 0;  I1 : Integrable (fun x => 2⁻¹ * (↑(eg p u x) * mo 0 0 x)) volume  ⊢ 2⁻¹ * (ovc 0 * ovl 0 p u) + 2⁻¹ * (ovc 0 * ovl 0 p u) = ovc 0 * ovl 0 p u -/ ring
      --> h0 : ¬m = 0
      · simp only [dg, h0, if_false] at hc hd
        --> hc : c < 2;  hd : d < 2
        interval_cases c <;> interval_cases d <;> simp [h0, dg, ph]
    --> h : ¬m = n
    · simp only [h, show m + n ≠ 0 by omega]; /-> ⊢ ((ph c * ph d / 2 * if False then … else 0) + ph c * (starRingEnd ℂ) (ph d) / 2 * if False then ↑(↑(dg m) * (ovc m * ovl m p u)) else 0).re = if False ∧ c = d then ovc m * ovl m p u else 0 -/ simp
  --> ⊢ ∀ (x : Space), Ya m c x * Ya n d x * eg p u x = (((fun x => ph c * ph d / 2 * (↑(eg p u x) * mo (m + n) 0 x)) + fun x => ph c * (starRingEnd ℂ) (ph d) / 2 * (↑(eg p u x) * mo m n x)) x).re
  · intro x
    --> x : Space
    rw [Ya, Ya, re_re, ← Complex.re_mul_ofReal]; congr 1; simp only [mo, Pi.add_apply, map_mul, map_pow]; /-> ⊢ (ph c * ze x ^ m * (ph d * ze x ^ n) + ph c * ze x ^ m * ((starRingEnd ℂ) (ph d) * (starRingEnd ℂ) (ze x) ^ n)) / 2 * ↑(eg p u x) = ph c * ph d / 2 * (↑(eg p u x) * (ze x ^ (m + n) * (starRingEnd ℂ) (ze x) ^ 0)) + ph c * (starRingEnd ℂ) (ph d) / 2 * (↑(eg p u x) * (ze x ^ m * (starRingEnd ℂ) (ze x) ^ n)) -/ ring

theorem Ya_conv {q c} (hq : 0 < q) (hc : 0 ≤ c) (v m d x) : ∫ y, gk c (x, y) * (Ya m d y * eg q v y) =
    mz (q + c) v * (c / (q + c)) ^ m * (Ya m d x * eg (q * (c / (q + c))) (v * (c / (q + c))) x) := by
  have R : Rapid fun y => gk c (x, y) * eg q v y :=
    (eg_trial hq v).rapid.slow_mul (.of_bounded (Continuous.measurable (by fun_prop)) 1 fun _ => gk_le hc _)
  rw [int_re (((TC.mo m 0).int R).const_mul (ph d)), integral_const_mul, mom1 (by positivity)]
  --> ⊢ (ph d * ∑ k ∈ range (min m 0 + 1), ↑(mz (q + c) v * (↑(m.choose k) * ↑(Nat.choose 0 k) * ↑k.factorial / (q + c) ^ k) * (c / (q + c)) ^ (m - k + (0 - k))) * (↑(eg (q * (c / (q + c))) (v * (c / (q + c))) x) * mo (m - k) (0 - k) x)).re = …
  · rw [Ya, ← Complex.re_mul_ofReal, ← Complex.re_ofReal_mul]; congr 1; simp [mo]; /-> ⊢ ph d * (↑(mz (q + c) v) * (↑c / (↑q + ↑c)) ^ m * (… * ze x ^ m)) = ↑(mz (q + c) v) * (↑c / (↑q + ↑c)) ^ m * (ph d * ze x ^ m * ↑(eg (q * (c / (q + c))) (v * (c / (q + c))) x)) -/ ring
  --> ⊢ ∀ (x_1 : Space), gk c (x, x_1) * (Ya m d x_1 * eg q v x_1) = (ph d * (↑(gk c (x, x_1) * eg q v x_1) * mo m 0 x_1)).re
  · intro y; rw [Ya, ← Complex.re_mul_ofReal, ← Complex.re_ofReal_mul]; congr 1; simp [mo]; /-> y : Space  ⊢ ↑(gk c (x, y)) * (ph d * ze y ^ m * ↑(eg q v y)) = ph d * (↑(gk c (x, y)) * ↑(eg q v y) * ze y ^ m) -/ ring

def Cm (m : ℕ) (p : Space × Space) : ℝ := ∑ c ∈ range (dg m), Ya m c p.1 * Ya m c p.2
theorem Cm_eq (m p) : Cm m p = (ze p.1 ^ m * conj (ze p.2 ^ m)).re := by
  by_cases h : m = 0 <;> simp [Cm, dg, h, Ya, ph, sum_range_succ, -map_pow]
@[simp] theorem Ya_zero (x) : Ya 0 0 x = 1 := by simp [Ya, ph]
@[simp] theorem Cm_zero (x) : Cm 0 x = 1 := by simp [Cm_eq]
def k0 (a u b v c : ℝ) (p : Space × Space) : ℝ := eg a u p.1 * eg b v p.2 * gk c p
theorem k0_rapid {a b c} (ha : 0 < a) (hb : 0 < b) (hc : 0 ≤ c) (u v) : Rapid (k0 a u b v c) :=
  ((eg_trial ha u).rapid.tensor (eg_trial hb v).rapid).mul_slow (gk_slow hc)
theorem gk_mul (a b p) : gk a p * gk b p = gk (a + b) p := by simp only [gk, ← exp_add]; congr 1; /-> ⊢ -a * ‖p.1 - p.2‖ ^ 2 + -b * ‖p.1 - p.2‖ ^ 2 = -(a + b) * ‖p.1 - p.2‖ ^ 2 -/ ring
theorem k0_mul (a u b v c a' u' b' v' c' p) : k0 a u b v c p * k0 a' u' b' v' c' p = k0 (a + a') (u + u') (b + b') (v + v') (c + c') p := by
  simp only [k0, ← eg_mul, ← gk_mul]; /-> ⊢ eg a u p.1 * eg b v p.2 * gk c p * (eg a' u' p.1 * eg b' v' p.2 * gk c' p) = eg a u p.1 * eg a' u' p.1 * (eg b v p.2 * eg b' v' p.2) * (gk c p * gk c' p) -/ ring
theorem sl2 {f g : Space → ℝ} (hf : Tempered f) (hg : Tempered g) : Slow fun p : Space × Space => f p.1 * g p.2 :=
  (hf.slow.comp (by fun_prop)).mul (hg.slow.comp (by fun_prop))
theorem Cm_slow (m) : Slow (Cm m) := .sum _ fun _ _ => sl2 (Ya_temp ..) (Ya_temp ..)

theorem mom2 {p q c} (hp : 0 < p) (hq : 0 < q) (hc : 0 ≤ c) (u v) (i j : ℕ) {d} (hd : d = (p + c) * q + c * p) :
    (Integrable fun x : Space × Space => (k0 p u q v c x : ℂ) * (mo j i x.1 * mo i j x.2)) ∧
    ∫ x : Space × Space, (k0 p u q v c x : ℂ) * (mo j i x.1 * mo i j x.2) =
      (π ^ 3 * (exp ((u * (u * (q + c) + c * v) + v * (v * (p + c) + c * u)) / d) / (d * √d)) * wick i j (c / d) d : ℝ) := by
  have I : Integrable fun x : Space × Space => (k0 p u q v c x : ℂ) * (mo j i x.1 * mo i j x.2) := by
    rw [← Integrable.re_im_iff]
    --> ⊢ Integrable (fun x => RCLike.re (↑(k0 p u q v c x) * (mo j i x.1 * mo i j x.2))) volume ∧ Integrable (fun x => RCLike.im (↑(k0 p u q v c x) * (mo j i x.1 * mo i j x.2))) volume
    have a := TC.mo j i; have b := TC.mo i j; have R := k0_rapid hp hq hc u v
    --> a : TC (mo j i);  b : TC (mo i j);  R : Rapid (k0 p u q v c)
    simpa using And.intro (R.mul_slow ((sl2 a.1 b.1).sub (sl2 a.2 b.2))).integrable (R.mul_slow ((sl2 a.1 b.2).add (sl2 a.2 b.1))).integrable
  refine ⟨I, ?_⟩
  --> ⊢ ∫ (x : Space × Space), ↑(k0 p u q v c x) * (mo j i x.1 * mo i j x.2) = ↑(π ^ 3 * (rexp ((u * (u * (q + c) + c * v) + v * (v * (p + c) + c * u)) / d) / (d * √d)) * wick i j (c / d) d)
  have h : 0 < q + c := by positivity
  have d0 : 0 < d := by rw [hd]; /-> ⊢ 0 < (p + c) * q + c * p -/ positivity
  have p' : p + q * (c / (q + c)) = d / (q + c) := by rw [hd]; field_simp; /-> ⊢ p * (q + c) + q * c = q * (p + c) + p * c -/ ring
  have e (x : Space) : ∫ y, (k0 p u q v c (x, y) : ℂ) * (mo j i x * mo i j y) = ∑ k ∈ range (min i j + 1),
      ((mz (q + c) v * (i.choose k * j.choose k * k.factorial / (q + c) ^ k) * (c / (q + c)) ^ (i - k + (j - k)) : ℝ) : ℂ) *
        (eg (d / (q + c)) (u + v * (c / (q + c))) x * mo (j + (i - k)) (i + (j - k)) x) := by
    trans (eg p u x * mo j i x) * ∫ y, ((gk c (x, y) * eg q v y : ℝ) : ℂ) * mo i j y
    --> ⊢ … = ↑(eg p u x) * mo j i x * ∫ (y : Space), ↑(gk c (x, y) * eg q v y) * mo i j y
    · rw [← integral_const_mul]; congr 1; ext y; simp only [k0]; push_cast; /-> y : Space  ⊢ ↑(eg p u x) * ↑(eg q v y) * ↑(gk c (x, y)) * (mo j i x * mo i j y) = ↑(eg p u x) * mo j i x * (↑(gk c (x, y)) * ↑(eg q v y) * mo i j y) -/ ring
    --> ⊢ ↑(eg p u x) * mo j i x * ∫ (y : Space), ↑(gk c (x, y) * eg q v y) * mo i j y = …
    rw [mom1 h, mul_sum]; refine sum_congr rfl fun k _ => ?_
    --> k : ℕ;  x✝ : k ∈ range (min i j + 1)
    --> ⊢ ↑(eg p u x) * mo j i x * (… * (↑(eg (q * (c / (q + c))) (v * (c / (q + c))) x) * mo (i - k) (j - k) x)) = ↑(mz (q + c) v * (↑(i.choose k) * ↑(j.choose k) * ↑k.factorial / (q + c) ^ k) * (c / (q + c)) ^ (i - k + (j - k))) * …
    rw [← p', ← eg_mul, Complex.ofReal_mul (eg ..)]; simp only [mo]; /-> ⊢ ↑(eg p u x) * (ze x ^ j * (starRingEnd ℂ) (ze x) ^ i) * (… * (… * (ze x ^ (i - k) * (starRingEnd ℂ) (ze x) ^ (j - k)))) = … * (↑(eg p u x) * ↑(eg (q * (c / (q + c))) (v * (c / (q + c))) x) * (ze x ^ (j + (i - k)) * (starRingEnd ℂ) (ze x) ^ (i + (j - k)))) -/ ring
  rw [Measure.volume_eq_prod, integral_prod _ I]
  --> ⊢ ∫ (x : Space) (y : Space), ↑(k0 p u q v c (x, y)) * (mo j i (x, y).1 * mo i j (x, y).2) = …
  simp only [e]
  --> ⊢ ∫ (x : Space), ∑ k ∈ range (min i j + 1), ↑(mz (q + c) v * (↑(i.choose k) * ↑(j.choose k) * ↑k.factorial / (q + c) ^ k) * (c / (q + c)) ^ (i - k + (j - k))) * (↑(eg (d / (q + c)) (u + v * (c / (q + c))) x) * mo (j + (i - k)) (i + (j - k)) x) = …
  rw [integral_finsetSum _ fun k _ => ((TC.mo _ _).int (eg_trial (by positivity) _).rapid).const_mul _, wick, mul_sum, Complex.ofReal_sum]
  --> ⊢ ∑ i_1 ∈ range (min i j + 1), ∫ (a : Space), ↑(mz (q + c) v * (↑(i.choose i_1) * ↑(j.choose i_1) * ↑i_1.factorial / (q + c) ^ i_1) * (c / (q + c)) ^ (i - i_1 + (j - i_1))) * (↑(eg (d / (q + c)) (u + v * (c / (q + c))) a) * mo (j + (i - i_1)) (i + (j - i_1)) a) = ∑ i_1 ∈ range (min i j + 1), ↑(… * (wcf i j i_1 * (c / d) ^ (i + j - 2 * i_1) / d ^ i_1))
  refine sum_congr rfl fun k hk => ?_
  --> k : ℕ;  hk : k ∈ range (min i j + 1)
  --> ⊢ ∫ (a : Space), ↑(mz (q + c) v * (↑(i.choose k) * ↑(j.choose k) * ↑k.factorial / (q + c) ^ k) * (c / (q + c)) ^ (i - k + (j - k))) * (… * mo (j + (i - k)) (i + (j - k)) a) = ↑(… * (wcf i j k * (c / d) ^ (i + j - 2 * k) / d ^ k))
  have hk := mem_range.1 hk
  --> hk : k < min i j + 1
  rw [integral_const_mul, mom (by positivity), if_pos (by omega), ← Complex.ofReal_mul]
  --> ⊢ ↑(… * (c / (q + c)) ^ (i - k + (j - k)) * (mz (d / (q + c)) (u + v * (c / (q + c))) * ↑(j + (i - k)).factorial / (d / (q + c)) ^ (j + (i - k)))) = …
  congr 1
  --> ⊢ mz (q + c) v * (↑(i.choose k) * ↑(j.choose k) * ↑k.factorial / (q + c) ^ k) * (c / (q + c)) ^ (i - k + (j - k)) * (mz (d / (q + c)) (u + v * (c / (q + c))) * ↑(j + (i - k)).factorial / (d / (q + c)) ^ (j + (i - k))) = π ^ 3 * (rexp ((u * (u * (q + c) + c * v) + v * (v * (p + c) + c * u)) / d) / (d * √d)) * (wcf i j k * (c / d) ^ (i + j - 2 * k) / d ^ k)
  have M : mz (q + c) v * mz (d / (q + c)) (u + v * (c / (q + c))) = π ^ 3 * (exp ((u * (u * (q + c) + c * v) + v * (v * (p + c) + c * u)) / d) / (d * √d)) := by
    rw [mz, mz, mul_mul_mul_comm, ← mul_pow, ← sqrt_mul (by positivity), ← exp_add, show π / (q + c) * (π / (d / (q + c))) = π ^ 2 / d by field_simp,
      sqrt_div (by positivity), sqrt_sq pi_pos.le, div_pow, pow_succ √d, sq_sqrt d0.le, div_mul_eq_mul_div, mul_div_assoc]
    --> ⊢ π ^ 3 * (rexp (v * v / (q + c) + (u + v * (c / (q + c))) * (u + v * (c / (q + c))) / (d / (q + c))) / (d * √d)) = …
    congr 3; field_simp; rw [hd]; /-> ⊢ v ^ 2 * ((p + c) * q + c * p) + ((q + c) * u + v * c) ^ 2 = (q + c) * (u * ((q + c) * u + v * c) + v * (v * (p + c) + c * u)) -/ ring
  rw [← M, wcf, show j + (i - k) = i + j - 2 * k + k by omega, show i + j - k = i + j - 2 * k + k by omega, show i - k + (j - k) = i + j - 2 * k by omega]
  --> ⊢ … * (c / (q + c)) ^ (i + j - 2 * k) * (… * ↑(i + j - 2 * k + k).factorial / (d / (q + c)) ^ (i + j - 2 * k + k)) = mz (q + c) v * mz (d / (q + c)) (u + v * (c / (q + c))) * (↑(i.choose k) * ↑(j.choose k) * ↑k.factorial * ↑(i + j - 2 * k + k).factorial * (c / d) ^ (i + j - 2 * k) / d ^ k)
  simp only [div_pow, pow_add]; /-> ⊢ … * (c ^ (i + j - 2 * k) / (q + c) ^ (i + j - 2 * k)) * (… / (d ^ (i + j - 2 * k) / (q + c) ^ (i + j - 2 * k) * (d ^ k / (q + c) ^ k))) = … * (… * (c ^ (i + j - 2 * k) / d ^ (i + j - 2 * k)) / d ^ k) -/ field_simp

theorem two_eq {p q c} (hp : 0 < p) (hq : 0 < q) (hc : 0 ≤ c) (u v) (m n : ℕ) :
    ∫ x, Cm m x * Cm n x * k0 p u q v c x = π ^ 3 * two m n p u q v c := by
  obtain ⟨I1, e1⟩ := mom2 hp hq hc u v (m + n) 0 rfl
  --> I1 : Integrable (fun x => ↑(k0 p u q v c x) * (mo 0 (m + n) x.1 * mo (m + n) 0 x.2)) volume
  --> e1 : ∫ (x : Space × Space), ↑(k0 p u q v c x) * (mo 0 (m + n) x.1 * mo (m + n) 0 x.2) = ↑(π ^ 3 * (rexp ((u * (u * (q + c) + c * v) + v * (v * (p + c) + c * u)) / ((p + c) * q + c * p)) / (((p + c) * q + c * p) * √((p + c) * q + c * p))) * wick (m + n) 0 (c / ((p + c) * q + c * p)) ((p + c) * q + c * p))
  obtain ⟨I2, e2⟩ := mom2 hp hq hc u v m n rfl
  --> I2 : Integrable (fun x => ↑(k0 p u q v c x) * (mo n m x.1 * mo m n x.2)) volume
  --> e2 : ∫ (x : Space × Space), ↑(k0 p u q v c x) * (mo n m x.1 * mo m n x.2) = ↑(π ^ 3 * (rexp ((u * (u * (q + c) + c * v) + v * (v * (p + c) + c * u)) / ((p + c) * q + c * p)) / (((p + c) * q + c * p) * √((p + c) * q + c * p))) * wick m n (c / ((p + c) * q + c * p)) ((p + c) * q + c * p))
  rw [int_re ((I1.add I2).div_const 2), integral_div, integral_add' I1 I2, e1, e2, ← Complex.ofReal_add, Complex.div_ofNat_re, Complex.ofReal_re]
  · simp only [two, angf]
    have w0 (i b d) : wick i 0 b d = wcf i 0 0 * b ^ i := by simp [wick]
    have w1 (i b d) : wick 0 i b d = wcf i 0 0 * b ^ i := by simp [wick, wcf]
    split_ifs with h1 h2
    --> h1 : m + n = 0  ⊢ (long)
    · obtain ⟨rfl, rfl⟩ := Nat.add_eq_zero_iff.1 h1; simp [w0, wcf]
    --> h1 : ¬m + n = 0;  h2 : m * n = 0  ⊢ (long)
    · rcases Nat.mul_eq_zero.1 h2 with rfl | rfl <;> simp only [w0, w1, zero_add, add_zero] <;> ring
    --> h1 : ¬m + n = 0;  h2 : ¬m * n = 0  ⊢ (long)
    · rw [w0]; ring
  --> ⊢ ∀ (x : Space × Space), Cm m x * Cm n x * k0 p u q v c x = (((fun x => ↑(k0 p u q v c x) * (mo 0 (m + n) x.1 * mo (m + n) 0 x.2)) + fun x => ↑(k0 p u q v c x) * (mo n m x.1 * mo m n x.2)) x / 2).re
  · intro x
    --> x : Space × Space
    have (m : ℕ) : Cm m x = (conj (ze x.1) ^ m * ze x.2 ^ m).re := by rw [Cm_eq, ← Complex.conj_re]; /-> ⊢ ((starRingEnd ℂ) (ze x.1 ^ m * (starRingEnd ℂ) (ze x.2 ^ m))).re = … -/ simp only [map_mul, map_pow, Complex.conj_conj]
    rw [this, this, re_re, ← Complex.re_mul_ofReal]; congr 1; simp only [mo, Pi.add_apply, map_mul, map_pow, Complex.conj_conj]; ring

def pm (m c : ℕ) (a u : ℝ) : Tr := mkT fun x => Ya m c x * eg a u x
theorem v_pm {a} (ha : 0 < a) (m c u x) : (pm m c a u).v x = Ya m c x * eg a u x := by
  have := eg_trial ha u
  --> this : Trial (eg a u)
  rw [pm, v_mkT (by fun_prop)]
theorem ip_pm {a b} (ha : 0 < a) (hb : 0 < b) (u v) {m c n d} (hc : c < dg m) (hd : d < dg n) :
    ip (pm m c a u) (pm n d b v) = if m = n ∧ c = d then ovc m * ovl m (a + b) (u + v) else 0 := by
  rw [← Ya_orth (by positivity) _ hc hd, ip_def]; congr 1; ext x; rw [v_pm ha, v_pm hb, ← eg_mul]; /-> x : Space  ⊢ Ya m c x * eg a u x * (Ya n d x * eg b v x) = Ya m c x * Ya n d x * (eg a u x * eg b v x) -/ ring
theorem conv_pm {q c} (hq : 0 < q) (hc : 0 < c) (v m d) :
    conv c (pm m d q v) = (mz (q + c) v * (c / (q + c)) ^ m) • pm m d (q * (c / (q + c))) (v * (c / (q + c))) := by
  ext x; rw [v_conv hc, v_smul, v_pm (by positivity)]; /-> x : Space  ⊢ ∫ (y : Space), gk c (x, y) * (pm m d q v).v y = mz (q + c) v * (c / (q + c)) ^ m * (Ya m d x * eg (q * (c / (q + c))) (v * (c / (q + c))) x) -/ simp only [v_pm hq, Ya_conv hq hc.le]
theorem mul_pm {a b} (ha : 0 < a) (hb : 0 < b) (u v m d) : pm 0 0 a u * pm m d b v = pm m d (a + b) (u + v) := by
  ext x; rw [v_mul, v_pm ha, v_pm hb, v_pm (by positivity), ← eg_mul, Ya_zero]; /-> x : Space  ⊢ 1 * eg a u x * (Ya m d x * eg b v x) = Ya m d x * (eg a u x * eg b v x) -/ ring
end HF
end
end

-- Module Four
section
noncomputable section
namespace HF
open QM Real Finset Filter Topology

def cas (t : ℝ) := cos t + sin t
theorem cas_le (t) : |cas t| ≤ 3 / 2 := by
  apply abs_le_of_sq_le_sq _ (by norm_num); unfold cas; nlinarith [sin_sq_add_cos_sq t, sq_nonneg (cos t - sin t)]
@[fun_prop] theorem cas_cont : Continuous cas := by unfold cas; fun_prop
def Ht (f : Tr) (k : Space) : ℝ := ∫ x, cas (inner ℝ k x) * f.v x
theorem gint {b : ℝ} (hb : 0 < b) : Integrable fun x : Space => exp (-b * ‖x‖ ^ 2) :=
  Rapid.integrable (Trial.rapid (by fun_prop (disch := positivity)))
theorem bmul {X} [TopologicalSpace X] [MeasurableSpace X] [OpensMeasurableSpace X] {μ : Measure X} {f g : X → ℝ} (hf : Integrable f μ) (hg : Continuous g) {C} (h : ∀ x, |g x| ≤ C) :
    Integrable (fun x => g x * f x) μ := hf.bdd_mul hg.aestronglyMeasurable (.of_forall h)

theorem gtrig {b : ℝ} (hb : 0 < b) (k l : Space) (A B : ℝ) :
    ∫ x : Space, (A * cos (inner ℝ k x) + B * sin (inner ℝ l x)) * exp (-b * ‖x‖ ^ 2) =
      A * (√(π / b) ^ 3 * exp (-(1 / (4 * b)) * ‖k‖ ^ 2)) := by
  have hb' : 0 < (b : ℂ).re := hb
  have h (k : Space) : ∫ x : Space, Complex.exp (-b * ‖x‖ ^ 2 + Complex.I * (inner ℝ k x : ℝ)) =
      (√(π / b) ^ 3 * exp (-(1 / (4 * b)) * ‖k‖ ^ 2) : ℝ) := by
    rw [GaussianFourier.integral_cexp_neg_mul_sq_norm_add hb', sqrt_eq_rpow, ← rpow_natCast, ← rpow_mul (by positivity),
      Complex.ofReal_mul, Complex.ofReal_cpow (by positivity)]
    --> ⊢ (↑π / ↑b) ^ (↑(Module.finrank ℝ Space) / 2) * Complex.exp (Complex.I ^ 2 * ↑‖k‖ ^ 2 / (4 * ↑b)) = ↑(π / b) ^ ↑(1 / 2 * ↑3) * ↑(rexp (-(1 / (4 * b)) * ‖k‖ ^ 2))
    simp only [finrank_euclideanSpace_fin, Complex.I_sq]
    --> ⊢ (↑π / ↑b) ^ (↑3 / 2) * Complex.exp (-1 * ↑‖k‖ ^ 2 / (4 * ↑b)) = …
    push_cast; /-> ⊢ (↑π / ↑b) ^ (3 / 2) * … = (↑π / ↑b) ^ (1 / 2 * 3) * Complex.exp (-(1 / (4 * ↑b)) * ↑‖k‖ ^ 2) -/ congr 2 <;> ring
  have h1 := integral_re (GaussianFourier.integrable_cexp_neg_mul_sq_norm_add hb' Complex.I k)
  --> h1 : ∫ (x : Space), RCLike.re (Complex.exp (-↑b * ↑‖x‖ ^ 2 + Complex.I * ↑(inner ℝ k x))) = RCLike.re (∫ (x : Space), Complex.exp (-↑b * ↑‖x‖ ^ 2 + Complex.I * ↑(inner ℝ k x)))
  have h2 := integral_im (GaussianFourier.integrable_cexp_neg_mul_sq_norm_add hb' Complex.I l)
  --> h2 : ∫ (x : Space), RCLike.im (Complex.exp (-↑b * ↑‖x‖ ^ 2 + Complex.I * ↑(inner ℝ l x))) = RCLike.im (∫ (x : Space), Complex.exp (-↑b * ↑‖x‖ ^ 2 + Complex.I * ↑(inner ℝ l x)))
  simp only [h, RCLike.re_to_complex, RCLike.im_to_complex, Complex.ofReal_re, Complex.ofReal_im] at h1 h2
  --> h1 : ∫ (x : Space), ….re = √(π / b) ^ 3 * rexp (-(1 / (4 * b)) * ‖k‖ ^ 2)
  --> h2 : ∫ (x : Space), (Complex.exp (-↑b * ↑‖x‖ ^ 2 + Complex.I * ↑(inner ℝ l x))).im = 0
  simp only [add_mul, mul_assoc]
  --> ⊢ ∫ (x : Space), A * (cos (inner ℝ k x) * rexp (-b * ‖x‖ ^ 2)) + B * (sin (inner ℝ l x) * rexp (-b * ‖x‖ ^ 2)) = …
  rw [integral_add ((bmul (gint hb) (by fun_prop) fun x => abs_cos_le_one _).const_mul _)
    ((bmul (gint hb) (by fun_prop) fun x => abs_sin_le_one _).const_mul _), integral_const_mul, integral_const_mul, ← h1]
  --> ⊢ (A * ∫ (a : Space), cos (inner ℝ k a) * rexp (-b * ‖a‖ ^ 2)) + B * ∫ (a : Space), sin (inner ℝ l a) * rexp (-b * ‖a‖ ^ 2) = A * ∫ (x : Space), (Complex.exp (-↑b * ↑‖x‖ ^ 2 + Complex.I * ↑(inner ℝ k x))).re
  have h3 : ∫ x : Space, sin (inner ℝ l x) * exp (-b * ‖x‖ ^ 2) = 0 := by
    rw [← h2]; congr 1; ext x; /-> x : Space  ⊢ sin (inner ℝ l x) * rexp (-b * ‖x‖ ^ 2) = (Complex.exp (-↑b * ↑‖x‖ ^ 2 + Complex.I * ↑(inner ℝ l x))).im -/ simp [Complex.exp_im, sq, mul_comm]
  rw [h3, mul_zero, add_zero]; congr 2; ext x; /-> x : Space  ⊢ cos (inner ℝ k x) * rexp (-b * ‖x‖ ^ 2) = (Complex.exp (-↑b * ↑‖x‖ ^ 2 + Complex.I * ↑(inner ℝ k x))).re -/ simp [Complex.exp_re, sq, mul_comm]

theorem gmass {b : ℝ} (hb : 0 < b) : ∫ x : Space, exp (-b * ‖x‖ ^ 2) = √(π / b) ^ 3 := by
  simpa using gtrig hb 0 0 1 0

theorem Ht_le (f k) : |Ht f k| ≤ 3 / 2 * ∫ x, |f.v x| := by
  rw [← integral_const_mul, Ht, ← norm_eq_abs]
  --> ⊢ ‖∫ (x : Space), cas (inner ℝ k x) * f.v x‖ ≤ ∫ (a : Space), 3 / 2 * |f.v a|
  exact norm_integral_le_of_norm_le (f.rapid.integrable.abs.const_mul _) (.of_forall fun x => by
    --> x : Space  ⊢ ‖cas (inner ℝ k x) * f.v x‖ ≤ 3 / 2 * |f.v x|
    rw [norm_mul]; /-> ⊢ ‖cas (inner ℝ k x)‖ * ‖f.v x‖ ≤ 3 / 2 * |f.v x| -/ exact mul_le_mul_of_nonneg_right (cas_le _) (abs_nonneg _))
@[fun_prop] theorem Ht_cont (f) : Continuous (Ht f) :=
  continuous_of_dominated (fun k => Continuous.aestronglyMeasurable (by fun_prop))
    (fun k => .of_forall fun x => by rw [norm_mul]; exact mul_le_mul_of_nonneg_right (cas_le _) (abs_nonneg _))
    (f.rapid.integrable.abs.const_mul (3 / 2)) (.of_forall fun x => by fun_prop)

theorem conv_shift {c} (hc : 0 < c) (f : Tr) {g : Space → ℝ} (hg : Continuous g) {C} (h : ∀ x, |g x| ≤ C) :
    ∫ x, g x * (conv c f).v x = ∫ y, (∫ t, g (t + y) * exp (-c * ‖t‖ ^ 2)) * f.v y := by
  simp only [v_conv hc, ← integral_const_mul, ← integral_mul_const]
  --> ⊢ ∫ (x : Space) (a : Space), g x * (gk c (x, a) * f.v a) = ∫ (y : Space) (a : Space), g (a + y) * rexp (-c * ‖a‖ ^ 2) * f.v y
  rw [integral_integral_swap]
  --> ⊢ ∫ (y : Space) (x : Space), g x * (gk c (x, y) * f.v y) = …
  · congr 1; ext y; rw [← integral_add_right_eq_self _ y]; /-> y : Space  ⊢ ∫ (x : Space), g (x + y) * (gk c (x + y, y) * f.v y) ∂volume = ∫ (a : Space), … -/ simp [gk, mul_assoc]
  --> ⊢ Integrable (Function.uncurry fun x a => g x * (gk c (x, a) * f.v a)) (volume.prod volume)
  · have := f.rapid.integrable.convolution_integrand (ContinuousLinearMap.mul ℝ ℝ) (gint hc)
    --> this : Integrable (fun p => ((ContinuousLinearMap.mul ℝ ℝ) (f.v p.2)) (rexp (-c * ‖p.1 - p.2‖ ^ 2))) (volume.prod volume)
    refine (bmul this (g := fun p => g p.1) (by fun_prop) fun _ => h _).congr (.of_forall fun p => ?_)
    --> p : Space × Space
    --> ⊢ (fun x => g x.1 * ((ContinuousLinearMap.mul ℝ ℝ) (f.v x.2)) (rexp (-c * ‖x.1 - x.2‖ ^ 2))) p = Function.uncurry (fun x a => g x * (gk c (x, a) * f.v a)) p
    simp [gk, Function.uncurry, mul_comm]

theorem Ht_heat {t} (ht : 0 ≤ t) (f k) : Ht (heat t f) k = exp (-t * ‖k‖ ^ 2) * Ht f k := by
  rcases ht.eq_or_lt with rfl | ht
  --> ht : 0 ≤ 0  ⊢ Ht ((heat 0) f) k = rexp (-0 * ‖k‖ ^ 2) * Ht f k
  · simp
  --> ht : 0 < t
  have hc : 0 < 1 / (4 * t) := by positivity
  simp only [Ht, heat_pos ht, v_smul, mul_left_comm (cas _), integral_const_mul]
  --> ⊢ (√(4 * π * t) ^ 3)⁻¹ * ∫ (a : Space), cas (inner ℝ k a) * ((conv (1 / (4 * t))) f).v a = rexp (-t * ‖k‖ ^ 2) * ∫ (x : Space), cas (inner ℝ k x) * f.v x
  rw [conv_shift hc f (by fun_prop) fun _ => cas_le _]
  --> ⊢ (√(4 * π * t) ^ 3)⁻¹ * ∫ (y : Space), (∫ (t_1 : Space), cas (inner ℝ k (t_1 + y)) * rexp (-(1 / (4 * t)) * ‖t_1‖ ^ 2)) * f.v y = …
  have (s y : Space) : cas (inner ℝ k (s + y)) = cas (inner ℝ k y) * cos (inner ℝ k s) + (cos (inner ℝ k y) - sin (inner ℝ k y)) * sin (inner ℝ k s) := by
    simp only [cas, inner_add_right, cos_add, sin_add]; /-> ⊢ cos (inner ℝ k s) * cos (inner ℝ k y) - sin (inner ℝ k s) * sin (inner ℝ k y) + (sin (inner ℝ k s) * cos (inner ℝ k y) + cos (inner ℝ k s) * sin (inner ℝ k y)) = (cos (inner ℝ k y) + sin (inner ℝ k y)) * cos (inner ℝ k s) + … -/ ring
  simp only [this, gtrig hc, ← integral_const_mul]
  --> ⊢ ∫ (a : Space), (√(4 * π * t) ^ 3)⁻¹ * (cas (inner ℝ k a) * (√(π / (1 / (4 * t))) ^ 3 * rexp (-(1 / (4 * (1 / (4 * t)))) * ‖k‖ ^ 2)) * f.v a) = ∫ (a : Space), rexp (-t * ‖k‖ ^ 2) * (cas (inner ℝ k a) * f.v a)
  rw [show π / (1 / (4 * t)) = 4 * π * t by field_simp, show 1 / (4 * (1 / (4 * t))) = t by field_simp]
  --> ⊢ ∫ (a : Space), (√(4 * π * t) ^ 3)⁻¹ * (cas (inner ℝ k a) * (√(4 * π * t) ^ 3 * rexp (-t * ‖k‖ ^ 2)) * f.v a) = …
  congr 1; ext y; /-> y : Space  ⊢ (√(4 * π * t) ^ 3)⁻¹ * (cas (inner ℝ k y) * … * f.v y) = rexp (-t * ‖k‖ ^ 2) * (cas (inner ℝ k y) * f.v y) -/ field_simp

theorem cas_fub {h : Space → ℝ} (hh : Integrable h) (f : Tr) :
    ∫ k, h k * Ht f k = ∫ x, (∫ k, cas (inner ℝ k x) * h k) * f.v x := by
  simp only [Ht, ← integral_const_mul, ← integral_mul_const]
  --> ⊢ ∫ (k : Space) (a : Space), h k * (cas (inner ℝ k a) * f.v a) = ∫ (x : Space) (a : Space), cas (inner ℝ a x) * h a * f.v x
  rw [integral_integral_swap]
  --> ⊢ ∫ (y : Space) (x : Space), h x * (cas (inner ℝ x y) * f.v y) = …
  · congr 1; ext x; congr 1; ext k; /-> x k : Space  ⊢ h k * (cas (inner ℝ k x) * f.v x) = cas (inner ℝ k x) * h k * f.v x -/ ring
  --> ⊢ Integrable (Function.uncurry fun k a => h k * (cas (inner ℝ k a) * f.v a)) (volume.prod volume)
  · refine (bmul (hh.mul_prod f.rapid.integrable) (g := fun p => cas (inner ℝ p.1 p.2)) (by fun_prop) fun _ => cas_le _).congr (.of_forall fun p => ?_)
    --> p : Space × Space
    --> ⊢ (fun x => cas (inner ℝ x.1 x.2) * (h x.1 * f.v x.2)) p = Function.uncurry (fun k a => h k * (cas (inner ℝ k a) * f.v a)) p
    simp only [Function.uncurry]; /-> ⊢ cas (inner ℝ p.1 p.2) * (h p.1 * f.v p.2) = h p.1 * (cas (inner ℝ p.1 p.2) * f.v p.2) -/ ring

theorem planch_pos {t} (ht : 0 < t) (f g : Tr) :
    ∫ k, exp (-t * ‖k‖ ^ 2) * (Ht f k * Ht g k) = (2 * π) ^ 3 * ip f (heat t g) := by
  have hc : 0 < 1 / (4 * t) := by positivity
  have e (k x y : Space) : cas (inner ℝ k y) * cas (inner ℝ k x) = 1 * cos (inner ℝ (x - y) k) + 1 * sin (inner ℝ (x + y) k) := by
    simp only [cas, inner_add_right, inner_sub_right, real_inner_comm k, cos_sub, sin_add]; /-> ⊢ (cos (inner ℝ k y) + sin (inner ℝ k y)) * (cos (inner ℝ k x) + sin (inner ℝ k x)) = 1 * (cos (inner ℝ k x) * cos (inner ℝ k y) + sin (inner ℝ k x) * sin (inner ℝ k y)) + 1 * (sin (inner ℝ k x) * cos (inner ℝ k y) + cos (inner ℝ k x) * sin (inner ℝ k y)) -/ ring
  have h1 (x : Space) : ∫ k, cas (inner ℝ k x) * (Ht g k * exp (-t * ‖k‖ ^ 2)) = √(π / t) ^ 3 * (conv (1 / (4 * t)) g).v x := by
    have := cas_fub (bmul (gint ht) (g := fun k => cas (inner ℝ k x)) (by fun_prop) fun _ => cas_le _) g
    --> this : ∫ (k : Space), cas (inner ℝ k x) * rexp (-t * ‖k‖ ^ 2) * Ht g k = ∫ (x_1 : Space), (∫ (k : Space), cas (inner ℝ k x_1) * (cas (inner ℝ k x) * rexp (-t * ‖k‖ ^ 2))) * g.v x_1
    simp only [← mul_assoc (cas _), e, gtrig ht] at this
    --> this : … = ∫ (x_1 : Space), 1 * (√(π / t) ^ 3 * rexp (-(1 / (4 * t)) * ‖x - x_1‖ ^ 2)) * g.v x_1
    rw [v_conv hc, ← integral_const_mul]
    --> ⊢ … = ∫ (a : Space), √(π / t) ^ 3 * (gk (1 / (4 * t)) (x, a) * g.v a)
    refine Eq.trans ?_ (this.trans ?_) <;> congr 1 <;> ext y
    --> y : Space
    --> ⊢ cas (inner ℝ y x) * (Ht g y * rexp (-t * ‖y‖ ^ 2)) = cas (inner ℝ y x) * rexp (-t * ‖y‖ ^ 2) * Ht g y
    · ring
    --> y : Space
    --> ⊢ 1 * (√(π / t) ^ 3 * rexp (-(1 / (4 * t)) * ‖x - y‖ ^ 2)) * g.v y = √(π / t) ^ 3 * (gk (1 / (4 * t)) (x, y) * g.v y)
    · simp only [gk]; /-> ⊢ … = √(π / t) ^ 3 * (rexp (-(1 / (4 * t)) * ‖x - y‖ ^ 2) * g.v y) -/ ring
  have := cas_fub (bmul (gint ht) (Ht_cont g) (Ht_le g)) f
  --> this : ∫ (k : Space), Ht g k * rexp (-t * ‖k‖ ^ 2) * Ht f k = ∫ (x : Space), (∫ (k : Space), cas (inner ℝ k x) * (Ht g k * rexp (-t * ‖k‖ ^ 2))) * f.v x
  simp only [h1] at this
  --> this : … = ∫ (x : Space), √(π / t) ^ 3 * ((conv (1 / (4 * t))) g).v x * f.v x
  have s : √(π / t) * √(4 * π * t) = 2 * π := by
    rw [← sqrt_mul (by positivity), sqrt_eq_iff_eq_sq (by positivity) (by positivity)]; field_simp; /-> ⊢ 4 = 2 ^ 2 -/ norm_num
  rw [ip_def, ← integral_const_mul]
  --> ⊢ … = ∫ (a : Space), (2 * π) ^ 3 * (f.v a * ((heat t) g).v a)
  refine Eq.trans ?_ (this.trans ?_) <;> congr 1 <;> ext y
  --> y : Space  ⊢ rexp (-t * ‖y‖ ^ 2) * (Ht f y * Ht g y) = Ht g y * rexp (-t * ‖y‖ ^ 2) * Ht f y
  · ring
  --> y : Space
  --> ⊢ √(π / t) ^ 3 * ((conv (1 / (4 * t))) g).v y * f.v y = (2 * π) ^ 3 * (f.v y * ((heat t) g).v y)
  · rw [heat_pos ht, v_smul, ← s]; /-> ⊢ … = (√(π / t) * √(4 * π * t)) ^ 3 * (f.v y * ((√(4 * π * t) ^ 3)⁻¹ * ((conv (1 / (4 * t))) g).v y)) -/ field_simp

theorem Tr.bdd (f : Tr) : ∃ C, ∀ x, |f.v x| ≤ C := by simpa using f.rapid.decay 0

theorem heat_lim (f g : Tr) : Tendsto (fun n : ℕ => ip f (heat ((1 / (n + 1)) ^ 2) g)) atTop (𝓝 (ip f g)) := by
  obtain ⟨C, hC⟩ := f.bdd
  --> C : ℝ;  hC : ∀ (x : Space), |f.v x| ≤ C
  have h4 : (0 : ℝ) < 1 / 4 := by norm_num
  let F (s : ℝ) (y : Space) := ∫ t : Space, f.v (s • t + y) * exp (-(1 / 4) * ‖t‖ ^ 2)
  have b (s : ℝ) (y t : Space) : ‖f.v (s • t + y) * exp (-(1 / 4) * ‖t‖ ^ 2)‖ ≤ C * exp (-(1 / 4) * ‖t‖ ^ 2) := by
    rw [norm_mul, norm_of_nonneg (exp_pos _).le]; gcongr; /-> ⊢ ‖f.v (s • t + y)‖ ≤ C -/ exact hC _
  have cF : Continuous fun p : ℝ × Space => F p.1 p.2 :=
    continuous_of_dominated (fun k => Continuous.aestronglyMeasurable (by fun_prop))
      (fun p => .of_forall (b _ _)) ((gint h4).const_mul C) (.of_forall fun x => by fun_prop)
  have cG : Continuous fun s => ∫ y, F s y * g.v y :=
    continuous_of_dominated (bound := fun y => (∫ t : Space, C * exp (-(1 / 4) * ‖t‖ ^ 2)) * ‖g.v y‖)
      (fun k => Continuous.aestronglyMeasurable ((cF.comp (.prodMk_right k)).mul g.cont))
      (fun s => .of_forall fun y => by
        --> s : ℝ;  y : Space  ⊢ ‖F s y * g.v y‖ ≤ (∫ (t : Space), C * rexp (-(1 / 4) * ‖t‖ ^ 2)) * ‖g.v y‖
        rw [norm_mul]; gcongr; /-> ⊢ ‖F s y‖ ≤ ∫ (t : Space), C * rexp (-(1 / 4) * ‖t‖ ^ 2) -/ exact norm_integral_le_of_norm_le ((gint h4).const_mul C) (.of_forall (b _ _)))
      (g.rapid.integrable.norm.const_mul _) (.of_forall fun y => (cF.comp (.prodMk_left y)).mul continuous_const)
  convert ((cG.tendsto 0).comp (tendsto_one_div_add_atTop_nhds_zero_nat (𝕜 := ℝ))).const_mul (√(4 * π) ^ 3)⁻¹ using 2 with n
  --> n : ℕ  ⊢ … = (√(4 * π) ^ 3)⁻¹ * ((fun s => ∫ (y : Space), F s y * g.v y) ∘ fun n => 1 / (↑n + 1)) n
  · simp only [Function.comp]
    --> ⊢ (ip f) ((heat ((1 / (↑n + 1)) ^ 2)) g) = (√(4 * π) ^ 3)⁻¹ * ∫ (y : Space), F (1 / (↑n + 1)) y * g.v y
    have hs : (0 : ℝ) < 1 / (n + 1) := by positivity
    generalize (1 : ℝ) / (n + 1) = s at hs
    --> s : ℝ;  hs : 0 < s  ⊢ (ip f) ((heat (s ^ 2)) g) = (√(4 * π) ^ 3)⁻¹ * ∫ (y : Space), F s y * g.v y
    rw [heat_pos (by positivity), map_smul, ip_def, conv_shift (by positivity) g f.cont hC, smul_eq_mul,
      ← integral_const_mul, ← integral_const_mul]
    --> ⊢ ∫ (a : Space), (√(4 * π * s ^ 2) ^ 3)⁻¹ * ((∫ (t : Space), f.v (t + a) * rexp (-(1 / (4 * s ^ 2)) * ‖t‖ ^ 2)) * g.v a) = ∫ (a : Space), (√(4 * π) ^ 3)⁻¹ * (F s a * g.v a)
    congr 1; ext y
    --> y : Space
    --> ⊢ (√(4 * π * s ^ 2) ^ 3)⁻¹ * ((∫ (t : Space), f.v (t + y) * rexp (-(1 / (4 * s ^ 2)) * ‖t‖ ^ 2)) * g.v y) = (√(4 * π) ^ 3)⁻¹ * (F s y * g.v y)
    have := Measure.integral_comp_smul_of_nonneg (volume : Measure Space) (fun t => f.v (t + y) * exp (-(1 / (4 * s ^ 2)) * ‖t‖ ^ 2)) s (hR := hs.le)
    --> this : ∫ (x : Space), f.v (s • x + y) * rexp (-(1 / (4 * s ^ 2)) * ‖s • x‖ ^ 2) = (s ^ Module.finrank ℝ Space)⁻¹ • ∫ (x : Space), f.v (x + y) * rexp (-(1 / (4 * s ^ 2)) * ‖x‖ ^ 2)
    have e (t : Space) : -(1 / (4 * s ^ 2)) * ‖s • t‖ ^ 2 = -(1 / 4) * ‖t‖ ^ 2 := by
      rw [norm_smul, norm_of_nonneg hs.le]; /-> ⊢ -(1 / (4 * s ^ 2)) * (s * ‖t‖) ^ 2 = -(1 / 4) * ‖t‖ ^ 2 -/ field_simp
    simp only [e, finrank_euclideanSpace_fin, smul_eq_mul] at this
    --> this : ∫ (x : Space), f.v (s • x + y) * rexp (-(1 / 4) * ‖x‖ ^ 2) = (s ^ 3)⁻¹ * …
    simp only [F]
    --> ⊢ … = (√(4 * π) ^ 3)⁻¹ * ((∫ (t : Space), f.v (s • t + y) * rexp (-(1 / 4) * ‖t‖ ^ 2)) * g.v y)
    rw [this, sqrt_mul (by positivity), sqrt_sq hs.le]; /-> ⊢ ((√(4 * π) * s) ^ 3)⁻¹ * … = (√(4 * π) ^ 3)⁻¹ * (((s ^ 3)⁻¹ * ∫ (x : Space), f.v (x + y) * rexp (-(1 / (4 * s ^ 2)) * ‖x‖ ^ 2)) * g.v y) -/ ring
  --> ⊢ (ip f) g = (√(4 * π) ^ 3)⁻¹ * ∫ (y : Space), F 0 y * g.v y
  · simp only [F, zero_smul, zero_add, integral_const_mul, gmass h4]
    --> ⊢ (ip f) g = (√(4 * π) ^ 3)⁻¹ * ∫ (y : Space), f.v y * √(π / (1 / 4)) ^ 3 * g.v y
    rw [ip_def, ← integral_const_mul, show π / (1 / 4) = 4 * π by ring]; congr 1; ext y; /-> y : Space  ⊢ f.v y * g.v y = (√(4 * π) ^ 3)⁻¹ * (f.v y * √(4 * π) ^ 3 * g.v y) -/ field_simp

theorem exp_lim (k : Space) (a : ℝ) : Tendsto (fun n : ℕ => exp (-(1 / ((n : ℝ) + 1)) ^ 2 * ‖k‖ ^ 2) * a) atTop (𝓝 a) := by
  simpa using ((((tendsto_one_div_add_atTop_nhds_zero_nat (𝕜 := ℝ)).pow 2).neg.mul_const (‖k‖ ^ 2)).rexp).mul_const a
theorem exp_le1 {t : ℝ} (ht : 0 ≤ t) (k : ℝ) : |exp (-t * k ^ 2)| ≤ 1 := by
  rw [abs_exp, exp_le_one_iff]; nlinarith [sq_nonneg k]

theorem Ht_int (f g) : Integrable fun k => Ht f k * Ht g k := by
  have h (f) : MemLp (Ht f) 2 := by
    rw [memLp_two_iff_integrable_sq (Ht_cont f).aestronglyMeasurable]
    --> ⊢ Integrable (fun x => Ht f x ^ 2) volume
    simp only [sq]
    --> ⊢ Integrable (fun x => Ht f x * Ht f x) volume
    refine ⟨Continuous.aestronglyMeasurable (by fun_prop), ?_⟩
    --> ⊢ HasFiniteIntegral (fun x => Ht f x * Ht f x) volume
    rw [HasFiniteIntegral, ← lintegral_congr fun k => (exp_lim k (Ht f k * Ht f k)).enorm.liminf_eq]
    --> ⊢ ∫⁻ (a : Space), liminf (fun x => ‖rexp (-(1 / (↑x + 1)) ^ 2 * ‖a‖ ^ 2) * (Ht f a * Ht f a)‖ₑ) atTop ∂volume < ⊤
    refine (lintegral_liminf_le fun n => Measurable.enorm (Continuous.measurable (by fun_prop))).trans_lt ?_
    --> ⊢ liminf (fun i => ∫⁻ (a : Space), ‖rexp (-(1 / (↑i + 1)) ^ 2 * ‖a‖ ^ 2) * (Ht f a * Ht f a)‖ₑ ∂volume) atTop < ⊤
    have (n : ℕ) : ∫⁻ k, ‖exp (-(1 / ((n : ℝ) + 1)) ^ 2 * ‖k‖ ^ 2) * (Ht f k * Ht f k)‖ₑ = .ofReal ((2 * π) ^ 3 * ip f (heat ((1 / (n + 1)) ^ 2) f)) := by
      have ht : (0 : ℝ) < (1 / (n + 1)) ^ 2 := by positivity
      rw [← planch_pos ht, ← ofReal_integral_norm_eq_lintegral_enorm]
      --> ⊢ ENNReal.ofReal (∫ (x : Space), ‖rexp (-(1 / (↑n + 1)) ^ 2 * ‖x‖ ^ 2) * (Ht f x * Ht f x)‖) = ENNReal.ofReal (∫ (k : Space), …)
      · simp
      --> ⊢ Integrable (fun k => rexp (-(1 / (↑n + 1)) ^ 2 * ‖k‖ ^ 2) * (Ht f k * Ht f k)) volume
      · exact (bmul (bmul (gint ht) (Ht_cont f) (Ht_le f)) (Ht_cont f) (Ht_le f)).congr (.of_forall fun k => by ring)
    simp only [this]
    --> ⊢ liminf (fun i => ENNReal.ofReal ((2 * π) ^ 3 * (ip f) ((heat ((1 / (↑i + 1)) ^ 2)) f))) atTop < ⊤
    rw [(ENNReal.tendsto_ofReal ((heat_lim f f).const_mul _)).liminf_eq]; /-> ⊢ ENNReal.ofReal ((2 * π) ^ 3 * (ip f) f) < ⊤ -/ simp
  exact (h f).integrable_mul (h g)
theorem Ht_int' {t : ℝ} (ht : 0 ≤ t) (f g) : Integrable fun k => exp (-t * ‖k‖ ^ 2) * (Ht f k * Ht g k) :=
  bmul (Ht_int f g) (by fun_prop) fun _ => exp_le1 ht _

theorem planch (f g) : ∫ k, Ht f k * Ht g k = (2 * π) ^ 3 * ip f g := by
  refine tendsto_nhds_unique ?_ ((heat_lim f g).const_mul _)
  --> ⊢ Tendsto (fun x => (2 * π) ^ 3 * (ip f) ((heat ((1 / (↑x + 1)) ^ 2)) g)) atTop (𝓝 (∫ (k : Space), Ht f k * Ht g k))
  refine (tendsto_integral_of_dominated_convergence _ (fun n => Continuous.aestronglyMeasurable (by fun_prop))
    (Ht_int f g).norm (fun n => .of_forall fun k => ?_) (.of_forall fun k => exp_lim k _)).congr fun n => planch_pos (by positivity) f g
  --> n : ℕ;  k : Space  ⊢ ‖rexp (-(1 / (↑n + 1)) ^ 2 * ‖k‖ ^ 2) * (Ht f k * Ht g k)‖ ≤ ‖Ht f k * Ht g k‖
  rw [norm_mul]; /-> ⊢ ‖rexp (-(1 / (↑n + 1)) ^ 2 * ‖k‖ ^ 2)‖ * ‖Ht f k * Ht g k‖ ≤ ‖Ht f k * Ht g k‖ -/ exact mul_le_of_le_one_left (norm_nonneg _) (exp_le1 (by positivity) _)

/-- `F` is the spectral density of the number `a`. -/
def Sp (F : Space → ℝ) (a : ℝ) : Prop := Integrable F ∧ ∫ k, F k = (2 * π) ^ 3 * a
theorem Sp.add {F G a b} (h : Sp F a) (g : Sp G b) : Sp (fun k => F k + G k) (a + b) :=
  ⟨h.1.add g.1, by rw [integral_add h.1 g.1, h.2, g.2, mul_add]⟩
theorem Sp.mul {F a} (c : ℝ) (h : Sp F a) : Sp (fun k => c * F k) (c * a) :=
  ⟨h.1.const_mul c, by rw [integral_const_mul, h.2]; /-> ⊢ c * ((2 * π) ^ 3 * a) = (2 * π) ^ 3 * (c * a) -/ ring⟩
theorem Sp.sum {ι} (s : Finset ι) {F : ι → Space → ℝ} {a : ι → ℝ} (h : ∀ i, Sp (F i) (a i)) :
    Sp (fun k => ∑ i ∈ s, F i k) (∑ i ∈ s, a i) :=
  ⟨integrable_finsetSum _ fun i _ => (h i).1, by rw [integral_finsetSum _ fun i _ => (h i).1, mul_sum]; /-> ⊢ ∑ i ∈ s, ∫ (a : Space), F i a = ∑ i ∈ s, (2 * π) ^ 3 * a i -/ simp only [(h _).2]⟩
theorem Sp.le {F G a b} (h : Sp F a) (g : Sp G b) (H : ∀ k, 0 < ‖k‖ → F k ≤ G k) : a ≤ b := by
  have := integral_mono_ae h.1 g.1 ((volume.ae_ne 0).mono fun k hk => H k (norm_pos_iff.2 hk))
  --> this : ∫ (x : Space), F x ≤ ∫ (x : Space), G x
  rwa [h.2, g.2, mul_le_mul_iff_right₀ (by positivity)] at this
theorem Sp.congr {F G a} (h : Sp F a) (H : ∀ k, F k = G k) : Sp G a := funext H ▸ h
theorem sp_ip (f g) : Sp (fun k => Ht f k * Ht g k) (ip f g) := ⟨Ht_int f g, planch f g⟩
theorem sp_heat {t : ℝ} (ht : 0 ≤ t) (f g) : Sp (fun k => exp (-t * ‖k‖ ^ 2) * (Ht f k * Ht g k)) (ip f (heat t g)) :=
  (sp_ip _ _).congr fun k => by rw [Ht_heat ht]; /-> ⊢ Ht f k * (rexp (-t * ‖k‖ ^ 2) * Ht g k) = rexp (-t * ‖k‖ ^ 2) * (Ht f k * Ht g k) -/ ring

theorem int_t {b : ℝ} (hb : 0 < b) : ∫ t in Set.Ioi (0 : ℝ), √(π / t ^ 2) ^ 3 * exp (-(1 / (4 * t ^ 2)) * b) = 2 * √π ^ 3 / b := by
  have h := integral_comp_rpow_Ioi (fun s : ℝ => s ^ (1 : ℝ) * exp (-(b / 4) * s ^ (2 : ℝ))) (p := -1) (by norm_num)
  --> h : ∫ (x : ℝ) in Set.Ioi 0, (|(-1)| * x ^ (-1 - 1)) • ((x ^ (-1)) ^ 1 * rexp (-(b / 4) * (x ^ (-1)) ^ 2)) = ∫ (y : ℝ) in Set.Ioi 0, y ^ 1 * rexp (-(b / 4) * y ^ 2)
  rw [integral_rpow_mul_exp_neg_mul_rpow (by norm_num) (by norm_num) (by positivity)] at h
  --> h : … = (b / 4) ^ (-(1 + 1) / 2) * (1 / 2) * Gamma ((1 + 1) / 2)
  have e : (b / 4) ^ (-(1 + 1 : ℝ) / 2) * (1 / 2) * Gamma ((1 + 1) / 2) = 2 / b := by
    norm_num [rpow_neg_one]; /-> ⊢ 4 / b * (1 / 2) = 2 / b -/ ring
  rw [e] at h
  --> h : ∫ (x : ℝ) in Set.Ioi 0, (|(-1)| * x ^ (-1 - 1)) • ((x ^ (-1)) ^ 1 * rexp (-(b / 4) * (x ^ (-1)) ^ 2)) = 2 / b
  rw [show 2 * √π ^ 3 / b = √π ^ 3 * (2 / b) by ring, ← h, ← integral_const_mul]
  --> ⊢ … = ∫ (a : ℝ) in Set.Ioi 0, √π ^ 3 * (|(-1)| * a ^ (-1 - 1)) • ((a ^ (-1)) ^ 1 * rexp (-(b / 4) * (a ^ (-1)) ^ 2))
  refine setIntegral_congr_fun measurableSet_Ioi fun t (ht : 0 < t) => ?_
  --> t : ℝ;  ht : 0 < t
  --> ⊢ … = √π ^ 3 * (|(-1)| * t ^ (-1 - 1)) • ((t ^ (-1)) ^ 1 * rexp (-(b / 4) * (t ^ (-1)) ^ 2))
  simp only [rpow_one, rpow_two, rpow_sub ht, rpow_neg_one, sqrt_div pi_pos.le, sqrt_sq ht.le, smul_eq_mul, abs_neg, abs_one]
  --> ⊢ (√π / t) ^ 3 * rexp (-(1 / (4 * t ^ 2)) * b) = √π ^ 3 * (1 * (t⁻¹ / t) * (t⁻¹ * rexp (-(b / 4) * t⁻¹ ^ 2)))
  rw [show -(1 / (4 * t ^ 2)) * b = -(b / 4) * t⁻¹ ^ 2 by field_simp]; /-> ⊢ (√π / t) ^ 3 * rexp (-(b / 4) * t⁻¹ ^ 2) = √π ^ 3 * (1 * (t⁻¹ / t) * (t⁻¹ * rexp (-(b / 4) * t⁻¹ ^ 2))) -/ field_simp

theorem sp_Cb (f) : Sp (fun k => 4 * π / ‖k‖ ^ 2 * (Ht f k * Ht f k)) (Cb f f) := by
  let μ := volume.restrict (Set.Ioi (0 : ℝ))
  have ap : ∀ᵐ p : Space × Space, 0 < ‖p.1 - p.2‖ :=
    (Measure.ae_prod_iff_ae_ae (measurableSet_lt measurable_const (by fun_prop))).2
      (.of_forall fun x => (volume.ae_ne x).mono fun y hy => norm_sub_pos_iff.2 hy.symm)
  have e1 (p : Space × Space) : ∫ t, gk (t ^ 2) p ∂μ = √π / 2 * ‖p.1 - p.2‖⁻¹ := by
    rw [← one_div, coulomb_eq_integral (norm_nonneg _)]; simp only [gk, μ]; /-> ⊢ ∫ (t : ℝ) in Set.Ioi 0, rexp (-t ^ 2 * ‖p.1 - p.2‖ ^ 2) = √π / 2 * (2 / √π * ∫ (t : ℝ) in Set.Ioi 0, rexp (-t ^ 2 * ‖p.1 - p.2‖ ^ 2)) -/ rw [← mul_assoc, show √π / 2 * (2 / √π) = 1 by field_simp, one_mul]
  have I1 : Integrable (Function.uncurry fun (p : Space × Space) (t : ℝ) => gk (t ^ 2) p * (f.v p.1 * f.v p.2)) (volume.prod μ) := by
    rw [integrable_prod_iff (Continuous.aestronglyMeasurable (by unfold gk Function.uncurry; /-> ⊢ Continuous fun a => (fun p t => rexp (-t ^ 2 * ‖p.1 - p.2‖ ^ 2) * (f.v p.1 * f.v p.2)) a.1 a.2 -/ fun_prop))]
    --> ⊢ (∀ᵐ (x : Space × Space), Integrable (fun y => Function.uncurry (fun p t => gk (t ^ 2) p * (f.v p.1 * f.v p.2)) (x, y)) μ) ∧ Integrable (fun x => ∫ (y : ℝ), ‖Function.uncurry (fun p t => gk (t ^ 2) p * (f.v p.1 * f.v p.2)) (x, y)‖ ∂μ) volume
    refine ⟨ap.mono fun p hp => (Integrable.of_integral_ne_zero (f := fun t : ℝ => gk (t ^ 2) p) (μ := μ) (by rw [e1]; positivity)).mul_const (f.v p.1 * f.v p.2), ?_⟩
    --> ⊢ Integrable (fun x => ∫ (y : ℝ), ‖Function.uncurry (fun p t => gk (t ^ 2) p * (f.v p.1 * f.v p.2)) (x, y)‖ ∂μ) volume
    refine ((kint wC f f).norm.const_mul (√π / 2)).congr (.of_forall fun p => ?_)
    --> p : Space × Space  ⊢ (fun x => √π / 2 * ‖‖x.1 - x.2‖⁻¹ * (f.v x.1 * f.v x.2)‖) p = … p
    have (t : ℝ) : ‖gk t p‖ = gk t p := abs_exp _
    simp only [Function.uncurry, norm_mul, this, integral_mul_const, e1, norm_inv, norm_norm]; /-> ⊢ √π / 2 * (‖p.1 - p.2‖⁻¹ * (‖f.v p.1‖ * ‖f.v p.2‖)) = √π / 2 * ‖p.1 - p.2‖⁻¹ * (‖f.v p.1‖ * ‖f.v p.2‖) -/ ring
  have s1 := integral_integral_swap I1
  --> s1 : ∫ (x : Space × Space), ∫ (y : ℝ), gk (y ^ 2) x * (f.v x.1 * f.v x.2) ∂μ = ∫ (y : ℝ), ∫ (x : Space × Space), gk (y ^ 2) x * (f.v x.1 * f.v x.2) ∂μ
  simp only [integral_mul_const, e1, mul_assoc, integral_const_mul] at s1
  --> s1 : √π / 2 * ∫ (a : Space × Space), ‖a.1 - a.2‖⁻¹ * (f.v a.1 * f.v a.2) = …
  let G (t : ℝ) (k : Space) := √(π / t ^ 2) ^ 3 * (exp (-(1 / (4 * t ^ 2)) * ‖k‖ ^ 2) * (Ht f k * Ht f k))
  have e2 : ∀ᵐ t ∂μ, (2 * π) ^ 3 * KF (gk (t ^ 2)) f f = ∫ k, G t k := by
    filter_upwards [ae_restrict_mem measurableSet_Ioi] with t (ht : 0 < t)
    --> t : ℝ;  ht : 0 < t
    rw [integral_const_mul, planch_pos (by positivity), heat_pos (by positivity), map_smul, ip_conv (by positivity),
      show 1 / (4 * (1 / (4 * t ^ 2))) = t ^ 2 by field_simp, show 4 * π * (1 / (4 * t ^ 2)) = π / t ^ 2 by field_simp, smul_eq_mul]
    --> ⊢ (2 * π) ^ 3 * KF (gk (t ^ 2)) f f = √(π / t ^ 2) ^ 3 * ((2 * π) ^ 3 * ((√(π / t ^ 2) ^ 3)⁻¹ * KF (gk (t ^ 2)) f f))
    field_simp
  have I2 : Integrable (Function.uncurry G) (μ.prod volume) := by
    have := (Ht_cont f).measurable
    --> this : Measurable (Ht f)
    rw [integrable_prod_iff (Measurable.aestronglyMeasurable (by unfold G Function.uncurry; /-> ⊢ Measurable fun a => (fun t k => √(π / t ^ 2) ^ 3 * (rexp (-(1 / (4 * t ^ 2)) * ‖k‖ ^ 2) * (Ht f k * Ht f k))) a.1 a.2 -/ fun_prop))]
    --> ⊢ (∀ᵐ (x : ℝ) ∂μ, Integrable (fun y => Function.uncurry G (x, y)) volume) ∧ Integrable (fun x => ∫ (y : Space), ‖Function.uncurry G (x, y)‖) μ
    refine ⟨.of_forall fun t => (Ht_int' (t := 1 / (4 * t ^ 2)) (by positivity) f f).const_mul (√(π / t ^ 2) ^ 3), ?_⟩
    --> ⊢ Integrable (fun x => ∫ (y : Space), ‖Function.uncurry G (x, y)‖) μ
    have (t : ℝ) (k : Space) : ‖G t k‖ = G t k := abs_of_nonneg (by have := mul_self_nonneg (Ht f k); /-> t : ℝ;  k : Space;  this : 0 ≤ Ht f k * Ht f k  ⊢ 0 ≤ G t k -/ positivity)
    simp only [Function.uncurry, this]
    --> ⊢ Integrable (fun x => ∫ (y : Space), G x y) μ
    exact (I1.integral_prod_right.const_mul _).congr e2
  have e3 : ∀ᵐ k : Space, 2 / √π * ∫ t, G t k ∂μ = 4 * π / ‖k‖ ^ 2 * (Ht f k * Ht f k) := by
    filter_upwards [volume.ae_ne 0] with k hk
    --> k : Space;  hk : k ≠ 0
    simp only [G, ← mul_assoc (√_ ^ 3)]
    --> ⊢ 2 / √π * ∫ (t : ℝ), √(π / t ^ 2) ^ 3 * rexp (-(1 / (4 * t ^ 2)) * ‖k‖ ^ 2) * (Ht f k * Ht f k) ∂μ = 4 * π / ‖k‖ ^ 2 * (Ht f k * Ht f k)
    rw [integral_mul_const, int_t (by positivity)]; field_simp; rw [sq_sqrt pi_pos.le]; /-> ⊢ 2 ^ 2 * π * Ht f k ^ 2 = Ht f k ^ 2 * 4 * π -/ ring
  refine ⟨(I2.integral_prod_right.const_mul _).congr e3, ?_⟩
  --> ⊢ ∫ (k : Space), (fun k => 4 * π / ‖k‖ ^ 2 * (Ht f k * Ht f k)) k = (2 * π) ^ 3 * (Cb f) f
  rw [← integral_congr_ae e3, integral_const_mul, ← integral_integral_swap I2, ← integral_congr_ae e2, integral_const_mul, Cb_def]
  --> ⊢ 2 / √π * ((2 * π) ^ 3 * ∫ (a : ℝ), KF (gk (a ^ 2)) f f ∂μ) = (2 * π) ^ 3 * KF (fun p => ‖p.1 - p.2‖⁻¹) f f
  unfold KF
  --> ⊢ 2 / √π * ((2 * π) ^ 3 * ∫ (a : ℝ), ∫ (p : Space × Space), gk (a ^ 2) p * (f.v p.1 * f.v p.2) ∂μ) = (2 * π) ^ 3 * ∫ (p : Space × Space), (fun p => ‖p.1 - p.2‖⁻¹) p * (f.v p.1 * f.v p.2)
  rw [← s1]; /-> ⊢ 2 / √π * ((2 * π) ^ 3 * (√π / 2 * ∫ (a : Space × Space), ‖a.1 - a.2‖⁻¹ * (f.v a.1 * f.v a.2))) = … -/ field_simp

def Tr.sm (f : Tr) : Prop := ∀ k, Trial (pd (unit k) f.v)
def Tr.nice (f : Tr) : Prop := Differentiable ℝ f.v ∧ f.sm
def Nice : Submodule ℝ Tr where
  carrier := {f | f.nice}
  zero_mem' := ⟨differentiable_const (0 : ℝ), fun k => by
    --> ⊢ Trial (pd (unit k) (Tr.v 0))
    rw [show pd (unit k) (0 : Tr).v = fun _ => 0 from funext fun x => pd_const ..]; /-> ⊢ Trial fun x => 0 -/ fun_prop⟩
  add_mem' {f g} hf hg := ⟨hf.1.add hg.1, fun k => by
    --> ⊢ Trial (pd (unit k) (f + g).v)
    rw [show pd (unit k) (f + g).v = _ from funext fun x => pd_add (hf.1 x) (hg.1 x)]; /-> ⊢ Trial fun x => pd (unit k) (↑f) x + pd (unit k) (↑g) x -/ exact (hf.2 k).add (hg.2 k)⟩
  smul_mem' c f hf := ⟨hf.1.const_mul c, fun k => by
    --> ⊢ Trial (pd (unit k) (c • f).v)
    rw [show pd (unit k) (c • f).v = fun x => c * pd (unit k) f.v x from funext fun x => pd_const_mul ..]; /-> ⊢ Trial fun x => c * pd (unit k) f.v x -/ exact (hf.2 k).const_mul c⟩

theorem sp_gr {f : Tr} (hf : f ∈ Nice) : Sp (fun k => ‖k‖ ^ 2 * (Ht f k * Ht f k)) (gr f f) := by
  have h (i) (k : Space) : Ht (.mk _ (hf.2 i)) (-k) = k i * Ht f k := by
    have T : Tempered fun x : Space => inner ℝ (-k) x := .of_lipschitz (innerSL ℝ (-k)).lipschitz
    have T' : Tempered fun x : Space => cas (inner ℝ (-k) x) := T.cos.add T.sin
    rw [Ht, v_mk, by_parts T' f.trial, Ht, ← integral_neg, ← integral_const_mul]
    --> ⊢ ∫ (a : Space), -(pd (unit i) (fun x => cas (inner ℝ (-k) x)) a * f.v a) = ∫ (a : Space), k.ofLp i * (cas (inner ℝ k a) * f.v a)
    congr 1; ext x
    --> x : Space
    --> ⊢ -(pd (unit i) (fun x => cas (inner ℝ (-k) x)) x * f.v x) = k.ofLp i * (cas (inner ℝ k x) * f.v x)
    have d := (innerSL ℝ (-k)).hasFDerivAt (x := x)
    --> d : HasFDerivAt (⇑((innerSL ℝ) (-k))) ((innerSL ℝ) (-k)) x
    have := (d.cos.add d.sin).fderiv
    --> this : fderiv ℝ ((fun x => cos (((innerSL ℝ) (-k)) x)) + fun x => sin (((innerSL ℝ) (-k)) x)) x = -sin (((innerSL ℝ) (-k)) x) • (innerSL ℝ) (-k) + cos (((innerSL ℝ) (-k)) x) • (innerSL ℝ) (-k)
    rw [pd]; erw [this]
    --> ⊢ -((-sin (((innerSL ℝ) (-k)) x) • (innerSL ℝ) (-k) + cos (((innerSL ℝ) (-k)) x) • (innerSL ℝ) (-k)) (unit i) * f.v x) = …
    simp [unit, cas, EuclideanSpace.inner_single_right]; /-> ⊢ -((-(sin (inner ℝ k x) * k.ofLp i) + -(cos (inner ℝ k x) * k.ofLp i)) * f.v x) = k.ofLp i * ((cos (inner ℝ k x) + sin (inner ℝ k x)) * f.v x) -/ ring
  --> h : ∀ (i : Fin 3) (k : Space), Ht (Tr.mk (pd (unit i) f.v) ⋯) (-k) = k.ofLp i * Ht f k
  have s (i) : Sp (fun k => Ht (.mk _ (hf.2 i)) (-k) * Ht (.mk _ (hf.2 i)) (-k)) (∫ x, pd (unit i) f.v x * pd (unit i) f.v x) := by
    have := sp_ip (.mk _ (hf.2 i)) (.mk _ (hf.2 i))
    --> this : Sp (fun k => Ht (Tr.mk (pd (unit i) f.v) ⋯) k * Ht (Tr.mk (pd (unit i) f.v) ⋯) k) ((ip (Tr.mk (pd (unit i) f.v) ⋯)) (Tr.mk (pd (unit i) f.v) ⋯))
    rw [ip_def] at this
    --> this : Sp … (∫ (x : Space), (Tr.mk (pd (unit i) f.v) ⋯).v x * (Tr.mk (pd (unit i) f.v) ⋯).v x)
    exact ⟨this.1.comp_neg, (integral_neg_eq_self _ _).trans this.2⟩
  --> s : ∀ (i : Fin 3), Sp (fun k => Ht (Tr.mk (pd (unit i) f.v) ⋯) (-k) * Ht (Tr.mk (pd (unit i) f.v) ⋯) (-k)) (∫ (x : Space), pd (unit i) f.v x * pd (unit i) f.v x)
  refine (Sp.sum univ s).congr fun k => ?_
  --> k : Space
  --> ⊢ ∑ i, Ht (Tr.mk (pd (unit i) f.v) ⋯) (-k) * Ht (Tr.mk (pd (unit i) f.v) ⋯) (-k) = ‖k‖ ^ 2 * (Ht f k * Ht f k)
  simp only [h, EuclideanSpace.real_norm_sq_eq, sum_mul]; congr 1; ext i; /-> i : Fin 3  ⊢ k.ofLp i * Ht f k * (k.ofLp i * Ht f k) = k.ofLp i ^ 2 * (Ht f k * Ht f k) -/ ring

theorem poisson (s : Tr) {v : Tr} (hv : v ∈ Nice) : 2 * ip s v ≤ Cb s s + 1 / (4 * π) * gr v v :=
  ((sp_ip s v).mul 2).le ((sp_Cb s).add ((sp_gr hv).mul _)) fun k hk => by
    --> ⊢ 2 * (Ht s k * Ht v k) ≤ 4 * π / ‖k‖ ^ 2 * (Ht s k * Ht s k) + 1 / (4 * π) * (‖k‖ ^ 2 * (Ht v k * Ht v k))
    have : 0 ≤ (4 * π * Ht s k - ‖k‖ ^ 2 * Ht v k) ^ 2 / (4 * π * ‖k‖ ^ 2) := by positivity
    rw [← sub_nonneg]; convert this using 1; field_simp; /-> ⊢ 4 ^ 2 * π ^ 2 * Ht s k ^ 2 + ‖k‖ ^ 4 * Ht v k ^ 2 - 4 * π * ‖k‖ ^ 2 * Ht s k * Ht v k * 2 = (4 * π * Ht s k - ‖k‖ ^ 2 * Ht v k) ^ 2 -/ ring

/-- A sum of Gaussians of one variable. -/
structure GS where
  n : ℕ
  c : ℕ → ℝ
  t : ℕ → ℝ
  h : ∀ i, 0 ≤ t i
def GS.f (P : GS) (k : ℝ) : ℝ := ∑ i ∈ range P.n, P.c i * exp (-P.t i * k ^ 2)
def GS.op (P : GS) : Op := ∑ i ∈ range P.n, P.c i • heat (P.t i)
theorem GS.op_apply (P : GS) (f) : P.op f = ∑ i ∈ range P.n, P.c i • heat (P.t i) f := by simp [GS.op]
theorem GS.symm (P : GS) (f g) : ip f (P.op g) = ip g (P.op f) := by
  simp only [P.op_apply, bf_sumr, heat_symm _ f]
theorem GS.sp (P : GS) (f g) : Sp (fun k => P.f ‖k‖ * (Ht f k * Ht g k)) (ip f (P.op g)) := by
  rw [P.op_apply, bf_sumr]
  --> ⊢ Sp (fun k => P.f ‖k‖ * (Ht f k * Ht g k)) (∑ i ∈ range P.n, P.c i * (ip f) ((heat (P.t i)) g))
  exact (Sp.sum _ fun i => (sp_heat (P.h i) f g).mul _).congr fun k => by simp only [GS.f, sum_mul, mul_assoc]
theorem GS.sp2 (P Q : GS) (f) : Sp (fun k => P.f ‖k‖ * Q.f ‖k‖ * (Ht f k * Ht f k)) (ip (P.op f) (Q.op f)) := by
  rw [P.op_apply, bf_suml]
  --> ⊢ Sp … (∑ i ∈ range P.n, P.c i * (ip ((heat (P.t i)) f)) (Q.op f))
  refine (Sp.sum _ fun i => (Q.sp _ f).mul _).congr fun k => ?_
  --> k : Space  ⊢ ∑ i ∈ range P.n, P.c i * (Q.f ‖k‖ * (Ht ((heat (P.t i)) f) k * Ht f k)) = …
  rw [GS.f.eq_1 P]; simp only [sum_mul, Ht_heat (P.h _)]; congr 1; ext i; /-> i : ℕ  ⊢ P.c i * (Q.f ‖k‖ * (rexp (-P.t i * ‖k‖ ^ 2) * Ht f k * Ht f k)) = P.c i * rexp (-P.t i * ‖k‖ ^ 2) * Q.f ‖k‖ * (Ht f k * Ht f k) -/ ring
theorem GS.abs_le (P : GS) (k) : |P.f k| ≤ ∑ i ∈ range P.n, |P.c i| :=
  (abs_sum_le_sum_abs _ _).trans (sum_le_sum fun i _ => by
    --> ⊢ |P.c i * rexp (-P.t i * k ^ 2)| ≤ |P.c i|
    rw [abs_mul]; /-> ⊢ |P.c i| * |rexp (-P.t i * k ^ 2)| ≤ |P.c i| -/ exact mul_le_of_le_one_right (abs_nonneg _) (exp_le1 (P.h i) _))
theorem GS.dom (P G : GS) (h : ∀ k > 0, 0 < P.f k ∧ 1 ≤ P.f k * G.f k) (f g) :
    2 * ip g f ≤ ip f (P.op f) + ip g (G.op g) :=
  ((sp_ip g f).mul 2).le ((P.sp f f).add (G.sp g g)) fun k hk => by
    --> ⊢ 2 * (Ht g k * Ht f k) ≤ P.f ‖k‖ * (Ht f k * Ht f k) + G.f ‖k‖ * (Ht g k * Ht g k)
    obtain ⟨h1, h2⟩ := h _ hk
    --> h1 : 0 < P.f ‖k‖;  h2 : 1 ≤ P.f ‖k‖ * G.f ‖k‖
    apply le_of_mul_le_mul_left _ h1
    --> ⊢ P.f ‖k‖ * (2 * (Ht g k * Ht f k)) ≤ P.f ‖k‖ * (P.f ‖k‖ * (Ht f k * Ht f k) + G.f ‖k‖ * (Ht g k * Ht g k))
    nlinarith [sq_nonneg (P.f ‖k‖ * Ht f k - Ht g k), mul_le_mul_of_nonneg_right h2 (mul_self_nonneg (Ht g k))]

theorem Cb_le (P : GS) {k1 : ℝ} (h1 : 0 < k1) (h0 : ∀ k, 0 ≤ P.f k) (h : ∀ k ≥ k1, 4 * π / k ^ 2 ≤ P.f k) (s : Tr) :
    Cb s s ≤ ip s (P.op s) + 3 / 2 * k1 * (∫ x, |s.v x|) ^ 2 := by
  let F (r : ℝ) : ℝ := (Set.Iio k1).indicator (fun r => 4 * π / r ^ 2) r
  have e : ∫ k : Space, F ‖k‖ = (2 * π) ^ 3 * (2 * k1 / π) := by
    have := (Transforms.radial 0 F (Measurable.indicator (by fun_prop) measurableSet_Iio)).integral
    --> this : ∫ (x : Space), F ‖x - 0‖ = ∫ (p : ℝ) in Set.Ioi 0, 4 * π * p ^ 2 * F p
    simp only [sub_zero] at this
    --> this : ∫ (x : Space), F ‖x‖ = ∫ (p : ℝ) in Set.Ioi 0, 4 * π * p ^ 2 * F p
    rw [this, setIntegral_congr_fun measurableSet_Ioi (g := (Set.Iio k1).indicator fun _ => 16 * π ^ 2),
      setIntegral_indicator measurableSet_Iio, Set.Ioi_inter_Iio]
    --> ⊢ ∫ (x : ℝ) in Set.Ioo 0 k1, 16 * π ^ 2 ∂volume = (2 * π) ^ 3 * (2 * k1 / π)
    · simp [h1.le]; field_simp; /-> ⊢ 16 = 2 ^ 4 -/ norm_num
    --> ⊢ Set.EqOn (fun p => 4 * π * p ^ 2 * F p) ((Set.Iio k1).indicator fun x => 16 * π ^ 2) (Set.Ioi 0)
    · intro r (hr : 0 < r)
      --> r : ℝ;  hr : 0 < r
      --> ⊢ (fun p => 4 * π * p ^ 2 * F p) r = (Set.Iio k1).indicator (fun x => 16 * π ^ 2) r
      simp only [F, Set.indicator_apply]; split_ifs
      --> h✝ : r ∈ Set.Iio k1  ⊢ 4 * π * r ^ 2 * (4 * π / r ^ 2) = 16 * π ^ 2
      · field_simp; /-> ⊢ 4 ^ 2 = 16 -/ norm_num
      --> h✝ : r ∉ Set.Iio k1  ⊢ 4 * π * r ^ 2 * 0 = 0
      · simp
  have S : Sp (fun k => F ‖k‖) (2 * k1 / π) := ⟨.of_integral_ne_zero (by rw [e]; positivity), e⟩
  refine ((sp_Cb s).le ((P.sp s s).add (S.mul ((3 / 2 * ∫ x, |s.v x|) ^ 2))) fun k hk => ?_).trans ?_
  --> k : Space;  hk : 0 < ‖k‖
  --> ⊢ 4 * π / ‖k‖ ^ 2 * (Ht s k * Ht s k) ≤ P.f ‖k‖ * (Ht s k * Ht s k) + (3 / 2 * ∫ (x : Space), |s.v x|) ^ 2 * F ‖k‖
  · have hH : Ht s k * Ht s k ≤ (3 / 2 * ∫ x, |s.v x|) ^ 2 := by
      rw [← sq, ← sq_abs]; gcongr; /-> ⊢ |Ht s k| ≤ 3 / 2 * ∫ (x : Space), |s.v x| -/ exact Ht_le s k
    simp only [F, Set.indicator_apply, Set.mem_Iio]; split_ifs with hh
    --> hh : ‖k‖ < k1
    --> ⊢ 4 * π / ‖k‖ ^ 2 * (Ht s k * Ht s k) ≤ P.f ‖k‖ * (Ht s k * Ht s k) + … * (4 * π / ‖k‖ ^ 2)
    · nlinarith [mul_nonneg (h0 ‖k‖) (mul_self_nonneg (Ht s k)), mul_le_mul_of_nonneg_left hH (show 0 ≤ 4 * π / ‖k‖ ^ 2 by positivity)]
    --> hh : ¬‖k‖ < k1
    --> ⊢ 4 * π / ‖k‖ ^ 2 * (Ht s k * Ht s k) ≤ P.f ‖k‖ * (Ht s k * Ht s k) + (3 / 2 * ∫ (x : Space), |s.v x|) ^ 2 * 0
    · simpa using mul_le_mul_of_nonneg_right (h _ (not_lt.1 hh)) (mul_self_nonneg (Ht s k))
  --> ⊢ (ip s) (P.op s) + (3 / 2 * ∫ (x : Space), |s.v x|) ^ 2 * (2 * k1 / π) ≤ …
  · have : 2 * k1 / π ≤ 2 * k1 / 3 := by gcongr; /-> ⊢ 3 ≤ π -/ exact pi_gt_three.le
    grw [this]; apply le_of_eq; /-> ⊢ (ip s) (P.op s) + … * (2 * k1 / 3) = … -/ ring
end HF
end
end

-- Module Tool
def Tool.Facts : Prop :=
  (∀ «s» : ℕ, «s» < (2 : ℕ) → (∀ «t» : ℕ, «t» < (Numerics.«ni» ((3 : ℕ) + «s»)) → (((Numerics.«sel» «s» «t» (0 : ℕ)) < (Numerics.«gct» «s»)) ∧ (((Numerics.«sel» «s» «t» (1 : ℕ)) < (Numerics.«gn» ((Numerics.«glo» «s») + (Numerics.«sel» «s» «t» (0 : ℕ))))) ∧ (((Numerics.«sel» «s» «t» (2 : ℕ)) < ((Numerics.«sel» «s» «t» (1 : ℕ)) + (1 : ℕ))) ∧ (((Numerics.«sel» «s» «t» (3 : ℕ)) < (Numerics.«gJ» ((Numerics.«glo» «s») + (Numerics.«sel» «s» «t» (0 : ℕ))))) ∧ ((Numerics.«seli» ((Numerics.«glo» «s») + (Numerics.«sel» «s» «t» (0 : ℕ))) (Numerics.«sel» «s» «t» (1 : ℕ)) (Numerics.«sel» «s» «t» (2 : ℕ)) (Numerics.«sel» «s» «t» (3 : ℕ))) = «t»))))))) ∧
  True
section
noncomputable section
namespace HF
open QM Real Finset Numerics

theorem pr_pos (i) : 0 < pr i := pos_pos _
theorem ga_pos (g i) : 0 < ga g i := pos_pos _
theorem mt_nn (g i) : 0 ≤ Numerics.mt g i := abs_nonneg _
theorem gmu_pos (g) : 0 < gmu g := pos_pos _
theorem gtau_pos (g j) : 0 < gtau g j := div_pos (pos_pos _) (pow_pos (gmu_pos g) 2)
theorem gwa_nn (g j) : 0 ≤ gwa g j := by
  have := gtau_pos g j; have := mt_nn 0 j; unfold gwa; /-> this✝ : 0 < gtau g j;  this : 0 ≤ Numerics.mt 0 j  ⊢ 0 ≤ if g < MK then Numerics.mt 0 j else 1 / (4 * gtau g j) -/ positivity
def GD (i : ℕ) : GS := ⟨mn i, mc i, Numerics.mt i, mt_nn i⟩
def GA (i : ℕ) : GS := ⟨mn i, fun j => |mc i j|, Numerics.mt i, mt_nn i⟩
def GS.one (c : ℝ) (t : ℝ := 0) (h : 0 ≤ t := by exact le_rfl) : GS := ⟨1, fun _ => c, fun _ => t, fun _ => h⟩
def GS.sm (c : ℝ) (P : GS) : GS := ⟨P.n, fun j => c * P.c j, P.t, P.h⟩
def GS.app (P Q : GS) : GS := ⟨P.n + Q.n, fun j => if j < P.n then P.c j else Q.c (j - P.n),
  fun j => if j < P.n then P.t j else Q.t (j - P.n), fun j => by split_ifs; exact P.h _; /-> h✝ : ¬j < P.n  ⊢ 0 ≤ Q.t (j - P.n) -/ exact Q.h _⟩
def GS.mul (P Q : GS) : GS := ⟨P.n * Q.n, fun j => P.c (j / Q.n) * Q.c (j % Q.n), fun j => P.t (j / Q.n) + Q.t (j % Q.n),
  fun _ => add_nonneg (P.h _) (Q.h _)⟩
theorem sum_app {M} [AddCommMonoid M] (n k : ℕ) (F A B : ℕ → M) (h1 : ∀ i < n, F i = A i) (h2 : ∀ i, F (n + i) = B i) :
    ∑ i ∈ range (n + k), F i = ∑ i ∈ range n, A i + ∑ i ∈ range k, B i := by
  rw [sum_range_add, sum_congr rfl fun i hi => h1 i (mem_range.1 hi)]; simp only [h2]
theorem sc {M} [AddCommMonoid M] {n : ℕ} {A B : ℕ → M} (h : ∀ i < n, A i = B i) : ∑ i ∈ range n, A i = ∑ i ∈ range n, B i :=
  sum_congr rfl fun i hi => h i (mem_range.1 hi)
theorem sle {n : ℕ} {A B : ℕ → ℝ} (h : ∀ i < n, A i ≤ B i) : ∑ i ∈ range n, A i ≤ ∑ i ∈ range n, B i :=
  sum_le_sum fun i hi => h i (mem_range.1 hi)
@[simp] theorem GS.f_one (c t h k) : (GS.one c t h).f k = c * exp (-t * k ^ 2) := by simp [GS.f, GS.one]
@[simp] theorem GS.f_sm (c P k) : (GS.sm c P).f k = c * P.f k := by simp [GS.f, GS.sm, mul_sum, mul_assoc]
@[simp] theorem GS.f_app (P Q : GS) (k) : (P.app Q).f k = P.f k + Q.f k :=
  sum_app _ _ _ _ _ (fun i hi => by simp [GS.app, hi]) fun i => by simp [GS.app]
@[simp] theorem GS.f_mul (P Q : GS) (k) : (P.mul Q).f k = P.f k * Q.f k := by
  simp only [GS.f]; rw [sum_mul_sum, ← sum_range_div_mod]
  --> ⊢ ∑ i ∈ range (P.mul Q).n, (P.mul Q).c i * rexp (-(P.mul Q).t i * k ^ 2) = ∑ p ∈ range (P.n * Q.n), P.c (p / Q.n) * rexp (-P.t (p / Q.n) * k ^ 2) * (Q.c (p % Q.n) * rexp (-Q.t (p % Q.n) * k ^ 2))
  exact sc fun i _ => by simp only [GS.mul, neg_add, add_mul, exp_add]; /-> i : ℕ;  x✝ : i < (P.mul Q).n  ⊢ P.c (i / Q.n) * Q.c (i % Q.n) * (rexp (-P.t (i / Q.n) * k ^ 2) * rexp (-Q.t (i % Q.n) * k ^ 2)) = P.c (i / Q.n) * rexp (-P.t (i / Q.n) * k ^ 2) * (Q.c (i % Q.n) * rexp (-Q.t (i % Q.n) * k ^ 2)) -/ ring

def pwP (J : ℕ) (c t : ℕ → ℝ) (y z r R : ℝ) (k : ℕ) : ℝ :=
  qm_below_poles y z 8 r R k + ∑ j ∈ range J, qm_below_gaussian (if t j = 0 then 0 else c j) (t j) 8 r R k
def pwC (J : ℕ) (c t : ℕ → ℝ) (y z lo : ℝ) (m : ℕ) : Prop := ∀ i < m, 0 ≤ (∑ j ∈ range J, if t j = 0 then c j else 0) +
  (pwP J c t y z (mesh lo m i) (mesh lo m (i + 1)) 0 + ∑ k ∈ range 8, min 0 (pwP J c t y z (mesh lo m i) (mesh lo m (i + 1)) (k + 1)))
theorem GS.pw (P : GS) (y z lo : ℝ) (m : ℕ) (h : pwC P.n (fun j => if j < P.n then P.c j else 0) (fun j => if j < P.n then P.t j else 0) y z lo m)
    (hy : 0 < y ∨ y = 0 ∧ 0 ≤ z) {x : ℝ} (hx : 0 < x) (hm : 0 < m := by norm_num) : 0 ≤ y / x ^ 2 + z / x + P.f x := by
  have := Minorant.le (g := mesh lo m) ((minorant_poles y z hy).add (.sum (J := P.n) fun j hj => minorant_gaussian
    (if (if j < P.n then P.t j else 0) = 0 then 0 else if j < P.n then P.c j else 0) (a := if j < P.n then P.t j else 0) (by simp [hj, P.h])))
    (fun i hi => neg_le_iff_add_nonneg'.2 (h i hi)) hm (by simp [mesh]) hx (by simp [mesh, hx.le]) (by simp [mesh])
  --> this : (-∑ j ∈ range P.n, if (fun j => if j < P.n then P.t j else 0) j = 0 then (fun j => if j < P.n then P.c j else 0) j else 0) ≤ y / x ^ 2 + z / x + ∑ j ∈ range P.n, (if (if j < P.n then P.t j else 0) = 0 then 0 else if j < P.n then P.c j else 0) * rexp ((-if j < P.n then P.t j else 0) * x ^ 2)
  rw [neg_le_iff_add_nonneg, add_assoc, ← sum_add_distrib] at this
  --> this : 0 ≤ y / x ^ 2 + z / x + ∑ x_1 ∈ range P.n, ((if (if x_1 < P.n then P.t x_1 else 0) = 0 then 0 else if x_1 < P.n then P.c x_1 else 0) * rexp ((-if x_1 < P.n then P.t x_1 else 0) * x ^ 2) + if … x_1 = 0 then … x_1 else 0)
  refine this.trans_eq (congrArg _ (sc fun j hj => ?_))
  --> j : ℕ;  hj : j < P.n
  --> ⊢ ((if (if j < P.n then P.t j else 0) = 0 then 0 else if j < P.n then P.c j else 0) * rexp ((-if j < P.n then P.t j else 0) * x ^ 2) + if (fun j => if j < P.n then P.t j else 0) j = 0 then (fun j => if j < P.n then P.c j else 0) j else 0) = P.c j * rexp (-P.t j * x ^ 2)
  by_cases e : P.t j = 0 <;> simp [hj, e]

theorem heat_pm {t a} (ht : 0 ≤ t) (ha : 0 < a) (m c w u) :
    w • heat t (pm m c a u) = hpm m t w a u 0 • pm m c (hpm m t w a u 1) (hpm m t w a u 2) := by
  rcases ht.eq_or_lt with rfl | ht
  --> ht : 0 ≤ 0
  --> ⊢ w • (heat 0) (pm m c a u) = hpm m 0 w a u 0 • pm m c (hpm m 0 w a u 1) (hpm m 0 w a u 2)
  · simp [hpm]
  --> ht : 0 < t
  rw [heat_pos ht, conv_pm ha (by positivity), smul_smul, smul_smul,
    show 1 / (4 * t) / (a + 1 / (4 * t)) = (1 + 4 * t * a)⁻¹ by field_simp; /-> ⊢ 1 + 4 * t * a = 4 * t * a + 1 -/ ring]
  --> ⊢ (w * (√(4 * π * t) ^ 3)⁻¹ * (mz (a + 1 / (4 * t)) u * (1 + 4 * t * a)⁻¹ ^ m)) • pm m c (a * (1 + 4 * t * a)⁻¹) (u * (1 + 4 * t * a)⁻¹) = …
  congr 1
  --> ⊢ w * (√(4 * π * t) ^ 3)⁻¹ * (mz (a + 1 / (4 * t)) u * (1 + 4 * t * a)⁻¹ ^ m) = hpm m t w a u 0
  rw [mz, show π / (a + 1 / (4 * t)) = 4 * π * t / (1 + 4 * t * a) by field_simp; ring, sqrt_div (by positivity),
    show u * u / (a + 1 / (4 * t)) = 4 * t * u * u / (1 + 4 * t * a) by field_simp; /-> ⊢ u ^ 2 * (1 + a * 4 * t) = u ^ 2 * (a * 4 * t + 1) -/ ring]
  --> ⊢ w * (√(4 * π * t) ^ 3)⁻¹ * ((√(4 * π * t) / √(1 + 4 * t * a)) ^ 3 * rexp (4 * t * u * u / (1 + 4 * t * a)) * (1 + 4 * t * a)⁻¹ ^ m) = hpm m t w a u 0
  simp only [hpm, if_true, inv_pow]; /-> ⊢ w * (√(4 * π * t) ^ 3)⁻¹ * (… * ((1 + 4 * t * a) ^ m)⁻¹) = w * (rexp (4 * t * u * u / (1 + 4 * t * a)) / √(1 + 4 * t * a) ^ 3 / (1 + 4 * t * a) ^ m) -/ field_simp
theorem hpm_pos {t a} (ht : 0 ≤ t) (ha : 0 < a) (m w u) : 0 < hpm m t w a u 1 := by
  show 0 < a / (1 + 4 * t * a); positivity

abbrev M3 := ℕ → ℕ → ℕ → ℝ
def t3 (N K : ℕ) (i j : ℕ) (x : ℝ) : ℝ := if i < N ∧ j < K then x else 0
theorem t3_eq {N K i j} (hi : i < N) (hj : j < K) (x) : t3 N K i j x = x := if_pos ⟨hi, hj⟩
def domG (N : ℕ) (Γ : ℕ → ℕ → ℝ) (e : ℝ) (i j : ℕ) : ℝ := t3 N N i j ((if j < i + 1 then t3 N (i + 1) i j (Γ i j) else t3 N (j + 1) j i (Γ j i)) +
  if i = j then Numerics.pos (e * t3 N (i + 1) i i (Γ i i)) else 0)
def domC (N : ℕ) (Γ H : ℕ → ℕ → ℝ) (e : ℝ) : Prop := psd N fun i j => domG N Γ e i j +
  ∑ k ∈ range N, domG N Γ e i k * t3 N N k j (∑ l ∈ range N, t3 N N k l (H k l) * domG N Γ e j l)

theorem quad_bf (B : BF) (N) (φ : ℕ → Tr) (x : ℕ → ℝ) {Γ} (h : ∀ i < N, ∀ j < N, B (φ i) (φ j) = Γ i j) :
    B (∑ i ∈ range N, x i • φ i) (∑ i ∈ range N, x i • φ i) = quad N Γ x := by
  rw [bf_sum]; /-> ⊢ ∑ i ∈ range N, x i * ∑ j ∈ range N, x j * (B (φ i)) (φ j) = quad N Γ x -/ exact sc fun i hi => by rw [mul_sum]; /-> i : ℕ;  hi : i < N  ⊢ ∑ i_1 ∈ range N, x i * (x i_1 * (B (φ i)) (φ i_1)) = ∑ j ∈ range N, x i * Γ i j * x j -/ exact sc fun j hj => by rw [h i hi j hj]; /-> j : ℕ;  hj : j < N  ⊢ x i * (x j * Γ i j) = x i * Γ i j * x j -/ ring

theorem dom1 {N Γ H e} (h : domC N Γ H e) (hs : ∀ i < N, ∀ j < N, Γ i j = Γ j i) (hp : ∀ x, 0 ≤ quad N Γ x) (y : ℕ → ℝ) :
    ∃ x, 0 ≤ 2 * ∑ i ∈ range N, x i * y i - quad N Γ x + quad N H y := by
  let d (i) := Numerics.pos (e * t3 N (i + 1) i i (Γ i i))
  unfold domC at h
  --> h : psd N fun i j => domG N Γ e i j + ∑ k ∈ range N, domG N Γ e i k * t3 N N k j (∑ l ∈ range N, t3 N N k l (H k l) * domG N Γ e j l)
  have hG : ∀ i < N, ∀ j < N, domG N Γ e i j = Γ i j + if i = j then d i else 0 := fun i hi j hj => by
    --> i : ℕ;  hi : i < N;  j : ℕ;  hj : j < N  ⊢ domG N Γ e i j = Γ i j + if i = j then d i else 0
    rw [domG, t3_eq hi hj]; congr 1; split_ifs with k
    --> k : j < i + 1  ⊢ t3 N (i + 1) i j (Γ i j) = Γ i j
    · exact t3_eq hi k _
    --> k : ¬j < i + 1  ⊢ t3 N (j + 1) j i (Γ j i) = Γ i j
    · rw [t3_eq hj (by omega), hs i hi j hj]
  generalize domG N Γ e = G at h hG
  --> G : ℕ → ℕ → ℝ
  --> h : psd N fun i j => G i j + ∑ k ∈ range N, G i k * t3 N N k j (∑ l ∈ range N, t3 N N k l (H k l) * G j l)
  --> hG : ∀ i < N, ∀ j < N, G i j = Γ i j + if i = j then d i else 0
  have q (x) : quad N G x = quad N Γ x + ∑ i ∈ range N, d i * x i ^ 2 := by
    unfold quad; rw [← sum_add_distrib]; refine sc fun i hi => ?_
    --> i : ℕ;  hi : i < N
    --> ⊢ ∑ j ∈ range N, x i * G i j * x j = ∑ j ∈ range N, x i * Γ i j * x j + d i * x i ^ 2
    rw [sc fun j hj => by rw [hG i hi j hj]]
    --> ⊢ ∑ i_1 ∈ range N, x i * (Γ i i_1 + if i = i_1 then d i else 0) * x i_1 = …
    simp [mul_add, add_mul, sum_add_distrib, hi]; /-> ⊢ x i * d i * x i = d i * x i ^ 2 -/ ring
  have d0 (x : ℕ → ℝ) : ∀ i ∈ range N, 0 ≤ d i * x i ^ 2 := fun i _ => mul_nonneg (pos_pos _).le (sq_nonneg _)
  have qy (x) : quad N G x = ∑ j ∈ range N, x j * ∑ i ∈ range N, x i * G i j := by
    rw [quad, sum_comm]; /-> ⊢ ∑ y ∈ range N, ∑ x_1 ∈ range N, x x_1 * G x_1 y * x y = ∑ j ∈ range N, x j * ∑ i ∈ range N, x i * G i j -/ simp only [mul_sum, mul_comm]
  let ex (v : Fin N → ℝ) (i : ℕ) := if h : i < N then v ⟨i, h⟩ else 0
  let A := Matrix.vecMulLinear (Matrix.of fun i j : Fin N => G i j)
  have hA (v) (j) (hj : j < N) : ∑ i ∈ range N, ex v i * G i j = A v ⟨j, hj⟩ := by simp [sum_range, ex, A, Matrix.vecMul, dotProduct]
  obtain ⟨v, hv⟩ := LinearMap.surjective_of_injective (f := A) ((injective_iff_map_eq_zero _).2 fun v hv => by
    --> v : Fin N → ℝ;  hv : A v = 0  ⊢ v = 0
    have : quad N G (ex v) = 0 := by rw [qy]; /-> ⊢ ∑ j ∈ range N, ex v j * ∑ i ∈ range N, ex v i * G i j = 0 -/ exact sum_eq_zero fun j hj => by rw [hA v j (mem_range.1 hj), hv]; /-> j : ℕ;  hj : j ∈ range N  ⊢ ex v j * 0 ⟨j, ⋯⟩ = 0 -/ simp
    have := (sum_eq_zero_iff_of_nonneg (d0 (ex v))).1 (by linarith [q (ex v), hp (ex v), sum_nonneg (d0 (ex v))])
    --> this : ∀ i ∈ range N, d i * ex v i ^ 2 = 0
    ext i; simpa [ex, d, (pos_pos _).ne'] using this i (by simp)) fun j => y j
  --> v : Fin N → ℝ;  hv : A v = fun j => y ↑j
  have hx : ∀ j < N, ∑ i ∈ range N, ex v i * G i j = y j := fun j hj => by rw [hA v j hj, hv]
  generalize ex v = x at hx
  --> x : ℕ → ℝ;  hx : ∀ j < N, ∑ i ∈ range N, x i * G i j = y j
  refine ⟨x, ?_⟩
  --> ⊢ 0 ≤ 2 * ∑ i ∈ range N, x i * y i - quad N Γ x + quad N H y
  have e1 : quad N G x = ∑ i ∈ range N, x i * y i := by rw [qy]; /-> ⊢ ∑ j ∈ range N, x j * ∑ i ∈ range N, x i * G i j = ∑ i ∈ range N, x i * y i -/ exact sc fun j hj => by rw [hx j hj]
  have e2 : quad N H y = quad N H fun j => ∑ i ∈ range N, x i * G i j := sc fun i hi => sc fun j hj => by simp only [hx i hi, hx j hj]
  have e3 : 0 ≤ quad N G x + quad N H y := (h x).trans_eq (by
    --> ⊢ ∑ i ∈ range N, ∑ j ∈ range N, x i * (fun i j => G i j + ∑ k ∈ range N, G i k * t3 N N k j (∑ l ∈ range N, t3 N N k l (H k l) * G j l)) i j * x j = quad N G x + quad N H y
    rw [e2, quad_conj, quad]; simp only [← sum_add_distrib, ← add_mul, ← mul_add]
    --> ⊢ ∑ x_1 ∈ range N, ∑ x_2 ∈ range N, x x_1 * (G x_1 x_2 + ∑ k ∈ range N, G x_1 k * t3 N N k x_2 (∑ l ∈ range N, t3 N N k l (H k l) * G x_2 l)) * x x_2 = ∑ x_1 ∈ range N, ∑ x_2 ∈ range N, x x_1 * (G x_1 x_2 + ∑ i ∈ range N, ∑ j ∈ range N, G x_1 i * H i j * G x_2 j) * x x_2
    refine sc fun i _ => sc fun j hj => ?_
    --> i : ℕ;  x✝ : i < N;  j : ℕ;  hj : j < N
    --> ⊢ x i * (G i j + ∑ k ∈ range N, G i k * t3 N N k j (∑ l ∈ range N, t3 N N k l (H k l) * G j l)) * x j = x i * (G i j + ∑ i_1 ∈ range N, ∑ j_1 ∈ range N, G i i_1 * H i_1 j_1 * G j j_1) * x j
    congr 3; refine sc fun k hk => ?_
    --> k : ℕ;  hk : k < N
    --> ⊢ G i k * t3 N N k j (∑ l ∈ range N, t3 N N k l (H k l) * G j l) = ∑ j_1 ∈ range N, G i k * H k j_1 * G j j_1
    rw [t3_eq hk hj, mul_sum]; /-> ⊢ ∑ i_1 ∈ range N, G i k * (t3 N N k i_1 (H k i_1) * G j i_1) = ∑ j_1 ∈ range N, G i k * H k j_1 * G j j_1 -/ exact sc fun l hl => by rw [t3_eq hk hl, mul_assoc])
  linarith [q x, sum_nonneg (d0 x)]

def Blk (B : BF) (M : ℕ) (N : ℕ → ℕ) (φ : ℕ → ℕ → ℕ → Tr) (Γ : M3) : Prop :=
  ∀ m < M, ∀ c < dg m, ∀ n < M, ∀ d < dg n, ∀ i < N m, ∀ j < N n, B (φ m c i) (φ n d j) = if m = n ∧ c = d then Γ m i j else 0
theorem sum_blk {M m c} (hm : m < M) (hc : c < dg m) {F : ℕ → ℕ → ℝ} (h : ∀ n < M, ∀ d < dg n, ¬(m = n ∧ c = d) → F n d = 0) :
    ∑ n ∈ range M, ∑ d ∈ range (dg n), F n d = F m c := by
  rw [sum_eq_single_of_mem m (mem_range.2 hm), sum_eq_single_of_mem c (mem_range.2 hc)]
  --> ⊢ ∀ b ∈ range (dg m), b ≠ c → F m b = 0
  · exact fun d hd ne => h m hm d (mem_range.1 hd) (by omega)
  --> ⊢ ∀ b ∈ range M, b ≠ m → ∑ d ∈ range (dg b), F b d = 0
  · exact fun n hn ne => sum_eq_zero fun d hd => h n (mem_range.1 hn) d (mem_range.1 hd) (by omega)
def FQ (M : ℕ) (N : ℕ → ℕ) (φ : ℕ → ℕ → ℕ → Tr) (H : M3) (f : Tr) : ℝ :=
  ∑ m ∈ range M, ∑ c ∈ range (dg m), quad (N m) (H m) fun i => ip (φ m c i) f

theorem dom {B : BF} {M N φ Γ H e} (hB : Blk B M N φ Γ) (hs : ∀ f g, B f g = B g f) (hp : ∀ f, 0 ≤ B f f)
    (h : ∀ m < M, domC (N m) (Γ m) (H m) e) {P : ℝ} {f : Tr} (hP : ∀ g, 2 * ip g f ≤ P + B g g) : 0 ≤ P + FQ M N φ H f := by
  have D {m c} (hm : m < M) (hc : c < dg m) : ∀ i < N m, ∀ j < N m, B (φ m c i) (φ m c j) = Γ m i j :=
    fun i hi j hj => by simp [hB m hm c hc m hm c hc i hi j hj]
  have := fun m c (hm : m < M) (hc : c < dg m) => dom1 (h m hm) (fun i hi j hj => by rw [← D hm hc i hi j hj, hs, D hm hc j hj i hi])
    (fun x => quad_bf B _ _ x (D hm hc) ▸ hp _) fun i => ip (φ m c i) f
  --> this : ∀ (m c : ℕ), m < M → c < dg m → ∃ x, 0 ≤ 2 * ∑ i ∈ range (N m), x i * (ip (φ m c i)) f - quad (N m) (Γ m) x + quad (N m) (H m) fun i => (ip (φ m c i)) f
  choose! x hx using this
  --> x : ℕ → ℕ → ℕ → ℝ
  --> hx : ∀ (m c : ℕ), m < M → c < dg m → 0 ≤ 2 * ∑ i ∈ range (N m), x m c i * (ip (φ m c i)) f - quad (N m) (Γ m) (x m c) + quad (N m) (H m) fun i => (ip (φ m c i)) f
  let g (m c) := ∑ i ∈ range (N m), x m c i • φ m c i
  have h1 := hP (∑ m ∈ range M, ∑ c ∈ range (dg m), g m c)
  --> h1 : 2 * (ip (∑ m ∈ range M, ∑ c ∈ range (dg m), g m c)) f ≤ P + (B (∑ m ∈ range M, ∑ c ∈ range (dg m), g m c)) (∑ m ∈ range M, ∑ c ∈ range (dg m), g m c)
  simp only [LinearMap.map_sum₂] at h1
  --> h1 : 2 * ∑ x ∈ range M, ∑ i ∈ range (dg x), (ip (g x i)) f ≤ P + ∑ x ∈ range M, ∑ i ∈ range (dg x), (B (g x i)) …
  rw [sc (A := fun m => ∑ c ∈ range (dg m), B _ _) fun m hm => sc (B := fun c => quad (N m) (Γ m) (x m c)) fun c hc => ?_] at h1
  --> h1 : … ≤ P + ∑ i ∈ range M, ∑ i_1 ∈ range (dg i), quad (N i) (Γ i) (x i i_1)
  · have h2 := sum_nonneg fun m hm => sum_nonneg fun c hc => hx m c (mem_range.1 hm) (mem_range.1 hc)
    --> h2 : 0 ≤ ∑ i ∈ range M, ∑ i_1 ∈ range (dg i), (2 * ∑ i_2 ∈ range (N i), x i i_1 i_2 * (ip (φ i i_1 i_2)) f - quad (N i) (Γ i) (x i i_1) + quad (N i) (H i) fun i_2 => (ip (φ i i_1 i_2)) f)
    simp only [sum_add_distrib, sum_sub_distrib, ← mul_sum] at h2
    --> h2 : 0 ≤ 2 * ∑ i ∈ range M, ∑ i_1 ∈ range (dg i), … - ∑ x_1 ∈ range M, ∑ x_2 ∈ range (dg x_1), quad (N x_1) (Γ x_1) (x x_1 x_2) + ∑ x ∈ range M, ∑ x_1 ∈ range (dg x), quad (N x) (H x) fun i => (ip (φ x x_1 i)) f
    simp only [g, bf_suml] at h1
    --> h1 : 2 * ∑ x_1 ∈ range M, ∑ x_2 ∈ range (dg x_1), ∑ i ∈ range (N x_1), x x_1 x_2 i * (ip (φ x_1 x_2 i)) f ≤ …
    unfold FQ; /-> ⊢ 0 ≤ P + ∑ m ∈ range M, ∑ c ∈ range (dg m), quad (N m) (H m) fun i => (ip (φ m c i)) f -/ linarith
  --> m : ℕ;  hm : m < M;  c : ℕ;  hc : c < dg m
  --> ⊢ (B (g m c)) (∑ m ∈ range M, ∑ c ∈ range (dg m), g m c) = quad (N m) (Γ m) (x m c)
  · simp only [map_sum]
    --> ⊢ ∑ x ∈ range M, ∑ x_1 ∈ range (dg x), (B (g m c)) (g x x_1) = quad (N m) (Γ m) (x m c)
    rw [sum_blk hm hc, quad_bf B _ _ _ (D hm hc)]
    --> ⊢ ∀ n < M, ∀ d < dg n, ¬(m = n ∧ c = d) → (B (g m c)) (g n d) = 0
    intro n hn d hd ne
    --> n : ℕ;  hn : n < M;  d : ℕ;  hd : d < dg n;  ne : ¬(m = n ∧ c = d)
    rw [bf_sum]
    --> ⊢ ∑ i ∈ range (N m), x m c i * ∑ j ∈ range (N n), x n d j * (B (φ m c i)) (φ n d j) = 0
    exact sum_eq_zero fun i hi => mul_eq_zero_of_right _ (sum_eq_zero fun j hj => by
      --> i : ℕ;  hi : i ∈ range (N m);  j : ℕ;  hj : j ∈ range (N n)
      rw [hB m hm c hc n hn d hd i (mem_range.1 hi) j (mem_range.1 hj), if_neg ne, mul_zero])

def gb (m c i : ℕ) : Tr := pm m c (ga m i) (gu m i)
theorem gm_lt {m} (h : m < MK) : gm m = m := if_pos h
theorem ip_gb {m c n d} (hm : m < MK) (hc : c < dg m) (hd : d < dg n) (i j) :
    ip (gb m c i) (gb n d j) = if m = n ∧ c = d then gS m i j else 0 := by
  rw [gb, gb, ip_pm (ga_pos ..) (ga_pos ..) _ _ hc hd]
  --> ⊢ (if m = n ∧ c = d then ovc m * ovl m (ga m i + ga n j) (gu m i + gu n j) else 0) = …
  split_ifs with h
  --> h : m = n ∧ c = d  ⊢ ovc m * ovl m (ga m i + ga n j) (gu m i + gu n j) = gS m i j
  · rw [gS, gm_lt hm, h.1]
  --> h : ¬(m = n ∧ c = d)  ⊢ 0 = 0
  · rfl
theorem gS_symm (m i j) : gS m i j = gS m j i := by simp only [gS, add_comm]
theorem gM_symm (k m i j) : gM k m i j = gM k m j i := by simp only [gM, max_comm, min_comm, mul_comm]
theorem gY_symm (m i j) : gY m i j = gY m j i := by simp only [gY, max_comm, min_comm, mul_comm]
def frOp (H : M3) : Op := ∑ m ∈ range MK, ∑ c ∈ range (dg m), ∑ i ∈ range (gn m), ∑ j ∈ range (gn m),
  (ip (gb m c i)).smulRight (H m i j • gb m c j)
theorem frOp_bf (B : BF) (H f g) : B (frOp H f) g = ∑ m ∈ range MK, ∑ c ∈ range (dg m), ∑ i ∈ range (gn m), ∑ j ∈ range (gn m),
    ip (gb m c i) f * H m i j * B (gb m c j) g := by simp [frOp, mul_assoc]
theorem frOp_self (H f) : ip (frOp H f) f = FQ MK gn gb H f := frOp_bf ..
theorem frOp_symm {H : M3} (h : ∀ m i j, H m i j = H m j i) (f g) : ip (frOp H f) g = ip (frOp H g) f := by
  simp only [frOp_bf]; refine sc fun m _ => sc fun c _ => ?_
  --> m : ℕ;  x✝¹ : m < MK;  c : ℕ;  x✝ : c < dg m
  --> ⊢ ∑ i ∈ range (gn m), ∑ j ∈ range (gn m), (ip (gb m c i)) f * H m i j * (ip (gb m c j)) g = ∑ i ∈ range (gn m), ∑ j ∈ range (gn m), (ip (gb m c i)) g * H m i j * (ip (gb m c j)) f
  rw [sum_comm]; /-> ⊢ ∑ y ∈ range (gn m), ∑ x ∈ range (gn m), (ip (gb m c x)) f * H m x y * (ip (gb m c y)) g = … -/ exact sc fun i _ => sc fun j _ => by rw [h]; /-> i : ℕ;  x✝¹ : i < gn m;  j : ℕ;  x✝ : j < gn m  ⊢ (ip (gb m c j)) f * H m i j * (ip (gb m c i)) g = (ip (gb m c i)) g * H m i j * (ip (gb m c j)) f -/ ring
theorem frOp_gb (H) {m c} (hm : m < MK) (hc : c < dg m) (p g) :
    ip (frOp H (gb m c p)) g = ∑ i ∈ range (gn m), ∑ j ∈ range (gn m), gS m p i * H m i j * ip (gb m c j) g := by
  simp only [frOp_bf, ip_comm _ (gb m c p)]
  --> ⊢ ∑ x ∈ range MK, ∑ x_1 ∈ range (dg x), ∑ x_2 ∈ range (gn x), ∑ x_3 ∈ range (gn x), (ip (gb m c p)) (gb x x_1 x_2) * H x x_2 x_3 * (ip (gb x x_1 x_3)) g = …
  rw [sum_blk hm hc]
  --> ⊢ ∑ x ∈ range (gn m), ∑ x_1 ∈ range (gn m), (ip (gb m c p)) (gb m c x) * H m x x_1 * (ip (gb m c x_1)) g = …
  · simp [ip_gb hm hc hc]
  --> ⊢ ∀ n < MK, ∀ d < dg n, ¬(m = n ∧ c = d) → ∑ x ∈ range (gn n), ∑ x_1 ∈ range (gn n), (ip (gb m c p)) (gb n d x) * H n x x_1 * (ip (gb n d x_1)) g = 0
  · intro n _ d hd ne; simp only [ip_gb hm hc hd, if_neg ne]; /-> n : ℕ;  a✝ : n < MK;  d : ℕ;  hd : d < dg n;  ne : ¬(m = n ∧ c = d)  ⊢ ∑ x ∈ range (gn n), ∑ x_1 ∈ range (gn n), 0 * H n x x_1 * (ip (gb n d x_1)) g = 0 -/ simp

def tk (m : ℕ) (a u b v c : ℝ) (p : Space × Space) : ℝ := Cm m p * k0 a u b v c p
theorem tk_rapid {a b c} (ha : 0 < a) (hb : 0 < b) (hc : 0 ≤ c) (m u v) : Rapid (tk m a u b v c) := (k0_rapid ha hb hc u v).slow_mul (Cm_slow m)
theorem tk_swap (m a u b v c) (p : Space × Space) : tk m a u b v c p.swap = tk m b v a u c p := by
  simp only [tk, Cm, k0, gk, Prod.fst_swap, Prod.snd_swap, mul_comm, norm_sub_rev]
theorem tk_tk {a b c a' b' c'} (h : 0 < a ∧ 0 < b ∧ 0 ≤ c) (h' : 0 < a' ∧ 0 < b' ∧ 0 ≤ c') (m n u v u' v') :
    ∫ p, tk m a u b v c p * tk n a' u' b' v' c' p = π ^ 3 * two m n (a + a') (u + u') (b + b') (v + v') (c + c') := by
  rw [← two_eq (add_pos h.1 h'.1) (add_pos h.2.1 h'.2.1) (add_nonneg h.2.2 h'.2.2)]
  --> ⊢ … = ∫ (x : Space × Space), Cm m x * Cm n x * k0 (a + a') (u + u') (b + b') (v + v') (c + c') x
  congr 1; ext p; rw [tk, tk, ← k0_mul]; /-> p : Space × Space  ⊢ Cm m p * k0 a u b v c p * (Cm n p * k0 a' u' b' v' c' p) = Cm m p * Cm n p * (k0 a u b v c p * k0 a' u' b' v' c' p) -/ ring
theorem tk_pm {a b} (ha : 0 < a) (hb : 0 < b) (m u v c p) :
    tk m a u b v c p = ∑ d ∈ range (dg m), (pm m d a u).v p.1 * (pm m d b v).v p.2 * gk c p := by
  simp only [tk, Cm, sum_mul, v_pm ha, v_pm hb, k0]; /-> ⊢ ∑ i ∈ range (dg m), Ya m i p.1 * Ya m i p.2 * (eg a u p.1 * eg b v p.2 * gk c p) = ∑ x ∈ range (dg m), Ya m x p.1 * eg a u p.1 * (Ya m x p.2 * eg b v p.2) * gk c p -/ exact sc fun _ _ => by ring
theorem KF_tk {a b c} (ha : 0 < a) (hb : 0 < b) (hc : 0 ≤ c) (m u v f g) :
    KF (tk m a u b v c) f g = ∑ d ∈ range (dg m), KF (gk c) (pm m d a u * f) (pm m d b v * g) := by
  rw [funext (tk_pm ha hb m u v c), KF_sum _ _ fun d => ((sl2 (Tr.tempered _) (Tr.tempered _)).mul (gk_slow hc)).weight]
  --> ⊢ ∑ i ∈ range (dg m), KF (fun x => (pm m i a u).v x.1 * (pm m i b v).v x.2 * gk c x) f g = …
  exact sc fun _ _ => by unfold KF; congr 1; ext p; simp only [v_mul]; /-> x✝ : x✝¹ < dg m;  p : Space × Space  ⊢ (pm m x✝¹ a u).v p.1 * (pm m x✝¹ b v).v p.2 * gk c p * (f.v p.1 * g.v p.2) = gk c p * ((pm m x✝¹ a u).v p.1 * f.v p.1 * ((pm m x✝¹ b v).v p.2 * g.v p.2)) -/ ring
theorem KF_tk0 {a b} (ha : 0 < a) (hb : 0 < b) (m u v f g) :
    KF (tk m a u b v 0) f g = ∑ d ∈ range (dg m), ip (pm m d a u) f * ip (pm m d b v) g := by
  rw [KF_tk ha hb le_rfl]
  --> ⊢ ∑ d ∈ range (dg m), KF (gk 0) (pm m d a u * f) (pm m d b v * g) = …
  exact sc fun _ _ => by rw [← KF_tensor]; unfold KF; congr 1; ext p; simp [gk]; /-> x✝ : x✝¹ < dg m;  p : Space × Space  ⊢ (pm m x✝¹ a u).v p.1 * f.v p.1 * ((pm m x✝¹ b v).v p.2 * g.v p.2) = (pm m x✝¹ a u).v p.1 * (pm m x✝¹ b v).v p.2 * (f.v p.1 * g.v p.2) -/ ring
theorem KF_tk_swap (m a u b v c f) : KF (tk m a u b v c) f f = KF (tk m b v a u c) f f := by rw [KF_swap]; /-> ⊢ KF (fun p => tk m a u b v c p.swap) f f = KF (tk m b v a u c) f f -/ simp only [tk_swap]

theorem rr {k l : Space × Space → ℝ} (hk : Rapid k) (hl : Rapid l) : Integrable fun p => k p * l p := (hk.mul_slow hl.slow).integrable
theorem KF_le {k} (hk : Rapid k) (f) : |KF k f f| ≤ √(∫ p, k p * k p) * ip f f := by
  have L {k : Space × Space → ℝ} (hk : Rapid k) : MemLp k 2 :=
    (memLp_two_iff_integrable_sq hk.measurable.aestronglyMeasurable).2 (by simpa only [sq] using rr hk hk)
  have := cauchy_schwarz (L hk) (L (f.rapid.tensor f.rapid))
  --> this : (∫ (x : Space × Space), k x * (f.v x.1 * f.v x.2)) ^ 2 ≤ (∫ (x : Space × Space), k x ^ 2) * ∫ (x : Space × Space), (f.v x.1 * f.v x.2) ^ 2
  have e : ∫ p : Space × Space, (f.v p.1 * f.v p.2) ^ 2 = ip f f ^ 2 := by rw [sq, ← KF_tensor]; simp only [sq]; /-> ⊢ ∫ (p : Space × Space), f.v p.1 * f.v p.2 * (f.v p.1 * f.v p.2) = KF (fun p => f.v p.1 * f.v p.2) f f -/ rfl
  rw [e] at this
  --> this : (∫ (x : Space × Space), k x * (f.v x.1 * f.v x.2)) ^ 2 ≤ (∫ (x : Space × Space), k x ^ 2) * (ip f) f ^ 2
  refine (abs_le_sqrt this).trans ?_
  --> ⊢ √((∫ (x : Space × Space), k x ^ 2) * (ip f) f ^ 2) ≤ √(∫ (p : Space × Space), k p * k p) * (ip f) f
  rw [sqrt_mul' _ (sq_nonneg _), sqrt_sq (ip_nonneg f)]; /-> ⊢ √(∫ (x : Space × Space), k x ^ 2) * (ip f) f ≤ √(∫ (p : Space × Space), k p * k p) * (ip f) f -/ simp only [sq, le_rfl]

def TK (m : ℕ) (T : ℕ → ℝ) := tk m (T 1) (T 2) (T 3) (T 4) (T 5)
def TF (m : ℕ) (T : ℕ → ℝ) (f : Tr) : ℝ := T 0 * KF (TK m T) f f
def Tok (T : ℕ → ℝ) : Prop := 0 < T 1 ∧ 0 < T 3 ∧ 0 ≤ T 5
def hsF (m n : ℕ) (S T : ℕ → ℝ) : ℝ := T 0 * (two m n (S 1 + T 1) (S 2 + T 2) (S 3 + T 3) (S 4 + T 4) (S 5 + T 5) +
  two m n (S 1 + T 3) (S 2 + T 4) (S 3 + T 1) (S 4 + T 2) (S 5 + T 5))
def hsMS (H : M3) (m i j : ℕ) := t3 (gn m) (gn m) i j (∑ k ∈ range (gn m), H m i k * gS m k j)
def hsV (n : ℕ) (tm : ℕ → ℕ) (T : ℕ → ℕ → ℝ) (H : M3) : ℝ :=
  π ^ 3 * ((∑ s ∈ range n, T s 0 * (hsF (tm s) (tm s) (T s) (T s) + 2 * ∑ t ∈ range s, hsF (tm s) (tm t) (T s) (T t))) / 2 -
    2 * ∑ s ∈ range n, T s 0 * ∑ m ∈ range MK, ∑ i ∈ range (gn m), ∑ j ∈ range (gn m),
      H m i j * two (tm s) m (T s 1 + ga m i) (T s 2 + gu m i) (T s 3 + ga m j) (T s 4 + gu m j) (T s 5)) +
  ∑ m ∈ range MK, dg m * ∑ i ∈ range (gn m), ∑ j ∈ range (gn m), hsMS H m i j * hsMS H m j i

theorem sum_c3 {M} [AddCommMonoid M] (a b c : Finset ℕ) (F : ℕ → ℕ → ℕ → M) :
    ∑ k ∈ c, ∑ i ∈ a, ∑ j ∈ b, F i j k = ∑ i ∈ a, ∑ j ∈ b, ∑ k ∈ c, F i j k := by
  rw [sum_comm]; /-> ⊢ ∑ y ∈ a, ∑ x ∈ c, ∑ j ∈ b, F y j x = ∑ i ∈ a, ∑ j ∈ b, ∑ k ∈ c, F i j k -/ exact sum_congr rfl fun _ _ => sum_comm
theorem frOp_tk (H f g) : ip (frOp H f) g = ∑ m ∈ range MK, ∑ i ∈ range (gn m), ∑ j ∈ range (gn m),
    H m i j * KF (tk m (ga m i) (gu m i) (ga m j) (gu m j) 0) f g := by
  rw [frOp_bf]; refine sc fun m _ => ?_
  --> m : ℕ;  x✝ : m < MK
  --> ⊢ ∑ c ∈ range (dg m), ∑ i ∈ range (gn m), ∑ j ∈ range (gn m), (ip (gb m c i)) f * H m i j * (ip (gb m c j)) g = …
  rw [sum_c3]; refine sc fun i _ => sc fun j _ => ?_
  --> i : ℕ;  x✝¹ : i < gn m;  j : ℕ;  x✝ : j < gn m
  --> ⊢ ∑ k ∈ range (dg m), (ip (gb m k i)) f * H m i j * (ip (gb m k j)) g = …
  rw [KF_tk0 (ga_pos ..) (ga_pos ..), mul_sum]; /-> ⊢ … = ∑ i_1 ∈ range (dg m), H m i j * ((ip (pm m i_1 (ga m i) (gu m i))) f * (ip (pm m i_1 (ga m j) (gu m j))) g) -/ exact sc fun _ _ => by unfold gb; /-> x✝ : x✝¹ < dg m  ⊢ (ip (pm m x✝¹ (ga m i) (gu m i))) f * H m i j * (ip (pm m x✝¹ (ga m j) (gu m j))) g = H m i j * ((ip (pm m x✝¹ (ga m i) (gu m i))) f * (ip (pm m x✝¹ (ga m j) (gu m j))) g) -/ ring

theorem hs_bound (n tm T) (H : M3) (ok : ∀ s, Tok (T s)) (hH : ∀ m i j, H m i j = H m j i) {h : ℝ} (h0 : 0 ≤ h)
    (hV : hsV n tm T H ≤ h ^ 2) (f : Tr) : |∑ s ∈ range n, TF (tm s) (T s) f - FQ MK gn gb H f| ≤ h * ip f f := by
  have R (s : ℕ) : Rapid (TK (tm s) (T s)) := tk_rapid (ok s).1 (ok s).2.1 (ok s).2.2 ..
  have R' (s : ℕ) : Rapid fun p : Space × Space => TK (tm s) (T s) p.swap := by
    simp only [TK, tk_swap]; /-> ⊢ Rapid fun p => tk (tm s) (T s 3) (T s 4) (T s 1) (T s 2) (T s 5) p -/ exact tk_rapid (ok s).2.1 (ok s).1 (ok s).2.2 ..
  let b (m i j) := tk m (ga m i) (gu m i) (ga m j) (gu m j) 0
  have Rb (m i j) : Rapid (b m i j) := tk_rapid (ga_pos ..) (ga_pos ..) le_rfl ..
  obtain ⟨K, hK⟩ : ∃ K : Space × Space → ℝ, K = fun p => ∑ s ∈ range n, T s 0 * TK (tm s) (T s) p := ⟨_, rfl⟩
  obtain ⟨M, hM⟩ : ∃ M : Space × Space → ℝ, M = fun p => ∑ m ∈ range MK, ∑ i ∈ range (gn m), ∑ j ∈ range (gn m), H m i j * b m i j p := ⟨_, rfl⟩
  have RK : Rapid K := hK ▸ .sum _ fun s _ => (R s).const_mul _
  have RK' : Rapid fun p : Space × Space => K p.swap := hK ▸ .sum _ fun s _ => (R' s).const_mul _
  have RM : Rapid M := hM ▸ .sum _ fun m _ => .sum _ fun i _ => .sum _ fun j _ => (Rb ..).const_mul _
  have Ms (p : Space × Space) : M p.swap = M p := by
    rw [hM]; refine sc fun m _ => ?_; rw [sum_comm]; /-> m : ℕ;  x✝ : m < MK  ⊢ ∑ y ∈ range (gn m), ∑ x ∈ range (gn m), H m x y * b m x y p.swap = ∑ i ∈ range (gn m), ∑ j ∈ range (gn m), H m i j * b m i j p -/ exact sc fun i _ => sc fun j _ => by simp only [b, tk_swap, hH m i j]
  have IM {k} (hk : Rapid k) : ∫ p, k p * M p = ∑ m ∈ range MK, ∑ i ∈ range (gn m), ∑ j ∈ range (gn m), H m i j * ∫ p, k p * b m i j p := by
    have I (m i j) := (rr hk (Rb m i j)).const_mul (H m i j)
    --> I : ∀ (m i j : ℕ), Integrable (fun x => H m i j * (k x * b m i j x)) volume
    simp only [hM, mul_sum, mul_left_comm (k _), ← integral_const_mul]
    --> ⊢ ∫ (p : Space × Space), ∑ x ∈ range MK, ∑ x_1 ∈ range (gn x), ∑ x_2 ∈ range (gn x), H x x_1 x_2 * (k p * b x x_1 x_2 p) = ∑ x ∈ range MK, ∑ x_1 ∈ range (gn x), ∑ x_2 ∈ range (gn x), ∫ (a : Space × Space), H x x_1 x_2 * (k a * b x x_1 x_2 a)
    rw [integral_finsetSum _ fun _ _ => integrable_finsetSum _ fun _ _ => integrable_finsetSum _ fun _ _ => I ..]
    --> ⊢ ∑ i ∈ range MK, ∫ (a : Space × Space), ∑ i_1 ∈ range (gn i), ∑ i_2 ∈ range (gn i), H i i_1 i_2 * (k a * b i i_1 i_2 a) = …
    refine sc fun m _ => ?_
    --> m : ℕ;  x✝ : m < MK
    --> ⊢ ∫ (a : Space × Space), ∑ i ∈ range (gn m), ∑ i_1 ∈ range (gn m), H m i i_1 * (k a * b m i i_1 a) = ∑ x ∈ range (gn m), ∑ x_1 ∈ range (gn m), ∫ (a : Space × Space), H m x x_1 * (k a * b m x x_1 a)
    rw [integral_finsetSum _ fun _ _ => integrable_finsetSum _ fun _ _ => I ..]
    --> ⊢ ∑ i ∈ range (gn m), ∫ (a : Space × Space), … = …
    exact sc fun i _ => integral_finsetSum _ fun _ _ => I ..
  have IK {k} (hk : Rapid k) : ∫ p, K p * k p = ∑ s ∈ range n, T s 0 * ∫ p, TK (tm s) (T s) p * k p := by
    simp only [hK, sum_mul, mul_assoc, ← integral_const_mul]
    --> ⊢ ∫ (p : Space × Space), ∑ x ∈ range n, T x 0 * (TK (tm x) (T x) p * k p) = ∑ x ∈ range n, ∫ (a : Space × Space), T x 0 * (TK (tm x) (T x) a * k a)
    exact integral_finsetSum _ fun s _ => (rr (R s) hk).const_mul _
  have KM (f g : Tr) : KF M f g = ip (frOp H f) g := by
    simp only [frOp_tk, KF, mul_comm _ (f.v _ * g.v _)]; /-> ⊢ ∫ (p : Space × Space), f.v p.1 * g.v p.2 * M p = ∑ x ∈ range MK, ∑ x_1 ∈ range (gn x), ∑ x_2 ∈ range (gn x), H x x_1 x_2 * ∫ (p : Space × Space), f.v p.1 * g.v p.2 * tk x (ga x x_1) (gu x x_1) (ga x x_2) (gu x x_2) 0 p -/ exact IM (f.rapid.tensor g.rapid)
  have sw (F : Space × Space → ℝ) : ∫ p : Space × Space, F p.swap = ∫ p, F p := integral_prod_swap F
  have e1 : (∫ p, K p * K p) + ∫ p, K p * K p.swap = π ^ 3 * ∑ s ∈ range n, T s 0 * (hsF (tm s) (tm s) (T s) (T s) + 2 * ∑ t ∈ range s, hsF (tm s) (tm t) (T s) (T t)) := by
    simp only [hK]
    --> ⊢ (∫ (p : Space × Space), (∑ s ∈ range n, T s 0 * TK (tm s) (T s) p) * ∑ s ∈ range n, T s 0 * TK (tm s) (T s) p) + ∫ (p : Space × Space), (∑ s ∈ range n, T s 0 * TK (tm s) (T s) p) * ∑ s ∈ range n, T s 0 * TK (tm s) (T s) p.swap = …
    rw [integral_sum_mul_sum _ _ _ _ fun s _ t _ => rr (R s) (R t), integral_sum_mul_sum _ _ _ _ fun s _ t _ => rr (R s) (R' t)]
    --> ⊢ ∑ i ∈ range n, ∑ j ∈ range n, (T i 0 * ∫ (x : Space × Space), TK (tm i) (T i) x * TK (tm j) (T j) x) * T j 0 + ∑ i ∈ range n, ∑ j ∈ range n, (T i 0 * ∫ (x : Space × Space), TK (tm i) (T i) x * TK (tm j) (T j) x.swap) * T j 0 = …
    simp only [← sum_add_distrib]
    --> ⊢ ∑ x ∈ range n, ∑ x_1 ∈ range n, ((T x 0 * ∫ (x_2 : Space × Space), TK (tm x) (T x) x_2 * TK (tm x_1) (T x_1) x_2) * T x_1 0 + (T x 0 * ∫ (x_2 : Space × Space), TK (tm x) (T x) x_2 * TK (tm x_1) (T x_1) x_2.swap) * T x_1 0) = …
    rw [sum_tri _ _ fun s t => by
      --> s t : ℕ
      --> ⊢ (T s 0 * ∫ (x : Space × Space), TK (tm s) (T s) x * TK (tm t) (T t) x) * T t 0 + (T s 0 * ∫ (x : Space × Space), TK (tm s) (T s) x * TK (tm t) (T t) x.swap) * T t 0 = (T t 0 * ∫ (x : Space × Space), TK (tm t) (T t) x * TK (tm s) (T s) x) * T s 0 + (T t 0 * ∫ (x : Space × Space), TK (tm t) (T t) x * TK (tm s) (T s) x.swap) * T s 0
      rw [← sw fun p => TK (tm s) (T s) p * TK (tm t) (T t) p.swap]; simp only [Prod.swap_swap, mul_comm (TK (tm s) (T s) _)]; /-> ⊢ (T s 0 * …) * T t 0 + (T s 0 * ∫ (p : Space × Space), TK (tm t) (T t) p * TK (tm s) (T s) p.swap) * T t 0 = (T t 0 * ∫ (x : Space × Space), TK (tm t) (T t) x * TK (tm s) (T s) x) * T s 0 + … -/ ring]
    --> ⊢ ∑ i ∈ range n, ((T i 0 * ∫ (x : Space × Space), TK (tm i) (T i) x * TK (tm i) (T i) x) * T i 0 + (T i 0 * ∫ (x : Space × Space), TK (tm i) (T i) x * TK (tm i) (T i) x.swap) * T i 0 + 2 * ∑ j ∈ range i, ((T i 0 * ∫ (x : Space × Space), TK (tm i) (T i) x * TK (tm j) (T j) x) * T j 0 + (T i 0 * ∫ (x : Space × Space), TK (tm i) (T i) x * TK (tm j) (T j) x.swap) * T j 0)) = …
    have (s t : ℕ) : T s 0 * (∫ p, TK (tm s) (T s) p * TK (tm t) (T t) p) * T t 0 + T s 0 * (∫ p, TK (tm s) (T s) p * TK (tm t) (T t) p.swap) * T t 0 =
        (π ^ 3 * T s 0) * hsF (tm s) (tm t) (T s) (T t) := by
      simp only [TK, tk_swap]; rw [tk_tk (ok s) (ok t), tk_tk (ok s) ⟨(ok t).2.1, (ok t).1, (ok t).2.2⟩, hsF]; ring
    simp only [this, ← mul_sum]; rw [mul_sum]; /-> ⊢ ∑ x ∈ range n, (π ^ 3 * T x 0 * hsF (tm x) (tm x) (T x) (T x) + 2 * (π ^ 3 * T x 0 * ∑ i ∈ range x, hsF (tm x) (tm i) (T x) (T i))) = ∑ i ∈ range n, π ^ 3 * (T i 0 * (hsF (tm i) (tm i) (T i) (T i) + 2 * ∑ t ∈ range i, hsF (tm i) (tm t) (T i) (T t))) -/ exact sc fun _ _ => by ring
  have e2 : ∫ p, K p * M p = π ^ 3 * ∑ s ∈ range n, T s 0 * ∑ m ∈ range MK, ∑ i ∈ range (gn m), ∑ j ∈ range (gn m),
      H m i j * two (tm s) m (T s 1 + ga m i) (T s 2 + gu m i) (T s 3 + ga m j) (T s 4 + gu m j) (T s 5) := by
    simp only [IK RM, IM (R _)]
    --> ⊢ ∑ x ∈ range n, T x 0 * ∑ m ∈ range MK, ∑ i ∈ range (gn m), ∑ j ∈ range (gn m), H m i j * ∫ (p : Space × Space), TK (tm x) (T x) p * b m i j p = …
    simp only [TK, b, tk_tk (ok _) ⟨ga_pos _ _, ga_pos _ _, le_rfl⟩, add_zero, mul_left_comm _ (π ^ 3), ← mul_sum]
  have e3 : ∫ p, M p * M p = ∑ m ∈ range MK, dg m * ∑ i ∈ range (gn m), ∑ j ∈ range (gn m), hsMS H m i j * hsMS H m j i := by
    rw [IM RM]; refine sc fun m hm => ?_
    --> m : ℕ;  hm : m < MK
    --> ⊢ ∑ i ∈ range (gn m), ∑ j ∈ range (gn m), H m i j * ∫ (p : Space × Space), M p * b m i j p = …
    have (i j : ℕ) : ∫ p, M p * b m i j p = dg m * ∑ k ∈ range (gn m), ∑ l ∈ range (gn m), gS m i k * H m k l * gS m l j := by
      simp only [b, tk_pm (ga_pos ..) (ga_pos ..), gk, neg_zero, zero_mul, exp_zero, mul_one, mul_sum (s := range (dg m))]
      --> ⊢ ∫ (p : Space × Space), ∑ i_1 ∈ range (dg m), M p * ((pm m i_1 (ga m i) (gu m i)).v p.1 * (pm m i_1 (ga m j) (gu m j)).v p.2) = …
      rw [integral_finsetSum _ fun d _ => kint RM.slow.weight _ _, sc (B := fun _ => ∑ k ∈ range (gn m), ∑ l ∈ range (gn m), gS m i k * H m k l * gS m l j)]
      --> ⊢ ∑ i_1 ∈ range (dg m), … = ↑(dg m) * ∑ k ∈ range (gn m), ∑ l ∈ range (gn m), gS m i k * H m k l * gS m l j
      · simp
      --> ⊢ ∀ i_1 < dg m, ∫ (a : Space × Space), M a * ((pm m i_1 (ga m i) (gu m i)).v a.1 * (pm m i_1 (ga m j) (gu m j)).v a.2) = …
      · intro c hc; refine (KM (gb m c i) (gb m c j)).trans ?_; /-> c : ℕ;  hc : c < dg m  ⊢ (ip ((frOp H) (gb m c i))) (gb m c j) = ∑ k ∈ range (gn m), ∑ l ∈ range (gn m), gS m i k * H m k l * gS m l j -/ simp [frOp_gb H hm hc, ip_gb hm hc hc]
    simp only [this, mul_left_comm _ (dg m : ℝ), ← mul_sum]; congr 1
    --> ⊢ ∑ i ∈ range (gn m), ∑ i_1 ∈ range (gn m), H m i i_1 * ∑ k ∈ range (gn m), ∑ l ∈ range (gn m), gS m i k * H m k l * gS m l i_1 = …
    refine sc fun i hi => ?_
    --> i : ℕ;  hi : i < gn m
    --> ⊢ ∑ i_1 ∈ range (gn m), H m i i_1 * ∑ k ∈ range (gn m), ∑ l ∈ range (gn m), gS m i k * H m k l * gS m l i_1 = ∑ j ∈ range (gn m), hsMS H m i j * hsMS H m j i
    rw [sc (A := fun j => hsMS H m i j * _) fun j hj => by rw [hsMS, hsMS, t3_eq hi hj, t3_eq hj hi, sum_mul_sum], sum_c3]
    --> ⊢ … = ∑ i_1 ∈ range (gn m), ∑ j ∈ range (gn m), ∑ k ∈ range (gn m), H m i i_1 * gS m i_1 k * (H m k j * gS m j i)
    simp only [mul_sum]
    --> ⊢ ∑ x ∈ range (gn m), ∑ x_1 ∈ range (gn m), ∑ i_1 ∈ range (gn m), H m i x * (gS m i x_1 * H m x_1 i_1 * gS m i_1 x) = …
    exact sc fun j _ => sc fun k _ => sc fun l _ => by rw [gS_symm m i k, gS_symm m l j, hH m k l]; /-> j : ℕ;  x✝² : j < gn m;  k : ℕ;  x✝¹ : k < gn m;  l : ℕ;  x✝ : l < gn m  ⊢ H m i j * (gS m k i * H m l k * gS m j l) = H m i j * gS m j l * (H m l k * gS m k i) -/ ring
  have e4 := sw fun p => K p * M p
  --> e4 : ∫ (p : Space × Space), K p.swap * M p.swap = ∫ (p : Space × Space), K p * M p
  simp only [Ms] at e4
  --> e4 : ∫ (p : Space × Space), K p.swap * M p = ∫ (p : Space × Space), K p * M p
  have RE := ((RK.add RK').div_const 2).sub RM
  --> RE : Rapid fun x => (K x + K x.swap) / 2 - M x
  have e5 : ∫ p, ((K p + K p.swap) / 2 - M p) * ((K p + K p.swap) / 2 - M p) = hsV n tm T H := by
    have i1 := rr RK RK; have i2 := rr RK' RK'; have i3 := rr RK RK'; have i4 := rr RK RM; have i5 := rr RK' RM; have i6 := rr RM RM
    --> i1 : Integrable (fun p => K p * K p) volume;  i2 : Integrable (fun p => K p.swap * K p.swap) volume
    --> i3 : Integrable (fun p => K p * K p.swap) volume;  i4 : Integrable (fun p => K p * M p) volume
    --> i5 : Integrable (fun p => K p.swap * M p) volume;  i6 : Integrable (fun p => M p * M p) volume
    have a1 := (i1.div_const 4).fun_add (i2.div_const 4)
    --> a1 : Integrable (fun i => K i * K i / 4 + K i.swap * K i.swap / 4) volume
    have a2 := a1.fun_add (i3.div_const 2)
    --> a2 : Integrable (fun i => K i * K i / 4 + K i.swap * K i.swap / 4 + K i * K i.swap / 2) volume
    rw [integral_congr_ae (g := fun p => K p * K p / 4 + K p.swap * K p.swap / 4 + K p * K p.swap / 2 + M p * M p - (K p * M p + K p.swap * M p)) (.of_forall fun p => by ring),
      integral_sub (a2.fun_add i6) (i4.fun_add i5), integral_add a2 i6, integral_add a1 (i3.div_const 2), integral_add (i1.div_const 4) (i2.div_const 4), integral_add i4 i5]
    --> ⊢ ((((∫ (a : Space × Space), K a * K a / 4) + ∫ (a : Space × Space), K a.swap * K a.swap / 4) + ∫ (a : Space × Space), K a * K a.swap / 2) + ∫ (a : Space × Space), M a * M a) - ((∫ (a : Space × Space), K a * M a) + ∫ (a : Space × Space), K a.swap * M a) = hsV n tm T H
    simp only [integral_div, hsV]
    linear_combination sw (fun p => K p * K p) / 4 + e1 / 2 - e4 - 2 * e2 + e3
  have := KF_le RE f
  --> this : |KF (fun x => (K x + K x.swap) / 2 - M x) f f| ≤ √(∫ (p : Space × Space), ((K p + K p.swap) / 2 - M p) * ((K p + K p.swap) / 2 - M p)) * (ip f) f
  rw [e5] at this
  --> this : |KF (fun x => (K x + K x.swap) / 2 - M x) f f| ≤ √(hsV n tm T H) * (ip f) f
  refine le_trans (le_of_eq ?_) (this.trans (mul_le_mul_of_nonneg_right (sqrt_le_iff.2 ⟨h0, hV⟩) (ip_nonneg f)))
  --> ⊢ |∑ s ∈ range n, TF (tm s) (T s) f - FQ MK gn gb H f| = |KF (fun x => (K x + K x.swap) / 2 - M x) f f|
  congr 1
  --> ⊢ ∑ s ∈ range n, TF (tm s) (T s) f - FQ MK gn gb H f = KF (fun x => (K x + K x.swap) / 2 - M x) f f
  have F := f.rapid.tensor f.rapid
  --> F : Rapid fun x => f.v x.1 * f.v x.2
  have k1 : KF K f f = ∑ s ∈ range n, TF (tm s) (T s) f := IK F
  have k2 := KF_swap K f f
  --> k2 : KF K f f = KF (fun p => K p.swap) f f
  rw [← frOp_self, ← KM, ← k1]
  --> ⊢ KF K f f - KF M f f = KF (fun x => (K x + K x.swap) / 2 - M x) f f
  simp only [KF, sub_mul, div_mul_eq_mul_div, add_mul] at k2 ⊢
  --> k2 : ∫ (p : Space × Space), K p * (f.v p.1 * f.v p.2) = ∫ (p : Space × Space), K p.swap * (f.v p.1 * f.v p.2)
  --> ⊢ (∫ (p : Space × Space), K p * (f.v p.1 * f.v p.2)) - ∫ (p : Space × Space), M p * (f.v p.1 * f.v p.2) = ∫ (p : Space × Space), (K p * (f.v p.1 * f.v p.2) + K p.swap * (f.v p.1 * f.v p.2)) / 2 - M p * (f.v p.1 * f.v p.2)
  rw [integral_sub (((rr RK F).fun_add (rr RK' F)).div_const 2) (rr RM F), integral_div, integral_add (rr RK F) (rr RK' F), ← k2]; /-> ⊢ … = ((∫ (a : Space × Space), K a * (f.v a.1 * f.v a.2)) + ∫ (p : Space × Space), K p * (f.v p.1 * f.v p.2)) / 2 - ∫ (a : Space × Space), M a * (f.v a.1 * f.v a.2) -/ ring

def GK (g : ℕ) (c : ℝ) (f : Tr) : ℝ := ∑ i ∈ range (gn g), ∑ j ∈ range (gn g),
  gY g i j * KF (tk (gm g) (ga g i) (gu g i) (ga g j) (gu g j) c) f f
theorem gterm_ok (g i j l) : Tok (gterm g i j l) := ⟨ga_pos g i, ga_pos g j, gwa_nn g l⟩
theorem sel_bound (F : Tool.Facts) {s} (hs : s < 2) (f : Tr) :
    |∑ g ∈ range (gct s), ∑ l ∈ range (gJ (glo s + g)), gwc (glo s + g) l * GK (glo s + g) (gwa (glo s + g) l) f -
      ∑ t ∈ range (ni (3 + s)), TF (sm s t) (sterm s t) f| ≤ gdrop s * ip f f := by
  have h := F.1 s hs
  --> h : ∀ t < ni (3 + s), sel s t 0 < gct s ∧ sel s t 1 < gn (glo s + sel s t 0) ∧ sel s t 2 < sel s t 1 + 1 ∧ sel s t 3 < gJ (glo s + sel s t 0) ∧ seli (glo s + sel s t 0) (sel s t 1) (sel s t 2) (sel s t 3) = t
  let S := (range (gct s)).sigma fun g => (range (gn (glo s + g))).sigma fun i => (range (i + 1)).sigma fun _ => range (gJ (glo s + g))
  let e (t : ℕ) : (_ : ℕ) × (_ : ℕ) × (_ : ℕ) × ℕ := ⟨sel s t 0, sel s t 1, sel s t 2, sel s t 3⟩
  have D (A : ℕ → ℕ → ℕ → ℕ → ℝ) : ∑ g ∈ range (gct s), ∑ i ∈ range (gn (glo s + g)), ∑ j ∈ range (i + 1), ∑ l ∈ range (gJ (glo s + g)), A (glo s + g) i j l -
      ∑ t ∈ range (ni (3 + s)), A (glo s + sel s t 0) (sel s t 1) (sel s t 2) (sel s t 3) =
      ∑ x ∈ S \ (range (ni (3 + s))).image e, A (glo s + x.1) x.2.1 x.2.2.1 x.2.2.2 := by
    rw [sum_sdiff_eq_sub, sum_image]
    --> ⊢ … = ∑ x ∈ S, … - ∑ x ∈ range (ni (3 + s)), A (glo s + (e x).fst) (e x).snd.fst (e x).snd.snd.fst (e x).snd.snd.snd
    · simp only [S, sum_sigma, e]
    --> ⊢ Set.InjOn e ↑(range (ni (3 + s)))
    · intro a ha b hb E
      --> a : ℕ;  ha : a ∈ ↑(range (ni (3 + s)));  b : ℕ;  hb : b ∈ ↑(range (ni (3 + s)));  E : e a = e b
      --> ⊢ a = b
      have h1 := (h a (by simpa using ha)).2.2.2.2; have h2 := (h b (by simpa using hb)).2.2.2.2
      --> h1 : seli (glo s + sel s a 0) (sel s a 1) (sel s a 2) (sel s a 3) = a
      --> h2 : seli (glo s + sel s b 0) (sel s b 1) (sel s b 2) (sel s b 3) = b
      simp [e] at E; /-> E : sel s a 0 = sel s b 0 ∧ sel s a 1 = sel s b 1 ∧ sel s a 2 = sel s b 2 ∧ sel s a 3 = sel s b 3 -/ rw [← h1, E.1, E.2.1, E.2.2.1, E.2.2.2, h2]
    --> ⊢ image e (range (ni (3 + s))) ⊆ S
    · rw [image_subset_iff]; intro t ht; have := h t (mem_range.1 ht)
      --> t : ℕ;  ht : t ∈ range (ni (3 + s))
      --> this : sel s t 0 < gct s ∧ sel s t 1 < gn (glo s + sel s t 0) ∧ sel s t 2 < sel s t 1 + 1 ∧ sel s t 3 < gJ (glo s + sel s t 0) ∧ seli (glo s + sel s t 0) (sel s t 1) (sel s t 2) (sel s t 3) = t
      --> ⊢ e t ∈ S
      simp only [S, e, mem_sigma, mem_range]; /-> ⊢ sel s t 0 < gct s ∧ sel s t 1 < gn (glo s + sel s t 0) ∧ sel s t 2 < sel s t 1 + 1 ∧ sel s t 3 < gJ (glo s + sel s t 0) -/ exact ⟨this.1, this.2.1, this.2.2.1, this.2.2.2.1⟩
  have U (g i j l) : TF (gm g) (gterm g i j l) f = (if i = j then 1 else 2) * (gwc g l * (gY g i j * KF (tk (gm g) (ga g i) (gu g i) (ga g j) (gu g j) (gwa g l)) f f)) := by
    simp [TF, TK, gterm, pick]; /-> ⊢ (if i = j then gY g i j * gwc g l * … else 2 * gY g i j * gwc g l * KF (tk (gm g) (ga g i) (gu g i) (ga g j) (gu g j) (gwa g l)) f f) = if i = j then gwc g l * (gY g i j * KF (tk (gm g) (ga g i) (gu g i) (ga g j) (gu g j) (gwa g l)) f f) else 2 * (gwc g l * (gY g i j * KF (tk (gm g) (ga g i) (gu g i) (ga g j) (gu g j) (gwa g l)) f f)) -/ split_ifs <;> ring
  have E (g) : ∑ l ∈ range (gJ g), gwc g l * GK g (gwa g l) f = ∑ i ∈ range (gn g), ∑ j ∈ range (i + 1), ∑ l ∈ range (gJ g), TF (gm g) (gterm g i j l) f := by
    simp only [GK, mul_sum]
    --> ⊢ ∑ l ∈ range (gJ g), ∑ x ∈ range (gn g), ∑ i ∈ range (gn g), gwc g l * (gY g x i * KF (tk (gm g) (ga g x) (gu g x) (ga g i) (gu g i) (gwa g l)) f f) = …
    rw [sum_c3, sum_tri _ _ fun i j => sc fun l _ => by rw [gY_symm, KF_tk_swap]]
    --> ⊢ ∑ i ∈ range (gn g), (∑ i_1 ∈ range (gJ g), gwc g i_1 * (gY g i i * KF (tk (gm g) (ga g i) (gu g i) (ga g i) (gu g i) (gwa g i_1)) f f) + 2 * ∑ j ∈ range i, ∑ i_1 ∈ range (gJ g), gwc g i_1 * (gY g i j * KF (tk (gm g) (ga g i) (gu g i) (ga g j) (gu g j) (gwa g i_1)) f f)) = …
    refine sc fun i _ => ?_
    --> i : ℕ;  x✝ : i < gn g
    --> ⊢ ∑ i_1 ∈ range (gJ g), gwc g i_1 * (gY g i i * KF (tk (gm g) (ga g i) (gu g i) (ga g i) (gu g i) (gwa g i_1)) f f) + 2 * ∑ j ∈ range i, ∑ i_1 ∈ range (gJ g), gwc g i_1 * (gY g i j * KF (tk (gm g) (ga g i) (gu g i) (ga g j) (gu g j) (gwa g i_1)) f f) = ∑ j ∈ range (i + 1), ∑ l ∈ range (gJ g), TF (gm g) (gterm g i j l) f
    rw [sum_range_succ, add_comm, mul_sum]; congr 1
    --> ⊢ ∑ i_1 ∈ range i, 2 * ∑ i_2 ∈ range (gJ g), gwc g i_2 * (gY g i i_1 * KF (tk (gm g) (ga g i) (gu g i) (ga g i_1) (gu g i_1) (gwa g i_2)) f f) = ∑ x ∈ range i, ∑ l ∈ range (gJ g), TF (gm g) (gterm g i x l) f
    · exact sc fun j hj => by simp only [U, if_neg hj.ne', mul_sum]
    --> ⊢ … = ∑ l ∈ range (gJ g), TF (gm g) (gterm g i i l) f
    · simp [U]
  simp only [E]
  --> ⊢ |∑ x ∈ range (gct s), ∑ i ∈ range (gn (glo s + x)), ∑ j ∈ range (i + 1), ∑ l ∈ range (gJ (glo s + x)), TF (gm (glo s + x)) (gterm (glo s + x) i j l) f - …| ≤ gdrop s * (ip f) f
  rw [show gdrop s = _ from D gnorm, sum_mul]
  --> ⊢ … ≤ ∑ i ∈ S \ image e (range (ni (3 + s))), gnorm (glo s + i.fst) i.snd.fst i.snd.snd.fst i.snd.snd.snd * (ip f) f
  refine (congrArg abs (D fun g i j l => TF (gm g) (gterm g i j l) f)).le.trans ((abs_sum_le_sum_abs _ _).trans (sum_le_sum fun x _ => ?_))
  --> x : (_ : ℕ) × (_ : ℕ) × (_ : ℕ) × ℕ;  x✝ : x ∈ S \ image e (range (ni (3 + s)))
  --> ⊢ |TF (gm (glo s + x.fst)) (gterm (glo s + x.fst) x.snd.fst x.snd.snd.fst x.snd.snd.snd) f| ≤ gnorm (glo s + x.fst) x.snd.fst x.snd.snd.fst x.snd.snd.snd * (ip f) f
  have ok := gterm_ok (glo s + x.1) x.2.1 x.2.2.1 x.2.2.2
  --> ok : Tok (gterm (glo s + x.fst) x.snd.fst x.snd.snd.fst x.snd.snd.snd)
  rw [TF, abs_mul, gnorm, mul_assoc]; gcongr
  refine (KF_le (tk_rapid ok.1 ok.2.1 ok.2.2 ..) f).trans ?_
  rw [tk_tk ok ok]; exact le_rfl
end HF
end
end

-- Module Sh
section
namespace HF
open Numerics QM Finset
theorem sa_pos (i) : 0 < sa i := pos_pos _
theorem nZ_pos (A) : 0 < nZ A := by unfold nZ; /-> ⊢ 0 < if A = 0 then 9 else if A = 1 then 1 else if A = 2 then 3 else 12 -/ positivity
theorem quad_dm (K N : ℕ) (H : ℕ → ℕ → ℕ → ℕ → ℝ) (y : ℕ → ℕ → ℝ) :
    quad (K * N) (fun i j => H (i / N) (i % N) (j / N) (j % N)) (fun i => y (i / N) (i % N)) =
      ∑ b ∈ range K, ∑ i ∈ range N, ∑ d ∈ range K, ∑ j ∈ range N, y b i * H b i d j * y d j := by
  rw [← sum_range_div_mod]; exact sc fun i _ => by rw [← sum_range_div_mod]

end HF
end

-- Module Eri
def Eri.Facts : Prop :=
  (∀ «a» : ℕ, «a» < Numerics.«NS» → (∀ «b» : ℕ, «b» < Numerics.«NS» → ((((Numerics.«pab» (Numerics.«pid» «a» «b») (0 : ℕ)) = «a») ∧ ((Numerics.«pab» (Numerics.«pid» «a» «b») (1 : ℕ)) = «b»)) ∨ (((Numerics.«pab» (Numerics.«pid» «a» «b») (0 : ℕ)) = «b») ∧ ((Numerics.«pab» (Numerics.«pid» «a» «b») (1 : ℕ)) = «a»))))) ∧
  (∀ «s» : ℕ, «s» < (3 : ℕ) → (∀ «m» : ℕ, «m» < (2 : ℕ) → (∀ «i» : ℕ, «i» < (Numerics.«nt» «s» «m») → ((0 : ℝ) < (Numerics.«oW» «s» «m» «i» «i»))))) ∧
  True
section
noncomputable section
namespace HF
open QM Real Finset Numerics

def gt (a A : ℝ) (i j : ℕ) : Tr := mkT (gto a (ax A) ![i, j, 0])
theorem v_gt' {a} (ha : 0 < a) (A i j) : (gt a A i j).v = gto a (ax A) ![i, j, 0] := v_mkT (by fun_prop (disch := assumption))
theorem v_gt {a} (ha : 0 < a) (A i j x) : (gt a A i j).v x = x 0 ^ i * x 1 ^ j * exp (-a * ‖x - ax A‖ ^ 2) := by
  rw [v_gt' ha, gto]; /-> ⊢ (∏ k, (x.ofLp k - (ax A).ofLp k) ^ ![i, j, 0] k) * rexp (-a * ‖x - ax A‖ ^ 2) = … -/ simp [Fin.prod_univ_three, ax]
theorem gt_nice {a} (ha : 0 < a) (A i j) : gt a A i j ∈ Nice := by
  refine ⟨?_, fun k => ?_⟩ <;> rw [v_gt' ha]
  --> ⊢ Differentiable ℝ (gto a (ax A) ![i, j, 0])
  · exact ContDiff.differentiable (n := (⊤ : ℕ∞)) (by fun_prop) (by simp)
  --> k : Fin 3  ⊢ Trial (pd (unit k) (gto a (ax A) ![i, j, 0]))
  · fun_prop (disch := assumption)
theorem ip_gt {a b} (ha : 0 < a) (hb : 0 < b) (A i j B k l) : ip (gt a A i j) (gt b B k l) = gov a A i j b B k l := by
  rw [ip_def, v_gt' ha, v_gt' hb, gto_overlap (by positivity), Fin.prod_univ_three]; /-> ⊢ qm_overlap a ((ax A).ofLp 0) (![i, j, 0] 0) b ((ax B).ofLp 0) (![k, l, 0] 0) * qm_overlap a ((ax A).ofLp 1) (![i, j, 0] 1) b ((ax B).ofLp 1) (![k, l, 0] 1) * qm_overlap a ((ax A).ofLp 2) (![i, j, 0] 2) b ((ax B).ofLp 2) (![k, l, 0] 2) = gov a A i j b B k l -/ rfl
theorem gr_gt {a b} (ha : 0 < a) (hb : 0 < b) (A i j B k l) : gr (gt a A i j) (gt b B k l) = ggr a A i j b B k l := by
  simp only [gr_def, v_gt' ha, v_gt' hb, gto_slopes (add_pos ha hb), Fin.prod_univ_three, Fin.sum_univ_three]; rfl
def bs (t a : ℕ) : Tr := gt (sa a) (sh0 a 1) (tx t) (ty t)
def dn (i j P : ℕ) : Tr := pK P • gt (pp P) (pz P) i j
theorem pp_pos (P) : 0 < pp P := add_pos (sa_pos _) (sa_pos _)
theorem bs_mul (F : Eri.Facts) {a b} (ha : a < NS) (hb : b < NS) (s t) : bs s a * bs t b = dn (tx s + tx t) (ty s + ty t) (pid a b) := by
  ext x
  --> x : Space  ⊢ (bs s a * bs t b).v x = (dn (tx s + tx t) (ty s + ty t) (pid a b)).v x
  have : exp (-sa a * ‖x - ax (sh0 a 1)‖ ^ 2) * exp (-sa b * ‖x - ax (sh0 b 1)‖ ^ 2) = pK (pid a b) * exp (-pp (pid a b) * ‖x - ax (pz (pid a b))‖ ^ 2) := by
    have h1 := sa_pos a; have h2 := sa_pos b
    --> h1 : 0 < sa a;  h2 : 0 < sa b
    rcases F.1 a ha b hb with h | h <;> simp only [pK, pz, pp, su, h.1, h.2, ← exp_add, nsq] <;> congr 1 <;> simp [ax] <;> field_simp <;> ring
  simp only [bs, dn, v_mul, v_smul, v_gt (sa_pos _), v_gt (pp_pos _)]
  --> ⊢ x.ofLp 0 ^ tx s * x.ofLp 1 ^ ty s * rexp (-sa a * ‖x - ax (sh0 a 1)‖ ^ 2) * (x.ofLp 0 ^ tx t * x.ofLp 1 ^ ty t * rexp (-sa b * ‖x - ax (sh0 b 1)‖ ^ 2)) = pK (pid a b) * (x.ofLp 0 ^ (tx s + tx t) * x.ofLp 1 ^ (ty s + ty t) * rexp (-pp (pid a b) * ‖x - ax (pz (pid a b))‖ ^ 2))
  linear_combination x 0 ^ (tx s + tx t) * x 1 ^ (ty s + ty t) * this
theorem dn_herm {i j} (h : i + j ≤ 3) (P x) : (dn i j P).v x = ∑ s ∈ range (hn i j), pK P * hk i j s * phh P (i + j - s) * hermiteGauss (pp P) ![hi i s, hi j s, 0] (ax (pz P) - x) := by
  have p := pp_pos P
  --> p : 0 < pp P
  have g0 (p x : ℝ) : qm_gauss_derivative 0 p x = 1 := by rw [qm_gauss_derivative]; /-> ⊢ (if 0 = 0 then 1 else -2 * p * if 0 = 1 then x else x * qm_gauss_derivative (0 - 1) p x + ↑(0 - 1) * qm_gauss_derivative (0 - 2) p x) = 1 -/ simp
  have g1 (p x : ℝ) : qm_gauss_derivative 1 p x = -2 * p * x := by rw [qm_gauss_derivative]; /-> ⊢ (if 1 = 0 then 1 else -2 * p * if 1 = 1 then x else x * qm_gauss_derivative (1 - 1) p x + ↑(1 - 1) * qm_gauss_derivative (1 - 2) p x) = -2 * p * x -/ simp
  have g2 (p x : ℝ) : qm_gauss_derivative 2 p x = 4 * p ^ 2 * x ^ 2 - 2 * p := by rw [qm_gauss_derivative]; simp [g0, g1]; /-> ⊢ -(2 * p * (-(x * (2 * p * x)) + 1)) = 4 * p ^ 2 * x ^ 2 - 2 * p -/ ring
  have g3 (p x : ℝ) : qm_gauss_derivative 3 p x = -8 * p ^ 3 * x ^ 3 + 12 * p ^ 2 * x := by rw [qm_gauss_derivative]; simp [g2, g1]; /-> ⊢ -(2 * p * (x * (4 * p ^ 2 * x ^ 2 - 2 * p) + -(2 * (2 * p * x)))) = -(8 * p ^ 3 * x ^ 3) + 12 * p ^ 2 * x -/ ring
  simp only [dn, v_smul, v_gt p, hermiteGauss, norm_sub_rev _ x, Fin.prod_univ_three]
  generalize exp (-pp P * ‖x - ax (pz P)‖ ^ 2) = E
  --> E : ℝ
  --> ⊢ pK P * (x.ofLp 0 ^ i * x.ofLp 1 ^ j * E) = ∑ x_1 ∈ range (hn i j), pK P * hk i j x_1 * phh P (i + j - x_1) * (qm_gauss_derivative (![hi i x_1, hi j x_1, 0] 0) (pp P) ((ax (pz P) - x).ofLp 0) * qm_gauss_derivative (![hi i x_1, hi j x_1, 0] 1) (pp P) ((ax (pz P) - x).ofLp 1) * qm_gauss_derivative (![hi i x_1, hi j x_1, 0] 2) (pp P) ((ax (pz P) - x).ofLp 2) * E)
  have h1 : i ≤ 3 := by omega
  have h2 : j ≤ 3 - i := by omega
  interval_cases i <;> interval_cases j <;> simp [hn, hk, hi, phh, sum_range_succ, g0, g1, g2, g3, ax] <;> field_simp <;> ring_nf <;> simp

theorem bdir_symm (n P Q) : bdir n P Q = bdir n Q P := by
  simp only [bdir, bpre, bal, add_comm (pp P), mul_comm (pp P), mul_right_comm CPI (pKp P), sub_sq_comm (pz P)]
theorem bdir_mm (n P Q) : bdir n (max P Q) (min P Q) = bdir n P Q := by
  rcases le_total P Q with h | h <;> simp [h, bdir_symm n Q P]
theorem bup_eq (n P Q) : bup n P Q (bdir n P Q) = bdir (n + 1) P Q := by
  simp only [bup]; split_ifs with h
  --> h : bal P Q * (pz P - pz Q) ^ 2 < 123e-7  ⊢ bdir (n + 1) P Q = bdir (n + 1) P Q
  · rfl
  --> h : ¬bal P Q * (pz P - pz Q) ^ 2 < 123e-7
  --> ⊢ (bpre P Q * (-2 * bal P Q) ^ n * rexp (-(bal P Q * (pz P - pz Q) ^ 2)) - ↑(2 * n + 1) * bdir n P Q) / (pz P - pz Q) ^ 2 = bdir (n + 1) P Q
  rw [div_eq_iff fun k => h (by rw [k]; norm_num), bdir, bdir]; push_cast
  --> ⊢ … - (2 * ↑n + 1) * (bpre P Q * ((-2 * bal P Q) ^ n * boys n (bal P Q * (pz P - pz Q) ^ 2))) = bpre P Q * ((-2 * bal P Q) ^ (n + 1) * boys (n + 1) (bal P Q * (pz P - pz Q) ^ 2)) * (pz P - pz Q) ^ 2
  linear_combination -(bpre P Q * (-2 * bal P Q) ^ n) * boys_succ n (bal P Q * (pz P - pz Q) ^ 2)
theorem A0_eq (P Q) : A0 P Q = bdir 0 P Q := by
  rw [A0, B0, if_pos min_le_max, ← bdir_mm]; generalize max P Q = p; generalize min P Q = q
  --> p q : ℕ  ⊢ bzero p q = bdir 0 p q
  simp only [bzero]; split_ifs with h
  --> h : bal p q * (pz p - pz q) ^ 2 < 123e-13  ⊢ bdir 0 p q = bdir 0 p q
  · rfl
  --> h : ¬bal p q * (pz p - pz q) ^ 2 < 123e-13
  --> ⊢ bpre p q * (CP2 * erf √(bal p q * (pz p - pz q) ^ 2) / √(bal p q * (pz p - pz q) ^ 2)) = bdir 0 p q
  rw [bdir]; generalize bal p q * (pz p - pz q) ^ 2 = T at h
  --> T : ℝ;  h : ¬T < 123e-13
  --> ⊢ bpre p q * (CP2 * erf √T / √T) = bpre p q * ((-2 * bal p q) ^ 0 * boys 0 T)
  have h : 0 < T := by linarith
  have := softCoulomb_eq_boys 1 √T
  --> this : softCoulomb 1 √T = 2 * 1 / √π * boys 0 (1 ^ 2 * √T ^ 2)
  rw [softCoulomb_eq_erf _ (by positivity), sq_sqrt h.le] at this
  --> this : erf (1 * √T) / √T = 2 * 1 / √π * boys 0 (1 ^ 2 * T)
  simp only [one_mul, one_pow] at this
  --> this : erf √T / √T = 2 * 1 / √π * boys 0 T
  rw [mul_div_assoc, this, CP2]; /-> ⊢ bpre p q * (√π / 2 * (2 * 1 / √π * boys 0 T)) = bpre p q * ((-2 * bal p q) ^ 0 * boys 0 T) -/ field_simp
theorem BT_eq (n P Q) : BT n P Q = bdir n P Q := by
  have h1 (P Q : ℕ) : A1 P Q = bdir 1 P Q := by unfold A1 B1; /-> ⊢ (if Q ≤ P ∧ (Q < ni 16 ∨ P < ni 17) then if Q ≤ P ∧ (Q < ni 16 ∨ P < ni 17) then bup 0 P Q (A0 P Q) else 0 else bdir 1 P Q) = bdir 1 P Q -/ split_ifs <;> simp [A0_eq, bup_eq]
  have h2 (P Q : ℕ) : A2 P Q = bdir 2 P Q := by unfold A2 B2; /-> ⊢ (if Q ≤ P ∧ (P < ni 16 ∨ Q < ni 18 ∧ P < ni 17) then if Q ≤ P ∧ (P < ni 16 ∨ Q < ni 18 ∧ P < ni 17) then bup 1 P Q (A1 P Q) else 0 else bdir 2 P Q) = bdir 2 P Q -/ split_ifs <;> simp [h1, bup_eq]
  have h3 (P Q : ℕ) : A3 P Q = bdir 3 P Q := by unfold A3 B3; /-> ⊢ (if Q ≤ P ∧ P < ni 18 then if Q ≤ P ∧ P < ni 18 then bup 2 P Q (A2 P Q) else 0 else bdir 3 P Q) = bdir 3 P Q -/ split_ifs <;> simp [h2, bup_eq]
  unfold BT; /-> ⊢ (if n = 0 then A0 P Q else if n = 1 then A1 (max P Q) (min P Q) else if n = 2 then A2 (max P Q) (min P Q) else if n = 3 then A3 (max P Q) (min P Q) else bdir n P Q) = bdir n P Q -/ split_ifs <;> simp [*, A0_eq, bdir_mm]
theorem df0 : df 0 = 1 := by rw [df]; simp
theorem df1 : df 1 = 0 := by rw [df]; simp
theorem df2 (t) : df (t + 2) = (t + 1) * df t := by rw [df]; simp
theorem herm_ax (p A B : ℝ) (t u n) : hermiteCoulomb n p ![t, u, 0] (ax A - ax B) =
    df t * df u * ((-2 * p) ^ (n + t / 2 + u / 2) * boys (n + t / 2 + u / 2) (p * (A - B) ^ 2)) := by
  have x0 : (ax A - ax B) 0 = 0 := by simp [ax]
  have x1 : (ax A - ax B) 1 = 0 := by simp [ax]
  induction t using Nat.twoStepInduction generalizing n with
  --> ⊢ hermiteCoulomb n p ![1, u, 0] (ax A - ax B) = df 1 * df u * ((-2 * p) ^ (n + 1 / 2 + u / 2) * boys (n + 1 / 2 + u / 2) (p * (A - B) ^ 2))
  | one => rw [hermiteCoulomb_succ_x, x0, df1]; /-> ⊢ 0 * hermiteCoulomb (n + 1) p ![0, u, 0] (ax A - ax B) + ↑0 * hermiteCoulomb (n + 1) p ![0 - 1, u, 0] (ax A - ax B) = 0 * df u * … -/ simp
  --> ih : ∀ (n : ℕ), hermiteCoulomb n p ![t, u, 0] (ax A - ax B) = df t * df u * ((-2 * p) ^ (n + t / 2 + u / 2) * boys (n + t / 2 + u / 2) (p * (A - B) ^ 2))
  --> a✝ : ∀ (n : ℕ), hermiteCoulomb n p ![t + 1, u, 0] (ax A - ax B) = df (t + 1) * df u * ((-2 * p) ^ (n + (t + 1) / 2 + u / 2) * boys (n + (t + 1) / 2 + u / 2) (p * (A - B) ^ 2))
  --> ⊢ hermiteCoulomb n p ![t + 2, u, 0] (ax A - ax B) = df (t + 2) * df u * ((-2 * p) ^ (n + (t + 2) / 2 + u / 2) * boys (n + (t + 2) / 2 + u / 2) (p * (A - B) ^ 2))
  | more t ih _ => rw [hermiteCoulomb_succ_x, x0, Nat.add_sub_cancel, ih, df2, show n + (t + 2) / 2 = n + 1 + t / 2 by omega]; push_cast; /-> ⊢ 0 * hermiteCoulomb (n + 1) p ![t + 1, u, 0] (ax A - ax B) + (↑t + 1) * (df t * df u * ((-2 * p) ^ (n + 1 + t / 2 + u / 2) * boys (n + 1 + t / 2 + u / 2) (p * (A - B) ^ 2))) = (↑t + 1) * df t * df u * ((-2 * p) ^ (n + 1 + t / 2 + u / 2) * boys (n + 1 + t / 2 + u / 2) (p * (A - B) ^ 2)) -/ ring
  --> ⊢ hermiteCoulomb n p ![0, u, 0] (ax A - ax B) = df 0 * df u * ((-2 * p) ^ (n + 0 / 2 + u / 2) * boys (n + 0 / 2 + u / 2) (p * (A - B) ^ 2))
  | zero => induction u using Nat.twoStepInduction generalizing n with
    --> ⊢ hermiteCoulomb n p ![0, 1, 0] (ax A - ax B) = df 0 * df 1 * ((-2 * p) ^ (n + 0 / 2 + 1 / 2) * boys (n + 0 / 2 + 1 / 2) (p * (A - B) ^ 2))
    | one => rw [hermiteCoulomb_succ_y, x1, df1]; /-> ⊢ 0 * hermiteCoulomb (n + 1) p ![0, 0, 0] (ax A - ax B) + ↑0 * hermiteCoulomb (n + 1) p ![0, 0 - 1, 0] (ax A - ax B) = df 0 * 0 * … -/ simp
    --> ih : ∀ (n : ℕ), hermiteCoulomb n p ![0, t, 0] (ax A - ax B) = df 0 * df t * ((-2 * p) ^ (n + 0 / 2 + t / 2) * boys (n + 0 / 2 + t / 2) (p * (A - B) ^ 2))
    --> a✝ : ∀ (n : ℕ), hermiteCoulomb n p ![0, t + 1, 0] (ax A - ax B) = df 0 * df (t + 1) * ((-2 * p) ^ (n + 0 / 2 + (t + 1) / 2) * boys (n + 0 / 2 + (t + 1) / 2) (p * (A - B) ^ 2))
    --> ⊢ hermiteCoulomb n p ![0, t + 2, 0] (ax A - ax B) = df 0 * df (t + 2) * ((-2 * p) ^ (n + 0 / 2 + (t + 2) / 2) * boys (n + 0 / 2 + (t + 2) / 2) (p * (A - B) ^ 2))
    | more t ih _ => rw [hermiteCoulomb_succ_y, x1, Nat.add_sub_cancel, ih, df2, show n + 0 / 2 + (t + 2) / 2 = n + 1 + 0 / 2 + t / 2 by omega]; push_cast; /-> ⊢ 0 * hermiteCoulomb (n + 1) p ![0, t + 1, 0] (ax A - ax B) + (↑t + 1) * (df 0 * df t * ((-2 * p) ^ (n + 1 + 0 + t / 2) * boys (n + 1 + 0 + t / 2) (p * (A - B) ^ 2))) = df 0 * ((↑t + 1) * df t) * ((-2 * p) ^ (n + 1 + 0 + t / 2) * boys (n + 1 + 0 + t / 2) (p * (A - B) ^ 2)) -/ ring
    --> ⊢ hermiteCoulomb n p ![0, 0, 0] (ax A - ax B) = df 0 * df 0 * ((-2 * p) ^ (n + 0 / 2 + 0 / 2) * boys (n + 0 / 2 + 0 / 2) (p * (A - B) ^ 2))
    | zero => rw [hermiteCoulomb_zero, df0]; /-> ⊢ (-2 * p) ^ n * boys n (p * ((ax A - ax B).ofLp 0 ^ 2 + (ax A - ax B).ofLp 1 ^ 2 + (ax A - ax B).ofLp 2 ^ 2)) = 1 * 1 * … -/ simp [ax]
def eri' (i j P k l Q : ℕ) := ∑ s ∈ range (hn i j), ∑ t ∈ range (hn k l), hcf i j s k l t * phh P (i + j - s) * phh Q (k + l - t) * BT ((hi i s + hi k t) / 2 + (hi j s + hi l t) / 2) P Q
theorem Cb_dn' {i j k l} (h : i + j ≤ 3) (h' : k + l ≤ 3) (P Q) : Cb (dn i j P) (dn k l Q) = eri' i j P k l Q := by
  have p := pp_pos P; have q := pp_pos Q
  --> p : 0 < pp P;  q : 0 < pp Q
  simp only [Cb_iter, dn_herm h, dn_herm h']
  --> ⊢ ∫ (x : Space) (y : Space), ((∑ s ∈ range (hn i j), pK P * hk i j s * phh P (i + j - s) * hermiteGauss (pp P) ![hi i s, hi j s, 0] (ax (pz P) - x)) * ∑ s ∈ range (hn k l), pK Q * hk k l s * phh Q (k + l - s) * hermiteGauss (pp Q) ![hi k s, hi l s, 0] (ax (pz Q) - y)) / ‖x - y‖ = eri' i j P k l Q
  rw [repulsion_sum_sum _ _ _ _ (fun _ _ => Trial.rapid (by fun_prop (disch := assumption))) fun _ _ => Trial.rapid (by fun_prop (disch := assumption))]
  --> ⊢ ∑ i_1 ∈ range (hn i j), pK P * hk i j i_1 * phh P (i + j - i_1) * ∑ j_1 ∈ range (hn k l), pK Q * hk k l j_1 * phh Q (k + l - j_1) * ∫ (x : Space) (y : Space), hermiteGauss (pp P) ![hi i i_1, hi j i_1, 0] (ax (pz P) - x) * hermiteGauss (pp Q) ![hi k j_1, hi l j_1, 0] (ax (pz Q) - y) / ‖x - y‖ = eri' i j P k l Q
  refine sc fun s _ => ?_; rw [mul_sum]; refine sc fun t _ => ?_
  --> s : ℕ;  x✝¹ : s < hn i j;  t : ℕ;  x✝ : t < hn k l
  --> ⊢ pK P * hk i j s * phh P (i + j - s) * (pK Q * hk k l t * phh Q (k + l - t) * ∫ (x : Space) (y : Space), hermiteGauss (pp P) ![hi i s, hi j s, 0] (ax (pz P) - x) * hermiteGauss (pp Q) ![hi k t, hi l t, 0] (ax (pz Q) - y) / ‖x - y‖) = hcf i j s k l t * phh P (i + j - s) * phh Q (k + l - t) * BT ((hi i s + hi k t) / 2 + (hi j s + hi l t) / 2) P Q
  rw [hermiteGauss_repulsion p q, show ![hi i s, hi j s, 0] + ![hi k t, hi l t, 0] = ![hi i s + hi k t, hi j s + hi l t, 0] by simp, herm_ax, BT_eq, bdir, bpre, hcf, bal, sqrt_div pi_pos.le]
  simp only [CPI, pKp, zero_add, Matrix.cons_val, add_zero]; ring
theorem Cb_dn {i j k l} (h : i + j ≤ 3) (h' : k + l ≤ 3) (P Q) : Cb (dn i j P) (dn k l Q) = eri i j P k l Q := by
  rw [Cb_dn' h h', eri]; split_ifs with z
  --> z : i + j + k + l = 0  ⊢ eri' i j P k l Q = A0 P Q
  · obtain ⟨rfl, rfl, rfl, rfl⟩ : i = 0 ∧ j = 0 ∧ k = 0 ∧ l = 0 := by omega
    --> ⊢ eri' 0 0 P 0 0 Q = A0 P Q
    norm_num [eri', hn, hcf, hk, hi, phh, BT, df0]
  --> z : ¬i + j + k + l = 0
  --> ⊢ eri' i j P k l Q = ∑ s ∈ range (hn i j), ∑ t ∈ range (hn k l), hcf i j s k l t * phh P (i + j - s) * phh Q (k + l - t) * BT ((hi i s + hi k t) / 2 + (hi j s + hi l t) / 2) P Q
  · rfl

def sb (m c a : ℕ) : Tr := sw a • pm m c (sa a) (su a)
theorem gauss_eg (a A x) : exp (-a * ‖x - ax A‖ ^ 2) = exp (-a * A ^ 2) * eg a (a * A) x := by
  rw [eg, ← exp_add, nsq, nsq]; congr 1; simp [ax]; /-> ⊢ -(a * (x.ofLp 0 ^ 2 + x.ofLp 1 ^ 2 + (x.ofLp 2 - A) ^ 2)) = -(a * A ^ 2) + (-(a * (x.ofLp 0 ^ 2 + x.ofLp 1 ^ 2 + x.ofLp 2 ^ 2)) + 2 * (a * A) * x.ofLp 2) -/ ring
theorem bs_sb {b} (h : b < 3) (a) : bs b a = sb (min b 1) (b - 1) a := by
  ext x; rw [bs, sb, v_smul, v_gt (sa_pos a), v_pm (sa_pos a), gauss_eg]
  --> x : Space
  --> ⊢ x.ofLp 0 ^ tx b * x.ofLp 1 ^ ty b * (rexp (-sa a * sh0 a 1 ^ 2) * eg (sa a) (sa a * sh0 a 1) x) = sw a * (Ya (min b 1) (b - 1) x * eg (sa a) (su a) x)
  interval_cases b <;> simp [tx, ty, Ya, ph, ze, sw, su, sq, mul_assoc] <;> ring
theorem b_dg {b} (h : b < 3) : b - 1 < dg (min b 1) := by interval_cases b <;> simp [dg]
theorem t_le {b} (h : b < 3) : tx b + ty b ≤ 1 := by interval_cases b <;> simp [tx, ty]
theorem lt_NS {a m} (h : a < ns m) : a < NS := (lt_min_iff.1 h).1
def om (s m c i : ℕ) : Tr := ∑ a ∈ range (ns m), oU s m i a • sb m c a
def ou (s b i : ℕ) : Tr := ∑ a ∈ range (ns (min b 1)), oU s (min b 1) i a • bs b a
def uu (s k : ℕ) : Tr := ou s (ob s k) (oi s k)
def rr' (s k : ℕ) : ℝ := occ s (min (ob s k) 1) (oi s k)
theorem occ_nn (s m i) : 0 ≤ occ s m i := by unfold occ; /-> ⊢ 0 ≤ if s = 0 then |or0 m i 0| else 1 -/ positivity
theorem ou_om {b} (h : b < 3) (s i) : ou s b i = om s (min b 1) (b - 1) i := by simp only [ou, om, bs_sb h]
theorem uu_nice (s k) : uu s k ∈ Nice := sum_mem fun a _ => Nice.smul_mem _ (gt_nice (sa_pos a) ..)
theorem ob_lt (s k) : ob s k < 3 := by unfold ob; /-> ⊢ (if k < nt s 0 then 0 else if k - nt s 0 < nt s 1 then 1 else 2) < 3 -/ split_ifs <;> omega
theorem oi_lt {s k} (h : k < NT s) : oi s k < nt s (min (ob s k) 1) := by unfold NT at h; unfold ob oi; /-> h : k < nt s 0 + (nt s 1 + nt s 1)  ⊢ (if k < nt s 0 then k else if k - nt s 0 < nt s 1 then k - nt s 0 else k - nt s 0 - nt s 1) < nt s (min (if k < nt s 0 then 0 else if k - nt s 0 < nt s 1 then 1 else 2) 1) -/ split_ifs <;> simp <;> omega
theorem sum_NT (s) (X : ℕ → ℕ → ℝ) : ∑ k ∈ range (NT s), X (ob s k) (oi s k) = ∑ b ∈ range 3, ∑ i ∈ range (nt s (min b 1)), X b i := by
  simp only [NT, sum_range_add, sum_range_succ, sum_range_zero, zero_add, add_assoc]
  --> ⊢ ∑ k ∈ range (nt s 0), X (ob s k) (oi s k) + (∑ x ∈ range (nt s 1), X (ob s (nt s 0 + x)) (oi s (nt s 0 + x)) + ∑ x ∈ range (nt s 1), X (ob s (nt s 0 + (nt s 1 + x))) (oi s (nt s 0 + (nt s 1 + x)))) = ∑ i ∈ range (nt s (min 0 1)), X 0 i + (∑ i ∈ range (nt s (min 1 1)), X 1 i + ∑ i ∈ range (nt s (min 2 1)), X 2 i)
  refine congrArg₂ _ (sc fun i h => ?_) (congrArg₂ _ (sc fun i h => ?_) (sc fun i h => ?_)) <;> simp [ob, oi, h]
theorem ip_sb {m c n d} (hc : c < dg m) (hd : d < dg n) (a b) : ip (sb m c a) (sb n d b) = if m = n ∧ c = d then oS m a b else 0 := by
  unfold sb; bil; rw [ip_pm (sa_pos a) (sa_pos b) _ _ hc hd, oS]; /-> ⊢ sw b * (sw a * if m = n ∧ c = d then ovc m * ovl m (sa a + sa b) (su a + su b) else 0) = if m = n ∧ c = d then sw a * sw b * (ovc m * ovl m (sa a + sa b) (su a + su b)) else 0 -/ split_ifs <;> ring
theorem uu_on (F : Eri.Facts) {s} (hs : s < 3) {k l} (h1 : k < NT s) (h2 : l < NT s) : ip (uu s k) (uu s l) = if k = l then 1 else 0 := by
  have a := ob_lt s k; have b := ob_lt s l
  --> a : ob s k < 3;  b : ob s l < 3
  rw [uu, uu, ou_om a, ou_om b]
  --> ⊢ (ip (om s (min (ob s k) 1) (ob s k - 1) (oi s k))) (om s (min (ob s l) 1) (ob s l - 1) (oi s l)) = if k = l then 1 else 0
  by_cases e : ob s k = ob s l
  --> e : ob s k = ob s l
  · have c := b_dg b
    --> c : ob s l - 1 < dg (min (ob s l) 1)
    have i1 := oi_lt h1; have i2 := oi_lt h2
    --> i1 : oi s k < nt s (min (ob s k) 1);  i2 : oi s l < nt s (min (ob s l) 1)
    have : k = l ↔ oi s k = oi s l := by unfold ob at e; unfold oi; /-> e : (if k < nt s 0 then 0 else if k - nt s 0 < nt s 1 then 1 else 2) = if l < nt s 0 then 0 else if l - nt s 0 < nt s 1 then 1 else 2  ⊢ k = l ↔ (if k < nt s 0 then k else if k - nt s 0 < nt s 1 then k - nt s 0 else k - nt s 0 - nt s 1) = if l < nt s 0 then l else if l - nt s 0 < nt s 1 then l - nt s 0 else l - nt s 0 - nt s 1 -/ split_ifs at e ⊢ <;> omega
    rw [e] at i1 ⊢; simp only [this]
    --> i1 : oi s k < nt s (min (ob s l) 1)
    --> ⊢ (ip (om s (min (ob s l) 1) (ob s l - 1) (oi s k))) … = if oi s k = oi s l then 1 else 0
    have hm : min (ob s l) 1 < 2 := by omega
    generalize min (ob s l) 1 = m at *
    --> m : ℕ;  c : ob s l - 1 < dg m;  i1 : oi s k < nt s m;  i2 : oi s l < nt s m;  hm : m < 2
    --> ⊢ (ip (om s m (ob s l - 1) (oi s k))) (om s m (ob s l - 1) (oi s l)) = if oi s k = oi s l then 1 else 0
    have := (orbitals_of_gramSchmidt (n := nt s m) (M := ns m) (b := fun p => (sb m (ob s l - 1) p).v) (U := oU s m) (fun _ _ => Tr.trial _) (oS m) (oC s m) (oW s m)
      (fun p _ q _ => by simp [← ip_def, ip_sb c c]) (fun j _ i _ => by rw [oW]; rfl) (fun i p => by rw [oU]) (F.2.1 s hs m hm)).overlap _ i1 _ i2
    --> this : ∫ (y : Space), combine (ns m) (fun p => (sb m (ob s l - 1) p).v) (oU s m) (oi s k) y * combine (ns m) (fun p => (sb m (ob s l - 1) p).v) (oU s m) (oi s l) y = if oi s k = oi s l then 1 else 0
    rw [← this, ip_def]; /-> ⊢ ∫ (x : Space), (om s m (ob s l - 1) (oi s k)).v x * (om s m (ob s l - 1) (oi s l)).v x = ∫ (y : Space), combine (ns m) (fun p => (sb m (ob s l - 1) p).v) (oU s m) (oi s k) y * combine (ns m) (fun p => (sb m (ob s l - 1) p).v) (oU s m) (oi s l) y -/ simp only [om, combine, v_sum, v_smul]
  --> e : ¬ob s k = ob s l
  · rw [if_neg fun h => e (by rw [h]), om, om, bf_sum]
    --> ⊢ ∑ i ∈ range (ns (min (ob s k) 1)), oU s (min (ob s k) 1) (oi s k) i * ∑ j ∈ range (ns (min (ob s l) 1)), oU s (min (ob s l) 1) (oi s l) j * (ip (sb (min (ob s k) 1) (ob s k - 1) i)) (sb (min (ob s l) 1) (ob s l - 1) j) = 0
    simp only [ip_sb (b_dg a) (b_dg b), if_neg (show ¬(min (ob s k) 1 = min (ob s l) 1 ∧ ob s k - 1 = ob s l - 1) by omega)]; /-> ⊢ ∑ x ∈ range (ns (min (ob s k) 1)), oU s (min (ob s k) 1) (oi s k) x * ∑ x ∈ range (ns (min (ob s l) 1)), oU s (min (ob s l) 1) (oi s l) x * 0 = 0 -/ simp

def trP (s : ℕ) (X : M3) : ℝ := ∑ d ∈ range 3, ∑ a ∈ range (ns (min d 1)), ∑ c ∈ range (ns (min d 1)), oP s (min d 1) a c * X d a c
theorem trace_eq (s) (B : BF) {X : M3} (h : ∀ d < 3, ∀ a < ns (min d 1), ∀ c < ns (min d 1), B (bs d a) (bs d c) = X d a c) :
    ∑ k ∈ range (NT s), rr' s k * B (uu s k) (uu s k) = trP s X := by
  refine (sum_NT s fun b i => occ s (min b 1) i * B (ou s b i) (ou s b i)).trans (sc fun d hd => ?_)
  --> d : ℕ;  hd : d < 3
  --> ⊢ ∑ i ∈ range (nt s (min d 1)), occ s (min d 1) i * (B (ou s d i)) (ou s d i) = ∑ a ∈ range (ns (min d 1)), ∑ c ∈ range (ns (min d 1)), oP s (min d 1) a c * X d a c
  simp only [ou, bf_sum, oP, mul_sum, sum_mul]; rw [sum_c3]
  --> ⊢ ∑ i ∈ range (ns (min d 1)), ∑ j ∈ range (ns (min d 1)), ∑ k ∈ range (nt s (min d 1)), occ s (min d 1) k * (oU s (min d 1) k i * (oU s (min d 1) k j * (B (bs d i)) (bs d j))) = ∑ x ∈ range (ns (min d 1)), ∑ c ∈ range (ns (min d 1)), ∑ i ∈ range (nt s (min d 1)), occ s (min d 1) i * (oU s (min d 1) i x * oU s (min d 1) i c) * X d x c
  exact sc fun a ha => sc fun c hc => sc fun i _ => by rw [h d hd a ha c hc]; /-> a : ℕ;  ha : a < ns (min d 1);  c : ℕ;  hc : c < ns (min d 1);  i : ℕ;  x✝ : i < nt s (min d 1)  ⊢ occ s (min d 1) i * (oU s (min d 1) i a * (oU s (min d 1) i c * X d a c)) = occ s (min d 1) i * (oU s (min d 1) i a * oU s (min d 1) i c) * X d a c -/ ring
def mR (f : Tr) : Op := LinearMap.mulRight ℝ f
@[simp] theorem mR_apply (f g) : mR f g = g * f := rfl
def KR (s : ℕ) : BF := ∑ k ∈ range (NT s), rr' s k • Cb.compl₁₂ (mR (uu s k)) (mR (uu s k))
theorem KR_apply (s f g) : KR s f g = ∑ k ∈ range (NT s), rr' s k * Cb (uu s k * f) (uu s k * g) := by simp [KR, mul_comm]
theorem KR_symm (s f g) : KR s f g = KR s g f := by simp only [KR_apply, Cb_comm (_ * f)]
theorem skip0 (x y : ℝ) [Decidable (x = 0)] : (if x = 0 then 0 else x * y) = x * y := by
  split_ifs with h <;> simp [h]
theorem oKz_eq (s b p q) : oKz s b p q = oKf s b p q := by
  simp only [oKz, oKf, Nat.cast_zero, skip0]
theorem KR_bs (F : Eri.Facts) (s) {b p q} (hb : b < 3) (hp : p < ns (min b 1)) (hq : q < ns (min b 1)) : KR s (bs b p) (bs b q) = oK s b p q := by
  wlog h : q ≤ p
  --> this : Eri.Facts → ∀ (s : ℕ) {b p q : ℕ}, b < 3 → p < ns (min b 1) → q < ns (min b 1) → q ≤ p → ((KR s) (bs b p)) (bs b q) = oK s b p q
  --> h : ¬q ≤ p
  · rw [KR_symm, this F s hb hq hp (by omega), oK, oK, max_comm, min_comm]
  --> h : q ≤ p
  rw [oK, max_eq_left h, min_eq_right h, oK0, if_pos ⟨hp, h⟩, oKz_eq, KR_apply]
  --> ⊢ ∑ k ∈ range (NT s), rr' s k * (Cb (uu s k * bs b p)) (uu s k * bs b q) = oKf s b p q
  refine trace_eq s (Cb.compl₁₂ (mR (bs b p)) (mR (bs b q))) fun d hd a ha c hc => ?_
  --> d : ℕ;  hd : d < 3;  a : ℕ;  ha : a < ns (min d 1);  c : ℕ;  hc : c < ns (min d 1)
  --> ⊢ ((LinearMap.compl₁₂ Cb (mR (bs b p)) (mR (bs b q))) (bs d a)) (bs d c) = eri (tx d + tx b) (ty d + ty b) (pid a p) (tx d + tx b) (ty d + ty b) (pid c q)
  have := t_le hb; have := t_le hd
  --> this✝ : tx b + ty b ≤ 1;  this : tx d + ty d ≤ 1
  simp only [LinearMap.compl₁₂_apply, mR_apply]
  --> ⊢ (Cb (bs d a * bs b p)) (bs d c * bs b q) = …
  rw [bs_mul F (lt_NS ha) (lt_NS hp), bs_mul F (lt_NS hc) (lt_NS hq), Cb_dn (by omega) (by omega)]
theorem KR_off (F : Eri.Facts) (s) {b e p q} (hb : b < 3) (he : e < 3) (ne : b ≠ e) (hp : p < NS) (hq : q < NS) : KR s (bs b p) (bs e q) = 0 := by
  rw [KR_apply]
  --> ⊢ ∑ k ∈ range (NT s), rr' s k * (Cb (uu s k * bs b p)) (uu s k * bs e q) = 0
  refine (trace_eq s (Cb.compl₁₂ (mR (bs b p)) (mR (bs e q))) (X := fun _ _ _ => 0) fun d hd a ha c hc => ?_).trans (by simp [trP])
  --> d : ℕ;  hd : d < 3;  a : ℕ;  ha : a < ns (min d 1);  c : ℕ;  hc : c < ns (min d 1)
  --> ⊢ ((LinearMap.compl₁₂ Cb (mR (bs b p)) (mR (bs e q))) (bs d a)) (bs d c) = 0
  have := t_le hb; have := t_le hd; have := t_le he
  --> this✝¹ : tx b + ty b ≤ 1;  this✝ : tx d + ty d ≤ 1;  this : tx e + ty e ≤ 1
  simp only [LinearMap.compl₁₂_apply, mR_apply]
  --> ⊢ (Cb (bs d a * bs b p)) (bs d c * bs e q) = 0
  rw [bs_mul F (lt_NS ha) hp, bs_mul F (lt_NS hc) hq, Cb_dn' (by omega) (by omega)]
  --> ⊢ eri' (tx d + tx b) (ty d + ty b) (pid a p) (tx d + tx e) (ty d + ty e) (pid c q) = 0
  have z (t : ℕ) (h : t % 2 = 1) : df t = 0 := by
    induction t using Nat.twoStepInduction with
    --> h : 0 % 2 = 1  ⊢ df 0 = 0
    | zero => omega
    --> h : 1 % 2 = 1  ⊢ df 1 = 0
    | one => exact df1
    --> ih : t % 2 = 1 → df t = 0;  a✝ : (t + 1) % 2 = 1 → df (t + 1) = 0;  h : (t + 2) % 2 = 1
    --> ⊢ df (t + 2) = 0
    | more t ih _ => rw [df2, ih (by omega), mul_zero]
  have o : (tx b + tx e) % 2 = 1 ∨ (ty b + ty e) % 2 = 1 := by interval_cases b <;> interval_cases e <;> simp [tx, ty] at ne ⊢
  refine sum_eq_zero fun s _ => sum_eq_zero fun t _ => ?_
  --> x✝¹ : s ∈ range (hn (tx d + tx b) (ty d + ty b));  t : ℕ
  --> x✝ : t ∈ range (hn (tx d + tx e) (ty d + ty e))
  --> ⊢ hcf (tx d + tx b) (ty d + ty b) s (tx d + tx e) (ty d + ty e) t * phh (pid a p) (tx d + tx b + (ty d + ty b) - s) * phh (pid c q) (tx d + tx e + (ty d + ty e) - t) * BT ((hi (tx d + tx b) s + hi (tx d + tx e) t) / 2 + (hi (ty d + ty b) s + hi (ty d + ty e) t) / 2) (pid a p) (pid c q) = 0
  rw [hcf]; rcases o with o | o
  --> o : (tx b + tx e) % 2 = 1
  --> ⊢ hk (tx d + tx b) (ty d + ty b) s * hk (tx d + tx e) (ty d + ty e) t * (-1) ^ (hi (tx d + tx e) t + hi (ty d + ty e) t) * (df … * df …) * phh (pid a p) (tx d + tx b + (ty d + ty b) - s) * phh (pid c q) (tx d + tx e + (ty d + ty e) - t) * BT ((hi (tx d + tx b) s + hi (tx d + tx e) t) / 2 + (hi (ty d + ty b) s + hi (ty d + ty e) t) / 2) (pid a p) (pid c q) = 0
  · rw [z (hi (tx d + tx b) s + _) (by unfold hi; split_ifs <;> omega)]; /-> ⊢ … * (0 * …) * … * … * … = 0 -/ simp
  --> o : (ty b + ty e) % 2 = 1
  --> ⊢ hk (tx d + tx b) (ty d + ty b) s * hk (tx d + tx e) (ty d + ty e) t * (-1) ^ (hi (tx d + tx e) t + hi (ty d + ty e) t) * (df … * df …) * phh (pid a p) (tx d + tx b + (ty d + ty b) - s) * phh (pid c q) (tx d + tx e + (ty d + ty e) - t) * BT ((hi (tx d + tx b) s + hi (tx d + tx e) t) / 2 + (hi (ty d + ty b) s + hi (ty d + ty e) t) / 2) (pid a p) (pid c q) = 0
  · rw [z (hi (ty d + ty b) s + _) (by unfold hi; split_ifs <;> omega)]; /-> ⊢ … * (… * 0) * … * … * … = 0 -/ simp

def nucV (x : Space) : ℝ := ∑ A ∈ range 4, nZ A * (1 / ‖x - ax (nP A)‖)
theorem nucV_w : Weight nucV := by unfold nucV; /-> ⊢ Weight fun x => ∑ A ∈ range 4, nZ A * (1 / ‖x - ax (nP A)‖) -/ fun_prop
def XX {n} (α : Fin n → Tr) : ℝ := ∑ i, ∑ j, Cb (α i * α j) (α i * α j)
def rho {n} (α : Fin n → Tr) : Tr := ∑ i, α i * α i
def E1 {n} (α : Fin n → Tr) : ℝ := ∑ i, (gr (α i) (α i) / 2 - pot nucV nucV_w (α i) (α i)) - XX α / 2
def EE {n m} (α : Fin n → Tr) (β : Fin m → Tr) : ℝ := nuclearRepulsion nuclei + E1 α + E1 β + Cb (rho α + rho β) (rho α + rho β) / 2
theorem EE_eq {n m} (α : Fin n → Tr) (β : Fin m → Tr) : hartreeFock nuclei (fun i => (α i).v) (fun i => (β i).v) = EE α β := by
  have s (f : Tr) : selfRepulsion f.v = Cb f f / 2 := by rw [Cb_iter]; /-> ⊢ selfRepulsion f.v = (∫ (x : Space) (y : Space), f.v x * f.v y / ‖x - y‖) / 2 -/ rfl
  have s2 (f g : Tr) : selfRepulsion (f.v * g.v) = Cb (f * g) (f * g) / 2 := s (f * g)
  have g (f : Tr) : gradientEnergy f.v = gr f f / 2 := by rw [gr_sq, ← integral_div]; /-> ⊢ gradientEnergy f.v = ∫ (a : Space), gradSq f.v a / 2 -/ simp only [gradientEnergy, gradSq, sum_div, pd, unit]
  have v (r : Space) : (nuclei.map fun n => n.1 / ‖r - n.2‖).sum = nucV r := by
    simp [nuclei, nucV, sum_range_succ, nZ, nP, ax]; /-> ⊢ 9 / ‖r - !₂[0, 0, -4.49]‖ + (‖r - !₂[0, 0, -2.31]‖⁻¹ + (3 / ‖r - !₂[0, 0, 7.03]‖ + 12 / ‖r - !₂[0, 0, 1.802]‖)) = 9 * ‖r - !₂[0, 0, -4.49]‖⁻¹ + ‖r - !₂[0, 0, -2.31]‖⁻¹ + 3 * ‖r - !₂[0, 0, 7.03]‖⁻¹ + 12 * ‖r - !₂[0, 0, 1.802]‖⁻¹ -/ ring
  have w := nucV_w
  --> w : Weight nucV
  rw [hartreeFock, electrostatic, show (selfRepulsion fun r => ∑ i, (α i).v r ^ 2 + ∑ i, (β i).v r ^ 2) = selfRepulsion (rho α + rho β).v by congr 1; ext; /-> x✝ : Space  ⊢ ∑ i, (α i).v x✝ ^ 2 + ∑ i, (β i).v x✝ ^ 2 = (rho α + rho β).v x✝ -/ simp [rho, sq]]
  --> ⊢ ((oneSpin fun i => (α i).v) + oneSpin fun i => (β i).v) + (nuclearRepulsion nuclei + selfRepulsion (rho α + rho β).v - ∫ (r : Space), (List.map (fun n => n.1 / ‖r - n.2‖) nuclei).sum * (∑ i, (α i).v r ^ 2 + ∑ i, (β i).v r ^ 2)) = EE α β
  simp only [oneSpin, s, s2, g, v, mul_add, mul_sum, sq]
  --> ⊢ ∑ x, (gr (α x)) (α x) / 2 - ∑ x, ∑ x_1, (Cb (α x * α x_1)) (α x * α x_1) / 2 + (∑ x, (gr (β x)) (β x) / 2 - ∑ x, ∑ x_1, (Cb (β x * β x_1)) (β x * β x_1) / 2) + (nuclearRepulsion nuclei + (Cb (rho α + rho β)) (rho α + rho β) / 2 - ∫ (r : Space), ∑ i, nucV r * ((α i).v r * (α i).v r) + ∑ i, nucV r * ((β i).v r * (β i).v r)) = EE α β
  rw [integral_add (by fun_prop) (by fun_prop), integral_finsetSum _ fun _ _ => by fun_prop, integral_finsetSum _ fun _ _ => by fun_prop]
  --> ⊢ … + (… - ((∑ i, ∫ (a : Space), nucV a * ((α i).v a * (α i).v a)) + ∑ i, ∫ (a : Space), nucV a * ((β i).v a * (β i).v a))) = EE α β
  simp only [EE, E1, XX, pot_def, sum_sub_distrib, ← sum_div]; ring
theorem nuc_val : nuclearRepulsion nuclei = 9 / 2.18 + 27 / 11.52 + 108 / 6.292 + 3 / 9.34 + 12 / 4.112 + 36 / 5.228 := …  -- left out, as it's much like another proof
end HF
end
end

-- Module Up
def Up.Facts : Prop :=
  (((Numerics.«NT» (1 : ℕ)) = (13 : ℕ)) ∧ ((Numerics.«NT» (2 : ℕ)) = (12 : ℕ))) ∧
  True
section
noncomputable section
namespace HF
open QM Real Finset Numerics Filter Topology

theorem nuc_dn {i j} (h : i + j ≤ 3) (P) : ∫ x, nucV x * (dn i j P).v x = unuc i j P := by
  have p := pp_pos P
  --> p : 0 < pp P
  simp only [nucV, sum_mul]; rw [integral_finsetSum _ fun _ _ => by fun_prop]
  --> ⊢ ∑ i_1 ∈ range 4, ∫ (a : Space), nZ i_1 * (1 / ‖a - ax (nP i_1)‖) * (dn i j P).v a = unuc i j P
  refine sc fun A _ => ?_
  --> A : ℕ;  x✝ : A < 4
  --> ⊢ ∫ (a : Space), nZ A * (1 / ‖a - ax (nP A)‖) * (dn i j P).v a = nZ A * ∑ s ∈ range (hn i j), pK P * hk i j s * phh P (i + j - s) * (2 * π / pp P * (df (hi i s) * df (hi j s) * ((-2 * pp P) ^ (0 + hi i s / 2 + hi j s / 2) * boys (0 + hi i s / 2 + hi j s / 2) (pp P * (pz P - nP A) ^ 2))))
  simp only [mul_assoc (nZ A), integral_const_mul]; congr 1
  --> ⊢ ∫ (a : Space), 1 / ‖a - ax (nP A)‖ * (dn i j P).v a = …
  simp only [dn_herm h, mul_sum, mul_left_comm (1 / ‖_‖)]
  --> ⊢ ∫ (a : Space), ∑ x ∈ range (hn i j), pK P * hk i j x * phh P (i + j - x) * (1 / ‖a - ax (nP A)‖ * hermiteGauss (pp P) ![hi i x, hi j x, 0] (ax (pz P) - a)) = …
  rw [integral_finsetSum _ fun s _ => ?_]
  --> ⊢ ∑ i_1 ∈ range (hn i j), ∫ (a : Space), pK P * hk i j i_1 * phh P (i + j - i_1) * (1 / ‖a - ax (nP A)‖ * hermiteGauss (pp P) ![hi i i_1, hi j i_1, 0] (ax (pz P) - a)) = …
  · simp only [integral_const_mul, hermiteGauss_coulomb p, herm_ax]
  --> s : ℕ;  x✝ : s ∈ range (hn i j)
  --> ⊢ Integrable (fun a => pK P * hk i j s * phh P (i + j - s) * (1 / ‖a - ax (nP A)‖ * hermiteGauss (pp P) ![hi i s, hi j s, 0] (ax (pz P) - a))) volume
  · exact (Weight.mul_rapid (by fun_prop) (Trial.rapid (by fun_prop (disch := assumption)))).integrable.const_mul _
def JB (g : Tr) : BF := (LinearMap.mul ℝ Tr).compr₂ (Cb.flip g)
theorem JB_apply (g a b) : JB g a b = Cb (a * b) g := rfl

theorem EE_up (F : Eri.Facts) : EE (fun i : Fin (NT 1) => uu 1 i) (fun i : Fin (NT 2) => uu 2 i) = EUP := by
  rw [EE, nuc_val]
  --> ⊢ ((9 / 2.18 + 27 / 11.52 + 108 / 6.292 + 3 / 9.34 + 12 / 4.112 + 36 / 5.228 + E1 fun i => uu 1 ↑i) + E1 fun i => uu 2 ↑i) + (Cb ((rho fun i => uu 1 ↑i) + rho fun i => uu 2 ↑i)) ((rho fun i => uu 1 ↑i) + rho fun i => uu 2 ↑i) / 2 = EUP
  generalize hg : rho (fun i : Fin (NT 1) => uu 1 i) + rho (fun i : Fin (NT 2) => uu 2 i) = g
  --> g : Tr;  hg : ((rho fun i => uu 1 ↑i) + rho fun i => uu 2 ↑i) = g  ⊢ … + (Cb g) g / 2 = EUP
  have G (h : Tr) : Cb g h = ∑ k ∈ range (NT 1), rr' 1 k * JB h (uu 1 k) (uu 1 k) + ∑ k ∈ range (NT 2), rr' 2 k * JB h (uu 2 k) (uu 2 k) := by
    simp [← hg, rho, rr', occ, JB_apply, sum_range]
  have J {b p q} (hb : b < 3) (hp : p < ns (min b 1)) (hq : q ≤ p) : Cb g (bs b p * bs b q) = uJ b p q := by
    have T (s : ℕ) := trace_eq s (JB (bs b p * bs b q)) fun d hd a ha c hc => by
      --> s d : ℕ;  hd : d < 3;  a : ℕ;  ha : a < ns (min d 1);  c : ℕ;  hc : c < ns (min d 1)
      --> ⊢ ((JB (bs b p * bs b q)) (bs d a)) (bs d c) = ?m.128 s d a c
      have := t_le hb; have := t_le hd
      --> this✝ : tx b + ty b ≤ 1;  this : tx d + ty d ≤ 1
      rw [JB_apply, bs_mul F (lt_NS ha) (lt_NS hc), bs_mul F (lt_NS hp) (lt_NS (hq.trans_lt hp)), Cb_dn (by omega) (by omega)]
    --> T : ∀ (s : ℕ), ∑ k ∈ range (NT s), rr' s k * ((JB (bs b p * bs b q)) (uu s k)) (uu s k) = trP s fun d a c => eri (tx d + tx d) (ty d + ty d) (pid a c) (tx b + tx b) (ty b + ty b) (pid p q)
    rw [G, T, T, uJ, if_pos ⟨hp, by omega⟩]; simp only [Nat.cast_zero, skip0]; /-> ⊢ ((trP 1 fun d a c => eri (tx d + tx d) (ty d + ty d) (pid a c) (tx b + tx b) (ty b + ty b) (pid p q)) + trP 2 fun d a c => eri (tx d + tx d) (ty d + ty d) (pid a c) (tx b + tx b) (ty b + ty b) (pid p q)) = ∑ x ∈ range 3, ∑ x_1 ∈ range (ns (min x 1)), ∑ x_2 ∈ range (ns (min x 1)), uP (min x 1) x_1 x_2 * eri (tx x + tx x) (ty x + ty x) (pid x_1 x_2) (tx b + tx b) (ty b + ty b) (pid p q) -/ simp only [trP, uP, add_mul, sum_add_distrib]
  have E (s : ℕ) : _ = uE s := trace_eq s ((1 / 2 : ℝ) • gr - pot nucV nucV_w + (1 / 2 : ℝ) • JB g - (1 / 2 : ℝ) • KR s) fun d hd a ha c hc => by
    --> s d : ℕ;  hd : d < 3;  a : ℕ;  ha : a < ns (min d 1);  c : ℕ;  hc : c < ns (min d 1)
    --> ⊢ (((1 / 2) • gr - pot nucV nucV_w + (1 / 2) • JB g - (1 / 2) • KR s) (bs d a)) (bs d c) = uh d a c + uJ d (max a c) (min a c) / 2 - oK s d a c / 2
    have := t_le hd
    --> this : tx d + ty d ≤ 1
    have j : Cb g (bs d a * bs d c) = uJ d (max a c) (min a c) := by
      rw [← J hd (max_lt ha hc) min_le_max]; /-> ⊢ (Cb g) (bs d a * bs d c) = (Cb g) (bs d (max a c) * bs d (min a c)) -/ rcases le_total a c with h | h <;> simp [h, mul_comm]
    bil; rw [KR_bs F s hd ha hc, JB_apply, Cb_comm, j, pot_def]; simp only [← v_mul]
    --> ⊢ (1 / 2 * (gr (bs d a)) (bs d c) - ∫ (x : Space), nucV x * (bs d a * bs d c).v x) + 1 / 2 * uJ d (max a c) (min a c) - 1 / 2 * oK s d a c = …
    rw [bs_mul F (lt_NS ha) (lt_NS hc), nuc_dn (by omega), uh, if_pos ⟨ha, hc⟩, bs, bs, gr_gt (sa_pos _) (sa_pos _)]; /-> ⊢ 1 / 2 * ggr (sa a) (sh0 a 1) (tx d) (ty d) (sa c) (sh0 c 1) (tx d) (ty d) - unuc (tx d + tx d) (ty d + ty d) (pid a c) + 1 / 2 * uJ d (max a c) (min a c) - 1 / 2 * oK s d a c = ggr (sa a) (sh0 a 1) (tx d) (ty d) (sa c) (sh0 c 1) (tx d) (ty d) / 2 - unuc (tx d + tx d) (ty d + ty d) (pid a c) + uJ d (max a c) (min a c) / 2 - oK s d a c / 2 -/ ring
  --> E : ∀ (s : ℕ), ∑ k ∈ range (NT s), rr' s k * (((1 / 2) • gr - pot nucV nucV_w + (1 / 2) • JB g - (1 / 2) • KR s) (uu s k)) (uu s k) = uE s
  rw [EUP, ← E, ← E, G, ENUC]; bil
  simp only [E1, XX, KR_apply, rr', occ, one_ne_zero, OfNat.ofNat_ne_zero, if_false, one_mul, sum_range, sum_add_distrib, sum_sub_distrib, ← mul_sum, ← sum_div]
  rw [sum_comm (γ := Fin (NT 1)), sum_comm (γ := Fin (NT 2))]; ring

def Ap (F : ℕ → Tr) (f : Tr) : Prop := Approximates (fun n => (F n).v) f.v
theorem conv_smul {F : ℕ → Space → ℝ} {f} (h : Converges F f) {c : ℕ → ℝ} {a} (hc : Tendsto c atTop (𝓝 a)) : Converges (fun n x => c n * F n x) fun x => a * f x := by
  obtain ⟨B, hB⟩ := hc.abs.bddAbove_range
  refine ⟨fun n => (h.measurable n).const_mul _, fun k => ?_, h.tendsto.mono fun x hx => hc.mul hx⟩
  obtain ⟨C, hC⟩ := h.decay k
  refine ⟨B * C, fun n x => ?_⟩
  have : |c n| ≤ B := hB ⟨n, rfl⟩
  rw [abs_mul, mul_left_comm]; exact mul_le_mul this (hC n x) (by positivity) ((abs_nonneg _).trans this)
theorem Ap.smul {F f} (h : Ap F f) {c : ℕ → ℝ} {a} (hc : Tendsto c atTop (𝓝 a)) : Ap (fun n => c n • F n) (a • f) := by
  refine ⟨fun n => (h.test n).const_mul (c n), Tr.trial _, conv_smul h.value hc, fun v => ?_⟩
  --> v : Space  ⊢ Converges (fun n => pd v ((fun n => c n • F n) n).v) (pd v (a • f).v)
  have (c : ℝ) (f : Tr) : pd v (c • f).v = fun x => c * pd v f.v x := funext fun x => pd_const_mul ..
  simp only [this]; /-> ⊢ Converges (fun n x => c n * pd v (F n).v x) fun x => a * pd v f.v x -/ exact conv_smul (h.slope v) hc
theorem Ap.add {F f G g} (h : Ap F f) (k : Ap G g) : Ap (fun n => F n + G n) (f + g) := Approximates.add h k
theorem Ap.ip {F f G g} (h : Ap F f) (k : Ap G g) : Tendsto (fun n => ip (F n) (G n)) atTop (𝓝 (ip f g)) := by
  simp only [ip_def]; /-> ⊢ Tendsto (fun n => ∫ (x : Space), (F n).v x * (G n).v x) atTop (𝓝 (∫ (x : Space), f.v x * g.v x)) -/ exact (h.value.mul k.value).integral
theorem on_approx (N : ℕ) (u : ℕ → Tr) (on : ∀ i < N, ∀ j < N, ip (u i) (u j) = if i = j then 1 else 0) :
    ∃ F : ℕ → ℕ → Tr, (∀ i < N, Ap (F i) (u i)) ∧ ∀ᶠ n in atTop, ∀ i < N, ∀ j < N, ip (F i n) (F j n) = if i = j then 1 else 0 := by
  induction N with
  --> on : ∀ i < 0, ∀ j < 0, (ip (u i)) (u j) = if i = j then 1 else 0
  --> ⊢ ∃ F, (∀ i < 0, Ap (F i) (u i)) ∧ ∀ᶠ (n : ℕ) in atTop, ∀ i < 0, ∀ j < 0, …
  | zero => exact ⟨0, by simp, by simp⟩
  | succ N ih =>
    --> ih : (∀ i < N, ∀ j < N, (ip (u i)) (u j) = if i = j then 1 else 0) → ∃ F, (∀ i < N, Ap (F i) (u i)) ∧ ∀ᶠ (n : ℕ) in atTop, ∀ i < N, ∀ j < N, (ip (F i n)) (F j n) = if i = j then 1 else 0
    --> on : ∀ i < N + 1, ∀ j < N + 1, (ip (u i)) (u j) = if i = j then 1 else 0
    --> ⊢ ∃ F, (∀ i < N + 1, Ap (F i) (u i)) ∧ ∀ᶠ (n : ℕ) in atTop, ∀ i < N + 1, ∀ j < N + 1, …
    obtain ⟨F, h1, h2⟩ := ih fun i a j b => on i (by omega) j (by omega)
    --> F : ℕ → ℕ → Tr;  h1 : ∀ i < N, Ap (F i) (u i)
    --> h2 : ∀ᶠ (n : ℕ) in atTop, ∀ i < N, ∀ j < N, (ip (F i n)) (F j n) = if i = j then 1 else 0
    obtain ⟨G, hG⟩ : ∃ G, Ap G (u N) := by
      obtain ⟨G, hG⟩ := (u N).trial.exists_approximates; /-> G : ℕ → Space → ℝ;  hG : Approximates G (u N).v -/ exact ⟨fun n => .mk _ (hG.test n).trial, hG⟩
    have A (K : ℕ) (h : K ≤ N) : Ap (fun n => G n + ∑ i ∈ range K, -ip (G n) (F i n) • F i n) (u N) := by
      induction K with
      --> h : 0 ≤ N  ⊢ Ap (fun n => G n + ∑ i ∈ range 0, -(ip (G n)) (F i n) • F i n) (u N)
      | zero => simpa using hG
      | succ K ih =>
        --> ih : K ≤ N → Ap (fun n => G n + ∑ i ∈ range K, -(ip (G n)) (F i n) • F i n) (u N);  h : K + 1 ≤ N
        --> ⊢ Ap (fun n => G n + ∑ i ∈ range (K + 1), -(ip (G n)) (F i n) • F i n) (u N)
        have := (ih (by omega)).add ((h1 K h).smul (hG.ip (h1 K h)).neg)
        --> this : Ap (fun n => G n + ∑ i ∈ range K, -(ip (G n)) (F i n) • F i n + -(ip (G n)) (F K n) • F K n) (u N + -(ip (u N)) (u K) • u K)
        rw [on N (by omega) K (by omega), if_neg (by omega)] at this
        --> this : Ap (fun n => G n + ∑ i ∈ range K, -(ip (G n)) (F i n) • F i n + -(ip (G n)) (F K n) • F K n) (u N + -0 • u K)
        simpa only [sum_range_succ, add_assoc, neg_zero, zero_smul, add_zero] using this
    obtain ⟨W, hW, o⟩ : ∃ W, Ap W (u N) ∧ ∀ᶠ n in atTop, ∀ j < N, ip (W n) (F j n) = 0 := ⟨_, A N le_rfl, h2.mono fun n h j hj => by
      --> n : ℕ;  h : ∀ i < N, ∀ j < N, (ip (F i n)) (F j n) = if i = j then 1 else 0;  j : ℕ;  hj : j < N
      --> ⊢ (ip (G n + ∑ i ∈ range N, -(ip (G n)) (F i n) • F i n)) (F j n) = 0
      rw [LinearMap.map_add₂, bf_suml, sc fun i a => by rw [h i a j hj]]; /-> ⊢ ((ip (G n)) (F j n) + ∑ i ∈ range N, -(ip (G n)) (F i n) * if i = j then 1 else 0) = 0 -/ simp [hj]⟩
    have l := hW.ip hW
    --> l : Tendsto (fun n => (ip (W n)) (W n)) atTop (𝓝 ((ip (u N)) (u N)))
    rw [on N (by omega) N (by omega), if_pos rfl] at l
    --> l : Tendsto (fun n => (ip (W n)) (W n)) atTop (𝓝 1)
    refine ⟨fun i => if i < N then F i else fun n => (√(ip (W n) (W n)))⁻¹ • W n, fun i a => ?_, ?_⟩
    --> i : ℕ;  a : i < N + 1
    --> ⊢ Ap ((fun i => if i < N then F i else fun n => (√((ip (W n)) (W n)))⁻¹ • W n) i) (u i)
    · beta_reduce; split_ifs with h
      --> h : i < N  ⊢ Ap (F i) (u i)
      · exact h1 i h
      --> h : ¬i < N  ⊢ Ap (fun n => (√((ip (W n)) (W n)))⁻¹ • W n) (u i)
      · rw [show i = N by omega]; /-> ⊢ Ap (fun n => (√((ip (W n)) (W n)))⁻¹ • W n) (u N) -/ simpa using hW.smul (l.sqrt.inv₀ (by simp))
    --> ⊢ ∀ᶠ (n : ℕ) in atTop, ∀ i < N + 1, ∀ j < N + 1, (ip ((fun i => if i < N then F i else fun n => (√((ip (W n)) (W n)))⁻¹ • W n) i n)) ((fun i => if i < N then F i else fun n => (√((ip (W n)) (W n)))⁻¹ • W n) j n) = if i = j then 1 else 0
    filter_upwards [h2, o, l.eventually_const_lt one_pos] with n a b c i p j q
    --> n : ℕ;  a : ∀ i < N, ∀ j < N, (ip (F i n)) (F j n) = if i = j then 1 else 0
    --> b : ∀ j < N, (ip (W n)) (F j n) = 0;  c : 0 < (ip (W n)) (W n);  i : ℕ;  p : i < N + 1;  j : ℕ
    --> q : j < N + 1
    --> ⊢ (ip ((if i < N then F i else …) n)) ((if j < N then F j else …) n) = if i = j then 1 else 0
    by_cases x : i < N <;> by_cases y : j < N <;> simp only [x, y, if_true, if_false]
    --> x : i < N;  y : j < N  ⊢ (ip (F i n)) (F j n) = if i = j then 1 else 0
    · exact a i x j y
    --> x : i < N;  y : ¬j < N  ⊢ (ip (F i n)) ((√((ip (W n)) (W n)))⁻¹ • W n) = if i = j then 1 else 0
    · rw [ip_comm, if_neg (by omega)]; /-> ⊢ (ip ((√((ip (W n)) (W n)))⁻¹ • W n)) (F i n) = 0 -/ simp [b i x]
    --> x : ¬i < N;  y : j < N  ⊢ (ip ((√((ip (W n)) (W n)))⁻¹ • W n)) (F j n) = if i = j then 1 else 0
    · rw [if_neg (by omega)]; /-> ⊢ (ip ((√((ip (W n)) (W n)))⁻¹ • W n)) (F j n) = 0 -/ simp [b j y]
    --> x : ¬i < N;  y : ¬j < N
    --> ⊢ (ip ((√((ip (W n)) (W n)))⁻¹ • W n)) ((√((ip (W n)) (W n)))⁻¹ • W n) = if i = j then 1 else 0
    · rw [if_pos (by omega)]; bil; field_simp; /-> ⊢ (ip (W n)) (W n) = √((ip (W n)) (W n)) ^ 2 -/ rw [sq_sqrt c.le]

theorem Cb_lim {F : ℕ → Tr} {f : Tr} (h : Converges (fun n => (F n).v) f.v) : Tendsto (fun n => Cb (F n) (F n)) atTop (𝓝 (Cb f f)) := by
  simp only [Cb_def, KF]
  --> ⊢ Tendsto (fun n => ∫ (p : Space × Space), ‖p.1 - p.2‖⁻¹ * ((F n).v p.1 * (F n).v p.2)) atTop (𝓝 (∫ (p : Space × Space), ‖p.1 - p.2‖⁻¹ * (f.v p.1 * f.v p.2)))
  refine Converges.integral_mul ⟨fun n => by fun_prop, fun k => ?_, ?_⟩ wC
  --> k : ℕ  ⊢ ∃ C, ∀ (n : ℕ) (x : Space × Space), (1 + ‖x‖) ^ k * |(F n).v x.1 * (F n).v x.2| ≤ C
  · obtain ⟨C, hC⟩ := h.decay k
    --> C : ℝ;  hC : ∀ (n : ℕ) (x : Space), (1 + ‖x‖) ^ k * |(F n).v x| ≤ C
    refine ⟨C * C, fun n p => le_trans ?_ (mul_le_mul (hC n p.1) (hC n p.2) (by positivity) (le_trans (by positivity) (hC n 0)))⟩
    --> n : ℕ;  p : Space × Space
    --> ⊢ (1 + ‖p‖) ^ k * |(F n).v p.1 * (F n).v p.2| ≤ (1 + ‖p.1‖) ^ k * |(F n).v p.1| * ((1 + ‖p.2‖) ^ k * |(F n).v p.2|)
    rw [mul_mul_mul_comm, ← mul_pow, abs_mul]; gcongr
    --> ⊢ 1 + ‖p‖ ≤ (1 + ‖p.1‖) * (1 + ‖p.2‖)
    have := max_le_add_of_nonneg (norm_nonneg p.1) (norm_nonneg p.2)
    --> this : max ‖p.1‖ ‖p.2‖ ≤ ‖p.1‖ + ‖p.2‖
    rw [Prod.norm_def]; /-> ⊢ 1 + max ‖p.1‖ ‖p.2‖ ≤ (1 + ‖p.1‖) * (1 + ‖p.2‖) -/ nlinarith [mul_nonneg (norm_nonneg p.1) (norm_nonneg p.2)]
  --> ⊢ ∀ᵐ (x : Space × Space), Tendsto (fun x_1 => (F x_1).v x.1 * (F x_1).v x.2) atTop (𝓝 (f.v x.1 * f.v x.2))
  · filter_upwards [Measure.quasiMeasurePreserving_fst.ae h.tendsto, Measure.quasiMeasurePreserving_snd.ae h.tendsto] with p a b using a.mul b

theorem upper (F : Eri.Facts) (G : Up.Facts) {b} (hb : EUP < b) :
    ∃ (α : Fin 13 → Space → ℝ) (β : Fin 12 → Space → ℝ), AreOrbitals α ∧ AreOrbitals β ∧ hartreeFock nuclei α β < b := by
  rw [← G.1.1, ← G.1.2]; rw [← EE_up F] at hb
  --> hb : (EE (fun i => uu 1 ↑i) fun i => uu 2 ↑i) < b
  have S (s : ℕ) (hs : s < 3) : ∃ A : ℕ → Fin (NT s) → Tr, (∀ᶠ n in atTop, AreOrbitals fun i => (A n i).v) ∧
      Tendsto (fun n => E1 (A n)) atTop (𝓝 (E1 fun i : Fin (NT s) => uu s i)) ∧ Converges (fun n => (rho (A n)).v) (rho fun i : Fin (NT s) => uu s i).v := by
    obtain ⟨A, h1, h2⟩ := on_approx (NT s) (uu s) fun i a j b => uu_on F hs a b
    --> A : ℕ → ℕ → Tr;  h1 : ∀ i < NT s, Ap (A i) (uu s i)
    --> h2 : ∀ᶠ (n : ℕ) in atTop, ∀ i < NT s, ∀ j < NT s, (ip (A i n)) (A j n) = if i = j then 1 else 0
    have h (i : Fin (NT s)) := h1 i i.2
    --> h : ∀ (i : Fin (NT s)), Ap (A ↑i) (uu s ↑i)
    refine ⟨fun n i => A i n, h2.mono fun n k => ⟨fun i => ⟨((h i).test n).1, ((h i).test n).2⟩, fun i j => ?_⟩, ?_, ?_⟩
    --> n : ℕ;  k : ∀ i < NT s, ∀ j < NT s, (ip (A i n)) (A j n) = if i = j then 1 else 0;  i j : Fin (NT s)
    --> ⊢ ∫ (r : Space), (fun i => ((fun n i => A (↑i) n) n i).v) i r * (fun i => ((fun n i => A (↑i) n) n i).v) j r = if i = j then 1 else 0
    · simp only [← ip_def, k i i.2 j j.2, Fin.val_inj]
    --> ⊢ Tendsto (fun n => E1 ((fun n i => A (↑i) n) n)) atTop (𝓝 (E1 fun i => uu s ↑i))
    · simp only [E1, XX, gr_sq, pot_def]
      --> ⊢ Tendsto (fun n => ∑ i, ((∫ (x : Space), gradSq (A (↑i) n).v x) / 2 - ∫ (x : Space), nucV x * ((A (↑i) n).v x * (A (↑i) n).v x)) - (∑ x, ∑ x_1, (Cb (A (↑x) n * A (↑x_1) n)) (A (↑x) n * A (↑x_1) n)) / 2) atTop (𝓝 (∑ i, ((∫ (x : Space), gradSq (uu s ↑i).v x) / 2 - ∫ (x : Space), nucV x * ((uu s ↑i).v x * (uu s ↑i).v x)) - (∑ x, ∑ x_1, (Cb (uu s ↑x * uu s ↑x_1)) (uu s ↑x * uu s ↑x_1)) / 2))
      exact (tendsto_finsetSum _ fun i _ => ((Approximates.gradSq (h i)).integral.div_const _).sub (((h i).value.mul (h i).value).integral_mul nucV_w)).sub
        ((tendsto_finsetSum _ fun (i : Fin _) _ => tendsto_finsetSum _ fun (j : Fin _) _ => Cb_lim (F := fun n => A i n * A j n) (f := uu s i * uu s j) ((h i).value.mul (h j).value)).div_const _)
    --> ⊢ Converges (fun n => (rho ((fun n i => A (↑i) n) n)).v) (rho fun i => uu s ↑i).v
    · have (α : Fin (NT s) → Tr) : (rho α).v = fun x => ∑ i, (α i).v x * (α i).v x := by ext; /-> x✝ : Space  ⊢ (rho α).v x✝ = ∑ i, (α i).v x✝ * (α i).v x✝ -/ simp [rho]
      simp only [this]; /-> ⊢ Converges (fun n x => ∑ i, (A (↑i) n).v x * (A (↑i) n).v x) fun x => ∑ i, (uu s ↑i).v x * (uu s ↑i).v x -/ exact Converges.sum _ fun i _ => (h i).value.mul (h i).value
  obtain ⟨A, a1, a2, a3⟩ := S 1 (by omega)
  --> A : ℕ → Fin (NT 1) → Tr;  a1 : ∀ᶠ (n : ℕ) in atTop, AreOrbitals fun i => (A n i).v
  --> a2 : Tendsto (fun n => E1 (A n)) atTop (𝓝 (E1 fun i => uu 1 ↑i))
  --> a3 : Converges (fun n => (rho (A n)).v) (rho fun i => uu 1 ↑i).v
  obtain ⟨B, b1, b2, b3⟩ := S 2 (by omega)
  --> B : ℕ → Fin (NT 2) → Tr;  b1 : ∀ᶠ (n : ℕ) in atTop, AreOrbitals fun i => (B n i).v
  --> b2 : Tendsto (fun n => E1 (B n)) atTop (𝓝 (E1 fun i => uu 2 ↑i))
  --> b3 : Converges (fun n => (rho (B n)).v) (rho fun i => uu 2 ↑i).v
  obtain ⟨n, x, y, z⟩ := (a1.and (b1.and ((((a2.const_add _).add b2).add ((Cb_lim (F := fun n => rho (A n) + rho (B n)) (f := rho _ + rho _) (a3.add b3)).div_const 2)).eventually_lt_const hb))).exists
  --> n : ℕ;  x : AreOrbitals fun i => (A n i).v;  y : AreOrbitals fun i => (B n i).v
  --> z : nuclearRepulsion nuclei + E1 (A n) + E1 (B n) + (Cb (rho (A n) + rho (B n))) (rho (A n) + rho (B n)) / 2 < b
  exact ⟨_, _, x, y, (EE_eq _ _).trans_lt z⟩
end HF
end
end

-- Module Res
def Res.Facts : Prop :=
  (((0 : ℕ) < Numerics.«NS») ∧ (∀ «b» : ℕ, «b» < (3 : ℕ) → (∀ «n» : ℕ, «n» < (Numerics.«nl» «b») → (((Numerics.«lpq» «b» «n» (0 : ℕ)) < Numerics.«NQ») ∧ (((Numerics.«lpq» «b» «n» (1 : ℕ)) ≤ (Numerics.«lpq» «b» «n» (0 : ℕ))) ∧ (((Numerics.«lpos» «b» (Numerics.«lpq» «b» «n» (0 … (the rest restates the numerics in Lean)
section
noncomputable section
namespace HF
open QM Real Finset Numerics

def bq (p : ℕ) : Tr := bs (p / NS) (p % NS)
theorem emb_eq {b n} (hb : b < 6) (hn : n ≤ NS) (x : ℕ → ℝ) :
    ∑ p ∈ range NQ, (if p / NS = b ∧ p % NS < n then x (p % NS) else 0) • bq p = ∑ a ∈ range n, x a • bs b a := by
  refine (sum_range_div_mod 6 NS fun d a => (if d = b ∧ a < n then x a else 0) • bs d a).trans ?_
  --> ⊢ ∑ i ∈ range 6, ∑ j ∈ range NS, (if i = b ∧ j < n then x j else 0) • bs i j = ∑ a ∈ range n, x a • bs b a
  rw [sum_eq_single_of_mem b (mem_range.2 hb) fun d _ h => by simp [h]]
  --> ⊢ ∑ j ∈ range NS, (if b = b ∧ j < n then x j else 0) • bs b j = ∑ a ∈ range n, x a • bs b a
  simp only [true_and, ite_smul, zero_smul]; rw [← sum_filter]; congr 1; ext; simp; /-> ⊢ a✝ < n → a✝ < NS -/ omega
def Vt : Tr := ∑ a ∈ range NS, sh0 a 2 • bs 0 a
def vf (k j : ℕ) : Tr := ∑ p ∈ range NQ, vc k j p • bq p
theorem bs_nice (b a) : bs b a ∈ Nice := gt_nice (sa_pos a) ..
theorem vf_nice (k j) : vf k j ∈ Nice := sum_mem fun _ _ => Nice.smul_mem _ (bs_nice ..)
def gg0 (k : ℕ) : Tr := ∑ a ∈ range (ns (om1 k)), og (om1 k) (oi 0 k) a • bs (ob 0 k) a
def gg (k : ℕ) : Tr := gg0 k * bs 0 (NS - 1)
def res (k : ℕ) : Tr := uu 0 k * Vt + gg k - ∑ j ∈ range NT0, rk j • (uu 0 j * vf k j)
theorem res_eq (F : Res.Facts) (k x) : (res k).v x = ∑ p ∈ range NQ, ∑ q ∈ range NQ, rc k p q * ((bq p).v x * (bq q).v x) := by
  have h := F.1.1
  --> h : 0 < NS
  have e1 (k : ℕ) : ∑ p ∈ range NQ, ucf k p • bq p = uu 0 k := emb_eq ((ob_lt ..).trans (by omega)) (min_le_left ..) _
  have e2 : ∑ p ∈ range NQ, gcf k p • bq p = gg0 k := emb_eq ((ob_lt ..).trans (by omega)) (min_le_left ..) _
  have e3 : ∑ p ∈ range NQ, Vcf p • bq p = Vt := emb_eq (by omega) le_rfl (sh0 · 2)
  have e4 : ∑ q ∈ range NQ, (if q = NS - 1 then (1 : ℝ) else 0) • bq q = bs 0 (NS - 1) := by
    have a : NS - 1 < NS := by omega
    simp [show NS - 1 < NQ by unfold NQ; omega, bq, Nat.div_eq_of_lt a]
  have e5 (p q : ℕ) : rc k p q = ucf k p * Vcf q + gcf k p * (if q = NS - 1 then (1 : ℝ) else 0) - ∑ j ∈ range NT0, rk j * (ucf j p * vc k j q) := by
    rw [rc, ite_eq_left_iff]; intro n
    --> n : ¬(p / NS < 3 ∧ p % NS < ns (min (p / NS) 1))
    --> ⊢ 0 = (ucf k p * Vcf q + gcf k p * if q = NS - 1 then 1 else 0) - ∑ j ∈ range NT0, rk j * (ucf j p * vc k j q)
    have (k : ℕ) : ¬(p / NS = ob 0 k ∧ p % NS < ns (om1 k)) := fun h => n (by rw [h.1]; /-> e2 : ∑ p ∈ range NQ, gcf k✝ p • bq p = gg0 k✝;  h : p / NS = ob 0 k ∧ p % NS < ns (om1 k)  ⊢ ob 0 k < 3 ∧ p % NS < ns (min (ob 0 k) 1) -/ exact ⟨ob_lt .., h.2⟩)
    simp only [ucf, gcf, if_neg (this _)]; /-> ⊢ 0 = (0 * Vcf q + 0 * if q = NS - 1 then 1 else 0) - ∑ x ∈ range NT0, rk x * (0 * vc k x q) -/ simp
  simp only [res, gg, vf, ← e1, ← e2, ← e3, ← e4, e5, v_sub, v_add, v_mul, v_sum, v_smul]
  simp only [sum_mul (s := range NQ)]; simp only [mul_sum]; rw [sum_c3 _ _ (range NT0)]; simp only [← sum_add_distrib, ← sum_sub_distrib]
  refine sc fun p _ => sc fun q _ => ?_
  --> p : ℕ;  x✝¹ : p < NQ;  q : ℕ;  x✝ : q < NQ
  --> ⊢ ucf k p * (bq p).v x * (Vcf q * (bq q).v x) + gcf k p * (bq p).v x * ((if q = NS - 1 then 1 else 0) * (bq q).v x) - ∑ k_1 ∈ range NT0, rk k_1 * (ucf k_1 p * (bq p).v x * (vc k k_1 q * (bq q).v x)) = ((ucf k p * Vcf q + gcf k p * if q = NS - 1 then 1 else 0) - ∑ j ∈ range NT0, rk j * (ucf j p * vc k j q)) * ((bq p).v x * (bq q).v x)
  rw [sub_mul, sum_mul]; congr 1; ring; /-> ⊢ … = ∑ i ∈ range NT0, rk i * (ucf i p * vc k i q) * ((bq p).v x * (bq q).v x) -/ exact sc fun _ _ => by ring
theorem sum_fold (n : ℕ) (c : ℕ → ℕ → ℝ) (x : ℕ → ℝ) : ∑ p ∈ range n, ∑ q ∈ range n, c p q * (x p * x q) =
    ∑ p ∈ range n, ∑ q ∈ range (p + 1), (if p = q then c p p else c p q + c q p) * (x p * x q) := by
  induction n with
  --> ⊢ ∑ p ∈ range 0, ∑ q ∈ range 0, c p q * (x p * x q) = ∑ p ∈ range 0, …
  | zero => rfl
  | succ n ih =>
    --> ih : ∑ p ∈ range n, ∑ q ∈ range n, c p q * (x p * x q) = ∑ p ∈ range n, ∑ q ∈ range (p + 1), (if p = q then c p p else c p q + c q p) * (x p * x q)
    --> ⊢ ∑ p ∈ range (n + 1), ∑ q ∈ range (n + 1), c p q * (x p * x q) = ∑ p ∈ range (n + 1), …
    conv_rhs => rw [sum_range_succ, ← ih, sum_range_succ, sc (A := fun q => ite _ _ _ * _) fun q h => by rw [if_neg h.ne']]
    --> ⊢ … = ∑ p ∈ range n, ∑ q ∈ range n, c p q * (x p * x q) + (∑ i ∈ range n, (c n i + c i n) * (x n * x i) + (if n = n then c n n else c n n + c n n) * (x n * x n))
    simp only [sum_range_succ, sum_add_distrib, add_mul, if_true, mul_comm (x n)]; /-> ⊢ ∑ x_1 ∈ range n, ∑ q ∈ range n, c x_1 q * (x x_1 * x q) + ∑ x_1 ∈ range n, c n x_1 * (x x_1 * x n) + (∑ x_1 ∈ range n, c x_1 n * (x x_1 * x n) + c n n * (x n * x n)) = ∑ x_1 ∈ range n, ∑ q ∈ range n, c x_1 q * (x x_1 * x q) + (∑ x_1 ∈ range n, c n x_1 * (x x_1 * x n) + ∑ x_1 ∈ range n, c x_1 n * (x x_1 * x n) + c n n * (x n * x n)) -/ ring
def ld (b n : ℕ) : Tr := dn (li b n) (lj b n) (lP b n)
theorem res_list (E : Eri.Facts) (F : Res.Facts) {k} (hk : k < NT0) : res k = ∑ n ∈ range (nl (ob 0 k)), lc (ob 0 k) n (oi 0 k) • ld (ob 0 k) n := by
  ext x
  --> x : Space  ⊢ (res k).v x = (∑ n ∈ range (nl (ob 0 k)), lc (ob 0 k) n (oi 0 k) • ld (ob 0 k) n).v x
  have h := F.1.2 _ (ob_lt 0 k)
  --> h : ∀ n < nl (ob 0 k), lpq (ob 0 k) n 0 < NQ ∧ lpq (ob 0 k) n 1 ≤ lpq (ob 0 k) n 0 ∧ lpos (ob 0 k) (lpq (ob 0 k) n 0) (lpq (ob 0 k) n 1) = n ∧ tx (lpq (ob 0 k) n 0 / NS) + tx (lpq (ob 0 k) n 1 / NS) + (ty (lpq (ob 0 k) n 0 / NS) + ty (lpq (ob 0 k) n 1 / NS)) ≤ 3
  have o : ok (ob 0 k) (oi 0 k) = k := by unfold ob oi; /-> ⊢ ok (if k < nt 0 0 then 0 else if k - nt 0 0 < nt 0 1 then 1 else 2) (if k < nt 0 0 then k else if k - nt 0 0 < nt 0 1 then k - nt 0 0 else k - nt 0 0 - nt 0 1) = k -/ split_ifs <;> simp [ok] <;> omega
  rw [res_eq F, sum_fold, sum_sigma', v_sum]; symm
  --> ⊢ ∑ i ∈ range (nl (ob 0 k)), (lc (ob 0 k) i (oi 0 k) • ld (ob 0 k) i).v x = ∑ x_1 ∈ (range NQ).sigma fun p => range (p + 1), (if x_1.fst = x_1.snd then rc k x_1.fst x_1.fst else rc k x_1.fst x_1.snd + rc k x_1.snd x_1.fst) * ((bq x_1.fst).v x * (bq x_1.snd).v x)
  refine sum_of_injOn (fun n => ⟨lpq (ob 0 k) n 0, lpq (ob 0 k) n 1⟩) (fun a ha b hb e => ?_) (fun n hn => ?_) (fun p hp n => ?_) fun n hn => ?_
  --> a : ℕ;  ha : a ∈ ↑(range (nl (ob 0 k)));  b : ℕ;  hb : b ∈ ↑(range (nl (ob 0 k)))
  --> e : (fun n => ⟨lpq (ob 0 k) n 0, lpq (ob 0 k) n 1⟩) a = (fun n => ⟨lpq (ob 0 k) n 0, lpq (ob 0 k) n 1⟩) b
  --> ⊢ a = b
  · simp at e; /-> e : lpq (ob 0 k) a 0 = lpq (ob 0 k) b 0 ∧ lpq (ob 0 k) a 1 = lpq (ob 0 k) b 1 -/ rw [← (h a (by simpa using ha)).2.2.1, e.1, e.2, (h b (by simpa using hb)).2.2.1]
  --> n : ℕ;  hn : n ∈ ↑(range (nl (ob 0 k)))
  --> ⊢ (fun n => ⟨lpq (ob 0 k) n 0, lpq (ob 0 k) n 1⟩) n ∈ ↑((range NQ).sigma fun p => range (p + 1))
  · have := h n (by simpa using hn); simp; /-> this : lpq (ob 0 k) n 0 < NQ ∧ lpq (ob 0 k) n 1 ≤ lpq (ob 0 k) n 0 ∧ lpos (ob 0 k) (lpq (ob 0 k) n 0) (lpq (ob 0 k) n 1) = n ∧ tx (lpq (ob 0 k) n 0 / NS) + tx (lpq (ob 0 k) n 1 / NS) + (ty (lpq (ob 0 k) n 0 / NS) + ty (lpq (ob 0 k) n 1 / NS)) ≤ 3  ⊢ lpq (ob 0 k) n 0 < NQ ∧ lpq (ob 0 k) n 1 ≤ lpq (ob 0 k) n 0 -/ omega
  --> p : (_ : ℕ) × ℕ;  hp : p ∈ (range NQ).sigma fun p => range (p + 1)
  --> n : p ∉ (fun n => ⟨lpq (ob 0 k) n 0, lpq (ob 0 k) n 1⟩) '' ↑(range (nl (ob 0 k)))
  --> ⊢ (if p.fst = p.snd then rc k p.fst p.fst else rc k p.fst p.snd + rc k p.snd p.fst) * ((bq p.fst).v x * (bq p.snd).v x) = 0
  · simp only [mem_sigma, mem_range] at hp
    --> hp : p.fst < NQ ∧ p.snd < p.fst + 1
    rcases F.2.1 k hk _ hp.1 _ hp.2 with z | z
    --> z : lpos (ob 0 k) p.fst p.snd < nl (ob 0 k) ∧ lpq (ob 0 k) (lpos (ob 0 k) p.fst p.snd) 0 = p.fst ∧ lpq (ob 0 k) (lpos (ob 0 k) p.fst p.snd) 1 = p.snd
    · exact (n ⟨_, by simpa using z.1, by simp [z.2]⟩).elim
    --> z : rf k p.fst p.snd = 0
    · exact mul_eq_zero_of_left z _
  --> n : ℕ;  hn : n ∈ range (nl (ob 0 k))  ⊢ (long)
  · rw [v_smul, lc, if_pos (oi_lt hk), o, ← v_mul, bq, bq, bs_mul E (Nat.mod_lt _ F.1.1) (Nat.mod_lt _ F.1.1)]; rfl
theorem res_Cb (E : Eri.Facts) (F : Res.Facts) : ∑ k ∈ range NT0, Cb (res k) (res k) / (1 + dk k) = RCB := by
  rw [sc fun k hk => by rw [res_list E F hk, bf_sum, sum_div]]
  --> ⊢ ∑ i ∈ range NT0, ∑ i_1 ∈ range (nl (ob 0 i)), (lc (ob 0 i) i_1 (oi 0 i) * ∑ j ∈ range (nl (ob 0 i)), lc (ob 0 i) j (oi 0 i) * (Cb (ld (ob 0 i) i_1)) (ld (ob 0 i) j)) / (1 + dk i) = RCB
  simp only [mul_div_right_comm]
  --> ⊢ ∑ x ∈ range NT0, ∑ x_1 ∈ range (nl (ob 0 x)), lc (ob 0 x) x_1 (oi 0 x) / (1 + dk x) * ∑ j ∈ range (nl (ob 0 x)), lc (ob 0 x) j (oi 0 x) * (Cb (ld (ob 0 x) x_1)) (ld (ob 0 x) j) = RCB
  refine (sum_NT 0 fun b i => ∑ n ∈ range (nl b), lw b n i * ∑ l ∈ range (nl b), lc b l i * Cb (ld b n) (ld b l)).trans (sc fun b hb => ?_)
  --> b : ℕ;  hb : b < 3
  --> ⊢ ∑ i ∈ range (nt 0 (min b 1)), ∑ n ∈ range (nl b), lw b n i * ∑ l ∈ range (nl b), lc b l i * (Cb (ld b n)) (ld b l) = ∑ n ∈ range (nl b), lrow b n
  simp only [mul_sum]; rw [sum_c3]; simp only [← mul_assoc, ← sum_mul]
  --> ⊢ ∑ x ∈ range (nl b), ∑ x_1 ∈ range (nl b), (∑ i ∈ range (nt 0 (min b 1)), lw b x i * lc b x_1 i) * (Cb (ld b x)) (ld b x_1) = ∑ n ∈ range (nl b), lrow b n
  rw [sum_tri _ _ fun n l => by rw [Cb_comm]; congr 1; /-> n l : ℕ  ⊢ ∑ i ∈ range (nt 0 (min b 1)), lw b n i * lc b l i = ∑ i ∈ range (nt 0 (min b 1)), lw b l i * lc b n i -/ exact sc fun _ _ => by simp only [lw]; /-> x✝ : x✝¹ < nt 0 (min b 1)  ⊢ lc b n x✝¹ / (1 + dw (min b 1) x✝¹) * lc b l x✝¹ = lc b l x✝¹ / (1 + dw (min b 1) x✝¹) * lc b n x✝¹ -/ ring]
  --> ⊢ ∑ i ∈ range (nl b), ((∑ i_1 ∈ range (nt 0 (min b 1)), lw b i i_1 * lc b i i_1) * (Cb (ld b i)) (ld b i) + 2 * ∑ j ∈ range i, (∑ i_1 ∈ range (nt 0 (min b 1)), lw b i i_1 * lc b j i_1) * (Cb (ld b i)) (ld b j)) = ∑ n ∈ range (nl b), lrow b n
  refine sc fun n hn => ?_
  --> n : ℕ;  hn : n < nl b
  --> ⊢ (∑ i ∈ range (nt 0 (min b 1)), lw b n i * lc b n i) * (Cb (ld b n)) (ld b n) + 2 * ∑ j ∈ range n, (∑ i ∈ range (nt 0 (min b 1)), lw b n i * lc b j i) * (Cb (ld b n)) (ld b j) = lrow b n
  have d (n : ℕ) (h : n < nl b) : li b n + lj b n ≤ 3 := (F.1.2 b hb n h).2.2.2
  rw [lrow, if_pos hn, ld, Cb_dn (d n hn) (d n hn)]; congr 2
  --> ⊢ ∑ j ∈ range n, … * (Cb (dn (li b n) (lj b n) (lP b n))) (ld b j) = ∑ l ∈ range n, lF b n l
  exact sc fun l hl => by rw [ld, Cb_dn (d n hn) (d l (hl.trans hn))]; /-> l : ℕ;  hl : l < n  ⊢ (∑ i ∈ range (nt 0 (min b 1)), lw b n i * lc b l i) * eri (li b n) (lj b n) (lP b n) (li b l) (lj b l) (lP b l) = lF b n l -/ rfl
theorem res_ip (E : Eri.Facts) (F : Res.Facts) {k} (hk : k < NT0) : ip (res k) (uu 0 k) = RUk k := by
  rw [res_list E F hk, uu, ou, bf_sum]
  --> ⊢ ∑ i ∈ range (nl (ob 0 k)), lc (ob 0 k) i (oi 0 k) * ∑ j ∈ range (ns (min (ob 0 k) 1)), oU 0 (min (ob 0 k) 1) (oi 0 k) j * (ip (ld (ob 0 k) i)) (bs (ob 0 k) j) = RUk k
  refine sc fun n _ => congrArg _ (sc fun a ha => ?_)
  --> n : ℕ;  x✝ : n < nl (ob 0 k);  a : ℕ;  ha : a < ns (min (ob 0 k) 1)
  --> ⊢ oU 0 (min (ob 0 k) 1) (oi 0 k) a * (ip (ld (ob 0 k) n)) (bs (ob 0 k) a) = oU 0 (om1 k) (oi 0 k) a * lov (ob 0 k) n a
  rw [lov, if_pos ha, ld, dn, bs]; bil; rw [ip_gt (pp_pos _) (sa_pos _)]; /-> ⊢ oU 0 (min (ob 0 k) 1) (oi 0 k) a * (pK (lP (ob 0 k) n) * gov (pp (lP (ob 0 k) n)) (pz (lP (ob 0 k) n)) (li (ob 0 k) n) (lj (ob 0 k) n) (sa a) (sh0 a 1) (tx (ob 0 k)) (ty (ob 0 k))) = oU 0 (om1 k) (oi 0 k) a * (pK (lP (ob 0 k) n) * gov (pp (lP (ob 0 k) n)) (pz (lP (ob 0 k) n)) (li (ob 0 k) n) (lj (ob 0 k) n) (sa a) (sh0 a 1) (tx (ob 0 k)) (ty (ob 0 k))) -/ rfl
theorem vf_gr (k) : ∑ j ∈ range NT0, rk j * gr (vf k j) (vf k j) = VGk k := by
  refine sc fun j _ => ?_; rw [vf, bf_sum]; refine congrArg _ (sc fun p _ => ?_)
  --> j : ℕ;  x✝¹ : j < NT0;  p : ℕ;  x✝ : p < NQ
  --> ⊢ vc k j p * ∑ j_1 ∈ range NQ, vc k j j_1 * (gr (bq p)) (bq j_1) = if vc k j p = 0 then 0 else vc k j p * ∑ q ∈ range NQ, vc k j q * bgr (p / NS) (p % NS) (q / NS) (q % NS)
  split_ifs with h
  --> h : vc k j p = 0  ⊢ vc k j p * ∑ j_1 ∈ range NQ, vc k j j_1 * (gr (bq p)) (bq j_1) = 0
  · rw [h, zero_mul]
  --> h : ¬vc k j p = 0
  --> ⊢ vc k j p * ∑ j_1 ∈ range NQ, vc k j j_1 * (gr (bq p)) (bq j_1) = vc k j p * ∑ q ∈ range NQ, vc k j q * bgr (p / NS) (p % NS) (q / NS) (q % NS)
  · simp only [bq, bs, gr_gt (sa_pos _) (sa_pos _), bgr]
end HF
end
end

-- Module Perron
section
noncomputable section
namespace HF
open QM Real Finset

section
variable {V : Type} [NormedAddCommGroup V] [InnerProductSpace ℝ V]
theorem orbit_le (T : V →ₗ[ℝ] V) (hT : T.IsSymmetric) (x : V) (C : ℝ) (h : ∀ n : ℕ, ‖(T ^ n) x‖ ≤ C) : ‖T x‖ ≤ ‖x‖ := by
  have cv (y : V) : ‖T y‖ - ‖y‖ ≤ ‖T (T y)‖ - ‖T y‖ := by
    have : ‖T y‖ ^ 2 ≤ ‖y‖ * ‖T (T y)‖ := by rw [← real_inner_self_eq_norm_sq, hT]; /-> ⊢ inner ℝ y (T (T y)) ≤ ‖y‖ * ‖T (T y)‖ -/ exact real_inner_le_norm _ _
    have := two_mul_le_add_of_sq_le_mul (norm_nonneg _) (norm_nonneg _) this
    --> this : 2 * ‖T y‖ ≤ ‖y‖ + ‖T (T y)‖
    linarith
  have S (n : ℕ) : (T ^ (n + 1)) x = T ((T ^ n) x) := by rw [pow_succ']; /-> ⊢ (T * T ^ n) x = T ((T ^ n) x) -/ rfl
  have k (n : ℕ) : ‖T x‖ - ‖x‖ ≤ ‖T ((T ^ n) x)‖ - ‖(T ^ n) x‖ ∧ n * (‖T x‖ - ‖x‖) ≤ ‖(T ^ n) x‖ := by
    induction n with
    --> ⊢ ‖T x‖ - ‖x‖ ≤ ‖T ((T ^ 0) x)‖ - ‖(T ^ 0) x‖ ∧ ↑0 * (‖T x‖ - ‖x‖) ≤ ‖(T ^ 0) x‖
    | zero => simp
    --> ih : ‖T x‖ - ‖x‖ ≤ ‖T ((T ^ n) x)‖ - ‖(T ^ n) x‖ ∧ ↑n * (‖T x‖ - ‖x‖) ≤ ‖(T ^ n) x‖
    --> ⊢ ‖T x‖ - ‖x‖ ≤ ‖T ((T ^ (n + 1)) x)‖ - ‖(T ^ (n + 1)) x‖ ∧ ↑(n + 1) * (‖T x‖ - ‖x‖) ≤ ‖(T ^ (n + 1)) x‖
    | succ n ih => rw [S]; /-> ⊢ ‖T x‖ - ‖x‖ ≤ ‖T (T ((T ^ n) x))‖ - ‖T ((T ^ n) x)‖ ∧ ↑(n + 1) * (‖T x‖ - ‖x‖) ≤ ‖T ((T ^ n) x)‖ -/ exact ⟨ih.1.trans (cv _), by push_cast; /-> ⊢ (↑n + 1) * (‖T x‖ - ‖x‖) ≤ ‖T ((T ^ n) x)‖ -/ linarith [ih.1, ih.2]⟩
  by_contra! H
  --> H : ‖x‖ < ‖T x‖  ⊢ False
  obtain ⟨n, hn⟩ := exists_nat_gt (C / (‖T x‖ - ‖x‖))
  --> n : ℕ;  hn : C / (‖T x‖ - ‖x‖) < ↑n
  rw [div_lt_iff₀ (by linarith)] at hn
  --> hn : C < ↑n * (‖T x‖ - ‖x‖)
  linarith [(k n).2, h n]

open TensorProduct in
theorem kraus {ι κ : Type} (s : Finset ι) (w : ι → ℝ) (hw : ∀ i, 0 ≤ w i) (A : ι → V →ₗ[ℝ] V) (hA : ∀ i, (A i).IsSymmetric)
    (Z : V → ℝ) (h0 : ∀ f, inner ℝ f f ≤ Z f) (h1 : ∀ f, ∑ i ∈ s, w i * Z (A i f) ≤ Z f) (t : Finset κ) (r : κ → ℝ) (f : κ → V) :
    ∑ a ∈ t, ∑ b ∈ t, r a * r b * ∑ i ∈ s, w i * inner ℝ (f a) (A i (f b)) ^ 2 ≤ ∑ a ∈ t, ∑ b ∈ t, r a * r b * inner ℝ (f a) (f b) ^ 2 := by
  let T : V ⊗[ℝ] V →ₗ[ℝ] V ⊗[ℝ] V := ∑ i ∈ s, w i • map (A i) (A i)
  have Tt (f g : V) : T (f ⊗ₜ g) = ∑ i ∈ s, w i • (A i f ⊗ₜ[ℝ] A i g) := by simp [T]
  clear_value T
  have sl (c : ℝ) (x y : V ⊗[ℝ] V) : inner ℝ (c • x) y = c * inner ℝ x y := real_inner_smul_left x y c
  have sr (c : ℝ) (x y : V ⊗[ℝ] V) : inner ℝ x (c • y) = c * inner ℝ x y := real_inner_smul_right x y c
  have hT : T.IsSymmetric := by
    intro x y
    --> x y : V ⊗[ℝ] V  ⊢ inner ℝ (T x) y = inner ℝ x (T y)
    induction x using TensorProduct.induction_on with
    --> ⊢ inner ℝ (T 0) y = inner ℝ 0 (T y)
    | zero => simp
    --> a b : V ⊗[ℝ] V;  h : inner ℝ (T a) y = inner ℝ a (T y);  k : inner ℝ (T b) y = inner ℝ b (T y)
    --> ⊢ inner ℝ (T (a + b)) y = inner ℝ (a + b) (T y)
    | add a b h k => simp only [map_add, inner_add_left, h, k]
    --> a b : V  ⊢ inner ℝ (T (a ⊗ₜ[ℝ] b)) y = inner ℝ (a ⊗ₜ[ℝ] b) (T y)
    | tmul a b => induction y using TensorProduct.induction_on with
      --> ⊢ inner ℝ (T (a ⊗ₜ[ℝ] b)) 0 = inner ℝ (a ⊗ₜ[ℝ] b) (T 0)
      | zero => simp
      --> a b : V ⊗[ℝ] V;  h : inner ℝ (T (a✝ ⊗ₜ[ℝ] b✝)) a = inner ℝ (a✝ ⊗ₜ[ℝ] b✝) (T a)
      --> k : inner ℝ (T (a✝ ⊗ₜ[ℝ] b✝)) b = inner ℝ (a✝ ⊗ₜ[ℝ] b✝) (T b)
      --> ⊢ inner ℝ (T (a✝ ⊗ₜ[ℝ] b✝)) (a + b) = inner ℝ (a✝ ⊗ₜ[ℝ] b✝) (T (a + b))
      | add a b h k => simp only [map_add, inner_add_right, h, k]
      --> c d : V  ⊢ inner ℝ (T (a ⊗ₜ[ℝ] b)) (c ⊗ₜ[ℝ] d) = inner ℝ (a ⊗ₜ[ℝ] b) (T (c ⊗ₜ[ℝ] d))
      | tmul c d => simp only [Tt, sum_inner, inner_sum, sl, sr, inner_tmul, hA _ _ _]
  have B (n : ℕ) (f : V) : ‖(T ^ n) (f ⊗ₜ f)‖ ≤ Z f := by
    induction n generalizing f with
    --> ⊢ ‖(T ^ 0) (f ⊗ₜ[ℝ] f)‖ ≤ Z f
    | zero => simpa [sq] using h0 f
    | succ n ih =>
      --> ih : ∀ (f : V), ‖(T ^ n) (f ⊗ₜ[ℝ] f)‖ ≤ Z f  ⊢ ‖(T ^ (n + 1)) (f ⊗ₜ[ℝ] f)‖ ≤ Z f
      rw [pow_succ, Module.End.mul_apply, Tt, map_sum]
      --> ⊢ ‖∑ x ∈ s, (T ^ n) (w x • (A x) f ⊗ₜ[ℝ] (A x) f)‖ ≤ Z f
      refine (norm_sum_le_of_le _ fun i _ => ?_).trans (h1 f)
      --> i : ι;  x✝ : i ∈ s  ⊢ ‖(T ^ n) (w i • (A i) f ⊗ₜ[ℝ] (A i) f)‖ ≤ w i * Z ((A i) f)
      rw [map_smul, norm_smul, norm_of_nonneg (hw i)]; /-> ⊢ w i * ‖(T ^ n) ((A i) f ⊗ₜ[ℝ] (A i) f)‖ ≤ w i * Z ((A i) f) -/ exact mul_le_mul_of_nonneg_left (ih _) (hw i)
  let x := ∑ a ∈ t, r a • (f a ⊗ₜ[ℝ] f a)
  have := orbit_le T hT x (∑ a ∈ t, ‖r a‖ * Z (f a)) fun n => by
    --> n : ℕ  ⊢ ‖(T ^ n) x‖ ≤ ∑ a ∈ t, ‖r a‖ * Z (f a)
    rw [map_sum]; refine norm_sum_le_of_le _ fun a _ => ?_
    --> a : κ;  x✝ : a ∈ t  ⊢ ‖(T ^ n) (r a • f a ⊗ₜ[ℝ] f a)‖ ≤ ‖r a‖ * Z (f a)
    rw [map_smul, norm_smul]; gcongr; /-> ⊢ ‖(T ^ n) (f a ⊗ₜ[ℝ] f a)‖ ≤ Z (f a) -/ exact B _ _
  --> this : ‖T x‖ ≤ ‖x‖
  have H : inner ℝ x (T x) ≤ inner ℝ x x := (real_inner_le_norm x (T x)).trans (by rw [real_inner_self_eq_norm_mul_norm x]; /-> ⊢ ‖x‖ * ‖T x‖ ≤ ‖x‖ * ‖x‖ -/ gcongr)
  rw [sum_inner, sum_inner] at H
  --> H : ∑ i ∈ t, inner ℝ (r i • f i ⊗ₜ[ℝ] f i) (T x) ≤ ∑ i ∈ t, inner ℝ (r i • f i ⊗ₜ[ℝ] f i) x
  simpa only [x, map_sum, map_smul, Tt, inner_sum, sl, sr, inner_tmul, sq, mul_sum, mul_assoc, mul_left_comm] using H
end

theorem ip_zero {f : Tr} (h : ip f f = 0) : f = 0 := by
  rw [ip_def, integral_eq_zero_iff_of_nonneg (f := fun x => f.v x * f.v x) (fun x => mul_self_nonneg _) (f * f).rapid.integrable] at h
  --> h : (fun x => f.v x * f.v x) =ᵐ[volume] 0
  ext x
  --> x : Space  ⊢ f.v x = Tr.v 0 x
  exact mul_self_eq_zero.1 (congrFun ((Continuous.ae_eq_iff_eq volume (f.cont.mul f.cont) (continuous_const (y := (0:ℝ)))).1 h) x)

theorem kraus' {ι κ : Type} (s : Finset ι) (w : ι → ℝ) (hw : ∀ i, 0 ≤ w i) (A : ι → Op) (hA : ∀ i f g, ip (A i f) g = ip f (A i g))
    (Z : Tr → ℝ) (h0 : ∀ f, ip f f ≤ Z f) (h1 : ∀ f, ∑ i ∈ s, w i * Z (A i f) ≤ Z f) (t : Finset κ) (r : κ → ℝ) (f : κ → Tr) :
    ∑ a ∈ t, ∑ b ∈ t, r a * r b * ∑ i ∈ s, w i * ip (f a) (A i (f b)) ^ 2 ≤ ∑ a ∈ t, ∑ b ∈ t, r a * r b * ip (f a) (f b) ^ 2 := by
  let c : InnerProductSpace.Core ℝ Tr :=
    { inner f g := ip f g
      conj_inner_symm f g := ip_comm g f
      re_inner_nonneg := ip_nonneg
      add_left f g h := by simp
      smul_left f g r := by simp
      definite f := ip_zero }
  let _ : NormedAddCommGroup Tr := c.toNormedAddCommGroup
  let _ : InnerProductSpace ℝ Tr := .ofCore c.toCore
  exact kraus (V := Tr) s w hw A hA Z h0 h1 t r f

def g1 (a : ℝ) (n : ℕ) (t : ℝ) : ℝ := √((2 * a) ^ n / n.factorial) * t ^ n
theorem g1_sum {a} (ha : 0 ≤ a) (s t) : HasSum (fun n => g1 a n s * g1 a n t) (exp (2 * a * s * t)) := by
  rw [exp_eq_exp_ℝ]
  --> ⊢ HasSum (fun n => g1 a n s * g1 a n t) (NormedSpace.exp (2 * a * s * t))
  refine (NormedSpace.expSeries_div_hasSum_exp (2 * a * s * t)).congr_fun fun n => ?_
  --> n : ℕ  ⊢ g1 a n s * g1 a n t = (2 * a * s * t) ^ n / ↑n.factorial
  rw [g1, g1, mul_mul_mul_comm, mul_self_sqrt (by positivity)]; /-> ⊢ (2 * a) ^ n / ↑n.factorial * (s ^ n * t ^ n) = (2 * a * s * t) ^ n / ↑n.factorial -/ ring
abbrev I3 := (ℕ × ℕ) × ℕ
def g3 (a : ℝ) (n : I3) (x : Space) : ℝ := g1 a n.1.1 (x 0) * g1 a n.1.2 (x 1) * g1 a n.2 (x 2) * exp (-|a| * ‖x‖ ^ 2)
theorem hs_mul {ι κ} {f : ι → ℝ} {g : κ → ℝ} {a b} (h : HasSum f a) (k : HasSum g b) : HasSum (fun p : ι × κ => f p.1 * g p.2) (a * b) :=
  h.mul k (summable_mul_of_summable_norm h.summable.norm k.summable.norm)
theorem g3_sum {a} (ha : 0 ≤ a) (x y) : HasSum (fun n => g3 a n x * g3 a n y) (gk a (x, y)) := by
  have := (hs_mul (hs_mul (g1_sum ha (x 0) (y 0)) (g1_sum ha (x 1) (y 1))) (g1_sum ha (x 2) (y 2))).mul_right (exp (-a * ‖x‖ ^ 2) * exp (-a * ‖y‖ ^ 2))
  --> this : HasSum (fun i => g1 a i.1.1 (x.ofLp 0) * g1 a i.1.1 (y.ofLp 0) * (g1 a i.1.2 (x.ofLp 1) * g1 a i.1.2 (y.ofLp 1)) * (g1 a i.2 (x.ofLp 2) * g1 a i.2 (y.ofLp 2)) * (rexp (-a * ‖x‖ ^ 2) * rexp (-a * ‖y‖ ^ 2))) (rexp (2 * a * x.ofLp 0 * y.ofLp 0) * rexp (2 * a * x.ofLp 1 * y.ofLp 1) * rexp (2 * a * x.ofLp 2 * y.ofLp 2) * (rexp (-a * ‖x‖ ^ 2) * rexp (-a * ‖y‖ ^ 2)))
  refine HasSum.congr_fun (Eq.subst (motive := fun v => HasSum _ v) ?_ this) fun n => by simp only [g3, abs_of_nonneg ha]; /-> n : I3  ⊢ g1 a n.1.1 (x.ofLp 0) * g1 a n.1.2 (x.ofLp 1) * g1 a n.2 (x.ofLp 2) * rexp (-a * ‖x‖ ^ 2) * (g1 a n.1.1 (y.ofLp 0) * g1 a n.1.2 (y.ofLp 1) * g1 a n.2 (y.ofLp 2) * rexp (-a * ‖y‖ ^ 2)) = g1 a n.1.1 (x.ofLp 0) * g1 a n.1.1 (y.ofLp 0) * (g1 a n.1.2 (x.ofLp 1) * g1 a n.1.2 (y.ofLp 1)) * (g1 a n.2 (x.ofLp 2) * g1 a n.2 (y.ofLp 2)) * (rexp (-a * ‖x‖ ^ 2) * rexp (-a * ‖y‖ ^ 2)) -/ ring
  --> ⊢ rexp (2 * a * x.ofLp 0 * y.ofLp 0) * rexp (2 * a * x.ofLp 1 * y.ofLp 1) * rexp (2 * a * x.ofLp 2 * y.ofLp 2) * (rexp (-a * ‖x‖ ^ 2) * rexp (-a * ‖y‖ ^ 2)) = gk a (x, y)
  · simp only [gk, ← exp_add, EuclideanSpace.real_norm_sq_eq, Fin.sum_univ_three, PiLp.sub_apply]; congr 1; /-> ⊢ 2 * a * x.ofLp 0 * y.ofLp 0 + 2 * a * x.ofLp 1 * y.ofLp 1 + 2 * a * x.ofLp 2 * y.ofLp 2 + (-a * (x.ofLp 0 ^ 2 + x.ofLp 1 ^ 2 + x.ofLp 2 ^ 2) + -a * (y.ofLp 0 ^ 2 + y.ofLp 1 ^ 2 + y.ofLp 2 ^ 2)) = -a * ((x.ofLp 0 - y.ofLp 0) ^ 2 + (x.ofLp 1 - y.ofLp 1) ^ 2 + (x.ofLp 2 - y.ofLp 2) ^ 2) -/ ring
@[fun_prop] theorem g3_temp (a n) : Tempered (g3 a n) :=
  Tempered.mul (by unfold g1; fun_prop) (.exp (by fun_prop) 0 fun x => by nlinarith [abs_nonneg a, sq_nonneg ‖x‖])
def gop (a : ℝ) (n : I3) : Op where
  toFun f := .mk (fun x => g3 a n x * f.v x) (by have := f.trial; /-> this : Trial f.v  ⊢ Trial fun x => g3 a n x * f.v x -/ fun_prop)
  map_add' f g := Tr.ext fun x => mul_add _ _ _
  map_smul' c f := Tr.ext fun x => mul_left_comm _ _ _
@[simp] theorem v_gop (a n f x) : (gop a n f).v x = g3 a n x * f.v x := rfl

theorem had_KF {a} (ha : 0 ≤ a) {k} (hk : Weight k) (f : Tr) :
    HasSum (fun n => KF k (gop a n f) (gop a n f)) (KF (fun p => k p * gk a p) f f) := by
  have I := kint hk f f
  --> I : Integrable (fun p => k p * (f.v p.1 * f.v p.2)) volume
  have d (x y : Space) : HasSum (fun n => g3 a n x * g3 a n x + g3 a n y * g3 a n y) 2 := by
    simpa [gk, one_add_one_eq_two] using (g3_sum ha x x).add (g3_sum ha y y)
  refine hasSum_integral_of_dominated_convergence
    (fun n p => (g3 a n p.1 * g3 a n p.1 + g3 a n p.2 * g3 a n p.2) * ‖k p * (f.v p.1 * f.v p.2)‖)
    (fun n => (kint hk _ _).1) (fun n => .of_forall fun p => ?_) (.of_forall fun p => ((d _ _).mul_right _).summable)
    ((I.norm.const_mul 2).congr (.of_forall fun p => ((d _ _).mul_right _).tsum_eq.symm)) (.of_forall fun p => ?_)
  --> n : I3;  p : Space × Space
  --> ⊢ ‖k p * (((gop a n) f).v p.1 * ((gop a n) f).v p.2)‖ ≤ (g3 a n p.1 * g3 a n p.1 + g3 a n p.2 * g3 a n p.2) * ‖k p * (f.v p.1 * f.v p.2)‖
  · rw [show k p * ((gop a n f).v p.1 * (gop a n f).v p.2) = g3 a n p.1 * g3 a n p.2 * (k p * (f.v p.1 * f.v p.2)) by simp only [v_gop]; ring, norm_mul]
    --> ⊢ ‖g3 a n p.1 * g3 a n p.2‖ * ‖k p * (f.v p.1 * f.v p.2)‖ ≤ …
    gcongr
    --> ⊢ ‖g3 a n p.1 * g3 a n p.2‖ ≤ g3 a n p.1 * g3 a n p.1 + g3 a n p.2 * g3 a n p.2
    exact abs_le.2 ⟨by nlinarith [sq_nonneg (g3 a n p.1 + g3 a n p.2)], by nlinarith [sq_nonneg (g3 a n p.1 - g3 a n p.2)]⟩
  --> p : Space × Space
  --> ⊢ HasSum (fun n => k p * (((gop a n) f).v p.1 * ((gop a n) f).v p.2)) ((fun p => k p * gk a p) p * (f.v p.1 * f.v p.2))
  · rw [show k p * gk a p * (f.v p.1 * f.v p.2) = gk a p * (k p * (f.v p.1 * f.v p.2)) by ring]
    --> ⊢ HasSum (fun n => k p * (((gop a n) f).v p.1 * ((gop a n) f).v p.2)) (gk a p * (k p * (f.v p.1 * f.v p.2)))
    exact ((g3_sum ha p.1 p.2).mul_right _).congr_fun fun n => by simp only [v_gop]; /-> n : I3  ⊢ k p * (g3 a n p.1 * f.v p.1 * (g3 a n p.2 * f.v p.2)) = g3 a n p.1 * g3 a n p.2 * (k p * (f.v p.1 * f.v p.2)) -/ ring

theorem had_id {a} (ha : 0 ≤ a) (f : Tr) : HasSum (fun n => ip (gop a n f) (gop a n f)) (ip f f) := by
  have d (x) : HasSum (fun n => (gop a n f).v x * (gop a n f).v x) (f.v x * f.v x) := by
    simpa [gk, mul_mul_mul_comm _ (f.v x) (g3 _ _ _)] using (g3_sum ha x x).mul_right (f.v x * f.v x)
  simp only [ip_def]
  --> ⊢ HasSum (fun n => ∫ (x : Space), ((gop a n) f).v x * ((gop a n) f).v x) (∫ (x : Space), f.v x * f.v x)
  exact hasSum_integral_of_dominated_convergence (fun n x => (gop a n f).v x * (gop a n f).v x)
    (fun n => ((Tr.cont _).mul (Tr.cont _)).aestronglyMeasurable) (fun n => .of_forall fun p => (abs_mul_self _).le)
    (.of_forall fun x => (d x).summable) (by simp only [(d _).tsum_eq]; fun_prop) (.of_forall d)

theorem perron {κ : Type} (n : ℕ) (c a : ℕ → ℝ) (hc : ∀ j, 0 ≤ c j) (ha : ∀ j, 0 ≤ a j) (L : Op) (Z : BF) (K : ℕ → Tr → ℝ)
    (sL : ∀ f g, ip f (L g) = ip g (L f)) (sZ : ∀ f g, Z f g = Z g f) {z e : ℝ} (hz : 0 < z) (he : 0 < e)
    (hZ : ∀ f, z * ip f f ≤ Z f f) (hB : ∃ C, ∀ f, Z (L f) (L f) ≤ C * ip f f)
    (hK : ∀ j f, HasSum (fun i => Z (gop (a j) i f) (gop (a j) i f)) (K j f))
    (H : ∀ f, ∑ j ∈ range n, c j * K j f + e * ip f f ≤ 2 * Z (L f) f) (t : Finset κ) (r : κ → ℝ) (f : κ → Tr) :
    ∑ p ∈ t, ∑ q ∈ t, r p * r q * ∑ j ∈ range n, c j * KF (gk (a j)) (f p * f q) (f p * f q) ≤
      ∑ p ∈ t, ∑ q ∈ t, r p * r q * (2 * ip (f p) (f q) * ip (f p) (L (f q))) := by
  obtain ⟨C, hC⟩ := hB
  --> C : ℝ;  hC : ∀ (f : Tr), (Z (L f)) (L f) ≤ C * (ip f) f
  have S (j) (f g : Tr) : HasSum (fun i => ip f (gop (a j) i g) ^ 2) (KF (gk (a j)) (f * g) (f * g)) := by
    have := had_KF (ha j) (Weight.const 1) (f * g)
    --> this : HasSum (fun n => KF (fun x => 1) ((gop (a j) n) (f * g)) ((gop (a j) n) (f * g))) (KF (fun p => 1 * gk (a j) p) (f * g) (f * g))
    simp only [one_mul] at this
    --> this : HasSum … (KF (fun p => gk (a j) p) (f * g) (f * g))
    refine this.congr_fun fun i => ?_
    --> i : I3
    --> ⊢ (ip f) ((gop (a j) i) g) ^ 2 = KF (fun x => 1) ((gop (a j) i) (f * g)) ((gop (a j) i) (f * g))
    rw [sq, ← KF_tensor]; unfold KF; congr 1; ext p; simp only [v_gop, v_mul]; /-> p : Space × Space  ⊢ f.v p.1 * f.v p.2 * (g3 (a j) i p.1 * g.v p.1 * (g3 (a j) i p.2 * g.v p.2)) = 1 * (g3 (a j) i p.1 * (f.v p.1 * g.v p.1) * (g3 (a j) i p.2 * (f.v p.2 * g.v p.2))) -/ ring
  refine hasSum_le_of_sum_le (hasSum_sum fun p _ => hasSum_sum fun q _ => (hasSum_sum fun j _ => (S j (f p) (f q)).mul_left _).mul_left _) fun s => ?_
  --> s : Finset I3
  --> ⊢ ∑ i ∈ s, ∑ i_1 ∈ t, ∑ i_2 ∈ t, r i_1 * r i_2 * ∑ i_3 ∈ range n, c i_3 * (ip (f i_1)) ((gop (a i_3) i) (f i_2)) ^ 2 ≤ …
  let A := ∑ i ∈ s, ∑ p ∈ t, ∑ q ∈ t, r p * r q * ∑ j ∈ range n, c j * ip (f p) (gop (a j) i (f q)) ^ 2
  let B := ∑ p ∈ t, ∑ q ∈ t, r p * r q * (2 * ip (f p) (f q) * ip (f p) (L (f q)))
  let D := ∑ p ∈ t, ∑ q ∈ t, r p * r q * ip (f p) (L (f q)) ^ 2
  change A ≤ B
  by_contra! hAB
  --> hAB : B < A  ⊢ False
  obtain ⟨ε, h0, h⟩ := exists_pos_mul_lt (lt_min he (sub_pos.2 hAB)) (max C (-D))
  --> ε : ℝ;  h0 : 0 < ε;  h : max C (-D) * ε < min e (A - B)
  have h1 : C * ε < e := lt_of_le_of_lt (by gcongr; exact le_max_left _ _) (lt_min_iff.1 h).1
  have h2 : -D * ε < A - B := lt_of_le_of_lt (by gcongr; exact le_max_right _ _) (lt_min_iff.1 h).2
  have Z0 (f) : 0 ≤ Z f f := (mul_nonneg hz.le (ip_nonneg f)).trans (hZ f)
  have := kraus' (insertNone (s ×ˢ range n)) (fun o => o.elim 1 fun p => ε * c p.2)
    (by rintro (_ | p); exact zero_le_one; /-> p : I3 × ℕ  ⊢ 0 ≤ (some p).elim 1 fun p => ε * c p.2 -/ exact mul_nonneg h0.le (hc _))
    (fun o => o.elim (LinearMap.id - ε • L) fun p => gop (a p.2) p.1)
    (by rintro (_ | p) f g
        --> f g : Tr
        --> ⊢ (ip ((none.elim (LinearMap.id - ε • L) fun p => gop (a p.2) p.1) f)) g = (ip f) ((none.elim (LinearMap.id - ε • L) fun p => gop (a p.2) p.1) g)
        · simp [ip_comm (L f), sL g f]
        --> p : I3 × ℕ;  f g : Tr
        --> ⊢ (ip (((some p).elim (LinearMap.id - ε • L) fun p => gop (a p.2) p.1) f)) g = (ip f) (((some p).elim (LinearMap.id - ε • L) fun p => gop (a p.2) p.1) g)
        · simp only [Option.elim, ip_def, v_gop]; congr 1; ext; /-> x✝ : Space  ⊢ g3 (a p.2) p.1 x✝ * f.v x✝ * g.v x✝ = f.v x✝ * (g3 (a p.2) p.1 x✝ * g.v x✝) -/ ring)
    (fun f => Z f f / z) (fun f => (le_div_iff₀' hz).2 (hZ f)) (fun f => by
      --> f : Tr
      --> ⊢ ∑ i ∈ insertNone (s ×ˢ range n), (i.elim 1 fun p => ε * c p.2) * ((Z ((i.elim (LinearMap.id - ε • L) fun p => gop (a p.2) p.1) f)) ((i.elim (LinearMap.id - ε • L) fun p => gop (a p.2) p.1) f) / z) ≤ (Z f) f / z
      simp only [← mul_div_assoc, ← sum_div]
      --> ⊢ (∑ i ∈ insertNone (s ×ˢ range n), (i.elim 1 fun p => ε * c p.2) * …) / z ≤ (Z f) f / z
      gcongr
      --> ⊢ ∑ i ∈ insertNone (s ×ˢ range n), … ≤ (Z f) f
      rw [sum_insertNone, sum_product_right]
      --> ⊢ (none.elim 1 fun p => ε * c p.2) * (Z ((none.elim (LinearMap.id - ε • L) fun p => gop (a p.2) p.1) f)) ((none.elim (LinearMap.id - ε • L) fun p => gop (a p.2) p.1) f) + ∑ y ∈ range n, ∑ x ∈ s, ((some (x, y)).elim 1 fun p => ε * c p.2) * (Z (((some (x, y)).elim (LinearMap.id - ε • L) fun p => gop (a p.2) p.1) f)) (((some (x, y)).elim (LinearMap.id - ε • L) fun p => gop (a p.2) p.1) f) ≤ (Z f) f
      simp only [Option.elim, mul_assoc, ← mul_sum]
      --> ⊢ 1 * (Z ((LinearMap.id - ε • L) f)) ((LinearMap.id - ε • L) f) + ε * ∑ i ∈ range n, c i * ∑ i_1 ∈ s, (Z ((gop (a i) i_1) f)) ((gop (a i) i_1) f) ≤ (Z f) f
      have : ∑ j ∈ range n, c j * ∑ i ∈ s, Z (gop (a j) i f) (gop (a j) i f) ≤ ∑ j ∈ range n, c j * K j f :=
        sum_le_sum fun j _ => mul_le_mul_of_nonneg_left (sum_le_hasSum s (fun _ _ => Z0 _) (hK j f)) (hc j)
      bil
      --> ⊢ 1 * ((Z (LinearMap.id f)) (LinearMap.id f) - ε * (Z (L f)) (LinearMap.id f) - ε * ((Z (LinearMap.id f)) (L f) - ε * (Z (L f)) (L f))) + … ≤ (Z f) f
      simp only [LinearMap.id_apply, sZ f (L f)]
      --> ⊢ 1 * ((Z f) f - ε * (Z (L f)) f - ε * ((Z (L f)) f - ε * (Z (L f)) (L f))) + … ≤ (Z f) f
      have p := ip_nonneg f
      --> p : 0 ≤ (ip f) f
      linear_combination ε * this + ε * H f + ε ^ 2 * hC f + (ε * ip f f) * h1.le) t r f
  --> this : ∑ a_1 ∈ t, ∑ b ∈ t, r a_1 * r b * ∑ i ∈ insertNone (s ×ˢ range n), (i.elim 1 fun p => ε * c p.2) * (ip (f a_1)) ((i.elim (LinearMap.id - ε • L) fun p => gop (a p.2) p.1) (f b)) ^ 2 ≤ ∑ a ∈ t, ∑ b ∈ t, r a * r b * (ip (f a)) (f b) ^ 2
  have e : ∑ p ∈ t, ∑ q ∈ t, r p * r q * (ip (f p) ((LinearMap.id - ε • L : Op) (f q)) ^ 2 +
      ε * ∑ i ∈ s, ∑ j ∈ range n, c j * ip (f p) (gop (a j) i (f q)) ^ 2) =
      ∑ p ∈ t, ∑ q ∈ t, r p * r q * ip (f p) (f q) ^ 2 + ε * A - ε * B + ε ^ 2 * D := by
    simp only [A, B, D, sum_comm (s := s) (t := t), mul_sum (s := t), ← sum_add_distrib, ← sum_sub_distrib]
    --> ⊢ … = ∑ x ∈ t, ∑ x_1 ∈ t, (r x * r x_1 * (ip (f x)) (f x_1) ^ 2 + ε * ∑ x_2 ∈ s, r x * r x_1 * ∑ j ∈ range n, c j * (ip (f x)) ((gop (a j) x_2) (f x_1)) ^ 2 - ε * (r x * r x_1 * (2 * (ip (f x)) (f x_1) * (ip (f x)) (L (f x_1)))) + ε ^ 2 * (r x * r x_1 * (ip (f x)) (L (f x_1)) ^ 2))
    refine sum_congr rfl fun p _ => sum_congr rfl fun q _ => ?_
    --> p : κ;  x✝¹ : p ∈ t;  q : κ;  x✝ : q ∈ t
    --> ⊢ … = r p * r q * (ip (f p)) (f q) ^ 2 + ε * ∑ x ∈ s, r p * r q * ∑ j ∈ range n, c j * (ip (f p)) ((gop (a j) x) (f q)) ^ 2 - ε * (r p * r q * (2 * (ip (f p)) (f q) * (ip (f p)) (L (f q)))) + ε ^ 2 * (r p * r q * (ip (f p)) (L (f q)) ^ 2)
    rw [← mul_sum]; bil; simp only [LinearMap.id_apply]; /-> ⊢ r p * r q * (((ip (f p)) (f q) - ε * (ip (f p)) (L (f q))) ^ 2 + …) = r p * r q * (ip (f p)) (f q) ^ 2 + ε * (r p * r q * ∑ i ∈ s, ∑ j ∈ range n, c j * (ip (f p)) ((gop (a j) i) (f q)) ^ 2) - … + … -/ ring
  simp only [sum_insertNone, sum_product, Option.elim, one_mul, mul_assoc ε, ← mul_sum] at this
  --> this : ∑ x ∈ t, ∑ x_1 ∈ t, r x * r x_1 * ((ip (f x)) ((LinearMap.id - ε • L) (f x_1)) ^ 2 + ε * ∑ x_2 ∈ s, ∑ x_3 ∈ range n, c x_3 * (ip (f x)) ((gop (a x_3) x_2) (f x_1)) ^ 2) ≤ …
  rw [e] at this
  --> this : ∑ p ∈ t, ∑ q ∈ t, r p * r q * (ip (f p)) (f q) ^ 2 + ε * A - ε * B + ε ^ 2 * D ≤ …
  nlinarith [mul_pos h0 (sub_pos.2 h2)]
end HF
end
end

-- Module ZC
def ZC.Facts : Prop :=
  (∀ «s» : ℕ, «s» < (1 : ℕ) → (∀ «i» : ℕ, «i» < (440 : ℕ) → ((0 : ℝ) ≤ ((∑ «j» ∈ Finset.range (Numerics.«mn» (0 : ℕ)), (if ((Numerics.«pat» «s» «j») = (0 : ℝ)) then (Numerics.«pac» «s» «j») else (0 : ℝ))) + ((Numerics.«paP» «s» (Numerics.«mesh» (0.00001 : ℝ) (440 : ℕ) «i») … (the rest restates the numerics in Lean)
section
noncomputable section
namespace HF
open QM Real Finset Numerics

theorem za_pos (t) : 0 < za t := pos_pos _
theorem zc_pos (t) : 0 < zc t := pos_pos _
theorem zw_nn (t) : 0 ≤ zw t := by unfold zw; /-> ⊢ 0 ≤ |z20 t 3| * rexp (-2 * zu t * z20 t 1) -/ positivity
def zg (t : ℕ) : Tr := pm 0 0 (za t) (zu t)
def meh (t : ℕ) : Op := LinearMap.mulLeft ℝ (zg t) ∘ₗ conv (zc t) ∘ₗ LinearMap.mulLeft ℝ (zg t)
theorem meh_apply (t f) : meh t f = zg t * conv (zc t) (zg t * f) := rfl
def mk2 (t : ℕ) (c : ℝ) := tk 0 (za t) (zu t) (za t) (zu t) (zc t + c)
theorem mk2_rapid (t) : Rapid (mk2 t 0) := tk_rapid (za_pos t) (za_pos t) (by simpa using (zc_pos t).le) ..
theorem ip_meh (t f g) : ip f (meh t g) = KF (mk2 t 0) f g := by
  rw [meh_apply, ← ip_mul, ip_conv (zc_pos t), mk2, add_zero, KF_tk (za_pos t) (za_pos t) (zc_pos t).le]; /-> ⊢ KF (gk (zc t)) (zg t * f) (zg t * g) = ∑ d ∈ range (dg 0), KF (gk (zc t)) (pm 0 d (za t) (zu t) * f) (pm 0 d (za t) (zu t) * g) -/ simp [dg, zg]
theorem meh_symm (t f g) : ip f (meh t g) = ip g (meh t f) := by
  simp only [meh_apply, ← ip_mul]; /-> ⊢ (ip (zg t * f)) ((conv (zc t)) (zg t * g)) = (ip (zg t * g)) ((conv (zc t)) (zg t * f)) -/ exact conv_symm (zc_pos t) ..
theorem meh_nn (t f) : 0 ≤ KF (mk2 t 0) f f := by
  rw [← ip_meh, meh_apply, ← ip_mul, ip_conv (zc_pos t), KF_iter (gk_slow (zc_pos t).le).weight]
  --> ⊢ 0 ≤ ∫ (x : Space), (zg t * f).v x * ∫ (y : Space), gk (zc t) (x, y) * (zg t * f).v y
  exact (posKernel_gaussian (zc_pos t).le).integral_nonneg (gk_cont _).measurable (fun x y => gk_le (zc_pos t).le (x, y)) (Tr.rapid _).integrable

theorem meh_heat (t w) {h} (hh : 0 ≤ h) (f) : TF 0 (zheat t w h) f = w * ip (heat h f) (meh t f) := by
  have ha := za_pos t; have hc := zc_pos t
  --> ha : 0 < za t;  hc : 0 < zc t
  rcases hh.eq_or_lt with rfl | hh
  --> hh : 0 ≤ 0  ⊢ TF 0 (zheat t w 0) f = w * (ip ((heat 0) f)) ((meh t) f)
  · simp [TF, TK, zheat, pick, ip_meh, mk2]
  --> hh : 0 < h
  rw [ip_comm, heat_symm]
  --> ⊢ TF 0 (zheat t w h) f = w * (ip f) ((heat h) ((meh t) f))
  simp only [TF, TK, zheat, pick, meh_apply, zg]
  norm_num
  generalize za t = a at *; generalize zc t = c at *; generalize zu t = u
  --> a : ℝ;  ha : 0 < a;  c : ℝ;  hc : 0 < c;  u : ℝ
  --> ⊢ w * (rexp (4 * h * u * u / (1 + 4 * h * (a + c))) / √(1 + 4 * h * (a + c)) ^ 3) * KF (tk 0 (a / (1 + 4 * h * (a + c))) (u / (1 + 4 * h * (a + c))) (a * (1 + 4 * h * c / (1 + 4 * h * (a + c)))) (u * (1 + 4 * h * c / (1 + 4 * h * (a + c)))) (c / (1 + 4 * h * (a + c)))) f f = w * (ip f) ((heat h) (pm 0 0 a u * (conv c) (pm 0 0 a u * f)))
  set d := 1 + 4 * h * (a + c) with hd
  --> ⊢ w * (rexp (4 * h * u * u / d) / √d ^ 3) * KF (tk 0 (a / d) (u / d) (a * (1 + 4 * h * c / d)) (u * (1 + 4 * h * c / d)) (c / d)) f f = …
  have d0 : 0 < d := by positivity
  have hb : 0 < 1 / (4 * h) := by positivity
  rw [mul_assoc, KF_iter (tk_rapid (by positivity) (by positivity) (by positivity) ..).slow.weight, ip_def, ← integral_const_mul]
  --> ⊢ w * ∫ (a_1 : Space), rexp (4 * h * u * u / d) / √d ^ 3 * (f.v a_1 * ∫ (y : Space), tk 0 (a / d) (u / d) (a * (1 + 4 * h * c / d)) (u * (1 + 4 * h * c / d)) (c / d) (a_1, y) * f.v y) = w * ∫ (x : Space), f.v x * ….v x
  congr 2; ext x
  --> x : Space
  --> ⊢ rexp (4 * h * u * u / d) / √d ^ 3 * (f.v x * ∫ (y : Space), tk 0 (a / d) (u / d) (a * (1 + 4 * h * c / d)) (u * (1 + 4 * h * c / d)) (c / d) (x, y) * f.v y) = …
  rw [mul_left_comm]; congr 1
  --> ⊢ rexp (4 * h * u * u / d) / √d ^ 3 * … = …
  rw [heat_pos hh, v_smul, v_conv hb]
  --> ⊢ … = (√(4 * π * h) ^ 3)⁻¹ * ∫ (y : Space), gk (1 / (4 * h)) (x, y) * ….v y
  obtain ⟨C, hC⟩ := (pm 0 0 a u).bdd
  --> C : ℝ;  hC : ∀ (x : Space), |(pm 0 0 a u).v x| ≤ C
  simp only [v_mul, ← mul_assoc (gk _ _)]
  --> ⊢ … = (√(4 * π * h) ^ 3)⁻¹ * ∫ (y : Space), gk (1 / (4 * h)) (x, y) * (pm 0 0 a u).v y * ((conv c) (pm 0 0 a u * f)).v y
  rw [conv_shift hc _ (g := fun y => gk (1 / (4 * h)) (x, y) * (pm 0 0 a u).v y) (by fun_prop) (C := 1 * C)
    fun y => by rw [abs_mul]; exact mul_le_mul (gk_le hb.le _) (hC y) (abs_nonneg _) zero_le_one, ← integral_const_mul, ← integral_const_mul]
  --> ⊢ ∫ (a_1 : Space), rexp (4 * h * u * u / d) / √d ^ 3 * (tk 0 (a / d) (u / d) (a * (1 + 4 * h * c / d)) (u * (1 + 4 * h * c / d)) (c / d) (x, a_1) * f.v a_1) = ∫ (a_1 : Space), (√(4 * π * h) ^ 3)⁻¹ * ((∫ (t : Space), gk (1 / (4 * h)) (x, t + a_1) * (pm 0 0 a u).v (t + a_1) * rexp (-c * ‖t‖ ^ 2)) * (pm 0 0 a u * f).v a_1)
  congr 1; ext y
  --> y : Space
  --> ⊢ rexp (4 * h * u * u / d) / √d ^ 3 * (tk 0 (a / d) (u / d) (a * (1 + 4 * h * c / d)) (u * (1 + 4 * h * c / d)) (c / d) (x, y) * f.v y) = (√(4 * π * h) ^ 3)⁻¹ * ((∫ (t : Space), gk (1 / (4 * h)) (x, t + y) * (pm 0 0 a u).v (t + y) * rexp (-c * ‖t‖ ^ 2)) * (pm 0 0 a u * f).v y)
  rw [← integral_add_right_eq_self _ ((1 / d) • x + (4 * h * c / d - 1) • y + ax (4 * h * u / d))]
  --> ⊢ … = (√(4 * π * h) ^ 3)⁻¹ * ((∫ (x_1 : Space), gk (1 / (4 * h)) (x, x_1 + ((1 / d) • x + (4 * h * c / d - 1) • y + ax (4 * h * u / d)) + y) * (pm 0 0 a u).v (x_1 + ((1 / d) • x + (4 * h * c / d - 1) • y + ax (4 * h * u / d)) + y) * rexp (-c * ‖x_1 + ((1 / d) • x + (4 * h * c / d - 1) • y + ax (4 * h * u / d))‖ ^ 2) ∂volume) * (pm 0 0 a u * f).v y)
  rw [integral_congr_ae (g := fun s => exp (4 * h * u * u / d) * k0 (a / d) (u / d) (a * (4 * h * c / d)) (u * (4 * h * c / d)) (c / d) (x, y) * exp (-(d / (4 * h)) * ‖s‖ ^ 2))
    (.of_forall fun s => ?_), integral_const_mul, gmass (by positivity), show π / (d / (4 * h)) = 4 * π * h / d by field_simp, sqrt_div (by positivity)]
  --> ⊢ … = (√(4 * π * h) ^ 3)⁻¹ * (rexp (4 * h * u * u / d) * k0 (a / d) (u / d) (a * (4 * h * c / d)) (u * (4 * h * c / d)) (c / d) (x, y) * (√(4 * π * h) / √d) ^ 3 * (pm 0 0 a u * f).v y)
  · simp only [tk, k0, mul_add _ (1 : ℝ), ← eg_mul, v_mul, v_pm ha, Cm_zero, Ya_zero, mul_one]
    --> ⊢ rexp (4 * h * u * u / d) / √d ^ 3 * (1 * (eg (a / d) (u / d) x * (eg a u y * eg (a * (4 * h * c / d)) (u * (4 * h * c / d)) y) * gk (c / d) (x, y)) * f.v y) = (√(4 * π * h) ^ 3)⁻¹ * (rexp (4 * h * u * u / d) * (eg (a / d) (u / d) x * eg (a * (4 * h * c / d)) (u * (4 * h * c / d)) y * gk (c / d) (x, y)) * (√(4 * π * h) / √d) ^ 3 * (1 * eg a u y * f.v y))
    have : 0 < √(4 * π * h) := by positivity
    generalize √(4 * π * h) = S at *
    --> S : ℝ;  this : 0 < S  ⊢ … = (S ^ 3)⁻¹ * (… * (S / √d) ^ 3 * (1 * eg a u y * f.v y))
    rw [div_pow]; /-> ⊢ … = (S ^ 3)⁻¹ * (… * (S ^ 3 / √d ^ 3) * (1 * eg a u y * f.v y)) -/ linear_combination (-(exp (4 * h * u * u / d) / √d ^ 3 * (eg (a / d) (u / d) x * eg a u y * eg (a * (4 * h * c / d)) (u * (4 * h * c / d)) y * gk (c / d) (x, y) * f.v y))) * inv_mul_cancel₀ (pow_pos this 3).ne'
  --> s : Space
  --> ⊢ gk (1 / (4 * h)) (x, s + … + y) * (pm 0 0 a u).v (s + … + y) * rexp (-c * ‖s + …‖ ^ 2) = (fun s => rexp (4 * h * u * u / d) * k0 (a / d) (u / d) (a * (4 * h * c / d)) (u * (4 * h * c / d)) (c / d) (x, y) * rexp (-(d / (4 * h)) * ‖s‖ ^ 2)) s
  · simp only [v_pm ha, Ya_zero, one_mul, k0, gk, eg, ← exp_add, nsq]; congr 1
    simp [ax]; field_simp; rw [hd]; ring

def Z2op : Op := ∑ t ∈ range N2, zw t • meh t
theorem Z2op_apply (f) : Z2op f = ∑ t ∈ range N2, zw t • meh t f := by simp [Z2op]
def Zf : BF := ip.compl₂ ((GD 2).op + Z2op) + ip ∘ₗ frOp gY
theorem Zf_apply (f g) : Zf f g = ip f ((GD 2).op g) + ip f (Z2op g) + ip (frOp gY f) g := by simp [Zf]
theorem Z2_symm (f g) : ip f (Z2op g) = ip g (Z2op f) := by simp only [Z2op_apply, bf_sumr, meh_symm _ f]
def Lop : Op := (GD 1).op + frOp L1
theorem L1_symm (m i j) : L1 m i j = L1 m j i := gM_symm ..
theorem Lop_symm (f g) : ip f (Lop g) = ip g (Lop f) := by
  simp only [Lop, LinearMap.add_apply, map_add, ip_comm _ (frOp _ _)]; /-> ⊢ (ip f) ((GD 1).op g) + (ip ((frOp L1) g)) f = (ip g) ((GD 1).op f) + (ip ((frOp L1) f)) g -/ rw [GS.symm, frOp_symm L1_symm]

theorem hov_eq {a b} (ha : 0 < a) (hb : 0 < b) (u v s) {m c n d} (hc : c < dg m) (hd : d < dg n) :
    ip (pm m c a u) ((GD s).op (pm n d b v)) = if m = n ∧ c = d then hov m s a u b v else 0 := by
  simp only [GS.op_apply, GD, heat_pm (mt_nn _ _) hb, bf_sumr, ip_pm ha (hpm_pos (mt_nn _ _) hb _ _ _) _ _ hc hd]
  --> ⊢ (∑ x ∈ range (mn s), hpm n (Numerics.mt s x) (mc s x) b v 0 * if m = n ∧ c = d then ovc m * ovl m (a + hpm n (Numerics.mt s x) (mc s x) b v 1) (u + hpm n (Numerics.mt s x) (mc s x) b v 2) else 0) = …
  split_ifs with h
  --> h : m = n ∧ c = d  ⊢ ∑ x ∈ range (mn s), … * (ovc m * …) = hov m s a u b v
  · simp only [hov, mul_sum, h.1]; refine sc fun l _ => ?_
    --> l : ℕ;  x✝ : l < mn s
    --> ⊢ hpm n (Numerics.mt s l) (mc s l) b v 0 * (ovc n * ovl n (a + hpm n (Numerics.mt s l) (mc s l) b v 1) (u + hpm n (Numerics.mt s l) (mc s l) b v 2)) = ovc n * (mc s l * hov1 n (a + b + Numerics.mt s l * (4 * a * b)) ((u + v) ^ 2 + Numerics.mt s l * (4 * (b * u * u + a * v * v))))
    have ht := mt_nn s l
    --> ht : 0 ≤ Numerics.mt s l
    generalize Numerics.mt s l = t at ht
    --> t : ℝ;  ht : 0 ≤ t
    --> ⊢ hpm n t (mc s l) b v 0 * (ovc n * ovl n (a + hpm n t (mc s l) b v 1) (u + hpm n t (mc s l) b v 2)) = ovc n * (mc s l * hov1 n (a + b + t * (4 * a * b)) ((u + v) ^ 2 + t * (4 * (b * u * u + a * v * v))))
    simp only [hpm, ovl, hov1, if_true, one_ne_zero, if_false, OfNat.ofNat_ne_zero, OfNat.ofNat_ne_one]
    --> ⊢ mc s l * (rexp (4 * t * v * v / (1 + 4 * t * b)) / √(1 + 4 * t * b) ^ 3 / (1 + 4 * t * b) ^ n) * (ovc n * (rexp ((u + v / (1 + 4 * t * b)) * (u + v / (1 + 4 * t * b)) / (a + b / (1 + 4 * t * b))) / ((a + b / (1 + 4 * t * b)) ^ (n + 1) * √(a + b / (1 + 4 * t * b))))) = ovc n * (mc s l * (rexp (… / (a + b + t * (4 * a * b))) / ((a + b + t * (4 * a * b)) ^ (n + 1) * √(a + b + t * (4 * a * b)))))
    rw [show a + b + t * (4 * a * b) = (1 + 4 * t * b) * (a + b / (1 + 4 * t * b)) by field_simp; /-> ⊢ a + b + a * b * t * 4 = a * (1 + b * t * 4) + b -/ ring,
      show ((u + v) ^ 2 + t * (4 * (b * u * u + a * v * v))) / ((1 + 4 * t * b) * (a + b / (1 + 4 * t * b))) =
        4 * t * v * v / (1 + 4 * t * b) + (u + v / (1 + 4 * t * b)) * (u + v / (1 + 4 * t * b)) / (a + b / (1 + 4 * t * b)) by field_simp; /-> ⊢ ((u + v) ^ 2 + t * 4 * (u ^ 2 * b + v ^ 2 * a)) * (1 + t * 4 * b) = v ^ 2 * t * 4 * (a * (1 + t * 4 * b) + b) + (u * (1 + t * 4 * b) + v) ^ 2 -/ ring,
      exp_add, sqrt_mul (by positivity), mul_pow, pow_succ (√_) 2, sq_sqrt (by positivity)]
    --> ⊢ mc s l * (… / ((1 + 4 * t * b) * √(1 + 4 * t * b)) / (1 + 4 * t * b) ^ n) * … = ovc n * (mc s l * (rexp (4 * t * v * v / (1 + 4 * t * b)) * rexp ((u + v / (1 + 4 * t * b)) * (u + v / (1 + 4 * t * b)) / (a + b / (1 + 4 * t * b))) / ((1 + 4 * t * b) ^ (n + 1) * (a + b / (1 + 4 * t * b)) ^ (n + 1) * (√(1 + 4 * t * b) * √(a + b / (1 + 4 * t * b))))))
    generalize 1 + 4 * t * b = d; generalize a + b / d = p; /-> hd : d✝ < dg n;  h : m = n ∧ c = d✝;  d p : ℝ  ⊢ mc s l * (rexp (4 * t * v * v / d) / (d * √d) / d ^ n) * (ovc n * (rexp ((u + v / d) * (u + v / d) / p) / (p ^ (n + 1) * √p))) = ovc n * (mc s l * (rexp (4 * t * v * v / d) * rexp ((u + v / d) * (u + v / d) / p) / (d ^ (n + 1) * p ^ (n + 1) * (√d * √p)))) -/ ring
  --> h : ¬(m = n ∧ c = d)  ⊢ ∑ x ∈ range (mn s), hpm n (Numerics.mt s x) (mc s x) b v 0 * 0 = 0
  · simp
theorem GS.nn (P : GS) (h : ∀ k > 0, 0 ≤ P.f k) (f) : 0 ≤ ip f (P.op f) := by
  simpa using ((sp_ip f f).mul 0).le (P.sp f f) fun k hk => by simpa using mul_nonneg (h _ hk) (mul_self_nonneg _)
theorem GS.domF (P G : GS) (h : ∀ k > 0, 0 < P.f k ∧ 1 ≤ P.f k * G.f k) {M N φ Γ H e} (hB : Blk (ip.compl₂ G.op) M N φ Γ)
    (hC : ∀ m < M, domC (N m) (Γ m) (H m) e) (f) : 0 ≤ ip f (P.op f) + FQ M N φ H f :=
  HF.dom hB G.symm (G.nn fun k hk => by have := h k hk; nlinarith) hC (P.dom G h f)

theorem Z_pos (F : ZC.Facts) (f) : 0.0001 * ip f f ≤ Zf f f := by
  obtain ⟨-, -, -, -, h1, h2, h3, -⟩ := F
  --> h1 : ∀ s < 1, ∀ i < 360, 0 ≤ (∑ j ∈ range (mn 2 + 1), if pct s j = 0 then pcc s j else 0) + (pcP s (mesh 1e-3 360 i) (mesh 1e-3 360 (i + 1)) 0 + ∑ k ∈ range 8, min 0 (pcP s (mesh 1e-3 360 i) (mesh 1e-3 360 (i + 1)) (k + 1)))
  --> h2 : ∀ s < 1, ∀ i < 360, 0 ≤ (∑ j ∈ range ((mn 2 + 1) * mn 3 + 1), if pet s j = 0 then pec s j else 0) + (peP s (mesh 1e-3 360 i) (mesh 1e-3 360 (i + 1)) 0 + ∑ k ∈ range 8, min 0 (peP s (mesh 1e-3 360 i) (mesh 1e-3 360 (i + 1)) (k + 1)))
  --> h3 : ∀ m < MK, psd (gn m) fun i j => daG m i j + ∑ k ∈ range (gn m), daG m i k * daHG m k j
  let P := (GD 2).app (.one (-0.0001))
  have := P.domF (GD 3) (fun k hk => by
    --> k : ℝ;  hk : k > 0  ⊢ 0 < P.f k ∧ 1 ≤ P.f k * (GD 3).f k
    have a := ((GD 2).app (.one (-0.0002))).pw 0 0 0.001 360 (h1 0 one_pos) (by simp) hk
    --> a : 0 ≤ 0 / k ^ 2 + 0 / k + ((GD 2).app (GS.one (-2e-4) 0 ⋯)).f k
    have b := ((P.mul (GD 3)).app (.one (-1))).pw 0 0 0.001 360 (h2 0 one_pos) (by simp) hk
    --> b : 0 ≤ 0 / k ^ 2 + 0 / k + ((P.mul (GD 3)).app (GS.one (-1) 0 ⋯)).f k
    simp [P] at a b ⊢; constructor <;> linarith) (M := MK) (N := gn) (φ := gb) (H := gY) (e := pr 3)
    (Γ := fun m i j => hov m 3 (ga m i) (gu m i) (ga m j) (gu m j)) (fun m _ c hc n _ d hd i _ j _ => by
      --> m : ℕ;  x✝³ : m < MK;  c : ℕ;  hc : c < dg m;  n : ℕ;  x✝² : n < MK;  d : ℕ;  hd : d < dg n;  i : ℕ
      --> x✝¹ : i < gn m;  j : ℕ;  x✝ : j < gn n
      --> ⊢ ((LinearMap.compl₂ ip (GD 3).op) (gb m c i)) (gb n d j) = if m = n ∧ c = d then (fun m i j => hov m 3 (ga m i) (gu m i) (ga m j) (gu m j)) m i j else 0
      refine (hov_eq (ga_pos ..) (ga_pos ..) _ _ 3 hc hd).trans ?_
      --> ⊢ (if m = n ∧ c = d then hov m 3 (ga m i) (gu m i) (ga n j) (gu n j) else 0) = …
      split_ifs with h; rw [h.1]; rfl) h3 f
  --> this : 0 ≤ (ip f) (P.op f) + FQ MK gn gb gY f
  have e := (P.sp f f).le (((GD 2).sp f f).add ((sp_ip f f).mul (-0.0001))) fun k _ => by simp [P]; /-> k : Space;  x✝ : 0 < ‖k‖  ⊢ ((GD 2).f ‖k‖ + -1e-4) * (Ht f k * Ht f k) + 1e-4 * (Ht f k * Ht f k) ≤ (GD 2).f ‖k‖ * (Ht f k * Ht f k) -/ linarith
  --> e : (ip f) (P.op f) ≤ (ip f) ((GD 2).op f) + -1e-4 * (ip f) f
  have z : 0 ≤ ip f (Z2op f) := by
    simp only [Z2op_apply, bf_sumr, ip_meh]; /-> ⊢ 0 ≤ ∑ x ∈ range N2, zw x * KF (mk2 x 0) f f -/ exact sum_nonneg fun t _ => mul_nonneg (zw_nn t) (meh_nn t f)
  rw [Zf_apply, frOp_self]; /-> ⊢ 1e-4 * (ip f) f ≤ (ip f) ((GD 2).op f) + (ip f) (Z2op f) + FQ MK gn gb gY f -/ linarith

def QB (q : Tr → ℝ) : Prop := ∃ C, ∀ f, q f ≤ C * ip f f
theorem QB.add {p q} (h : QB p) (k : QB q) : QB fun f => p f + q f := by
  obtain ⟨a, h⟩ := h; obtain ⟨b, k⟩ := k; /-> a : ℝ;  h : ∀ (f : Tr), p f ≤ a * (ip f) f;  b : ℝ;  k : ∀ (f : Tr), q f ≤ b * (ip f) f -/ exact ⟨a + b, fun f => by linarith [h f, k f]⟩
theorem QB.sum (s : Finset ℕ) {q : ℕ → Tr → ℝ} (h : ∀ i, QB (q i)) : QB fun f => ∑ i ∈ s, q i f := by
  choose C hC using h; /-> C : ℕ → ℝ;  hC : ∀ (i : ℕ) (f : Tr), q i f ≤ C i * (ip f) f -/ exact ⟨∑ i ∈ s, C i, fun f => by rw [sum_mul]; /-> f : Tr  ⊢ (fun f => ∑ i ∈ s, q i f) f ≤ ∑ i ∈ s, C i * (ip f) f -/ exact sum_le_sum fun i _ => hC i f⟩
theorem QB.kf (c : ℝ) {k} (hk : Rapid k) : QB fun f => c * KF k f f :=
  ⟨|c| * √(∫ p, k p * k p), fun f => (le_abs_self _).trans (by rw [abs_mul, mul_assoc]; gcongr; /-> ⊢ |KF k f f| ≤ √(∫ (p : Space × Space), k p * k p) * (ip f) f -/ exact KF_le hk f)⟩
def OB : Submodule ℝ Op where
  carrier := {A | QB fun f => ip (A f) (A f)}
  zero_mem' := ⟨0, by simp⟩
  add_mem' {A B} := fun ⟨a, h⟩ ⟨b, k⟩ => ⟨2 * a + 2 * b, fun f => by
    --> ⊢ (fun f => (ip ((A + B) f)) ((A + B) f)) f ≤ (2 * a + 2 * b) * (ip f) f
    have := cs_form ip ip_comm ip_nonneg one_pos (A f) (B f)
    --> this : 2 * (ip (A f)) (B f) ≤ 1 * (ip (A f)) (A f) + (ip (B f)) (B f) / 1
    have h := h f; have k := k f; bil; rw [ip_comm (B f) (A f)]; /-> h : (fun f => (ip (A f)) (A f)) f ≤ a * (ip f) f;  k : (fun f => (ip (B f)) (B f)) f ≤ b * (ip f) f  ⊢ (ip (A f)) (A f) + (ip (A f)) (B f) + ((ip (A f)) (B f) + (ip (B f)) (B f)) ≤ (2 * a + 2 * b) * (ip f) f -/ linarith⟩
  smul_mem' c A := fun ⟨a, h⟩ => ⟨c ^ 2 * a, fun f => by bil; /-> ⊢ c * (c * (ip (A f)) (A f)) ≤ c ^ 2 * a * (ip f) f -/ linear_combination c ^ 2 * h f⟩
theorem ZL_bdd : ∃ C, ∀ f, Zf (Lop f) (Lop f) ≤ C * ip f f := by
  obtain ⟨a, ha⟩ : QB fun f => Zf f f := by
    simp only [Zf_apply, Z2op_apply, bf_sumr, ip_meh, frOp_tk]
    --> ⊢ QB fun f => (ip f) ((GD 2).op f) + ∑ x ∈ range N2, zw x * KF (mk2 x 0) f f + ∑ m ∈ range MK, ∑ i ∈ range (gn m), ∑ j ∈ range (gn m), gY m i j * KF (tk m (ga m i) (gu m i) (ga m j) (gu m j) 0) f f
    refine .add (.add ⟨_, fun f => ((GD 2).sp f f).le ((sp_ip f f).mul _) fun k _ =>
      mul_le_mul_of_nonneg_right ((le_abs_self _).trans ((GD 2).abs_le _)) (mul_self_nonneg _)⟩ (.sum _ fun t => .kf _ (mk2_rapid t)))
      (.sum _ fun _ => .sum _ fun _ => .sum _ fun _ => .kf _ (tk_rapid (ga_pos ..) (ga_pos ..) le_rfl ..))
  obtain ⟨b, hb⟩ : Lop ∈ OB := by
    refine add_mem ⟨(∑ i ∈ range (GD 1).n, |(GD 1).c i|) ^ 2, fun f => ((GD 1).sp2 _ f).le ((sp_ip f f).mul _) fun k _ => ?_⟩
      (sum_mem fun m _ => sum_mem fun c _ => sum_mem fun i _ => sum_mem fun j _ => ?_)
    --> f : Tr;  k : Space;  x✝ : 0 < ‖k‖
    --> ⊢ (GD 1).f ‖k‖ * (GD 1).f ‖k‖ * (Ht f k * Ht f k) ≤ (∑ i ∈ range (GD 1).n, |(GD 1).c i|) ^ 2 * (Ht f k * Ht f k)
    · refine mul_le_mul_of_nonneg_right ?_ (mul_self_nonneg _); rw [← sq, ← sq_abs]; gcongr; /-> ⊢ |(GD 1).f ‖k‖| ≤ ∑ i ∈ range (GD 1).n, |(GD 1).c i| -/ exact GS.abs_le _ _
    --> m : ℕ;  x✝³ : m ∈ range MK;  c : ℕ;  x✝² : c ∈ range (dg m);  i : ℕ;  x✝¹ : i ∈ range (gn m);  j : ℕ
    --> x✝ : j ∈ range (gn m)  ⊢ (ip (gb m c i)).smulRight (L1 m i j • gb m c j) ∈ OB
    · generalize gb m c i = u; generalize L1 m i j • gb m c j = v
      --> u v : Tr  ⊢ (ip u).smulRight v ∈ OB
      refine ⟨ip v v * √(∫ p : Space × Space, u.v p.1 * u.v p.2 * (u.v p.1 * u.v p.2)), fun f => ?_⟩
      --> f : Tr
      --> ⊢ (fun f => (ip (((ip u).smulRight v) f)) (((ip u).smulRight v) f)) f ≤ (ip v) v * √(∫ (p : Space × Space), u.v p.1 * u.v p.2 * (u.v p.1 * u.v p.2)) * (ip f) f
      have := (le_abs_self _).trans (KF_le (u.rapid.tensor u.rapid) f)
      --> this : KF (fun x => u.v x.1 * u.v x.2) f f ≤ √(∫ (p : Space × Space), u.v p.1 * u.v p.2 * (u.v p.1 * u.v p.2)) * (ip f) f
      rw [KF_tensor] at this
      --> this : (ip u) f * (ip u) f ≤ √(∫ (p : Space × Space), u.v p.1 * u.v p.2 * (u.v p.1 * u.v p.2)) * (ip f) f
      have p := ip_nonneg v
      --> p : 0 ≤ (ip v) v
      simp only [LinearMap.smulRight_apply]; bil; /-> ⊢ (ip u) f * ((ip u) f * (ip v) v) ≤ … -/ linear_combination ip v v * this
  exact ⟨|a| * b, fun f => (ha _).trans (by rw [mul_assoc]; /-> f : Tr  ⊢ a * (ip (Lop f)) (Lop f) ≤ |a| * (b * (ip f) f) -/ exact mul_le_mul (le_abs_self a) (hb f) (ip_nonneg _) (abs_nonneg _))⟩

theorem had_heat {a t} (ha : 0 ≤ a) (ht : 0 ≤ t) (f) :
    HasSum (fun n => ip (gop a n f) (heat t (gop a n f))) (hadc a t * ip f (heat (hadt a t) f)) := by
  rcases ht.eq_or_lt with rfl | ht
  --> ht : 0 ≤ 0
  --> ⊢ HasSum (fun n => (ip ((gop a n) f)) ((heat 0) ((gop a n) f))) (hadc a 0 * (ip f) ((heat (hadt a 0)) f))
  · simpa [hadc, hadt] using had_id ha f
  --> ht : 0 < t
  have h1 : 0 < 1 / (4 * t) := by positivity
  have h2 : 0 < hadt a t := by unfold hadt; /-> ⊢ 0 < t / (1 + 4 * t * a) -/ positivity
  have := (had_KF ha (gk_slow h1.le).weight f).mul_left (√(4 * π * t) ^ 3)⁻¹
  --> this : HasSum (fun i => (√(4 * π * t) ^ 3)⁻¹ * KF (gk (1 / (4 * t))) ((gop a i) f) ((gop a i) f)) ((√(4 * π * t) ^ 3)⁻¹ * KF (fun p => gk (1 / (4 * t)) p * gk a p) f f)
  simp only [heat_pos ht, heat_pos h2, map_smul, ip_conv h1, smul_eq_mul, gk_mul] at this ⊢
  --> this : HasSum … ((√(4 * π * t) ^ 3)⁻¹ * KF (fun p => gk (1 / (4 * t) + a) p) f f)
  --> ⊢ HasSum (fun n => (√(4 * π * t) ^ 3)⁻¹ * KF (gk (1 / (4 * t))) ((gop a n) f) ((gop a n) f)) (hadc a t * ((√(4 * π * hadt a t) ^ 3)⁻¹ * (ip f) ((conv (1 / (4 * hadt a t))) f)))
  rw [ip_conv (by positivity), ← mul_assoc, show 1 / (4 * hadt a t) = 1 / (4 * t) + a by unfold hadt; /-> ⊢ 1 / (4 * (t / (1 + 4 * t * a))) = 1 / (4 * t) + a -/ field_simp,
    show hadc a t * (√(4 * π * hadt a t) ^ 3)⁻¹ = (√(4 * π * t) ^ 3)⁻¹ by
      rw [hadc, hadt, ← mul_div_assoc, sqrt_div (by positivity)]; /-> ⊢ 1 / √(1 + 4 * t * a) ^ 3 * ((√(4 * π * t) / √(1 + 4 * t * a)) ^ 3)⁻¹ = (√(4 * π * t) ^ 3)⁻¹ -/ field_simp]
  --> ⊢ HasSum … ((√(4 * π * t) ^ 3)⁻¹ * KF (gk (1 / (4 * t) + a)) f f)
  exact this
def GS.had (P Q : GS) : GS := ⟨P.n * Q.n, fun j => P.c (j / Q.n) * (Q.c (j % Q.n) * hadc (P.t (j / Q.n)) (Q.t (j % Q.n))),
  fun j => hadt (P.t (j / Q.n)) (Q.t (j % Q.n)), fun j => by have := P.h (j / Q.n); have := Q.h (j % Q.n); unfold hadt; /-> this✝ : 0 ≤ P.t (j / Q.n);  this : 0 ≤ Q.t (j % Q.n)  ⊢ 0 ≤ Q.t (j % Q.n) / (1 + 4 * Q.t (j % Q.n) * P.t (j / Q.n)) -/ positivity⟩
def KZ (a : ℝ) (f : Tr) : ℝ := ∑ s ∈ range (mn 2), mc 2 s * (hadc a (Numerics.mt 2 s) * ip f (heat (hadt a (Numerics.mt 2 s)) f)) +
  ∑ t ∈ range N2, zw t * KF (mk2 t a) f f + ∑ m ∈ range MK, GK m a f
theorem had_Z {a} (ha : 0 ≤ a) (f) : HasSum (fun n => Zf (gop a n f) (gop a n f)) (KZ a f) := by
  have T {p q c} (hp : 0 < p) (hq : 0 < q) (hc : 0 ≤ c) (m u v) : HasSum (fun n => KF (tk m p u q v c) (gop a n f) (gop a n f)) (KF (tk m p u q v (c + a)) f f) := by
    rw [show tk m p u q v (c + a) = fun x => tk m p u q v c x * gk a x by ext x; simp only [tk, k0, ← gk_mul]; /-> x : Space × Space  ⊢ Cm m x * (eg p u x.1 * eg q v x.2 * (gk c x * gk a x)) = Cm m x * (eg p u x.1 * eg q v x.2 * gk c x) * gk a x -/ ring]
    --> ⊢ HasSum … (KF (fun x => tk m p u q v c x * gk a x) f f)
    exact had_KF ha (tk_rapid hp hq hc ..).slow.weight f
  rw [KZ, sc (A := fun m => GK m a f) fun m hm => by rw [GK, gm_lt hm]]
  --> ⊢ HasSum … (∑ s ∈ range (mn 2), mc 2 s * (hadc a (Numerics.mt 2 s) * (ip f) ((heat (hadt a (Numerics.mt 2 s))) f)) + ∑ t ∈ range N2, zw t * KF (mk2 t a) f f + ∑ i ∈ range MK, ∑ i_1 ∈ range (gn i), ∑ j ∈ range (gn i), gY i i_1 j * KF (tk i (ga i i_1) (gu i i_1) (ga i j) (gu i j) a) f f)
  simp only [Zf_apply, Z2op_apply, GS.op_apply, bf_sumr, ip_meh, frOp_tk, mk2, add_zero]
  exact ((hasSum_sum fun s _ => (had_heat ha (mt_nn ..) f).mul_left _).add (hasSum_sum fun t _ => (T (za_pos t) (za_pos t) (zc_pos t).le ..).mul_left _)).add
    (hasSum_sum fun m _ => hasSum_sum fun i _ => hasSum_sum fun j _ => HasSum.mul_left _ (by simpa using T (ga_pos m i) (ga_pos m j) le_rfl m (gu m i) (gu m j)))

def zF (m c b i : ℕ) : Tr := if b = 0 then gb m c i else if b = 1 then (GD 2).op (gb m c i) else if b = 2 then (GD 1).op (gb m c i) else Z2op (gb m c i)
theorem zF_eq (m c b i) : zF m c b i = ∑ t ∈ range (zlen b), zfn m b i t 0 • pm m c (zfn m b i t 1) (zfn m b i t 2) := by
  have ha := ga_pos m i
  --> ha : 0 < ga m i
  rw [sc (B := fun t => zfn0 m b (ga m i) (gu m i) t 0 • pm m c (zfn0 m b (ga m i) (gu m i) t 1) (zfn0 m b (ga m i) (gu m i) t 2)) fun t ht => by simp only [zfn, if_pos ht]]
  --> ⊢ zF m c b i = ∑ i_1 ∈ range (zlen b), zfn0 m b (ga m i) (gu m i) i_1 0 • pm m c (zfn0 m b (ga m i) (gu m i) i_1 1) (zfn0 m b (ga m i) (gu m i) i_1 2)
  unfold zF zlen zfn0
  split_ifs
  --> h✝ : b = 0
  --> ⊢ gb m c i = ∑ x ∈ range 1, hpm m 0 1 (ga m i) (gu m i) 0 • pm m c (hpm m 0 1 (ga m i) (gu m i) 1) (hpm m 0 1 (ga m i) (gu m i) 2)
  · rw [sum_range_one, ← heat_pm le_rfl ha]; /-> ⊢ gb m c i = 1 • (heat 0) (pm m c (ga m i) (gu m i)) -/ simp [gb]
  --> h✝¹ : ¬b = 0;  h✝ : b = 1
  --> ⊢ (GD 2).op (gb m c i) = ∑ x ∈ range (mn 2), hpm m (Numerics.mt 2 x) (mc 2 x) (ga m i) (gu m i) 0 • pm m c (hpm m (Numerics.mt 2 x) (mc 2 x) (ga m i) (gu m i) 1) (hpm m (Numerics.mt 2 x) (mc 2 x) (ga m i) (gu m i) 2)
  · rw [GS.op_apply]; /-> ⊢ ∑ i_1 ∈ range (GD 2).n, (GD 2).c i_1 • (heat ((GD 2).t i_1)) (gb m c i) = … -/ exact sc fun t _ => heat_pm (mt_nn ..) ha ..
  --> h✝² : ¬b = 0;  h✝¹ : ¬b = 1;  h✝ : b = 2
  --> ⊢ (GD 1).op (gb m c i) = ∑ x ∈ range (mn 1), hpm m (Numerics.mt 1 x) (mc 1 x) (ga m i) (gu m i) 0 • pm m c (hpm m (Numerics.mt 1 x) (mc 1 x) (ga m i) (gu m i) 1) (hpm m (Numerics.mt 1 x) (mc 1 x) (ga m i) (gu m i) 2)
  · rw [GS.op_apply]; /-> ⊢ ∑ i_1 ∈ range (GD 1).n, (GD 1).c i_1 • (heat ((GD 1).t i_1)) (gb m c i) = … -/ exact sc fun t _ => heat_pm (mt_nn ..) ha ..
  --> h✝² : ¬b = 0;  h✝¹ : ¬b = 1;  h✝ : ¬b = 2
  --> ⊢ Z2op (gb m c i) = ∑ x ∈ range N2, z2pm m x (ga m i) (gu m i) 0 • pm m c (z2pm m x (ga m i) (gu m i) 1) (z2pm m x (ga m i) (gu m i) 2)
  · rw [Z2op_apply]; refine sc fun t _ => ?_
    --> t : ℕ;  x✝ : t < N2
    --> ⊢ zw t • (meh t) (gb m c i) = z2pm m t (ga m i) (gu m i) 0 • pm m c (z2pm m t (ga m i) (gu m i) 1) (z2pm m t (ga m i) (gu m i) 2)
    have h1 := za_pos t; have h2 := zc_pos t
    --> h1 : 0 < za t;  h2 : 0 < zc t
    rw [meh_apply, zg, gb, mul_pm h1 ha, conv_pm (by positivity) h2, mul_smul_comm, mul_pm h1 (by positivity), smul_smul]; /-> ⊢ (zw t * (mz (za t + ga m i + zc t) (zu t + gu m i) * (zc t / (za t + ga m i + zc t)) ^ m)) • pm m c (za t + (za t + ga m i) * (zc t / (za t + ga m i + zc t))) (zu t + (zu t + gu m i) * (zc t / (za t + ga m i + zc t))) = … -/ rfl
theorem zfn_pos (m i) {b t} (h : t < zlen b) : 0 < zfn m b i t 1 := by
  have ha := ga_pos m i
  --> ha : 0 < ga m i
  rw [zfn, if_pos h, zfn0]; split_ifs
  --> h✝ : b = 0  ⊢ 0 < hpm m 0 1 (ga m i) (gu m i) 1
  · exact hpm_pos le_rfl ha ..
  --> h✝¹ : ¬b = 0;  h✝ : b = 1  ⊢ 0 < hpm m (Numerics.mt 2 t) (mc 2 t) (ga m i) (gu m i) 1
  · exact hpm_pos (mt_nn ..) ha ..
  --> h✝² : ¬b = 0;  h✝¹ : ¬b = 1;  h✝ : b = 2  ⊢ 0 < hpm m (Numerics.mt 1 t) (mc 1 t) (ga m i) (gu m i) 1
  · exact hpm_pos (mt_nn ..) ha ..
  --> h✝² : ¬b = 0;  h✝¹ : ¬b = 1;  h✝ : ¬b = 2  ⊢ 0 < z2pm m t (ga m i) (gu m i) 1
  · have h1 := za_pos t; have h2 := zc_pos t; simp only [z2pm, one_ne_zero, if_true, if_false]; /-> h1 : 0 < za t;  h2 : 0 < zc t  ⊢ 0 < za t + (za t + ga m i) * (zc t / (za t + ga m i + zc t)) -/ positivity
theorem Z_fin (F : ZC.Facts) (f) : FQ MK gn gb zM f ≤ pr 2 * ip f f + ip f ((GD 27).op f) + 2 * Zf (frOp L1 f) f + 2 * ip (frOp gY ((GD 1).op f)) f := by
  obtain ⟨-, -, p1, p2, -, -, -, d1, d2, -⟩ := F
  --> p1 : ∀ s < 1, ∀ i < 360, 0 ≤ (∑ j ∈ range (mn 27 + 1), if pft s j = 0 then pfc s j else 0) + (pfP s (mesh 1e-3 360 i) (mesh 1e-3 360 (i + 1)) 0 + ∑ k ∈ range 8, min 0 (pfP s (mesh 1e-3 360 i) (mesh 1e-3 360 (i + 1)) (k + 1)))
  --> p2 : ∀ s < 1, ∀ i < 360, 0 ≤ (∑ j ∈ range (mn 27 * mn 28 + 1), if pgt s j = 0 then pgc s j else 0) + (pgP s (mesh 1e-3 360 i) (mesh 1e-3 360 (i + 1)) 0 + ∑ k ∈ range 8, min 0 (pgP s (mesh 1e-3 360 i) (mesh 1e-3 360 (i + 1)) (k + 1)))
  --> d1 : ∀ m < MK, psd (2 * gn m) fun i j => dcG m i j + ∑ k ∈ range (2 * gn m), dcG m i k * dcHG m k j
  --> d2 : ∀ m < MK, psd (3 * gn m) fun i j => dbG m i j + ∑ k ∈ range (3 * gn m), dbG m i k * dbHG m k j
  have A := dom (B := (1 / pr 2) • ip) (M := MK) (N := fun m => 2 * gn m) (φ := fun m c i => zF m c (3 * (i / gn m)) (i % gn m)) (e := pr 3)
    (Γ := fun m i j => zgram m (3 * (i / gn m)) (i % gn m) (3 * (j / gn m)) (j % gn m)) (H := fun m i j => zH2 m (i / gn m) (i % gn m) (j / gn m) (j % gn m))
    (fun m _ c hc n _ d hd i _ j _ => by
      --> m : ℕ;  x✝³ : m < MK;  c : ℕ;  hc : c < dg m;  n : ℕ;  x✝² : n < MK;  d : ℕ;  hd : d < dg n;  i : ℕ
      --> x✝¹ : i < (fun m => 2 * gn m) m;  j : ℕ;  x✝ : j < (fun m => 2 * gn m) n
      --> ⊢ (((1 / pr 2) • ip) ((fun m c i => zF m c (3 * (i / gn m)) (i % gn m)) m c i)) ((fun m c i => zF m c (3 * (i / gn m)) (i % gn m)) n d j) = if m = n ∧ c = d then (fun m i j => zgram m (3 * (i / gn m)) (i % gn m) (3 * (j / gn m)) (j % gn m)) m i j else 0
      bil; rw [zF_eq, zF_eq, bf_sum, sc fun s hs => by rw [sc fun t ht => by rw [ip_pm (zfn_pos _ _ hs) (zfn_pos _ _ ht) _ _ hc hd]]]
      --> ⊢ (1 / pr 2 * ∑ i_1 ∈ range (zlen (3 * (i / gn m))), zfn m (3 * (i / gn m)) (i % gn m) i_1 0 * ∑ i_2 ∈ range (zlen (3 * (j / gn n))), zfn n (3 * (j / gn n)) (j % gn n) i_2 0 * if m = n ∧ c = d then ovc m * ovl m (zfn m (3 * (i / gn m)) (i % gn m) i_1 1 + zfn n (3 * (j / gn n)) (j % gn n) i_2 1) (zfn m (3 * (i / gn m)) (i % gn m) i_1 2 + zfn n (3 * (j / gn n)) (j % gn n) i_2 2) else 0) = if m = n ∧ c = d then … else 0
      split_ifs with h
      --> h : m = n ∧ c = d
      --> ⊢ 1 / pr 2 * ∑ x ∈ range (zlen (3 * (i / gn m))), zfn m (3 * (i / gn m)) (i % gn m) x 0 * ∑ x_1 ∈ range (zlen (3 * (j / gn n))), zfn n (3 * (j / gn n)) (j % gn n) x_1 0 * (ovc m * ovl m (zfn m (3 * (i / gn m)) (i % gn m) x 1 + zfn n (3 * (j / gn n)) (j % gn n) x_1 1) (zfn m (3 * (i / gn m)) (i % gn m) x 2 + zfn n (3 * (j / gn n)) (j % gn n) x_1 2)) = …
      · simp only [zgram, zgrow, h.1, mul_left_comm _ (ovc n), ← mul_sum]
      --> h : ¬(m = n ∧ c = d)
      --> ⊢ 1 / pr 2 * ∑ x ∈ range (zlen (3 * (i / gn m))), zfn m (3 * (i / gn m)) (i % gn m) x 0 * ∑ x ∈ range (zlen (3 * (j / gn n))), zfn n (3 * (j / gn n)) (j % gn n) x 0 * 0 = 0
      · simp) (fun f g => by simp [ip_comm f g]) (fun f => mul_nonneg (one_div_pos.2 (pr_pos 2)).le (ip_nonneg f)) d1
    (P := pr 2 * ip f f) (f := f) fun g => by rw [ip_comm]; bil; /-> g : Tr  ⊢ 2 * (ip f) g ≤ pr 2 * (ip f) f + 1 / pr 2 * (ip g) g -/ linear_combination cs_form ip ip_comm ip_nonneg (pr_pos 2) f g
  --> A : 0 ≤ pr 2 * (ip f) f + FQ MK (fun m => 2 * gn m) (fun m c i => zF m c (3 * (i / gn m)) (i % gn m)) (fun m i j => zH2 m (i / gn m) (i % gn m) (j / gn m) (j % gn m)) f
  have B := (GD 27).domF (GD 28) (fun k hk => by
    --> k : ℝ;  hk : k > 0  ⊢ 0 < (GD 27).f k ∧ 1 ≤ (GD 27).f k * (GD 28).f k
    have a := ((GD 27).app (.one (-0.0001))).pw 0 0 0.001 360 (p1 0 one_pos) (by simp) hk
    --> a : 0 ≤ 0 / k ^ 2 + 0 / k + ((GD 27).app (GS.one (-1e-4) 0 ⋯)).f k
    have b := (((GD 27).mul (GD 28)).app (.one (-1))).pw 0 0 0.001 360 (p2 0 one_pos) (by simp) hk
    --> b : 0 ≤ 0 / k ^ 2 + 0 / k + (((GD 27).mul (GD 28)).app (GS.one (-1) 0 ⋯)).f k
    simp at a b; constructor <;> linarith) (M := MK) (N := fun m => 3 * gn m) (φ := fun m c i => zF m c (i / gn m) (i % gn m)) (e := pr 3)
    (Γ := fun m i j => zgramw m (i / gn m) (i % gn m) (j / gn m) (j % gn m)) (H := fun m i j => zH m (i / gn m) (i % gn m) (j / gn m) (j % gn m))
    (fun m _ c hc n _ d hd i _ j _ => by
      --> m : ℕ;  x✝³ : m < MK;  c : ℕ;  hc : c < dg m;  n : ℕ;  x✝² : n < MK;  d : ℕ;  hd : d < dg n;  i : ℕ
      --> x✝¹ : i < (fun m => 3 * gn m) m;  j : ℕ;  x✝ : j < (fun m => 3 * gn m) n
      --> ⊢ ((LinearMap.compl₂ ip (GD 28).op) ((fun m c i => zF m c (i / gn m) (i % gn m)) m c i)) ((fun m c i => zF m c (i / gn m) (i % gn m)) n d j) = if m = n ∧ c = d then (fun m i j => zgramw m (i / gn m) (i % gn m) (j / gn m) (j % gn m)) m i j else 0
      beta_reduce
      --> ⊢ ((LinearMap.compl₂ ip (GD 28).op) (zF m c (i / gn m) (i % gn m))) (zF n d (j / gn n) (j % gn n)) = if m = n ∧ c = d then … else 0
      rw [zF_eq, zF_eq, bf_sum, sc fun s hs => by rw [sc fun t ht => by rw [LinearMap.compl₂_apply, hov_eq (zfn_pos _ _ hs) (zfn_pos _ _ ht) _ _ _ hc hd]]]
      --> ⊢ (∑ i_1 ∈ range (zlen (i / gn m)), zfn m (i / gn m) (i % gn m) i_1 0 * ∑ i_2 ∈ range (zlen (j / gn n)), zfn n (j / gn n) (j % gn n) i_2 0 * if m = n ∧ c = d then hov m 28 (zfn m (i / gn m) (i % gn m) i_1 1) (zfn m (i / gn m) (i % gn m) i_1 2) (zfn n (j / gn n) (j % gn n) i_2 1) (zfn n (j / gn n) (j % gn n) i_2 2) else 0) = …
      split_ifs with h
      --> h : m = n ∧ c = d
      --> ⊢ ∑ x ∈ range (zlen (i / gn m)), zfn m (i / gn m) (i % gn m) x 0 * ∑ x_1 ∈ range (zlen (j / gn n)), zfn n (j / gn n) (j % gn n) x_1 0 * hov m 28 (zfn m (i / gn m) (i % gn m) x 1) (zfn m (i / gn m) (i % gn m) x 2) (zfn n (j / gn n) (j % gn n) x_1 1) (zfn n (j / gn n) (j % gn n) x_1 2) = …
      · simp only [zgramw, h.1]
      --> h : ¬(m = n ∧ c = d)
      --> ⊢ ∑ x ∈ range (zlen (i / gn m)), zfn m (i / gn m) (i % gn m) x 0 * ∑ x ∈ range (zlen (j / gn n)), zfn n (j / gn n) (j % gn n) x 0 * 0 = 0
      · simp) d2 f
  --> B : 0 ≤ (ip f) ((GD 27).op f) + FQ MK (fun m => 3 * gn m) (fun m c i => zF m c (i / gn m) (i % gn m)) (fun m i j => zH m (i / gn m) (i % gn m) (j / gn m) (j % gn m)) f
  rw [← sub_nonneg]; refine (add_nonneg A B).trans_eq ?_
  --> ⊢ pr 2 * (ip f) f + FQ MK (fun m => 2 * gn m) (fun m c i => zF m c (3 * (i / gn m)) (i % gn m)) (fun m i j => zH2 m (i / gn m) (i % gn m) (j / gn m) (j % gn m)) f + ((ip f) ((GD 27).op f) + FQ MK (fun m => 3 * gn m) (fun m c i => zF m c (i / gn m) (i % gn m)) (fun m i j => zH m (i / gn m) (i % gn m) (j / gn m) (j % gn m)) f) = … - FQ MK gn gb zM f
  rw [add_add_add_comm, add_assoc (pr 2 * _ + _), add_sub_assoc, frOp_symm gY_symm, frOp_bf, frOp_bf]; congr 1
  --> ⊢ … + … = 2 * ∑ m ∈ range MK, ∑ c ∈ range (dg m), ∑ i ∈ range (gn m), ∑ j ∈ range (gn m), (ip (gb m c i)) f * L1 m i j * (Zf (gb m c j)) f + 2 * ∑ m ∈ range MK, ∑ c ∈ range (dg m), ∑ i ∈ range (gn m), ∑ j ∈ range (gn m), (ip (gb m c i)) f * gY m i j * (ip (gb m c j)) ((GD 1).op f) - FQ MK gn gb zM f
  simp only [FQ, mul_sum, ← sum_add_distrib, ← sum_sub_distrib]
  refine sc fun m hm => sc fun c hc => ?_
  --> m : ℕ;  hm : m < MK;  c : ℕ;  hc : c < dg m
  --> ⊢ ((quad (2 * gn m) (fun i j => …) fun i => (ip (zF m c (3 * (i / gn m)) (i % gn m))) f) + quad (3 * gn m) (fun i j => …) fun i => (ip (zF m c (i / gn m) (i % gn m))) f) = ∑ x ∈ range (gn m), ∑ x_1 ∈ range (gn m), (2 * ((ip (gb m c x)) f * L1 m x x_1 * (Zf (gb m c x_1)) f) + 2 * ((ip (gb m c x)) f * gY m x x_1 * (ip (gb m c x_1)) ((GD 1).op f))) - quad (gn m) (zM m) fun i => (ip (gb m c i)) f
  rw [quad_dm 2 (gn m) (zH2 m) fun b i => ip (zF m c (3 * b) i) f, sum_eq_single_of_mem (s := range 2) 0 (by simp) fun b _ hb => by simp [zH2, hb],
    quad_dm 3 (gn m) (zH m) fun b i => ip (zF m c b i) f, sum_eq_single_of_mem (s := range 3) 0 (by simp) fun b _ hb => by simp [zH, hb], quad, ← sum_sub_distrib, ← sum_add_distrib]
  --> ⊢ ∑ x ∈ range (gn m), (∑ d ∈ range 2, ∑ j ∈ range (gn m), (ip (zF m c (3 * 0) x)) f * zH2 m 0 x d j * (ip (zF m c (3 * d) j)) f + ∑ d ∈ range 3, ∑ j ∈ range (gn m), (ip (zF m c 0 x)) f * zH m 0 x d j * (ip (zF m c d j)) f) = ∑ x ∈ range (gn m), (… - ∑ j ∈ range (gn m), (ip (gb m c x)) f * zM m x j * (ip (gb m c j)) f)
  refine sc fun i _ => ?_
  --> i : ℕ;  x✝ : i < gn m
  --> ⊢ ∑ d ∈ range 2, ∑ j ∈ range (gn m), (ip (zF m c (3 * 0) i)) f * zH2 m 0 i d j * (ip (zF m c (3 * d) j)) f + ∑ d ∈ range 3, ∑ j ∈ range (gn m), (ip (zF m c 0 i)) f * zH m 0 i d j * (ip (zF m c d j)) f = ∑ x ∈ range (gn m), (2 * ((ip (gb m c i)) f * L1 m i x * (Zf (gb m c x)) f) + 2 * ((ip (gb m c i)) f * gY m i x * (ip (gb m c x)) ((GD 1).op f))) - ∑ j ∈ range (gn m), (ip (gb m c i)) f * zM m i j * (ip (gb m c j)) f
  have e : ∑ j ∈ range (gn m), (∑ k ∈ range (gn m), L1 m i k * zSY m k j) * ip (gb m c j) f = ∑ k ∈ range (gn m), L1 m i k * ip (frOp gY (gb m c k)) f := by
    simp only [frOp_gb gY hm hc, zSY, mul_sum, sum_mul]; rw [sum_c3]; /-> ⊢ ∑ i_1 ∈ range (gn m), ∑ j ∈ range (gn m), ∑ k ∈ range (gn m), L1 m i i_1 * (gS m i_1 j * gY m j k) * (ip (gb m c k)) f = ∑ x ∈ range (gn m), ∑ x_1 ∈ range (gn m), ∑ i_1 ∈ range (gn m), L1 m i x * (gS m x x_1 * gY m x_1 i_1 * (ip (gb m c i_1)) f) -/ simp only [mul_assoc]
  rw [← sub_eq_zero, ← mul_eq_zero_of_right (2 * ip (gb m c i) f) (sub_eq_zero.2 e), sum_comm (s := range 2), sum_comm (s := range 3), ← sum_add_distrib, ← sum_sub_distrib, ← sum_sub_distrib, ← sum_sub_distrib, mul_sum]
  --> ⊢ ∑ x ∈ range (gn m), (∑ x_1 ∈ range 2, (ip (zF m c (3 * 0) i)) f * zH2 m 0 i x_1 x * (ip (zF m c (3 * x_1) x)) f + ∑ x_1 ∈ range 3, (ip (zF m c 0 i)) f * zH m 0 i x_1 x * (ip (zF m c x_1 x)) f - (… + … - (ip (gb m c i)) f * zM m i x * (ip (gb m c x)) f)) = ∑ i_1 ∈ range (gn m), 2 * (ip (gb m c i)) f * ((∑ k ∈ range (gn m), L1 m i k * zSY m k i_1) * (ip (gb m c i_1)) f - L1 m i i_1 * (ip ((frOp gY) (gb m c i_1))) f)
  refine sc fun j _ => ?_
  --> j : ℕ;  x✝ : j < gn m  ⊢ (long)
  rw [Zf_apply, GS.symm _ (gb m c j), GS.symm _ (gb m c j), Z2_symm (gb m c j)]
  simp [sum_range_succ, zH, zH2, zF, ip_comm f]; ring

theorem zt_ok (t) : Tok (zt t) := by
  have A (t w) {c} (h : 0 ≤ c) : Tok (zplain t w c) := ⟨za_pos t, za_pos t, add_nonneg (zc_pos t).le h⟩
  have B (t w) {h} (hh : 0 ≤ h) : Tok (zheat t w h) := by
    have h1 := za_pos t; have h2 := zc_pos t
    --> h1 : 0 < za t;  h2 : 0 < zc t
    refine ⟨?_, ?_, ?_⟩ <;> simp only [zheat, pick, OfNat.ofNat_ne_zero, one_ne_zero, if_true, if_false, Nat.reduceEqDiff] <;> positivity
  unfold zt zt1 zt2; split_ifs
  --> h✝ : t < ni 3  ⊢ Tok fun k => sterm 0 t k
  · exact gterm_ok ..
  --> h✝¹ : ¬t < ni 3;  h✝ : t - ni 3 < mn 1 * N2
  --> ⊢ Tok fun k => zheat ((t - ni 3) % N2) (-2 * mc 1 ((t - ni 3) / N2) * zw ((t - ni 3) % N2)) (Numerics.mt 1 ((t - ni 3) / N2)) k
  · exact B _ _ (mt_nn ..)
  --> h✝² : ¬t < ni 3;  h✝¹ : ¬t - ni 3 < mn 1 * N2;  h✝ : t - ni 3 - mn 1 * N2 < mn 0 * N2
  --> ⊢ Tok fun k => zplain ((t - ni 3 - mn 1 * N2) % N2) (|mc 0 ((t - ni 3 - mn 1 * N2) / N2)| * zw ((t - ni 3 - mn 1 * N2) % N2)) (Numerics.mt 0 ((t - ni 3 - mn 1 * N2) / N2)) k
  · exact A _ _ (mt_nn ..)
  --> h✝² : ¬t < ni 3;  h✝¹ : ¬t - ni 3 < mn 1 * N2;  h✝ : ¬t - ni 3 - mn 1 * N2 < mn 0 * N2
  --> ⊢ Tok fun k => zplain (N2 + (t - ni 3 - mn 1 * N2 - mn 0 * N2)) (zw (N2 + (t - ni 3 - mn 1 * N2 - mn 0 * N2))) 0 k
  · exact A _ _ le_rfl

theorem Z_cond (F0 : Tool.Facts) (F : ZC.Facts) (f) : ∑ j ∈ range (mn 0), |mc 0 j| * KZ (Numerics.mt 0 j) f + 0.000001 * ip f f ≤ 2 * Zf (Lop f) f := by
  have h1 := Z_fin F f
  --> h1 : FQ MK gn gb zM f ≤ pr 2 * (ip f) f + (ip f) ((GD 27).op f) + 2 * (Zf ((frOp L1) f)) f + 2 * (ip ((frOp gY) ((GD 1).op f))) f
  have h2 := (abs_le.1 (hs_bound NZT ztm zt zM zt_ok (gM_symm 1) (pr_pos 1).le F.2.2.2.2.2.2.2.2.2.1 f)).2
  --> h2 : ∑ s ∈ range NZT, TF (ztm s) (zt s) f - FQ MK gn gb zM f ≤ pr 1 * (ip f) f
  have h3 := (abs_le.1 (sel_bound F0 (s := 0) two_pos f)).2
  --> h3 : ∑ g ∈ range (gct 0), ∑ l ∈ range (gJ (glo 0 + g)), gwc (glo 0 + g) l * GK (glo 0 + g) (gwa (glo 0 + g) l) f - ∑ t ∈ range (ni (3 + 0)), TF (sm 0 t) (sterm 0 t) f ≤ gdrop 0 * (ip f) f
  have h4 := (((((GA 0).had (GD 2)).sp f f).add ((GD 27).sp f f)).add ((sp_ip f f).mul (pr 1 + pr 2 + gdrop 0 + 0.000001))).le (((GD 1).sp2 (GD 2) f).mul 2) fun k hk => by
    --> k : Space;  hk : 0 < ‖k‖
    --> ⊢ ((GA 0).had (GD 2)).f ‖k‖ * (Ht f k * Ht f k) + (GD 27).f ‖k‖ * (Ht f k * Ht f k) + (pr 1 + pr 2 + gdrop 0 + 1e-6) * (Ht f k * Ht f k) ≤ 2 * ((GD 1).f ‖k‖ * (GD 2).f ‖k‖ * (Ht f k * Ht f k))
    have := (((((GD 1).mul (GD 2)).sm 2).app ((((GA 0).had (GD 2)).app (GD 27)).sm (-1))).app (.one (-(pr 1 + pr 2 + gdrop 0 + 0.000001)))).pw 0 0 0.001 360 (F.2.1 0 one_pos) (by simp) hk
    --> this : 0 ≤ 0 / ‖k‖ ^ 2 + 0 / ‖k‖ + (((GS.sm 2 ((GD 1).mul (GD 2))).app (GS.sm (-1) (((GA 0).had (GD 2)).app (GD 27)))).app (GS.one (-(pr 1 + pr 2 + gdrop 0 + 1e-6)) 0 ⋯)).f ‖k‖
    have := mul_nonneg this (mul_self_nonneg (Ht f k))
    --> this : 0 ≤ (0 / ‖k‖ ^ 2 + 0 / ‖k‖ + …) * (Ht f k * Ht f k)
    simp at this; /-> this : 0 ≤ (2 * ((GD 1).f ‖k‖ * (GD 2).f ‖k‖) + (-(GD 27).f ‖k‖ + -((GA 0).had (GD 2)).f ‖k‖) + (-1e-6 + (-gdrop 0 + (-pr 2 + -pr 1)))) * (Ht f k * Ht f k) -/ linarith
  --> h4 : (ip f) (((GA 0).had (GD 2)).op f) + (ip f) ((GD 27).op f) + (pr 1 + pr 2 + gdrop 0 + 1e-6) * (ip f) f ≤ 2 * (ip ((GD 1).op f)) ((GD 2).op f)
  have e1 : ip f (((GA 0).had (GD 2)).op f) = ∑ j ∈ range (mn 0), |mc 0 j| * ∑ s ∈ range (mn 2), mc 2 s * (hadc (Numerics.mt 0 j) (Numerics.mt 2 s) * ip f (heat (hadt (Numerics.mt 0 j) (Numerics.mt 2 s)) f)) := by
    simp only [GS.op_apply, bf_sumr, mul_sum]; rw [← sum_range_div_mod]; /-> ⊢ ∑ i ∈ range ((GA 0).had (GD 2)).n, ((GA 0).had (GD 2)).c i * (ip f) ((heat (((GA 0).had (GD 2)).t i)) f) = ∑ p ∈ range (mn 0 * mn 2), |mc 0 (p / mn 2)| * (mc 2 (p % mn 2) * (hadc (Numerics.mt 0 (p / mn 2)) (Numerics.mt 2 (p % mn 2)) * (ip f) ((heat (hadt (Numerics.mt 0 (p / mn 2)) (Numerics.mt 2 (p % mn 2)))) f))) -/ exact sc fun i _ => by simp only [GS.had, GA, GD]; /-> i : ℕ;  x✝ : i < ((GA 0).had (GD 2)).n  ⊢ |mc 0 (i / mn 2)| * (mc 2 (i % mn 2) * hadc (Numerics.mt 0 (i / mn 2)) (Numerics.mt 2 (i % mn 2))) * (ip f) ((heat (hadt (Numerics.mt 0 (i / mn 2)) (Numerics.mt 2 (i % mn 2)))) f) = |mc 0 (i / mn 2)| * (mc 2 (i % mn 2) * (hadc (Numerics.mt 0 (i / mn 2)) (Numerics.mt 2 (i % mn 2)) * (ip f) ((heat (hadt (Numerics.mt 0 (i / mn 2)) (Numerics.mt 2 (i % mn 2)))) f))) -/ ring
  have e2 : ∑ g ∈ range (gct 0), ∑ l ∈ range (gJ (glo 0 + g)), gwc (glo 0 + g) l * GK (glo 0 + g) (gwa (glo 0 + g) l) f =
      ∑ j ∈ range (mn 0), |mc 0 j| * ∑ m ∈ range MK, GK m (Numerics.mt 0 j) f := by
    simp only [mul_sum]; rw [sum_comm (s := range (mn 0))]; /-> ⊢ … = ∑ y ∈ range MK, ∑ x ∈ range (mn 0), |mc 0 x| * GK y (Numerics.mt 0 x) f -/ exact sc fun m (hm : m < MK) => by simp [glo, gJ, gwc, gwa, hm]
  have P (t w c) : TF 0 (fun k => zplain t w c k) f = w * KF (mk2 t c) f f := rfl
  have e3 : ∑ s ∈ range NZT, TF (ztm s) (zt s) f = ∑ t ∈ range (ni (3 + 0)), TF (sm 0 t) (sterm 0 t) f + (-2 * ip ((GD 1).op f) (Z2op f) +
      (∑ j ∈ range (mn 0), |mc 0 j| * ∑ t ∈ range N2, zw t * KF (mk2 t (Numerics.mt 0 j)) f f + ∑ t ∈ range NSL, zw (N2 + t) * KF (mk2 (N2 + t) 0) f f)) := by
    rw [NZT, sum_app _ _ _ (fun t => TF (sm 0 t) (sterm 0 t) f) (fun t => TF 0 (zt1 t) f) (fun t ht => by unfold zt ztm; simp only [if_pos ht]) (fun t => by unfold zt ztm; /-> t : ℕ  ⊢ TF (if ni 3 + t < ni 3 then sm 0 (ni 3 + t) else 0) (fun k => if ni 3 + t < ni 3 then sterm 0 (ni 3 + t) k else zt1 (ni 3 + t - ni 3) k) f = TF 0 (zt1 t) f -/ simp),
      sum_app _ _ _ (fun t => TF 0 (zheat (t % N2) (-2 * mc 1 (t / N2) * zw (t % N2)) (Numerics.mt 1 (t / N2))) f) (fun t => TF 0 (zt2 t) f) (fun t ht => by unfold zt1; simp only [if_pos ht]) (fun t => by unfold zt1; /-> t : ℕ  ⊢ TF 0 (fun k => if mn 1 * N2 + t < mn 1 * N2 then zheat ((mn 1 * N2 + t) % N2) (-2 * mc 1 ((mn 1 * N2 + t) / N2) * zw ((mn 1 * N2 + t) % N2)) (Numerics.mt 1 ((mn 1 * N2 + t) / N2)) k else zt2 (mn 1 * N2 + t - mn 1 * N2) k) f = TF 0 (zt2 t) f -/ simp)]
    --> ⊢ ∑ i ∈ range (ni 3), TF (sm 0 i) (sterm 0 i) f + (∑ i ∈ range (mn 1 * N2), TF 0 (zheat (i % N2) (-2 * mc 1 (i / N2) * zw (i % N2)) (Numerics.mt 1 (i / N2))) f + ∑ i ∈ range (mn 0 * N2 + NSL), TF 0 (zt2 i) f) = …
    congr 2
    --> ⊢ … = -2 * (ip ((GD 1).op f)) (Z2op f)
    · simp only [GS.op_apply, Z2op_apply, bf_sum, mul_sum]; rw [← sum_range_div_mod]
      --> ⊢ … = ∑ p ∈ range ((GD 1).n * N2), -2 * ((GD 1).c (p / N2) * (zw (p % N2) * (ip ((heat ((GD 1).t (p / N2))) f)) ((meh (p % N2)) f)))
      exact sc fun i _ => by rw [meh_heat _ _ (mt_nn ..)]; simp only [GD]; /-> i : ℕ;  x✝ : i < mn 1 * N2  ⊢ -2 * mc 1 (i / N2) * zw (i % N2) * (ip ((heat (Numerics.mt 1 (i / N2))) f)) ((meh (i % N2)) f) = -2 * (mc 1 (i / N2) * (zw (i % N2) * (ip ((heat (Numerics.mt 1 (i / N2))) f)) ((meh (i % N2)) f))) -/ ring
    --> ⊢ ∑ i ∈ range (mn 0 * N2 + NSL), TF 0 (zt2 i) f = ∑ j ∈ range (mn 0), |mc 0 j| * ∑ t ∈ range N2, zw t * KF (mk2 t (Numerics.mt 0 j)) f f + ∑ t ∈ range NSL, zw (N2 + t) * KF (mk2 (N2 + t) 0) f f
    · simp only [mul_sum]; rw [← sum_range_div_mod]
      --> ⊢ … = ∑ p ∈ range (mn 0 * N2), |mc 0 (p / N2)| * (zw (p % N2) * KF (mk2 (p % N2) (Numerics.mt 0 (p / N2))) f f) + …
      exact sum_app _ _ _ _ _ (fun t ht => by unfold zt2; simp only [if_pos ht, P]; ring) fun t => by unfold zt2; /-> t : ℕ  ⊢ TF 0 (fun k => if mn 0 * N2 + t < mn 0 * N2 then zplain ((mn 0 * N2 + t) % N2) (|mc 0 ((mn 0 * N2 + t) / N2)| * zw ((mn 0 * N2 + t) % N2)) (Numerics.mt 0 ((mn 0 * N2 + t) / N2)) k else zplain (N2 + (mn 0 * N2 + t - mn 0 * N2)) (zw (N2 + (mn 0 * N2 + t - mn 0 * N2))) 0 k) f = … -/ simp [P]
  have h5 : 0 ≤ ∑ t ∈ range NSL, zw (N2 + t) * KF (mk2 (N2 + t) 0) f f := sum_nonneg fun t _ => mul_nonneg (zw_nn _) (meh_nn ..)
  simp only [KZ, mul_add, sum_add_distrib, Lop]; bil; rw [Zf_apply ((GD 1).op f)]
  linarith

theorem two_body (F0 : Tool.Facts) (F : ZC.Facts) {κ : Type} (t : Finset κ) (r : κ → ℝ) (f : κ → Tr) :
    ∑ p ∈ t, ∑ q ∈ t, r p * r q * ∑ j ∈ range (mn 0), |mc 0 j| * KF (gk (Numerics.mt 0 j)) (f p * f q) (f p * f q) ≤
      ∑ p ∈ t, ∑ q ∈ t, r p * r q * (2 * ip (f p) (f q) * ip (f p) (Lop (f q))) :=
  perron _ _ _ (fun _ => abs_nonneg _) (mt_nn 0) Lop Zf _ Lop_symm
    (fun f g => by rw [Zf_apply, Zf_apply, GS.symm, Z2_symm, frOp_symm gY_symm]) (by norm_num) (by norm_num) (Z_pos F) ZL_bdd
    (fun j => had_Z (mt_nn 0 j)) (Z_cond F0 F) t r f

theorem hardyT (f : Tr) (R : Space) : ∫ x, 1 / ‖x - R‖ ^ 2 * (f.v x * f.v x) ≤ 4 * gr f f := by
  obtain ⟨F, hF⟩ := f.trial.exists_approximates
  --> F : ℕ → Space → ℝ;  hF : Approximates F f.v
  rw [gr_sq]; simp only [← sq]
  --> ⊢ ∫ (x : Space), 1 / ‖x - R‖ ^ 2 * f.v x ^ 2 ≤ 4 * ∫ (x : Space), gradSq f.v x
  exact le_of_tendsto_of_tendsto' (hF.value.sq.integral_mul (by fun_prop)) (hF.gradSq.integral.const_mul 4) fun n => hardy (hF.test n) R

def LL : BF := ip.compl₂ Lop + (2 * pr 0) • gr
theorem LL_apply (f g) : LL f g = ip f (Lop g) + 2 * pr 0 * gr f g := rfl
theorem LL_symm (f g) : LL f g = LL g f := by rw [LL_apply, LL_apply, Lop_symm, gr_comm]

theorem exch_le (F0 : Tool.Facts) (F : ZC.Facts) {κ : Type} (t : Finset κ) (r : κ → ℝ) (f : κ → Tr) :
    ∑ p ∈ t, ∑ q ∈ t, r p * r q * (Cb (f p * f q) (f p * f q) - 2 * ip (f p) (f q) * LL (f p) (f q)) ≤ 0 := by
  let D (x : Space) : Tr := ∑ p ∈ t, (r p * (f p).v x) • f p
  let X (k : Space × Space → ℝ) := ∑ p ∈ t, ∑ q ∈ t, r p * r q * KF k (f p * f q) (f p * f q)
  have E {k} (hk : Weight k) : (Integrable fun z : Space × Space => k z * ((D z.1).v z.2 * (D z.1).v z.2)) ∧ ∫ z, k z * ((D z.1).v z.2 * (D z.1).v z.2) = X k := by
    have e (z : Space × Space) : k z * ((D z.1).v z.2 * (D z.1).v z.2) = ∑ p ∈ t ×ˢ t, r p.1 * r p.2 * (k z * ((f p.1 * f p.2).v z.1 * (f p.1 * f p.2).v z.2)) := by
      simp only [D, v_sum]; rw [sum_mul_sum, ← sum_product', mul_sum]; /-> ⊢ ∑ i ∈ t ×ˢ t, k z * (((r i.1 * (f i.1).v z.1) • f i.1).v z.2 * ((r i.2 * (f i.2).v z.1) • f i.2).v z.2) = … -/ exact sum_congr rfl fun p _ => by simp only [v_smul, v_mul]; /-> p : κ × κ;  x✝ : p ∈ t ×ˢ t  ⊢ k z * (r p.1 * (f p.1).v z.1 * (f p.1).v z.2 * (r p.2 * (f p.2).v z.1 * (f p.2).v z.2)) = r p.1 * r p.2 * (k z * ((f p.1).v z.1 * (f p.2).v z.1 * ((f p.1).v z.2 * (f p.2).v z.2))) -/ ring
    simp only [e, X, ← sum_product']
    --> ⊢ Integrable (fun z => ∑ p ∈ t ×ˢ t, r p.1 * r p.2 * (k z * ((f p.1 * f p.2).v z.1 * (f p.1 * f p.2).v z.2))) volume ∧ ∫ (z : Space × Space), ∑ p ∈ t ×ˢ t, r p.1 * r p.2 * (k z * ((f p.1 * f p.2).v z.1 * (f p.1 * f p.2).v z.2)) = ∑ x ∈ t ×ˢ t, r x.1 * r x.2 * KF k (f x.1 * f x.2) (f x.1 * f x.2)
    refine ⟨integrable_finsetSum _ fun _ _ => (kint hk _ _).const_mul _, ?_⟩
    --> ⊢ ∫ (z : Space × Space), ∑ p ∈ t ×ˢ t, r p.1 * r p.2 * (k z * ((f p.1 * f p.2).v z.1 * (f p.1 * f p.2).v z.2)) = ∑ x ∈ t ×ˢ t, r x.1 * r x.2 * KF k (f x.1 * f x.2) (f x.1 * f x.2)
    rw [integral_finsetSum _ fun _ _ => (kint hk _ _).const_mul _]; /-> ⊢ ∑ i ∈ t ×ˢ t, ∫ (a : Space × Space), r i.1 * r i.2 * (k a * ((f i.1 * f i.2).v a.1 * (f i.1 * f i.2).v a.2)) = … -/ simp only [integral_const_mul, KF]
  have w0 (j : ℕ) : Weight fun z => |mc 0 j| * gk (Numerics.mt 0 j) z := (gk_slow (mt_nn ..)).weight.const_mul _
  obtain ⟨i1, e1⟩ := E wC
  --> i1 : Integrable (fun z => ‖z.1 - z.2‖⁻¹ * ((D z.1).v z.2 * (D z.1).v z.2)) volume
  --> e1 : ∫ (z : Space × Space), ‖z.1 - z.2‖⁻¹ * ((D z.1).v z.2 * (D z.1).v z.2) = X fun p => ‖p.1 - p.2‖⁻¹
  obtain ⟨i2, e2⟩ := E (Weight.sum (range (mn 0)) fun j _ => w0 j)
  --> i2 : Integrable (fun z => (∑ i ∈ range (mn 0), |mc 0 i| * gk (Numerics.mt 0 i) z) * ((D z.1).v z.2 * (D z.1).v z.2)) volume
  --> e2 : ∫ (z : Space × Space), (∑ i ∈ range (mn 0), |mc 0 i| * gk (Numerics.mt 0 i) z) * ((D z.1).v z.2 * (D z.1).v z.2) = X fun x => ∑ i ∈ range (mn 0), |mc 0 i| * gk (Numerics.mt 0 i) x
  obtain ⟨i3, e3⟩ := E (k := fun z => 1 / ‖z.1 - z.2‖ ^ 2) (by fun_prop)
  --> i3 : Integrable (fun z => 1 / ‖z.1 - z.2‖ ^ 2 * ((D z.1).v z.2 * (D z.1).v z.2)) volume
  --> e3 : ∫ (z : Space × Space), 1 / ‖z.1 - z.2‖ ^ 2 * ((D z.1).v z.2 * (D z.1).v z.2) = X fun z => 1 / ‖z.1 - z.2‖ ^ 2
  have ap : ∀ᵐ p : Space × Space, 0 < ‖p.1 - p.2‖ :=
    (Measure.ae_prod_iff_ae_ae (measurableSet_lt measurable_const (by fun_prop))).2
      (.of_forall fun x => (volume.ae_ne x).mono fun y hy => norm_sub_pos_iff.2 hy.symm)
  have h1 := integral_mono_ae i1 (i2.fun_add (i3.const_mul (pr 0))) (ap.mono fun z hz => by
    --> z : Space × Space;  hz : 0 < ‖z.1 - z.2‖
    --> ⊢ (fun z => ‖z.1 - z.2‖⁻¹ * ((D z.1).v z.2 * (D z.1).v z.2)) z ≤ (fun i => (∑ i_1 ∈ range (mn 0), |mc 0 i_1| * gk (Numerics.mt 0 i_1) i) * ((D i.1).v i.2 * (D i.1).v i.2) + pr 0 * (1 / ‖i.1 - i.2‖ ^ 2 * ((D i.1).v i.2 * (D i.1).v i.2))) z
    have := mul_nonneg ((GA 0).pw (pr 0) (-1) 0.00001 440 (F.1 0 one_pos) (.inl (pr_pos 0)) hz) (mul_self_nonneg ((D z.1).v z.2))
    --> this : 0 ≤ (pr 0 / ‖z.1 - z.2‖ ^ 2 + -1 / ‖z.1 - z.2‖ + (GA 0).f ‖z.1 - z.2‖) * ((D z.1).v z.2 * (D z.1).v z.2)
    simp only [GS.f, GA] at this; simp only [gk]; /-> this : 0 ≤ (… + ∑ i ∈ range (mn 0), |mc 0 i| * rexp (-Numerics.mt 0 i * ‖z.1 - z.2‖ ^ 2)) * ((D z.1).v z.2 * (D z.1).v z.2)  ⊢ … ≤ (∑ i ∈ range (mn 0), |mc 0 i| * rexp (-Numerics.mt 0 i * ‖z.1 - z.2‖ ^ 2)) * ((D z.1).v z.2 * (D z.1).v z.2) + pr 0 * (1 / ‖z.1 - z.2‖ ^ 2 * ((D z.1).v z.2 * (D z.1).v z.2)) -/ linear_combination this)
  --> h1 : ∫ (x : Space × Space), ‖x.1 - x.2‖⁻¹ * ((D x.1).v x.2 * (D x.1).v x.2) ≤ ∫ (x : Space × Space), (∑ i ∈ range (mn 0), |mc 0 i| * gk (Numerics.mt 0 i) x) * ((D x.1).v x.2 * (D x.1).v x.2) + pr 0 * (1 / ‖x.1 - x.2‖ ^ 2 * ((D x.1).v x.2 * (D x.1).v x.2))
  rw [integral_add i2 (i3.const_mul _), e1, e2, integral_const_mul] at h1
  --> h1 : (X fun p => ‖p.1 - p.2‖⁻¹) ≤ (X fun x => ∑ i ∈ range (mn 0), |mc 0 i| * gk (Numerics.mt 0 i) x) + pr 0 * ∫ (a : Space × Space), 1 / ‖a.1 - a.2‖ ^ 2 * ((D a.1).v a.2 * (D a.1).v a.2)
  have eg (x) : 4 * gr (D x) (D x) = ∑ p ∈ t ×ˢ t, 4 * r p.1 * r p.2 * gr (f p.1) (f p.2) * (f p.1 * f p.2).v x := by
    simp only [D, bf_sum, sum_product, mul_sum, v_mul]; /-> ⊢ ∑ x_1 ∈ t, ∑ i ∈ t, 4 * (r x_1 * (f x_1).v x * (r i * (f i).v x * (gr (f x_1)) (f i))) = ∑ x_1 ∈ t, ∑ x_2 ∈ t, 4 * r x_1 * r x_2 * (gr (f x_1)) (f x_2) * ((f x_1).v x * (f x_2).v x) -/ exact sum_congr rfl fun _ _ => sum_congr rfl fun _ _ => by ring
  have h3 := integral_mono i3.integral_prod_left (g := fun x => 4 * gr (D x) (D x))
    (by simp only [eg]; /-> ⊢ Integrable (fun x => ∑ p ∈ t ×ˢ t, 4 * r p.1 * r p.2 * (gr (f p.1)) (f p.2) * (f p.1 * f p.2).v x) volume -/ exact integrable_finsetSum _ fun _ _ => (Tr.rapid _).integrable.const_mul _)
    fun x => by simpa only [norm_sub_rev] using hardyT (D x) x
  --> h3 : ∫ (x : Space) (y : Space), 1 / ‖(x, y).1 - (x, y).2‖ ^ 2 * ((D (x, y).1).v (x, y).2 * (D (x, y).1).v (x, y).2) ≤ ∫ (x : Space), 4 * (gr (D x)) (D x)
  rw [← integral_prod _ i3, ← Measure.volume_eq_prod] at h3
  --> h3 : ∫ (z : Space × Space), 1 / ‖z.1 - z.2‖ ^ 2 * ((D z.1).v z.2 * (D z.1).v z.2) ∂volume ≤ ∫ (x : Space), 4 * (gr (D x)) (D x)
  simp only [eg] at h3
  --> h3 : … ≤ ∫ (x : Space), ∑ p ∈ t ×ˢ t, 4 * r p.1 * r p.2 * (gr (f p.1)) (f p.2) * (f p.1 * f p.2).v x
  rw [integral_finsetSum _ fun _ _ => (Tr.rapid _).integrable.const_mul _] at h3
  --> h3 : … ≤ ∑ i ∈ t ×ˢ t, ∫ (a : Space), 4 * r i.1 * r i.2 * (gr (f i.1)) (f i.2) * (f i.1 * f i.2).v a
  simp only [integral_const_mul, v_mul, ← ip_def, sum_product] at h3
  --> h3 : … ≤ ∑ x ∈ t, ∑ x_1 ∈ t, 4 * r x * r x_1 * (gr (f x)) (f x_1) * (ip (f x)) (f x_1)
  simp only [X, KF_sum _ _ w0, KF_mul] at h1
  --> h1 : ∑ p ∈ t, ∑ q ∈ t, r p * r q * KF (fun p => ‖p.1 - p.2‖⁻¹) (f p * f q) (f p * f q) ≤ ∑ x ∈ t, ∑ x_1 ∈ t, r x * r x_1 * ∑ x_2 ∈ range (mn 0), |mc 0 x_2| * KF (gk (Numerics.mt 0 x_2)) (f x * f x_1) (f x * f x_1) + …
  have := sub_nonpos.2 (h1.trans (add_le_add (two_body F0 F t r f) (mul_le_mul_of_nonneg_left h3 (pr_pos 0).le)))
  --> this : ∑ p ∈ t, ∑ q ∈ t, r p * r q * KF (fun p => ‖p.1 - p.2‖⁻¹) (f p * f q) (f p * f q) - (∑ p ∈ t, ∑ q ∈ t, r p * r q * (2 * (ip (f p)) (f q) * (ip (f p)) (Lop (f q))) + pr 0 * ∑ x ∈ t, ∑ x_1 ∈ t, 4 * r x * r x_1 * (gr (f x)) (f x_1) * (ip (f x)) (f x_1)) ≤ 0
  simp only [mul_sum, ← sum_add_distrib, ← sum_sub_distrib] at this
  --> this : ∑ x ∈ t, ∑ x_1 ∈ t, (r x * r x_1 * KF (fun p => ‖p.1 - p.2‖⁻¹) (f x * f x_1) (f x * f x_1) - (r x * r x_1 * (2 * (ip (f x)) (f x_1) * (ip (f x)) (Lop (f x_1))) + pr 0 * (… * (ip (f x)) (f x_1)))) ≤ 0
  exact (sum_congr rfl fun p _ => sum_congr rfl fun q _ => by rw [LL_apply, Cb_def]; ring).trans_le this
end HF
end
end

-- Module Nuc
def Nuc.Facts : Prop :=
  (∀ «s» : ℕ, «s» < (4 : ℕ) → (∀ «i» : ℕ, «i» < (960 : ℕ) → ((0 : ℝ) ≤ ((∑ «j» ∈ Finset.range ((Numerics.«mn» ((7 : ℕ) + «s»)) + (Numerics.«mn» ((11 : ℕ) + «s»))), (if ((Numerics.«nat» «s» «j») = (0 : ℝ)) then (Numerics.«nac» «s» «j») else (0 : ℝ))) + ((Numerics.«naP» «s» … (the rest restates the numerics in Lean)
section
noncomputable section
namespace HF
open QM Real Finset Numerics

def GP (i : ℕ) : GS := ⟨mn i, mc i, fun j => Numerics.pos (Numerics.mt i j), fun _ => (pos_pos _).le⟩
def Gb (A : ℕ) : GS := ⟨mn (15 + A), fun j => |mc (15 + A) j| * Numerics.pos (mc (19 + A) j), Numerics.mt (15 + A), mt_nn _⟩
def Gq (A : ℕ) : GS := ⟨mn (15 + A), fun j => |mc (15 + A) j| * (1 + 1 / Numerics.pos (mc (19 + A) j)), Numerics.mt (15 + A), mt_nn _⟩
theorem gw_slow {t : ℝ} (h : 0 ≤ t) (C : Space) : Slow fun x : Space => exp (-t * ‖x - C‖ ^ 2) := .of_bounded (by fun_prop) 1 fun _ => exp_le1 h _
theorem GS.w (P : GS) (A) : Weight fun x : Space => P.f ‖x - ax (nP A)‖ := .sum _ fun i _ => (gw_slow (P.h i) _).weight.const_mul _
def GS.pot (P : GS) (A : ℕ) : BF := HF.pot _ (P.w A)
theorem wint {V : Space → ℝ} (h : Weight V) (f g : Tr) : Integrable fun x => V x * (f.v x * g.v x) := (h.mul_rapid (f * g).rapid).integrable
theorem GS.pot_eq (P : GS) (A f g) : P.pot A f g = ∑ i ∈ range P.n, P.c i * ∫ x, exp (-P.t i * ‖x - ax (nP A)‖ ^ 2) * (f.v x * g.v x) := by
  simp only [GS.pot, pot_def, GS.f, sum_mul, mul_assoc, ← integral_const_mul]
  --> ⊢ ∫ (x : Space), ∑ x_1 ∈ range P.n, P.c x_1 * (rexp (-P.t x_1 * ‖x - ax (nP A)‖ ^ 2) * (f.v x * g.v x)) = ∑ x ∈ range P.n, ∫ (a : Space), P.c x * (rexp (-P.t x * ‖a - ax (nP A)‖ ^ 2) * (f.v a * g.v a))
  exact integral_finsetSum _ fun i _ => (wint (gw_slow (P.h i) _).weight f g).const_mul _
theorem tov_eq {t} (ht : 0 ≤ t) (A a c) {b d} (hb : b < 3) (hd : d < 3) :
    ∫ x, exp (-t * ‖x - ax A‖ ^ 2) * ((bs b a).v x * (bs d c).v x) = if b = d then tpre (min b 1) a c * tov (min b 1) a c t A else 0 := by
  have := congrArg (sw a * sw c * exp (-t * A ^ 2) * ·) (Ya_orth (add_pos_of_pos_of_nonneg (add_pos (sa_pos a) (sa_pos c)) ht) (su a + su c + t * A) (b_dg hb) (b_dg hd))
  --> this : sw a * sw c * rexp (-t * A ^ 2) * ∫ (x : Space), Ya (min b 1) (b - 1) x * Ya (min d 1) (d - 1) x * eg (sa a + sa c + t) (su a + su c + t * A) x = sw a * sw c * rexp (-t * A ^ 2) * if min b 1 = min d 1 ∧ b - 1 = d - 1 then ovc (min b 1) * ovl (min b 1) (sa a + sa c + t) (su a + su c + t * A) else 0
  simp only [← integral_const_mul, show min b 1 = min d 1 ∧ b - 1 = d - 1 ↔ b = d by omega] at this
  --> this : ∫ (a_1 : Space), sw a * sw c * rexp (-t * A ^ 2) * (Ya (min b 1) (b - 1) a_1 * Ya (min d 1) (d - 1) a_1 * eg (sa a + sa c + t) (su a + su c + t * A) a_1) = sw a * sw c * rexp (-t * A ^ 2) * if b = d then … else 0
  refine Eq.trans ?_ (this.trans ?_)
  --> ⊢ … = ∫ (a_1 : Space), sw a * sw c * rexp (-t * A ^ 2) * (Ya (min b 1) (b - 1) a_1 * Ya (min d 1) (d - 1) a_1 * eg (sa a + sa c + t) (su a + su c + t * A) a_1)
  · congr 1; ext x; simp only [bs_sb hb, bs_sb hd, sb, v_smul, v_pm (sa_pos _), gauss_eg, ← eg_mul]; /-> x : Space  ⊢ rexp (-t * A ^ 2) * eg t (t * A) x * (sw a * (Ya (min b 1) (b - 1) x * eg (sa a) (su a) x) * (sw c * (Ya (min d 1) (d - 1) x * eg (sa c) (su c) x))) = sw a * sw c * rexp (-t * A ^ 2) * (Ya (min b 1) (b - 1) x * Ya (min d 1) (d - 1) x * (eg (sa a) (su a) x * eg (sa c) (su c) x * eg t (t * A) x)) -/ ring
  --> ⊢ (sw a * sw c * rexp (-t * A ^ 2) * if b = d then ovc (min b 1) * ovl (min b 1) (sa a + sa c + t) (su a + su c + t * A) else 0) = …
  · rw [tpre, tov]; /-> ⊢ … = if b = d then sw a * sw c * ovc (min b 1) * (rexp (-t * A ^ 2) * ovl (min b 1) (sa a + sa c + t) (su a + su c + t * A)) else 0 -/ split_ifs <;> ring
theorem ip_gt3 {t} (ht : 0 < t) (A f g) : ip (f * gt t A 0 0) g = ∫ x, exp (-t * ‖x - ax A‖ ^ 2) * (f.v x * g.v x) := by
  simp only [ip_def, v_mul, v_gt ht]; congr 1; ext; /-> x✝ : Space  ⊢ f.v x✝ * (x✝.ofLp 0 ^ 0 * x✝.ofLp 1 ^ 0 * rexp (-t * ‖x✝ - ax A‖ ^ 2)) * g.v x✝ = rexp (-t * ‖x✝ - ax A‖ ^ 2) * (f.v x✝ * g.v x✝) -/ ring
def Eb : BF := ∑ A ∈ range 4, nZ A • ((GD (11 + A)).pot A + (Gb A).pot A)
theorem Eb_apply (f g) : Eb f g = ∑ A ∈ range 4, nZ A * ((GD (11 + A)).pot A f g + (Gb A).pot A f g) := by simp [Eb, mul_add]
theorem Eb_bs (a c) {b d} (hb : b < 3) (hd : d < 3) : Eb (bs b a) (bs d c) = if b = d then nEb (min b 1) a c else 0 := by
  simp only [Eb_apply, GS.pot_eq, tov_eq (GS.h _ _) _ _ _ hb hd]; split_ifs
  --> h✝ : b = d
  --> ⊢ ∑ x ∈ range 4, nZ x * (∑ x_1 ∈ range (GD (11 + x)).n, (GD (11 + x)).c x_1 * (tpre (min b 1) a c * tov (min b 1) a c ((GD (11 + x)).t x_1) (nP x)) + ∑ x_1 ∈ range (Gb x).n, (Gb x).c x_1 * (tpre (min b 1) a c * tov (min b 1) a c ((Gb x).t x_1) (nP x))) = nEb (min b 1) a c
  · simp only [mul_left_comm (GS.c _ _), ← mul_sum]; /-> ⊢ ∑ x ∈ range 4, nZ x * (tpre (min b 1) a c * ∑ i ∈ range (GD (11 + x)).n, (GD (11 + x)).c i * tov (min b 1) a c ((GD (11 + x)).t i) (nP x) + tpre (min b 1) a c * ∑ i ∈ range (Gb x).n, (Gb x).c i * tov (min b 1) a c ((Gb x).t i) (nP x)) = nEb (min b 1) a c -/ rfl
  --> h✝ : ¬b = d
  --> ⊢ ∑ x ∈ range 4, nZ x * (∑ x_1 ∈ range (GD (11 + x)).n, (GD (11 + x)).c x_1 * 0 + ∑ x_1 ∈ range (Gb x).n, (Gb x).c x_1 * 0) = 0
  · simp
def hv : Tr := ∑ x ∈ (range 5).sigma fun g => range (hvn g), hvc x.1 x.2 • gt (hva x.1 x.2) (hvz x.1 x.2) 0 0
theorem hva_pos (g t) : 0 < hva g t := by unfold hva; /-> ⊢ 0 < if g < 4 then pos (Numerics.mt (7 + g) t) else sa t -/ split_ifs <;> exact pos_pos _
theorem hv_nice : hv ∈ Nice := sum_mem fun _ _ => Nice.smul_mem _ (gt_nice (hva_pos ..) ..)
theorem hv_gr : gr hv hv = HGR := by rw [hv, bf_sum]; /-> ⊢ ∑ i ∈ (range 5).sigma fun g => range (hvn g), hvc i.fst i.snd * ∑ j ∈ (range 5).sigma fun g => range (hvn g), hvc j.fst j.snd * (gr (gt (hva i.fst i.snd) (hvz i.fst i.snd) 0 0)) (gt (hva j.fst j.snd) (hvz j.fst j.snd) 0 0) = HGR -/ simp only [sum_sigma, gr_gt (hva_pos ..) (hva_pos ..), HGR]
theorem hv_ip (f) : ip (f * f) hv = ∑ A ∈ range 4, nZ A * (GP (7 + A)).pot A f f + ip (f * Vt) f := by
  have e (g : Tr) : ip (f * f) g = ip (f * g) f := by rw [ip_mul, ip_comm]
  rw [hv, bf_sumr, sum_sigma, sum_range_succ, ← e, Vt, bf_sumr]; congr 1
  --> ⊢ ∑ x ∈ range 4, ∑ s ∈ range (hvn x), hvc ⟨x, s⟩.fst ⟨x, s⟩.snd * (ip (f * f)) (gt (hva ⟨x, s⟩.fst ⟨x, s⟩.snd) (hvz ⟨x, s⟩.fst ⟨x, s⟩.snd) 0 0) = …
  refine sc fun A h => ?_
  --> A : ℕ;  h : A < 4
  --> ⊢ ∑ s ∈ range (hvn A), hvc ⟨A, s⟩.fst ⟨A, s⟩.snd * (ip (f * f)) (gt (hva ⟨A, s⟩.fst ⟨A, s⟩.snd) (hvz ⟨A, s⟩.fst ⟨A, s⟩.snd) 0 0) = nZ A * (((GP (7 + A)).pot A) f) f
  simp only [hvn, hvc, hva, hvz, if_pos h, e, ip_gt3 (pos_pos _), GS.pot_eq, GP, mul_sum, mul_assoc]

theorem nuc_le (F : Nuc.Facts) (b q : Tr) : pot nucV nucV_w (b + q) (b + q) ≤ ∑ A ∈ range 4, nZ A * (GP (7 + A)).pot A (b + q) (b + q) + Eb b b +
    ∑ A ∈ range 4, nZ A * (GP (23 + A)).pot A q q + 25 * (4 * pr 11 * gr (b + q) (b + q) + 4 * pr 12 * gr q q + pr 13 * ip q q) := by
  rw [show (25 : ℝ) = ∑ A ∈ range 4, nZ A by norm_num [sum_range_succ, nZ], Eb_apply, pot_def]
  --> ⊢ ∫ (x : Space), nucV x * ((b + q).v x * (b + q).v x) ≤ … + ∑ A ∈ range 4, nZ A * ((((GD (11 + A)).pot A) b) b + (((Gb A).pot A) b) b) + … + (∑ A ∈ range 4, nZ A) * …
  simp only [nucV, sum_mul, ← sum_add_distrib, ← mul_add, mul_assoc (nZ _)]
  --> ⊢ ∫ (x : Space), ∑ x_1 ∈ range 4, nZ x_1 * (1 / ‖x - ax (nP x_1)‖ * ((b + q).v x * (b + q).v x)) ≤ ∑ x ∈ range 4, nZ x * ((((GP (7 + x)).pot x) (b + q)) (b + q) + ((((GD (11 + x)).pot x) b) b + (((Gb x).pot x) b) b) + (((GP (23 + x)).pot x) q) q + …)
  rw [integral_finsetSum _ fun _ _ => (wint (by fun_prop) _ _).const_mul _]
  --> ⊢ ∑ i ∈ range 4, ∫ (a : Space), nZ i * (1 / ‖a - ax (nP i)‖ * ((b + q).v a * (b + q).v a)) ≤ …
  refine sle fun A hA => ?_
  --> A : ℕ;  hA : A < 4
  --> ⊢ ∫ (a : Space), nZ A * (1 / ‖a - ax (nP A)‖ * ((b + q).v a * (b + q).v a)) ≤ nZ A * ((((GP (7 + A)).pot A) (b + q)) (b + q) + ((((GD (11 + A)).pot A) b) b + (((Gb A).pot A) b) b) + (((GP (23 + A)).pot A) q) q + …)
  rw [integral_const_mul]; refine mul_le_mul_of_nonneg_left ?_ (nZ_pos A).le
  --> ⊢ ∫ (a : Space), 1 / ‖a - ax (nP A)‖ * ((b + q).v a * (b + q).v a) ≤ … + …
  have w2 : Weight fun x : Space => 1 / ‖x - ax (nP A)‖ ^ 2 := by fun_prop
  have i1 := wint ((GP (7 + A)).w A) (b + q) (b + q)
  --> i1 : Integrable (fun x => (GP (7 + A)).f ‖x - ax (nP A)‖ * ((b + q).v x * (b + q).v x)) volume
  have i2 := wint ((GD (11 + A)).w A) b b
  --> i2 : Integrable (fun x => (GD (11 + A)).f ‖x - ax (nP A)‖ * (b.v x * b.v x)) volume
  have i3 := wint ((Gb A).w A) b b
  --> i3 : Integrable (fun x => (Gb A).f ‖x - ax (nP A)‖ * (b.v x * b.v x)) volume
  have i4 := wint ((GP (23 + A)).w A) q q
  --> i4 : Integrable (fun x => (GP (23 + A)).f ‖x - ax (nP A)‖ * (q.v x * q.v x)) volume
  have i5 := (wint w2 (b + q) (b + q)).const_mul (pr 11)
  --> i5 : Integrable (fun x => pr 11 * (1 / ‖x - ax (nP A)‖ ^ 2 * ((b + q).v x * (b + q).v x))) volume
  have i6 := (wint w2 q q).const_mul (pr 12)
  --> i6 : Integrable (fun x => pr 12 * (1 / ‖x - ax (nP A)‖ ^ 2 * (q.v x * q.v x))) volume
  have i7 := wint (Weight.const (pr 13)) q q
  --> i7 : Integrable (fun x => pr 13 * (q.v x * q.v x)) volume
  have j6 := i6.fun_add i7; have j5 := i5.fun_add j6; have j4 := i4.fun_add j5; have j3 := i3.fun_add j4; have j2 := i2.fun_add j3
  --> j6 : Integrable (fun i => pr 12 * (1 / ‖i - ax (nP A)‖ ^ 2 * (q.v i * q.v i)) + pr 13 * (q.v i * q.v i)) volume
  --> j5 : Integrable (fun i => pr 11 * (1 / ‖i - ax (nP A)‖ ^ 2 * ((b + q).v i * (b + q).v i)) + (pr 12 * (1 / ‖i - ax (nP A)‖ ^ 2 * (q.v i * q.v i)) + pr 13 * (q.v i * q.v i))) volume
  --> j4 : Integrable (fun i => (GP (23 + A)).f ‖i - ax (nP A)‖ * (q.v i * q.v i) + (pr 11 * (1 / ‖i - ax (nP A)‖ ^ 2 * ((b + q).v i * (b + q).v i)) + (pr 12 * (1 / ‖i - ax (nP A)‖ ^ 2 * (q.v i * q.v i)) + pr 13 * (q.v i * q.v i)))) volume
  --> j3 : Integrable (fun i => (Gb A).f ‖i - ax (nP A)‖ * (b.v i * b.v i) + ((GP (23 + A)).f ‖i - ax (nP A)‖ * (q.v i * q.v i) + (pr 11 * (1 / ‖i - ax (nP A)‖ ^ 2 * ((b + q).v i * (b + q).v i)) + (pr 12 * (1 / ‖i - ax (nP A)‖ ^ 2 * (q.v i * q.v i)) + pr 13 * (q.v i * q.v i))))) volume
  --> j2 : Integrable (fun i => (GD (11 + A)).f ‖i - ax (nP A)‖ * (b.v i * b.v i) + ((Gb A).f ‖i - ax (nP A)‖ * (b.v i * b.v i) + ((GP (23 + A)).f ‖i - ax (nP A)‖ * (q.v i * q.v i) + (pr 11 * (1 / ‖i - ax (nP A)‖ ^ 2 * ((b + q).v i * (b + q).v i)) + (pr 12 * (1 / ‖i - ax (nP A)‖ ^ 2 * (q.v i * q.v i)) + pr 13 * (q.v i * q.v i)))))) volume
  have := integral_mono_ae (wint (V := fun x => 1 / ‖x - ax (nP A)‖) (by fun_prop) (b + q) (b + q)) (i1.fun_add j2) ((volume.ae_ne (ax (nP A))).mono fun x hx => by
    --> x : Space;  hx : x ≠ ax (nP A)  ⊢ (long)
    have hr := norm_sub_pos_iff.2 hx
    --> hr : 0 < ‖x - ax (nP A)‖  ⊢ (long)
    simp only [v_add]; generalize ‖x - ax (nP A)‖ = r at hr; generalize b.v x = B; generalize q.v x = Q
    --> r : ℝ;  hr : 0 < r;  B Q : ℝ
    --> ⊢ 1 / r * ((B + Q) * (B + Q)) ≤ (GP (7 + A)).f r * ((B + Q) * (B + Q)) + ((GD (11 + A)).f r * (B * B) + ((Gb A).f r * (B * B) + ((GP (23 + A)).f r * (Q * Q) + (pr 11 * (1 / r ^ 2 * ((B + Q) * (B + Q))) + (pr 12 * (1 / r ^ 2 * (Q * Q)) + pr 13 * (Q * Q))))))
    have a1 := ((GP (7 + A)).app (GD (11 + A))).pw (pr 11) (-1) 0.00000000001 960 (F.1 A hA) (.inl (pr_pos _)) hr
    --> a1 : 0 ≤ pr 11 / r ^ 2 + -1 / r + ((GP (7 + A)).app (GD (11 + A))).f r
    have a2 := ((GA (15 + A)).app (GD (11 + A))).pw 0 0 0.00000000001 960 (F.2.1 A hA) (by simp) hr
    --> a2 : 0 ≤ 0 / r ^ 2 + 0 / r + ((GA (15 + A)).app (GD (11 + A))).f r
    have a3 := ((GA (15 + A)).app ((GD (11 + A)).sm (-1))).pw 0 0 0.00000000001 960 (F.2.2.1 A hA) (by simp) hr
    --> a3 : 0 ≤ 0 / r ^ 2 + 0 / r + ((GA (15 + A)).app (GS.sm (-1) (GD (11 + A)))).f r
    have a4 := (((GP (23 + A)).app ((Gq A).sm (-1))).app (.one (pr 13))).pw (pr 12) 0 0.00000000001 960 (F.2.2.2.1 A hA) (.inl (pr_pos _)) hr
    --> a4 : 0 ≤ pr 12 / r ^ 2 + 0 / r + (((GP (23 + A)).app (GS.sm (-1) (Gq A))).app (GS.one (pr 13) 0 ⋯)).f r
    simp only [GS.f_app, GS.f_sm, GS.f_one, zero_div, neg_zero, zero_mul, exp_zero] at a1 a2 a3 a4
    --> a1 : 0 ≤ pr 11 / r ^ 2 + -1 / r + ((GP (7 + A)).f r + (GD (11 + A)).f r)
    --> a2 : 0 ≤ 0 + 0 + ((GA (15 + A)).f r + (GD (11 + A)).f r)
    --> a3 : 0 ≤ 0 + 0 + ((GA (15 + A)).f r + -1 * (GD (11 + A)).f r)
    --> a4 : 0 ≤ pr 12 / r ^ 2 + 0 + ((GP (23 + A)).f r + -1 * (Gq A).f r + pr 13 * 1)
    have a5 : (GD (11 + A)).f r * (2 * B * Q + Q * Q) ≤ (Gb A).f r * (B * B) + (Gq A).f r * (Q * Q) := by
      refine (le_abs_self _).trans ?_
      --> ⊢ |(GD (11 + A)).f r * (2 * B * Q + Q * Q)| ≤ (Gb A).f r * (B * B) + (Gq A).f r * (Q * Q)
      rw [abs_mul]; grw [show |(GD (11 + A)).f r| ≤ (GA (15 + A)).f r from abs_le.2 ⟨by linarith, by linarith⟩]
      --> ⊢ (GA (15 + A)).f r * |2 * B * Q + Q * Q| ≤ (Gb A).f r * (B * B) + (Gq A).f r * (Q * Q)
      simp only [GS.f, GA, Gb, Gq, sum_mul, ← sum_add_distrib]; refine sle fun j _ => ?_
      --> j : ℕ;  x✝ : j < mn (15 + A)
      --> ⊢ |mc (15 + A) j| * rexp (-Numerics.mt (15 + A) j * r ^ 2) * |2 * B * Q + Q * Q| ≤ |mc (15 + A) j| * pos (mc (19 + A) j) * rexp (-Numerics.mt (15 + A) j * r ^ 2) * (B * B) + |mc (15 + A) j| * (1 + 1 / pos (mc (19 + A) j)) * rexp (-Numerics.mt (15 + A) j * r ^ 2) * (Q * Q)
      have he := pos_pos (mc (19 + A) j); generalize Numerics.pos (mc (19 + A) j) = e at he
      --> e : ℝ;  he : 0 < e
      --> ⊢ … ≤ |mc (15 + A) j| * e * … * (B * B) + |mc (15 + A) j| * (1 + 1 / e) * … * (Q * Q)
      have : |2 * B * Q + Q * Q| ≤ e * (B * B) + (1 + 1 / e) * (Q * Q) := abs_le.2
        ⟨le_of_sub_nonneg ((show 0 ≤ (e * B + Q) ^ 2 / e + 2 * Q ^ 2 by positivity).trans_eq (by field_simp; /-> ⊢ (e * B + Q) ^ 2 + e * Q ^ 2 * 2 = e * Q * (B * 2 + Q) - -(e ^ 2 * B ^ 2 + Q ^ 2 * (e + 1)) -/ ring)),
         le_of_sub_nonneg ((show 0 ≤ (e * B - Q) ^ 2 / e by positivity).trans_eq (by field_simp; /-> ⊢ (e * B - Q) ^ 2 = e ^ 2 * B ^ 2 + Q ^ 2 * (e + 1) - e * Q * (B * 2 + Q) -/ ring))⟩
      grw [this]; apply le_of_eq; /-> ⊢ … * (e * (B * B) + (1 + 1 / e) * (Q * Q)) = … -/ ring
    linear_combination (B + Q) ^ 2 * a1 + Q ^ 2 * a4 + a5)
  rw [integral_add i1 j2, integral_add i2 j3, integral_add i3 j4, integral_add i4 j5, integral_add i5 j6, integral_add i6 i7] at this
  simp only [integral_const_mul] at this
  have p1 := pr_pos 11; have p2 := pr_pos 12
  --> p1 : 0 < pr 11;  p2 : 0 < pr 12
  simp only [GS.pot, pot_def, ip_def]
  --> ⊢ … ≤ ((∫ (x : Space), (GP (7 + A)).f ‖x - ax (nP A)‖ * ((b + q).v x * (b + q).v x)) + ((∫ (x : Space), (GD (11 + A)).f ‖x - ax (nP A)‖ * (b.v x * b.v x)) + ∫ (x : Space), (Gb A).f ‖x - ax (nP A)‖ * (b.v x * b.v x)) + ∫ (x : Space), (GP (23 + A)).f ‖x - ax (nP A)‖ * (q.v x * q.v x)) + (… + pr 13 * ∫ (x : Space), q.v x * q.v x)
  linear_combination this + pr 11 * hardyT (b + q) (ax (nP A)) + pr 12 * hardyT q (ax (nP A))
end HF
end
end

-- Module Kt
def Kt.Facts : Prop :=
  (∀ «i» : ℕ, «i» < (320 : ℕ) → ((-(Numerics.«pr» (21 : ℕ))) ≤ ((Numerics.«kP» (Numerics.«kmesh» «i») (Numerics.«kmesh» («i» + (1 : ℕ))) (0 : ℕ)) + (∑ «k» ∈ Finset.range (8 : ℕ), (min (0 : ℝ) (Numerics.«kP» (Numerics.«kmesh» «i») (Numerics.«kmesh» («i» + (1 : ℕ))) («k» + (1 : … (the rest restates the numerics in Lean)
section
noncomputable section
namespace HF
open QM Real Finset Numerics

theorem ip_cs (f g : Tr) : ip f g ^ 2 ≤ ip f f * ip g g := by
  rw [ip_def, ip_sq, ip_sq]; /-> ⊢ (∫ (x : Space), f.v x * g.v x) ^ 2 ≤ (∫ (x : Space), f.v x ^ 2) * ∫ (x : Space), g.v x ^ 2 -/ exact cauchy_schwarz f.rapid.memLp g.rapid.memLp
theorem coulT (f : Tr) (R : Space) {Z} (hZ : 0 < Z) : ∫ x, ‖R - x‖⁻¹ * (f * f).v x ≤ gr f f / (2 * Z) + Z / 2 * ip f f := by
  obtain ⟨F, hF⟩ := f.trial.exists_approximates
  --> F : ℕ → Space → ℝ;  hF : Approximates F f.v
  have := le_of_tendsto_of_tendsto' ((hF.value.sq.integral_mul (by fun_prop)).const_mul _) (hF.gradSq.integral.add (hF.value.sq.integral.const_mul _)) fun n => coulomb_le (hF.test n) R Z
  --> this : 2 * Z * ∫ (x : Space), 1 / ‖x - R‖ * f.v x ^ 2 ≤ (∫ (x : Space), gradSq f.v x) + Z ^ 2 * ∫ (x : Space), f.v x ^ 2
  rw [← gr_sq, ← ip_sq, ← le_div_iff₀' (by positivity)] at this
  --> this : ∫ (x : Space), 1 / ‖x - R‖ * f.v x ^ 2 ≤ ((gr f) f + Z ^ 2 * (ip f) f) / (2 * Z)
  simp only [v_mul, ← sq, norm_sub_rev R, ← one_div]
  --> ⊢ ∫ (x : Space), 1 / ‖x - R‖ * f.v x ^ 2 ≤ (gr f) f / (2 * Z) + Z / 2 * (ip f) f
  exact this.trans_eq (by field_simp)
theorem K_small (d q : Tr) {Z} (hZ : 0 < Z) : Cb (d * q) (d * q) ≤ ip d d * (gr q q / (2 * Z) + Z / 2 * ip q q) := by
  have h1 : 2 * Cb (d * q) (d * q) ≤ Cb (d * d) (q * q) + Cb (q * q) (d * d) := by
    simp only [Cb_def, KF]; rw [← integral_const_mul, ← integral_add (kint wC _ _) (kint wC _ _)]
    --> ⊢ ∫ (a : Space × Space), 2 * (‖a.1 - a.2‖⁻¹ * ((d * q).v a.1 * (d * q).v a.2)) ≤ ∫ (a : Space × Space), ‖a.1 - a.2‖⁻¹ * ((d * d).v a.1 * (q * q).v a.2) + ‖a.1 - a.2‖⁻¹ * ((q * q).v a.1 * (d * d).v a.2)
    refine integral_mono ((kint wC _ _).const_mul _) ((kint wC _ _).add (kint wC _ _)) fun p => ?_
    --> p : Space × Space
    --> ⊢ 2 * (‖p.1 - p.2‖⁻¹ * ((d * q).v p.1 * (d * q).v p.2)) ≤ ‖p.1 - p.2‖⁻¹ * ((d * d).v p.1 * (q * q).v p.2) + ‖p.1 - p.2‖⁻¹ * ((q * q).v p.1 * (d * d).v p.2)
    simp only [v_mul]; /-> ⊢ 2 * (‖p.1 - p.2‖⁻¹ * (d.v p.1 * q.v p.1 * (d.v p.2 * q.v p.2))) ≤ ‖p.1 - p.2‖⁻¹ * (d.v p.1 * d.v p.1 * (q.v p.2 * q.v p.2)) + ‖p.1 - p.2‖⁻¹ * (q.v p.1 * q.v p.1 * (d.v p.2 * d.v p.2)) -/ linarith [show 0 ≤ ‖p.1 - p.2‖⁻¹ * (d.v p.1 * q.v p.2 - q.v p.1 * d.v p.2) ^ 2 by positivity]
  rw [Cb_comm (q * q)] at h1
  --> h1 : 2 * (Cb (d * q)) (d * q) ≤ (Cb (d * d)) (q * q) + (Cb (d * d)) (q * q)
  refine le_trans (by linarith) (?_ : Cb (d * d) (q * q) ≤ _)
  --> ⊢ (Cb (d * d)) (q * q) ≤ (ip d) d * ((gr q) q / (2 * Z) + Z / 2 * (ip q) q)
  rw [Cb_def, KF_iter wC, ip_def, ← integral_mul_const]
  --> ⊢ ∫ (x : Space), (d * d).v x * ∫ (y : Space), ‖(x, y).1 - (x, y).2‖⁻¹ * (q * q).v y ≤ ∫ (a : Space), d.v a * d.v a * …
  exact integral_mono_of_nonneg (.of_forall fun x => mul_nonneg (mul_self_nonneg _) (integral_nonneg fun y => mul_nonneg (by positivity) (mul_self_nonneg _)))
    ((d * d).rapid.integrable.mul_const _) (.of_forall fun x => mul_le_mul_of_nonneg_left (coulT q x hZ) (mul_self_nonneg _))

def PG (g : ℕ) : GS := ⟨mn 6, fun j => |mc 6 j| / gmu g ^ 2, gtau g, fun j => (gtau_pos g j).le⟩
theorem K_split (F : Kt.Facts) (g) (hg : gmu g ≤ pr 22) (d q : Tr) : Cb (d * q) (d * q) ≤
    pr 21 / gmu g ^ 2 * ip (d * q) (d * q) + ip (d * q) ((PG g).op (d * q)) + 3 / 2 * pr 15 * pr 22 * ip q q * ip d d := by
  have hμ := gmu_pos g; have p15 := pr_pos 15; have p21 := pr_pos 21
  --> hμ : 0 < gmu g;  p15 : 0 < pr 15;  p21 : 0 < pr 21
  have h := Cb_le ((GS.one (pr 21 / gmu g ^ 2)).app (PG g)) (k1 := pr 15 * gmu g) (by positivity) (fun k => by rw [GS.f_app, GS.f_one]; simp only [GS.f, PG]; positivity) (fun k hk => by
    --> k : ℝ;  hk : k ≥ pr 15 * gmu g  ⊢ 4 * π / k ^ 2 ≤ ((GS.one (pr 21 / gmu g ^ 2) 0 ⋯).app (PG g)).f k
    have k0 : 0 < k := lt_of_lt_of_le (by positivity) hk
    have := Minorant.le (g := kmesh) (x := k / gmu g) ((minorant_power (-(4 * π)) 2 (by simpa [kmesh])).add (.sum (J := mn 6) fun j _ => minorant_gaussian |mc 6 j| (pos_pos (Numerics.mt 6 j)).le))
      F.1 (by norm_num) (by simpa [kmesh] using p15.le) (by positivity) (by simpa [kmesh, le_div_iff₀ hμ]) (by simp [kmesh])
    --> this : -pr 21 ≤ -(4 * π) / (k / gmu g) ^ 2 + ∑ j ∈ range (mn 6), |mc 6 j| * rexp (-pos (Numerics.mt 6 j) * (k / gmu g) ^ 2)
    have e : (PG g).f k = (∑ j ∈ range (mn 6), |mc 6 j| * exp (-Numerics.pos (Numerics.mt 6 j) * (k / gmu g) ^ 2)) / gmu g ^ 2 := by
      rw [sum_div]; /-> ⊢ (PG g).f k = ∑ i ∈ range (mn 6), |mc 6 i| * rexp (-pos (Numerics.mt 6 i) * (k / gmu g) ^ 2) / gmu g ^ 2 -/ exact sc fun j _ => by simp only [PG, gtau]; /-> j : ℕ;  x✝ : j < (PG g).n  ⊢ |mc 6 j| / gmu g ^ 2 * rexp (-(pos (Numerics.mt 6 j) / gmu g ^ 2) * k ^ 2) = |mc 6 j| * rexp (-pos (Numerics.mt 6 j) * (k / gmu g) ^ 2) / gmu g ^ 2 -/ ring_nf
    rw [GS.f_app, GS.f_one, e, show 4 * π / k ^ 2 = 4 * π / (k / gmu g) ^ 2 / gmu g ^ 2 by field_simp]
    --> ⊢ 4 * π / (k / gmu g) ^ 2 / gmu g ^ 2 ≤ pr 21 / gmu g ^ 2 * rexp (-0 * k ^ 2) + (∑ j ∈ range (mn 6), |mc 6 j| * rexp (-pos (Numerics.mt 6 j) * (k / gmu g) ^ 2)) / gmu g ^ 2
    simp only [neg_zero, zero_mul, exp_zero]; linear_combination this / gmu g ^ 2) (d * q)
  --> h : (Cb (d * q)) (d * q) ≤ (ip (d * q)) (((GS.one (pr 21 / gmu g ^ 2) 0 ⋯).app (PG g)).op (d * q)) + 3 / 2 * (pr 15 * gmu g) * (∫ (x : Space), |(d * q).v x|) ^ 2
  have e := (((GS.one (pr 21 / gmu g ^ 2)).app (PG g)).sp (d * q) (d * q)).le (((sp_ip (d * q) (d * q)).mul (pr 21 / gmu g ^ 2)).add ((PG g).sp (d * q) (d * q))) fun k _ => by simp [add_mul]
  --> e : (ip (d * q)) (((GS.one (pr 21 / gmu g ^ 2) 0 ⋯).app (PG g)).op (d * q)) ≤ pr 21 / gmu g ^ 2 * (ip (d * q)) (d * q) + (ip (d * q)) ((PG g).op (d * q))
  have c : (∫ x, |(d * q).v x|) ^ 2 ≤ ip d d * ip q q := by
    simpa [ip_sq] using cauchy_schwarz d.rapid.abs.memLp q.rapid.abs.memLp
  have n1 := ip_nonneg d; have n2 := ip_nonneg q
  --> n1 : 0 ≤ (ip d) d;  n2 : 0 ≤ (ip q) q
  linear_combination h + e + 3 / 2 * pr 15 * gmu g * c + 3 / 2 * pr 15 * ip d d * ip q q * hg

def gf (g c i : ℕ) : Tr := pm (gm g) c (ga g i) (gu g i)
def GW (g : ℕ) (q : Tr) : ℝ := ∑ c ∈ range (dg (gm g)), ∑ i ∈ range (gn g), ∑ j ∈ range (gn g), pr 21 / gmu g ^ 2 * gY g i j * ip (gf g c i * q) (gf g c j * q)
theorem psd_bf {n A} (h : psd n A) (B : BF) (hs : ∀ f g, B f g = B g f) (hp : ∀ f, 0 ≤ B f f) (φ : ℕ → Tr) :
    0 ≤ ∑ i ∈ range n, ∑ j ∈ range n, A i j * B (φ i) (φ j) :=
  psd_trace h (fun x => (hp _).trans_eq (quad_bf B n φ x fun _ _ _ _ => rfl)) fun _ _ _ _ => hs _ _
theorem K_group (F : Kt.Facts) {g} (hg : g < NGR) (q : Tr) :
    ∑ c ∈ range (dg (gm (MK + g))), ∑ i ∈ range (gn (MK + g)), ∑ j ∈ range (gn (MK + g)), gY (MK + g) i j * Cb (gf (MK + g) c i * q) (gf (MK + g) c j * q) ≤
    GW (MK + g) q + ∑ l ∈ range (gJ (MK + g)), gwc (MK + g) l * GK (MK + g) (gwa (MK + g) l) q +
      3 / 2 * pr 15 * pr 22 * ip q q * ∑ _ ∈ range (dg (gm (MK + g))), ∑ i ∈ range (gn (MK + g)), ∑ j ∈ range (gn (MK + g)), gY (MK + g) i j * gS (MK + g) i j := by
  have h1 := (F.2.1 g hg).2.2; have h2 := F.2.2.2.2.1 g hg
  --> h1 : psd (gn (MK + g)) fun i j => gY (MK + g) i j;  h2 : gmu (MK + g) ≤ pr 22
  have h3 : ¬ MK + g < MK := by omega
  generalize MK + g = g at *
  --> hg : g✝ < NGR;  h1 : psd (gn g) fun i j => gY g i j;  h2 : gmu g ≤ pr 22;  h3 : ¬g < MK
  --> ⊢ ∑ c ∈ range (dg (gm g)), ∑ i ∈ range (gn g), ∑ j ∈ range (gn g), gY g i j * (Cb (gf g c i * q)) (gf g c j * q) ≤ GW g q + ∑ l ∈ range (gJ g), gwc g l * GK g (gwa g l) q + 3 / 2 * pr 15 * pr 22 * (ip q) q * ∑ x ∈ range (dg (gm g)), ∑ i ∈ range (gn g), ∑ j ∈ range (gn g), gY g i j * gS g i j
  have e : ∑ l ∈ range (gJ g), gwc g l * GK g (gwa g l) q = ∑ c ∈ range (dg (gm g)), ∑ i ∈ range (gn g), ∑ j ∈ range (gn g), gY g i j * ip (gf g c i * q) ((PG g).op (gf g c j * q)) := by
    simp only [GK, mul_sum]; rw [sum_c3, sum_c3 _ _ (range (dg _))]; refine sc fun i _ => sc fun j _ => ?_
    --> i : ℕ;  x✝¹ : i < gn g;  j : ℕ;  x✝ : j < gn g
    --> ⊢ ∑ k ∈ range (gJ g), gwc g k * (gY g i j * KF (tk (gm g) (ga g i) (gu g i) (ga g j) (gu g j) (gwa g k)) q q) = ∑ k ∈ range (dg (gm g)), gY g i j * (ip (gf g k i * q)) ((PG g).op (gf g k j * q))
    simp only [KF_tk (ga_pos ..) (ga_pos ..) (gwa_nn ..), GS.op_apply, bf_sumr, mul_sum, gJ, if_neg h3]; rw [sum_comm]
    --> ⊢ ∑ y ∈ range (dg (gm g)), ∑ x ∈ range (mn 6), gwc g x * (gY g i j * KF (gk (gwa g x)) (pm (gm g) y (ga g i) (gu g i) * q) (pm (gm g) y (ga g j) (gu g j) * q)) = ∑ x ∈ range (dg (gm g)), ∑ i_1 ∈ range (PG g).n, gY g i j * ((PG g).c i_1 * (ip (gf g x i * q)) ((heat ((PG g).t i_1)) (gf g x j * q)))
    refine sc fun c _ => sc fun l _ => ?_
    --> c : ℕ;  x✝¹ : c < dg (gm g);  l : ℕ;  x✝ : l < mn 6
    --> ⊢ gwc g l * (gY g i j * KF (gk (gwa g l)) (pm (gm g) c (ga g i) (gu g i) * q) (pm (gm g) c (ga g j) (gu g j) * q)) = gY g i j * ((PG g).c l * (ip (gf g c i * q)) ((heat ((PG g).t l)) (gf g c j * q)))
    have := gtau_pos g l
    --> this : 0 < gtau g l
    simp only [PG, gwc, gwa, if_neg h3, heat_pos this, map_smul, smul_eq_mul, gf]; rw [ip_conv (by positivity)]; /-> ⊢ |mc 6 l| / gmu g ^ 2 / √(4 * π * gtau g l) ^ 3 * (gY g i j * KF (gk (1 / (4 * gtau g l))) (pm (gm g) c (ga g i) (gu g i) * q) (pm (gm g) c (ga g j) (gu g j) * q)) = gY g i j * (|mc 6 l| / gmu g ^ 2 * ((√(4 * π * gtau g l) ^ 3)⁻¹ * KF (gk (1 / (4 * gtau g l))) (pm (gm g) c (ga g i) (gu g i) * q) (pm (gm g) c (ga g j) (gu g j) * q))) -/ ring
  rw [e, ← sub_nonneg]; simp only [GW, mul_sum, ← sum_add_distrib, ← sum_sub_distrib]
  --> ⊢ 0 ≤ ∑ x ∈ range (dg (gm g)), ∑ x_1 ∈ range (gn g), ∑ x_2 ∈ range (gn g), (pr 21 / gmu g ^ 2 * gY g x_1 x_2 * (ip (gf g x x_1 * q)) (gf g x x_2 * q) + gY g x_1 x_2 * (ip (gf g x x_1 * q)) ((PG g).op (gf g x x_2 * q)) + 3 / 2 * pr 15 * pr 22 * (ip q) q * (gY g x_1 x_2 * gS g x_1 x_2) - gY g x_1 x_2 * (Cb (gf g x x_1 * q)) (gf g x x_2 * q))
  refine sum_nonneg fun c hc => (psd_bf h1 ((((pr 21 / gmu g ^ 2) • ip + ip.compl₂ (PG g).op - Cb : BF).compl₁₂ (mR q) (mR q)) + (3 / 2 * pr 15 * pr 22 * ip q q) • ip)
    (fun a b => ?_) (fun d => ?_) (gf g c)).trans_eq (sc fun i _ => sc fun j _ => ?_) <;> (bil; simp only [LinearMap.compl₁₂_apply, mR_apply]; bil; simp only [LinearMap.compl₂_apply])
  --> c : ℕ;  hc : c ∈ range (dg (gm g));  a b : Tr
  --> ⊢ pr 21 / gmu g ^ 2 * (ip (a * q)) (b * q) + (ip (a * q)) ((PG g).op (b * q)) - (Cb (a * q)) (b * q) + 3 / 2 * pr 15 * pr 22 * (ip q) q * (ip a) b = pr 21 / gmu g ^ 2 * (ip (b * q)) (a * q) + (ip (b * q)) ((PG g).op (a * q)) - (Cb (b * q)) (a * q) + 3 / 2 * pr 15 * pr 22 * (ip q) q * (ip b) a
  · rw [ip_comm a, ip_comm (a * q), GS.symm, Cb_comm]
  --> c : ℕ;  hc : c ∈ range (dg (gm g));  d : Tr
  --> ⊢ 0 ≤ pr 21 / gmu g ^ 2 * (ip (d * q)) (d * q) + (ip (d * q)) ((PG g).op (d * q)) - (Cb (d * q)) (d * q) + 3 / 2 * pr 15 * pr 22 * (ip q) q * (ip d) d
  · linarith [K_split F g h2 d q]
  --> c : ℕ;  hc : c ∈ range (dg (gm g));  i : ℕ;  x✝¹ : i < gn g;  j : ℕ;  x✝ : j < gn g  ⊢ (long)
  · rw [show ip (gf g c i) (gf g c j) = gS g i j by simp [gf, ip_pm (ga_pos ..) (ga_pos ..) _ _ (mem_range.1 hc) (mem_range.1 hc), gS]]; ring

theorem sum_b3 (X : ℕ → ℕ → ℝ) : ∑ b ∈ range 3, X (min b 1) (b - 1) = ∑ m ∈ range 2, ∑ c ∈ range (dg m), X m c := by simp [sum_range_succ, dg, add_assoc]
theorem sum_NT' (s) (X : M3) : ∑ k ∈ range (NT s), X (min (ob s k) 1) (ob s k - 1) (oi s k) = ∑ m ∈ range 2, ∑ c ∈ range (dg m), ∑ i ∈ range (nt s m), X m c i :=
  (sum_NT s fun b i => X (min b 1) (b - 1) i).trans (sum_b3 fun m c => ∑ i ∈ range (nt s m), X m c i)
theorem uu_om (s k) : uu s k = om s (min (ob s k) 1) (ob s k - 1) (oi s k) := ou_om (ob_lt ..) ..

theorem KR_le (F0 : Tool.Facts) (F : Kt.Facts) (q : Tr) : KR 0 q q ≤ ∑ g ∈ range NGR, GW (MK + g) q + FQ MK gn gb kM q + KC0 * ip q q + KC1 * gr q q := by
  let φ (m c g i : ℕ) : Tr := kw m g i • pm m c (ga (MK + g) i) (gu (MK + g) i)
  let C := (1 + 1 / pr 10) * (gr q q / (2 * pr 16) + pr 16 / 2 * ip q q)
  let Y (c g : ℕ) := ∑ i ∈ range (gn (MK + g)), ∑ j ∈ range (gn (MK + g)), gY (MK + g) i j * Cb (gf (MK + g) c i * q) (gf (MK + g) c j * q)
  have p10 := pr_pos 10
  --> p10 : 0 < pr 10
  have h1 {m c} (hm : m < 2) (hc : c < dg m) : ∑ i ∈ range (nt 0 m), occ 0 m i * Cb (om 0 m c i * q) (om 0 m c i * q) ≤
      (∑ g ∈ range NGR, if gm (MK + g) = m then Y c g else 0) + C * ∑ i ∈ range (nt 0 m), occ 0 m i * kerr1 m i := by
    let ψ (p : ℕ) := φ m c (p / ni 23) (p % ni 23)
    let B : BF := Cb.compl₁₂ (mR q) (mR q)
    let t (i : ℕ) := ∑ p ∈ range NKF, ku m i p • ψ p
    have a := psd_bf (F.2.2.1 m hm) B (fun _ _ => Cb_comm ..) (fun _ => Cb_nonneg _) ψ
    --> a : 0 ≤ ∑ i ∈ range NKF, ∑ j ∈ range NKF, (kY (i / ni 23) (i % ni 23) (j / ni 23) (j % ni 23) - ∑ i_1 ∈ range (nt 0 m), (1 + pr 10) * occ 0 m i_1 * (ku m i_1 i * ku m i_1 j)) * (B (ψ i)) (ψ j)
    simp only [sub_mul, sum_sub_distrib, sub_nonneg] at a
    --> a : ∑ x ∈ range NKF, ∑ x_1 ∈ range NKF, (∑ i ∈ range (nt 0 m), (1 + pr 10) * occ 0 m i * (ku m i x * ku m i x_1)) * (B (ψ x)) (ψ x_1) ≤ ∑ x ∈ range NKF, ∑ x_1 ∈ range NKF, kY (x / ni 23) (x % ni 23) (x_1 / ni 23) (x_1 % ni 23) * (B (ψ x)) (ψ x_1)
    have b : ∑ i ∈ range (nt 0 m), (1 + pr 10) * occ 0 m i * B (t i) (t i) ≤ ∑ g ∈ range NGR, if gm (MK + g) = m then Y c g else 0 := by
      refine le_of_eq_of_le ?_ (a.trans_eq ?_)
      --> ⊢ … = ∑ x ∈ range NKF, ∑ x_1 ∈ range NKF, (∑ i ∈ range (nt 0 m), (1 + pr 10) * occ 0 m i * (ku m i x * ku m i x_1)) * (B (ψ x)) (ψ x_1)
      · simp only [t, bf_sum, mul_sum, sum_mul]; rw [sum_c3]; /-> ⊢ ∑ i ∈ range NKF, ∑ j ∈ range NKF, ∑ k ∈ range (nt 0 m), (1 + pr 10) * occ 0 m k * (ku m k i * (ku m k j * (B (ψ i)) (ψ j))) = ∑ x ∈ range NKF, ∑ x_1 ∈ range NKF, ∑ i ∈ range (nt 0 m), … * (B (ψ x)) (ψ x_1) -/ simp only [mul_assoc]
      --> ⊢ ∑ x ∈ range NKF, ∑ x_1 ∈ range NKF, kY (x / ni 23) (x % ni 23) (x_1 / ni 23) (x_1 % ni 23) * (B (ψ x)) (ψ x_1) = …
      have := quad_dm NGR (ni 23) (fun g i h j => kY g i h j * B (φ m c g i) (φ m c h j)) fun _ _ => 1
      --> this : (quad (NGR * ni 23) (fun i j => kY (i / ni 23) (i % ni 23) (j / ni 23) (j % ni 23) * (B (φ m c (i / ni 23) (i % ni 23))) (φ m c (j / ni 23) (j % ni 23))) fun i => 1) = ∑ b ∈ range NGR, ∑ i ∈ range (ni 23), ∑ d ∈ range NGR, ∑ j ∈ range (ni 23), 1 * (kY b i d j * (B (φ m c b i)) (φ m c d j)) * 1
      simp only [quad, one_mul, mul_one] at this
      --> this : ∑ x ∈ range (NGR * ni 23), ∑ x_1 ∈ range (NGR * ni 23), kY (x / ni 23) (x % ni 23) (x_1 / ni 23) (x_1 % ni 23) * (B (φ m c (x / ni 23) (x % ni 23))) (φ m c (x_1 / ni 23) (x_1 % ni 23)) = ∑ x ∈ range NGR, ∑ x_1 ∈ range (ni 23), ∑ x_2 ∈ range NGR, ∑ x_3 ∈ range (ni 23), kY x x_1 x_2 x_3 * (B (φ m c x x_1)) (φ m c x_2 x_3)
      refine this.trans (sc fun g hg => ?_)
      --> g : ℕ;  hg : g < NGR
      --> ⊢ ∑ x ∈ range (ni 23), ∑ x_1 ∈ range NGR, ∑ x_2 ∈ range (ni 23), kY g x x_1 x_2 * (B (φ m c g x)) (φ m c x_1 x_2) = …
      have S (X : ℕ → ℝ) : ∑ i ∈ range (ni 23), (if i < gn (MK + g) then X i else 0) = ∑ i ∈ range (gn (MK + g)), X i := by
        rw [← sum_filter]; congr 1; ext; have := (F.2.1 g hg).2.1; simp; /-> this : gn (MK + g) ≤ ni 23  ⊢ a✝ < gn (MK + g) → a✝ < ni 23 -/ omega
      split_ifs with h
      --> h : gm (MK + g) = m
      --> ⊢ ∑ x ∈ range (ni 23), ∑ x_1 ∈ range NGR, ∑ x_2 ∈ range (ni 23), kY g x x_1 x_2 * (B (φ m c g x)) (φ m c x_1 x_2) = Y c g
      · simp only [Y, ← S]; refine sc fun i _ => ?_
        --> i : ℕ;  x✝ : i < ni 23
        --> ⊢ ∑ x ∈ range NGR, ∑ x_1 ∈ range (ni 23), kY g i x x_1 * (B (φ m c g i)) (φ m c x x_1) = if i < gn (MK + g) then ∑ i_1 ∈ range (ni 23), if i_1 < gn (MK + g) then gY (MK + g) i i_1 * (Cb (gf (MK + g) c i * q)) (gf (MK + g) c i_1 * q) else 0 else 0
        by_cases k : i < gn (MK + g) <;> simp [kY, hg, φ, kw, h, k, B]
        --> k : i < gn (MK + g)
        --> ⊢ ∑ x ∈ range (ni 23), gY (MK + g) i x * (Cb (pm m c (ga (MK + g) i) (gu (MK + g) i) * q)) (if x < gn (MK + g) then pm m c (ga (MK + g) x) (gu (MK + g) x) * q else 0) = …
        exact sc fun j _ => by split_ifs <;> simp [gf, h]
      --> h : ¬gm (MK + g) = m
      --> ⊢ ∑ x ∈ range (ni 23), ∑ x_1 ∈ range NGR, ∑ x_2 ∈ range (ni 23), kY g x x_1 x_2 * (B (φ m c g x)) (φ m c x_1 x_2) = 0
      · simp [φ, kw, h]
    grw [← b]; rw [mul_sum, ← sum_add_distrib]; refine sle fun i _ => ?_
    --> i : ℕ;  x✝ : i < nt 0 m
    --> ⊢ … ≤ (1 + pr 10) * occ 0 m i * (B (t i)) (t i) + C * (occ 0 m i * kerr1 m i)
    have e : ip (om 0 m c i - t i) (om 0 m c i - t i) = kerr1 m i := by
      have s1 (p q : ℕ) : ip (ψ p) (ψ q) = kS m p q := by
        simp only [ψ, φ]; bil; rw [ip_pm (ga_pos ..) (ga_pos ..) _ _ hc hc, if_pos ⟨rfl, rfl⟩]; simp only [kS, kwf, kA, kU]; ring
      have s2 (p a : ℕ) : ip (ψ p) (sb m c a) = kT m p a := by
        simp only [ψ, φ, sb]; bil; rw [ip_pm (ga_pos ..) (sa_pos ..) _ _ hc hc, if_pos ⟨rfl, rfl⟩]; simp only [kT, kwf, kA, kU]; /-> ⊢ sw a * (kw m (p / ni 23) (p % ni 23) * (ovc m * ovl m (ga (MK + p / ni 23) (p % ni 23) + sa a) (gu (MK + p / ni 23) (p % ni 23) + su a))) = kw m (p / ni 23) (p % ni 23) * sw a * (ovc m * ovl m (ga (MK + p / ni 23) (p % ni 23) + sa a) (gu (MK + p / ni 23) (p % ni 23) + su a)) -/ ring
      bil; rw [ip_comm (om ..) (t i)]; simp only [t, om, bf_sum, s1, s2, ip_sb hc hc, and_self, if_true, kerr1]; ring
    have k1 := K_small (om 0 m c i - t i) q (pr_pos 16)
    --> k1 : (Cb ((om 0 m c i - t i) * q)) ((om 0 m c i - t i) * q) ≤ (ip (om 0 m c i - t i)) (om 0 m c i - t i) * ((gr q) q / (2 * pr 16) + pr 16 / 2 * (ip q) q)
    have k2 := cs_form Cb Cb_comm Cb_nonneg p10 (t i * q) ((om 0 m c i - t i) * q)
    --> k2 : 2 * (Cb (t i * q)) ((om 0 m c i - t i) * q) ≤ pr 10 * (Cb (t i * q)) (t i * q) + (Cb ((om 0 m c i - t i) * q)) ((om 0 m c i - t i) * q) / pr 10
    rw [e] at k1
    --> k1 : … ≤ kerr1 m i * …
    have r := occ_nn 0 m i
    --> r : 0 ≤ occ 0 m i
    simp only [B, C, LinearMap.compl₁₂_apply, mR_apply, sub_mul] at k1 k2 ⊢; bil at k1 k2; rw [Cb_comm (om 0 m c i * q) (t i * q)] at k1 k2
    --> k1 : (Cb (om 0 m c i * q)) (om 0 m c i * q) - (Cb (t i * q)) (om 0 m c i * q) - ((Cb (t i * q)) (om 0 m c i * q) - (Cb (t i * q)) (t i * q)) ≤ …
    --> k2 : 2 * ((Cb (t i * q)) (om 0 m c i * q) - (Cb (t i * q)) (t i * q)) ≤ pr 10 * (Cb (t i * q)) (t i * q) + ((Cb (om 0 m c i * q)) (om 0 m c i * q) - (Cb (t i * q)) (om 0 m c i * q) - ((Cb (t i * q)) (om 0 m c i * q) - (Cb (t i * q)) (t i * q))) / pr 10
    --> ⊢ … ≤ (1 + pr 10) * occ 0 m i * (Cb (t i * q)) (t i * q) + (1 + 1 / pr 10) * ((gr q) q / (2 * pr 16) + pr 16 / 2 * (ip q) q) * (occ 0 m i * kerr1 m i)
    linear_combination occ 0 m i * k2 + occ 0 m i * (1 + 1 / pr 10) * k1
  have h2 := sle fun m hm => sle fun c hc => h1 hm hc
  --> h2 : ∑ i ∈ range 2, ∑ i_1 ∈ range (dg i), ∑ i_2 ∈ range (nt 0 i), occ 0 i i_2 * (Cb (om 0 i i_1 i_2 * q)) (om 0 i i_1 i_2 * q) ≤ ∑ i ∈ range 2, ∑ i_1 ∈ range (dg i), ((∑ g ∈ range NGR, if gm (MK + g) = i then Y i_1 g else 0) + C * ∑ i_2 ∈ range (nt 0 i), occ 0 i i_2 * kerr1 i i_2)
  rw [← sum_NT' 0 fun m c i => occ 0 m i * Cb (om 0 m c i * q) (om 0 m c i * q)] at h2
  --> h2 : ∑ k ∈ range (NT 0), occ 0 (min (ob 0 k) 1) (oi 0 k) * (Cb (om 0 (min (ob 0 k) 1) (ob 0 k - 1) (oi 0 k) * q)) (om 0 (min (ob 0 k) 1) (ob 0 k - 1) (oi 0 k) * q) ≤ …
  simp only [← uu_om, sum_add_distrib, ← mul_sum] at h2
  --> h2 : ∑ x ∈ range (NT 0), occ 0 (min (ob 0 x) 1) (oi 0 x) * (Cb (uu 0 x * q)) (uu 0 x * q) ≤ (∑ x ∈ range 2, ∑ x_1 ∈ range (dg x), ∑ g ∈ range NGR, if gm (MK + g) = x then Y x_1 g else 0) + C * ∑ i ∈ range 2, ∑ i_1 ∈ range (dg i), …
  simp only [sum_comm (s := range (dg _)) (t := range NGR)] at h2
  --> h2 : … ≤ (∑ x ∈ range 2, ∑ y ∈ range NGR, ∑ x_1 ∈ range (dg x), if gm (MK + y) = x then Y x_1 y else 0) + …
  rw [sum_comm (t := range NGR), sc (n := NGR) (B := fun g => ∑ c ∈ range (dg (gm (MK + g))), Y c g) fun g hg => by simp [(F.2.1 g hg).1]] at h2
  --> h2 : … ≤ ∑ i ∈ range NGR, ∑ c ∈ range (dg (gm (MK + i))), Y c i + …
  have h3 := sle fun g hg => K_group F hg q
  simp only [sum_add_distrib, ← mul_sum] at h3
  have h4 := (abs_le.1 (sel_bound F0 (s := 1) one_lt_two q)).2
  --> h4 : ∑ g ∈ range (gct 1), ∑ l ∈ range (gJ (glo 1 + g)), gwc (glo 1 + g) l * GK (glo 1 + g) (gwa (glo 1 + g) l) q - ∑ t ∈ range (ni (3 + 1)), TF (sm 1 t) (sterm 1 t) q ≤ gdrop 1 * (ip q) q
  have h5 : ∑ t ∈ range (ni (3 + 1)), TF (sm 1 t) (sterm 1 t) q - _ ≤ _ := (abs_le.1 (hs_bound (ni 4) ktm kt kM (fun _ => gterm_ok ..) (gM_symm 2) (pr_pos 14).le F.2.2.2.1 q)).2
  --> h5 : ∑ t ∈ range (ni (3 + 1)), TF (sm 1 t) (sterm 1 t) q - FQ MK gn gb kM q ≤ pr 14 * (ip q) q
  rw [show gct 1 = NGR from rfl, show glo 1 = MK from rfl] at h4
  --> h4 : ∑ g ∈ range NGR, ∑ l ∈ range (gJ (MK + g)), gwc (MK + g) l * GK (MK + g) (gwa (MK + g) l) q - … ≤ gdrop 1 * (ip q) q
  simp only [KR_apply, rr', KC0, KC1, KERR, KTR]; simp only [C, Y] at h2
  --> h2 : … ≤ ∑ x ∈ range NGR, ∑ x_1 ∈ range (dg (gm (MK + x))), ∑ i ∈ range (gn (MK + x)), ∑ j ∈ range (gn (MK + x)), gY (MK + x) i j * (Cb (gf (MK + x) x_1 i * q)) (gf (MK + x) x_1 j * q) + (1 + 1 / pr 10) * ((gr q) q / (2 * pr 16) + pr 16 / 2 * (ip q) q) * …
  --> ⊢ (long)
  linear_combination h2 + h3 + h4 + h5
end HF
end
end

-- Module CellA
section
noncomputable section
namespace HF
open QM Real Finset Numerics

theorem ii_add {f g : ℝ → ℝ} (a b) (hf : Continuous f) (hg : Continuous g) : ∫ x in a..b, (f x + g x) = (∫ x in a..b, f x) + ∫ x in a..b, g x :=
  intervalIntegral.integral_add (hf.intervalIntegrable ..) (hg.intervalIntegrable ..)
theorem ii_sub {f g : ℝ → ℝ} (a b) (hf : Continuous f) (hg : Continuous g) : ∫ x in a..b, (f x - g x) = (∫ x in a..b, f x) - ∫ x in a..b, g x :=
  intervalIntegral.integral_sub (hf.intervalIntegrable ..) (hg.intervalIntegrable ..)
theorem ii_mul (f : ℝ → ℝ) (a b c : ℝ) : ∫ x in a..b, c * f x = c * ∫ x in a..b, f x := intervalIntegral.integral_const_mul ..
theorem ii_const (a b c : ℝ) : ∫ _ in a..b, c = (b - a) * c := by simp
theorem ii_le (f g : ℝ → ℝ) {a b} (h : a ≤ b) (H : ∀ x, a ≤ x → x ≤ b → f x ≤ g x) (hf : Continuous f := by fun_prop) (hg : Continuous g := by fun_prop) :
    ∫ x in a..b, f x ≤ ∫ x in a..b, g x :=
  intervalIntegral.integral_mono_on h (hf.intervalIntegrable ..) (hg.intervalIntegrable ..) fun x hx => H x hx.1 hx.2
theorem ii_ftc {F f : ℝ → ℝ} (a b) (h : ∀ x, HasDerivAt F (f x) x) (hf : Continuous f := by fun_prop) : ∫ x in a..b, f x = F b - F a :=
  intervalIntegral.integral_eq_sub_of_hasDerivAt (fun x _ => h x) (hf.intervalIntegrable ..)
theorem ii_swap {a b c d : ℝ} (h : a ≤ b) (k : c ≤ d) (g : ℝ → ℝ → ℝ) (hg : Continuous fun p : ℝ × ℝ => g p.1 p.2 := by fun_prop) :
    ∫ z in c..d, ∫ r in a..b, g r z = ∫ r in a..b, ∫ z in c..d, g r z := by
  simp only [intervalIntegral.integral_of_le h, intervalIntegral.integral_of_le k]
  --> ⊢ ∫ (z : ℝ) in Set.Ioc c d, ∫ (r : ℝ) in Set.Ioc a b, g r z ∂volume ∂volume = ∫ (r : ℝ) in Set.Ioc a b, ∫ (z : ℝ) in Set.Ioc c d, g r z ∂volume ∂volume
  refine (integral_integral_swap ?_).symm
  --> ⊢ Integrable (Function.uncurry g) ((volume.restrict (Set.Ioc a b)).prod (volume.restrict (Set.Ioc c d)))
  rw [Measure.prod_restrict]
  --> ⊢ Integrable (Function.uncurry g) ((volume.prod volume).restrict (Set.Ioc a b ×ˢ Set.Ioc c d))
  exact (hg.continuousOn.integrableOn_compact (isCompact_Icc.prod isCompact_Icc)).mono_set (Set.prod_mono Set.Ioc_subset_Icc_self Set.Ioc_subset_Icc_self)
macro "iil" loc:(Lean.Parser.Tactic.location)? : tactic => `(tactic| simp (disch := fun_prop) only [ii_add, ii_sub, ii_mul, ii_const] $(loc)?)

theorem cont_of {F f : ℝ → ℝ} (h : ∀ x, HasDerivAt F (f x) x) : Continuous F := continuous_iff_continuousAt.2 fun x => (h x).continuousAt

theorem poin0 {F f : ℝ → ℝ} (h : ∀ x, HasDerivAt F (f x) x) (hf : Continuous f) {a b} (hab : a < b) :
    (∫ x in a..b, F x ^ 2) - (b - a)⁻¹ * (∫ x in a..b, F x) ^ 2 ≤ ((b - a) / π) ^ 2 * ∫ x in a..b, f x ^ 2 := by
  have d : deriv F = f := funext fun x => (h x).deriv
  have p := sub_pos.2 hab
  --> p : 0 < b - a
  have := (expands_cosine_interval hab (contDiff_one_iff_deriv.2 ⟨fun x => (h x).differentiableAt, d ▸ hf⟩)).le (E := (π / (b - a)) ^ 2) {0} fun m hm => by
    --> m : ℕ;  hm : m ∉ {0}  ⊢ (π / (b - a)) ^ 2 ≤ (↑m * π / (b - a)) ^ 2
    gcongr; /-> ⊢ π ≤ ↑m * π -/ exact le_mul_of_one_le_left pi_pos.le (Nat.one_le_cast.2 (by simp at hm; /-> hm : ¬m = 0  ⊢ 1 ≤ m -/ omega))
  --> this : ((π / (b - a)) ^ 2 * ∫ (x : ℝ) in Set.Ico a b, F x ^ 2) - ∑ m ∈ {0}, ((π / (b - a)) ^ 2 - (↑m * π / (b - a)) ^ 2) * (∫ (x : ℝ) in Set.Ico a b, cosineMode a b m x * F x) ^ 2 ≤ ∫ (x : ℝ) in Set.Ico a b, deriv F x ^ 2
  simp only [d, sum_singleton, cosineMode, if_true, Nat.cast_zero, zero_mul, cos_zero, mul_one, ii_mul, integral_Ico_eq_integral_Ioc,
    ← intervalIntegral.integral_of_le hab.le, mul_pow, div_pow, sq_sqrt p.le] at this
  --> this : (π ^ 2 / (b - a) ^ 2 * ∫ (x : ℝ) in a..b, F x ^ 2) - (π ^ 2 / (b - a) ^ 2 - 0 ^ 2 * π ^ 2 / (b - a) ^ 2) * (1 ^ 2 / (b - a) * (∫ (x : ℝ) in a..b, F x) ^ 2) ≤ ∫ (x : ℝ) in a..b, f x ^ 2
  grw [← this]; apply le_of_eq; field_simp; /-> ⊢ (∫ (x : ℝ) in a..b, F x ^ 2) * (b - a) - (∫ (x : ℝ) in a..b, F x) ^ 2 = (∫ (x : ℝ) in a..b, F x ^ 2) * (b - a) - (∫ (x : ℝ) in a..b, F x) ^ 2 * (1 - 0 ^ 2) -/ ring

theorem var_eq {w F : ℝ → ℝ} (hw : Continuous w) (hF : Continuous F) (a b c : ℝ) :
    ∫ x in a..b, w x * (F x - c) ^ 2 = (∫ x in a..b, w x * F x ^ 2) - 2 * c * (∫ x in a..b, w x * F x) + c ^ 2 * ∫ x in a..b, w x := by
  simp only [show ∀ x, w x * (F x - c) ^ 2 = w x * F x ^ 2 - 2 * c * (w x * F x) + c ^ 2 * w x from fun x => by ring]; iil
def ar (a b : ℝ) : ℝ := (b ^ 2 - a ^ 2) / 2
theorem ar_pos {a b} (ha : 0 ≤ a) (h : a < b) : 0 < ar a b := by unfold ar; nlinarith
theorem ar_eq (a b : ℝ) : ∫ x in a..b, x = ar a b := integral_id
def CR (a b : ℝ) : ℝ := if a = 0 then b ^ 2 else b / a * ((b - a) / π) ^ 2
theorem CR_pos {a b} (ha : 0 ≤ a) (h : a < b) : 0 < CR a b := by
  have := ha.trans_lt h; have := sub_pos.2 h; unfold CR; /-> this✝ : 0 < b;  this : 0 < b - a  ⊢ 0 < if a = 0 then b ^ 2 else b / a * ((b - a) / π) ^ 2 -/ split_ifs <;> positivity
theorem poin1 {F f : ℝ → ℝ} (h : ∀ x, HasDerivAt F (f x) x) (hf : Continuous f) {a b} (ha : 0 ≤ a) (hab : a < b) :
    ∫ x in a..b, x * (F x - (∫ x in a..b, x * F x) / ar a b) ^ 2 ≤ CR a b * ∫ x in a..b, x * f x ^ 2 := by
  have hF := cont_of h
  --> hF : Continuous F
  have A := ar_pos ha hab
  --> A : 0 < ar a b
  have m (c : ℝ) : ∫ x in a..b, x * (F x - (∫ x in a..b, x * F x) / ar a b) ^ 2 ≤ ∫ x in a..b, x * (F x - c) ^ 2 := by
    rw [var_eq continuous_id' hF, var_eq continuous_id' hF, ar_eq]
    --> ⊢ ((∫ (x : ℝ) in a..b, x * F x ^ 2) - 2 * ((∫ (x : ℝ) in a..b, x * F x) / ar a b) * ∫ (x : ℝ) in a..b, x * F x) + ((∫ (x : ℝ) in a..b, x * F x) / ar a b) ^ 2 * ar a b ≤ ((∫ (x : ℝ) in a..b, x * F x ^ 2) - 2 * c * ∫ (x : ℝ) in a..b, x * F x) + c ^ 2 * ar a b
    obtain ⟨t, ht⟩ : ∃ t, ∫ x in a..b, x * F x = t * ar a b := ⟨_, (div_mul_cancel₀ _ A.ne').symm⟩
    rw [ht, mul_div_cancel_right₀ _ A.ne']; /-> ⊢ (∫ (x : ℝ) in a..b, x * F x ^ 2) - 2 * t * (t * ar a b) + t ^ 2 * ar a b ≤ (∫ (x : ℝ) in a..b, x * F x ^ 2) - 2 * c * (t * ar a b) + c ^ 2 * ar a b -/ nlinarith [mul_nonneg A.le (sq_nonneg (t - c))]
  unfold CR; split_ifs with a0
  --> a0 : a = 0  ⊢ … ≤ b ^ 2 * ∫ (x : ℝ) in a..b, x * f x ^ 2
  · subst a0
    --> ha : 0 ≤ 0;  hab : 0 < b;  A : 0 < ar 0 b
    --> m : ∀ (c : ℝ), ∫ (x : ℝ) in 0..b, x * (F x - (∫ (x : ℝ) in 0..b, x * F x) / ar 0 b) ^ 2 ≤ ∫ (x : ℝ) in 0..b, x * (F x - c) ^ 2
    --> ⊢ ∫ (x : ℝ) in 0..b, x * (F x - (∫ (x : ℝ) in 0..b, x * F x) / ar 0 b) ^ 2 ≤ b ^ 2 * ∫ (x : ℝ) in 0..b, x * f x ^ 2
    have e := ii_ftc (F := fun x => x ^ 2 * (F x - F b) ^ 2) (f := fun x => 2 * x * (F x - F b) * (F x - F b + x * f x)) 0 b
      fun x => ((hasDerivAt_pow 2 x).fun_mul (((h x).sub_const _).fun_pow 2)).congr_deriv (by simp; /-> x : ℝ  ⊢ 2 * x * (F x - F b) ^ 2 + x ^ 2 * (2 * (F x - F b) * f x) = 2 * x * (F x - F b) * (F x - F b + x * f x) -/ ring)
    --> e : ∫ (x : ℝ) in 0..b, 2 * x * (F x - F b) * (F x - F b + x * f x) = b ^ 2 * (F b - F b) ^ 2 - 0 ^ 2 * (F 0 - F b) ^ 2
    refine (m (F b)).trans ((ii_le _ (fun x => b ^ 2 * (x * f x ^ 2) + 2 * x * (F x - F b) * (F x - F b + x * f x)) hab.le fun x h0 h1 => ?_).trans ?_)
    --> x : ℝ;  h0 : 0 ≤ x;  h1 : x ≤ b
    --> ⊢ x * (F x - F b) ^ 2 ≤ b ^ 2 * (x * f x ^ 2) + 2 * x * (F x - F b) * (F x - F b + x * f x)
    · have : x ^ 2 * (x * f x ^ 2) ≤ b ^ 2 * (x * f x ^ 2) := by gcongr
      nlinarith [mul_nonneg h0 (sq_nonneg (F x - F b + x * f x))]
    --> ⊢ ∫ (x : ℝ) in 0..b, b ^ 2 * (x * f x ^ 2) + 2 * x * (F x - F b) * (F x - F b + x * f x) ≤ …
    · rw [ii_add _ _ (by fun_prop) (by fun_prop), e]; /-> ⊢ (∫ (x : ℝ) in 0..b, b ^ 2 * (x * f x ^ 2)) + (b ^ 2 * (F b - F b) ^ 2 - 0 ^ 2 * (F 0 - F b) ^ 2) ≤ … -/ simp
  --> a0 : ¬a = 0  ⊢ … ≤ b / a * ((b - a) / π) ^ 2 * ∫ (x : ℝ) in a..b, x * f x ^ 2
  · have a0 : 0 < a := by positivity
    have p := sub_pos.2 hab; have b0 := a0.trans hab
    --> p : 0 < b - a;  b0 : 0 < b
    set c := (∫ x in a..b, F x) / (b - a) with hc
    have h1 := ii_le (fun x => x * (F x - c) ^ 2) (fun x => b * (1 * (F x - c) ^ 2)) hab.le fun x _ h1 => by rw [one_mul]; /-> x : ℝ;  x✝ : a ≤ x;  h1 : x ≤ b  ⊢ x * (F x - c) ^ 2 ≤ b * (F x - c) ^ 2 -/ gcongr
    --> h1 : ∫ (x : ℝ) in a..b, x * (F x - c) ^ 2 ≤ ∫ (x : ℝ) in a..b, b * (1 * (F x - c) ^ 2)
    have h2 := ii_le (fun x => a * f x ^ 2) (fun x => x * f x ^ 2) hab.le fun x h0 _ => by gcongr
    --> h2 : ∫ (x : ℝ) in a..b, a * f x ^ 2 ≤ ∫ (x : ℝ) in a..b, x * f x ^ 2
    rw [ii_mul] at h1 h2
    --> h1 : ∫ (x : ℝ) in a..b, x * (F x - c) ^ 2 ≤ b * ∫ (x : ℝ) in a..b, 1 * (F x - c) ^ 2
    --> h2 : a * ∫ (x : ℝ) in a..b, f x ^ 2 ≤ ∫ (x : ℝ) in a..b, x * f x ^ 2
    have h3 : ∫ x in a..b, 1 * (F x - c) ^ 2 ≤ ((b - a) / π) ^ 2 * ∫ x in a..b, f x ^ 2 := by
      refine le_trans (le_of_eq ?_) (poin0 h hf hab)
      --> ⊢ ∫ (x : ℝ) in a..b, 1 * (F x - c) ^ 2 = (∫ (x : ℝ) in a..b, F x ^ 2) - (b - a)⁻¹ * (∫ (x : ℝ) in a..b, F x) ^ 2
      rw [var_eq continuous_const hF]; simp only [one_mul, ii_const, hc]; field_simp; /-> ⊢ (∫ (x : ℝ) in a..b, F x ^ 2) * (b - a) - 2 * (∫ (x : ℝ) in a..b, F x) ^ 2 + (∫ (x : ℝ) in a..b, F x) ^ 2 = (∫ (x : ℝ) in a..b, F x ^ 2) * (b - a) - (∫ (x : ℝ) in a..b, F x) ^ 2 -/ ring
    grw [m c, h1, h3, ← h2]; apply le_of_eq; /-> ⊢ b * (((b - a) / π) ^ 2 * ∫ (x : ℝ) in a..b, f x ^ 2) = b / a * ((b - a) / π) ^ 2 * (a * ∫ (x : ℝ) in a..b, f x ^ 2) -/ field_simp

theorem flux {F f w W u d : ℝ → ℝ} (h : ∀ x, HasDerivAt F (f x) x) (hf : Continuous f) {a b A : ℝ} (hab : a ≤ b)
    (hW : ∀ x, HasDerivAt W (A⁻¹ * w x) x) (W0 : W a = 0) (W1 : W b = 1) (cw : Continuous w) (cu : Continuous u) (cd : Continuous d)
    (H : ∀ x, a ≤ x → x ≤ b → 0 ≤ w x ∧ (0 ≤ W x ∧ 0 ≤ u x ∧ W x ≤ w x * u x) ∧ 0 ≤ 1 - W x ∧ 0 ≤ d x ∧ 1 - W x ≤ w x * d x) (t s : ℝ) :
    2 * t * F b - 2 * s * F a - 2 * (t - s) * A⁻¹ * (∫ x in a..b, w x * F x) - (t ^ 2 * (∫ x in a..b, u x) + s ^ 2 * ∫ x in a..b, d x) ≤ ∫ x in a..b, w x * f x ^ 2 := by
  have hF := cont_of h; have cW := cont_of hW
  --> hF : Continuous F;  cW : Continuous W
  have e := ii_ftc (F := fun x => (s + (t - s) * W x) * F x) (f := fun x => (t - s) * A⁻¹ * (w x * F x) + (s + (t - s) * W x) * f x) a b
    fun x => ((((hW x).const_mul _).const_add s).fun_mul (h x)).congr_deriv (by ring)
  --> e : ∫ (x : ℝ) in a..b, (t - s) * A⁻¹ * (w x * F x) + (s + (t - s) * W x) * f x = (s + (t - s) * W b) * F b - (s + (t - s) * W a) * F a
  have k {w W u : ℝ} (h0 : 0 ≤ w) (h : 0 ≤ W ∧ 0 ≤ u ∧ W ≤ w * u) (t f : ℝ) : 2 * (t * W * f) ≤ W * w * f ^ 2 + t ^ 2 * u := by
    obtain ⟨h1, h2, h3⟩ := h
    --> h : ∀ (x : ℝ), HasDerivAt F (f✝ x) x;  h1 : 0 ≤ W;  h2 : 0 ≤ u;  h3 : W ≤ w * u
    exact two_mul_le_add_of_sq_le_mul (by positivity) (by positivity) (by linear_combination (W * t ^ 2 * f ^ 2) * h3)
  have := ii_le (fun x => 2 * ((s + (t - s) * W x) * f x)) (fun x => w x * f x ^ 2 + t ^ 2 * u x + s ^ 2 * d x) hab fun x h0 h1 => by
    --> x : ℝ;  h0 : a ≤ x;  h1 : x ≤ b
    --> ⊢ 2 * ((s + (t - s) * W x) * f x) ≤ w x * f x ^ 2 + t ^ 2 * u x + s ^ 2 * d x
    have := H x h0 h1; /-> this : 0 ≤ w x ∧ (0 ≤ W x ∧ 0 ≤ u x ∧ W x ≤ w x * u x) ∧ 0 ≤ 1 - W x ∧ 0 ≤ d x ∧ 1 - W x ≤ w x * d x -/ linarith [k this.1 this.2.1 t (f x), k this.1 this.2.2 s (f x)]
  --> this : ∫ (x : ℝ) in a..b, 2 * ((s + (t - s) * W x) * f x) ≤ ∫ (x : ℝ) in a..b, w x * f x ^ 2 + t ^ 2 * u x + s ^ 2 * d x
  iil at e this; rw [W0, W1] at e; /-> e : ((t - s) * A⁻¹ * ∫ (x : ℝ) in a..b, w x * F x) + ∫ (x : ℝ) in a..b, (s + (t - s) * W x) * f x = (s + (t - s) * 1) * F b - (s + (t - s) * 0) * F a;  this : 2 * ∫ (x : ℝ) in a..b, (s + (t - s) * W x) * f x ≤ ((∫ (x : ℝ) in a..b, w x * f x ^ 2) + t ^ 2 * ∫ (x : ℝ) in a..b, u x) + s ^ 2 * ∫ (x : ℝ) in a..b, d x -/ linarith

theorem flux0 {F f : ℝ → ℝ} (h : ∀ x, HasDerivAt F (f x) x) (hf : Continuous f) {a b : ℝ} (hab : a < b) (t s : ℝ) :
    2 * t * F b - 2 * s * F a - 2 * (t - s) * (b - a)⁻¹ * (∫ x in a..b, F x) - (t ^ 2 * ((b - a) / 2) + s ^ 2 * ((b - a) / 2)) ≤ ∫ x in a..b, f x ^ 2 := by
  have p := sub_pos.2 hab
  --> p : 0 < b - a
  have := flux (w := fun _ => 1) (W := fun x => (b - a)⁻¹ * (x - a)) (u := fun x => (b - a)⁻¹ * (x - a)) (d := fun x => (b - a)⁻¹ * (b - x)) (A := b - a) h hf hab.le
    (fun x => ((hasDerivAt_id' x).sub_const a).const_mul _) (by simp) (by field_simp) (by fun_prop) (by fun_prop) (by fun_prop) (fun x h0 h1 => by
      --> x : ℝ;  h0 : a ≤ x;  h1 : x ≤ b
      --> ⊢ 0 ≤ 1 ∧ (0 ≤ (b - a)⁻¹ * (x - a) ∧ 0 ≤ (b - a)⁻¹ * (x - a) ∧ (b - a)⁻¹ * (x - a) ≤ 1 * ((b - a)⁻¹ * (x - a))) ∧ 0 ≤ 1 - (b - a)⁻¹ * (x - a) ∧ 0 ≤ (b - a)⁻¹ * (b - x) ∧ 1 - (b - a)⁻¹ * (x - a) ≤ 1 * ((b - a)⁻¹ * (b - x))
      have h0 := sub_nonneg.2 h0; have h1 := sub_nonneg.2 h1
      --> h0 : 0 ≤ x - a;  h1 : 0 ≤ b - x
      rw [show 1 - (b - a)⁻¹ * (x - a) = (b - a)⁻¹ * (b - x) by field_simp; /-> ⊢ b - a - (x - a) = b - x -/ ring]
      --> ⊢ 0 ≤ 1 ∧ … ∧ 0 ≤ (b - a)⁻¹ * (b - x) ∧ 0 ≤ (b - a)⁻¹ * (b - x) ∧ (b - a)⁻¹ * (b - x) ≤ 1 * ((b - a)⁻¹ * (b - x))
      exact ⟨zero_le_one, ⟨by positivity, by positivity, by simp⟩, by positivity, by positivity, by simp⟩) t s
  --> this : (2 * t * F b - 2 * s * F a - 2 * (t - s) * (b - a)⁻¹ * ∫ (x : ℝ) in a..b, 1 * F x) - ((t ^ 2 * ∫ (x : ℝ) in a..b, (b - a)⁻¹ * (x - a)) + s ^ 2 * ∫ (x : ℝ) in a..b, (b - a)⁻¹ * (b - x)) ≤ ∫ (x : ℝ) in a..b, 1 * f x ^ 2
  simp only [one_mul] at this; iil at this
  --> this : (2 * t * F b - 2 * s * F a - 2 * (t - s) * (b - a)⁻¹ * ∫ (x : ℝ) in a..b, F x) - (t ^ 2 * ((b - a)⁻¹ * ((∫ (x : ℝ) in a..b, x) - (b - a) * a)) + s ^ 2 * ((b - a)⁻¹ * ∫ (x : ℝ) in a..b, b - x)) ≤ ∫ (x : ℝ) in a..b, f x ^ 2
  rw [ii_sub _ _ continuous_const continuous_id', ii_const] at this
  --> this : … - (… + s ^ 2 * ((b - a)⁻¹ * ((b - a) * b - ∫ (x : ℝ) in a..b, x))) ≤ ∫ (x : ℝ) in a..b, f x ^ 2
  refine le_trans (le_of_eq ?_) this
  --> ⊢ … = (2 * t * F b - 2 * s * F a - 2 * (t - s) * (b - a)⁻¹ * ∫ (x : ℝ) in a..b, F x) - (t ^ 2 * ((b - a)⁻¹ * ((∫ (x : ℝ) in a..b, x) - (b - a) * a)) + s ^ 2 * ((b - a)⁻¹ * ((b - a) * b - ∫ (x : ℝ) in a..b, x)))
  rw [integral_id]; field_simp; /-> ⊢ 2 ^ 2 * ((t * F b - s * F a) * (b - a) - (t - s) * ∫ (x : ℝ) in a..b, F x) - (b - a) ^ 2 * (t ^ 2 + s ^ 2) = 2 ^ 2 * ((t * F b - s * F a) * (b - a) - (t - s) * ∫ (x : ℝ) in a..b, F x) - (t ^ 2 * (b ^ 2 - a ^ 2 - 2 * a * (b - a)) + s ^ 2 * (2 * b * (b - a) - (b ^ 2 - a ^ 2))) -/ ring
def RU (a b : ℝ) : ℝ := ((b - a) ^ 2 - (b - a) ^ 3 / (3 * b)) / (b ^ 2 - a ^ 2)
def RD (a b : ℝ) : ℝ := ((b - a) ^ 2 + (b - a) ^ 3 / (3 * a)) / (b ^ 2 - a ^ 2)
theorem flux1 {F f : ℝ → ℝ} (h : ∀ x, HasDerivAt F (f x) x) (hf : Continuous f) {a b : ℝ} (ha : 0 < a) (hab : a < b) (t s : ℝ) :
    2 * t * F b - 2 * s * F a - 2 * (t - s) * (ar a b)⁻¹ * (∫ x in a..b, x * F x) - (t ^ 2 * RU a b + s ^ 2 * RD a b) ≤ ∫ x in a..b, x * f x ^ 2 := by
  have p : 0 < b ^ 2 - a ^ 2 := by nlinarith
  have b0 := ha.trans hab
  --> b0 : 0 < b
  have := flux (w := fun x => x) (W := fun x => (b ^ 2 - a ^ 2)⁻¹ * (x ^ 2 - a ^ 2)) (u := fun x => (b ^ 2 - a ^ 2)⁻¹ * (2 * (x - a) - b⁻¹ * (x - a) ^ 2))
    (d := fun x => (b ^ 2 - a ^ 2)⁻¹ * (2 * (b - x) + a⁻¹ * (b - x) ^ 2)) (A := ar a b) h hf hab.le
    (fun x => (((hasDerivAt_pow 2 x).sub_const _).const_mul _).congr_deriv (by simp [ar]; ring)) (by simp) (by field_simp) (by fun_prop) (by fun_prop) (by fun_prop) (fun x h0 h1 => by
      --> x : ℝ;  h0 : a ≤ x;  h1 : x ≤ b
      --> ⊢ 0 ≤ x ∧ (0 ≤ (b ^ 2 - a ^ 2)⁻¹ * (x ^ 2 - a ^ 2) ∧ 0 ≤ (b ^ 2 - a ^ 2)⁻¹ * (2 * (x - a) - b⁻¹ * (x - a) ^ 2) ∧ (b ^ 2 - a ^ 2)⁻¹ * (x ^ 2 - a ^ 2) ≤ x * ((b ^ 2 - a ^ 2)⁻¹ * (2 * (x - a) - b⁻¹ * (x - a) ^ 2))) ∧ 0 ≤ 1 - (b ^ 2 - a ^ 2)⁻¹ * (x ^ 2 - a ^ 2) ∧ 0 ≤ (b ^ 2 - a ^ 2)⁻¹ * (2 * (b - x) + a⁻¹ * (b - x) ^ 2) ∧ 1 - (b ^ 2 - a ^ 2)⁻¹ * (x ^ 2 - a ^ 2) ≤ x * ((b ^ 2 - a ^ 2)⁻¹ * (2 * (b - x) + a⁻¹ * (b - x) ^ 2))
      have x0 := ha.trans_le h0
      --> x0 : 0 < x
      have h2 : 0 ≤ x ^ 2 - a ^ 2 := by nlinarith
      have h3 : 0 ≤ b ^ 2 - x ^ 2 := by nlinarith
      have h0 := sub_nonneg.2 h0; have h1 := sub_nonneg.2 h1
      --> h0 : 0 ≤ x - a;  h1 : 0 ≤ b - x
      have e1 : x * (2 * (x - a) - b⁻¹ * (x - a) ^ 2) = x ^ 2 - a ^ 2 + (b - x) * (x - a) ^ 2 / b := by field_simp; /-> ⊢ x * (x - a) * (2 * b - (x - a)) = b * (x ^ 2 - a ^ 2) + (x - a) ^ 2 * (b - x) -/ ring
      have e2 : x * (2 * (b - x) + a⁻¹ * (b - x) ^ 2) = b ^ 2 - x ^ 2 + (x - a) * (b - x) ^ 2 / a := by field_simp; /-> ⊢ x * (b - x) * (2 * a + (b - x)) = a * (b ^ 2 - x ^ 2) + (b - x) ^ 2 * (x - a) -/ ring
      have h4 : 0 ≤ 2 * (x - a) - b⁻¹ * (x - a) ^ 2 := nonneg_of_mul_nonneg_right (by rw [e1]; positivity) x0
      rw [show 1 - (b ^ 2 - a ^ 2)⁻¹ * (x ^ 2 - a ^ 2) = (b ^ 2 - a ^ 2)⁻¹ * (b ^ 2 - x ^ 2) by field_simp; ring, mul_left_comm x, mul_left_comm x, e1, e2]
      --> ⊢ 0 ≤ x ∧ (… ∧ … ∧ (b ^ 2 - a ^ 2)⁻¹ * (x ^ 2 - a ^ 2) ≤ (b ^ 2 - a ^ 2)⁻¹ * (x ^ 2 - a ^ 2 + (b - x) * (x - a) ^ 2 / b)) ∧ 0 ≤ (b ^ 2 - a ^ 2)⁻¹ * (b ^ 2 - x ^ 2) ∧ … ∧ (b ^ 2 - a ^ 2)⁻¹ * (b ^ 2 - x ^ 2) ≤ (b ^ 2 - a ^ 2)⁻¹ * (b ^ 2 - x ^ 2 + (x - a) * (b - x) ^ 2 / a)
      refine ⟨x0.le, ⟨by positivity, by positivity, ?_⟩, by positivity, by positivity, ?_⟩ <;>
        exact mul_le_mul_of_nonneg_left (le_add_of_nonneg_right (by positivity)) (by positivity)) t s
  --> this : (2 * t * F b - 2 * s * F a - 2 * (t - s) * (ar a b)⁻¹ * ∫ (x : ℝ) in a..b, x * F x) - ((t ^ 2 * ∫ (x : ℝ) in a..b, (b ^ 2 - a ^ 2)⁻¹ * (2 * (x - a) - b⁻¹ * (x - a) ^ 2)) + s ^ 2 * ∫ (x : ℝ) in a..b, (b ^ 2 - a ^ 2)⁻¹ * (2 * (b - x) + a⁻¹ * (b - x) ^ 2)) ≤ ∫ (x : ℝ) in a..b, x * f x ^ 2
  simp only [sub_sq, mul_right_comm 2 _ a] at this; iil at this
  --> this : … - (t ^ 2 * ((b ^ 2 - a ^ 2)⁻¹ * (2 * ((∫ (x : ℝ) in a..b, x) - (b - a) * a) - b⁻¹ * (((∫ (x : ℝ) in a..b, x ^ 2) - ∫ (x : ℝ) in a..b, 2 * a * x) + (b - a) * a ^ 2))) + s ^ 2 * ((b ^ 2 - a ^ 2)⁻¹ * ((2 * ∫ (x : ℝ) in a..b, b - x) + a⁻¹ * (((b - a) * b ^ 2 - ∫ (x : ℝ) in a..b, 2 * b * x) + ∫ (x : ℝ) in a..b, x ^ 2)))) ≤ ∫ (x : ℝ) in a..b, x * f x ^ 2
  rw [ii_sub _ _ continuous_const continuous_id', ii_const, ii_mul fun x => x, ii_mul fun x => x] at this
  --> this : … - (t ^ 2 * ((b ^ 2 - a ^ 2)⁻¹ * (… - b⁻¹ * (((∫ (x : ℝ) in a..b, x ^ 2) - 2 * a * ∫ (x : ℝ) in a..b, x) + (b - a) * a ^ 2))) + s ^ 2 * ((b ^ 2 - a ^ 2)⁻¹ * (2 * ((b - a) * b - ∫ (x : ℝ) in a..b, x) + a⁻¹ * (((b - a) * b ^ 2 - 2 * b * ∫ (x : ℝ) in a..b, x) + ∫ (x : ℝ) in a..b, x ^ 2)))) ≤ ∫ (x : ℝ) in a..b, x * f x ^ 2
  refine le_trans (le_of_eq ?_) this
  --> ⊢ … = (2 * t * F b - 2 * s * F a - 2 * (t - s) * (ar a b)⁻¹ * ∫ (x : ℝ) in a..b, x * F x) - (t ^ 2 * ((b ^ 2 - a ^ 2)⁻¹ * (2 * ((∫ (x : ℝ) in a..b, x) - (b - a) * a) - b⁻¹ * (((∫ (x : ℝ) in a..b, x ^ 2) - 2 * a * ∫ (x : ℝ) in a..b, x) + (b - a) * a ^ 2))) + s ^ 2 * ((b ^ 2 - a ^ 2)⁻¹ * (2 * ((b - a) * b - ∫ (x : ℝ) in a..b, x) + a⁻¹ * (((b - a) * b ^ 2 - 2 * b * ∫ (x : ℝ) in a..b, x) + ∫ (x : ℝ) in a..b, x ^ 2))))
  rw [integral_id, integral_pow, RU, RD]; congr 1; field_simp; /-> ⊢ (b - a) ^ 2 * (t ^ 2 * a * (b * 3 - (b - a)) + b * s ^ 2 * (a * 3 + (b - a))) * (↑2 + 1) = 3 * (t ^ 2 * a * (b * (b ^ 2 - a ^ 2 - a * (b - a) * 2) * (↑2 + 1) - (b ^ (2 + 1) - a ^ (2 + 1) - a * (b ^ 2 - a ^ 2) * (↑2 + 1) + a ^ 2 * (b - a) * (↑2 + 1))) + b * s ^ 2 * (a * (↑2 + 1) * (b * (b - a) * 2 - (b ^ 2 - a ^ 2)) + (b * (↑2 + 1) * (b * (b - a) - (b ^ 2 - a ^ 2)) + (b ^ (2 + 1) - a ^ (2 + 1))))) -/ ring

theorem flux2 {F f : ℝ → ℝ} (h : ∀ x, HasDerivAt F (f x) x) (hf : Continuous f) {a b : ℝ} (ha : 0 ≤ a) (hab : a < b) (t s : ℝ) (hs : a = 0 → s = 0) :
    2 * t * F b - 2 * s * F a - 2 * (t - s) * (ar a b)⁻¹ * (∫ x in a..b, x * F x) - (t ^ 2 * RU a b + s ^ 2 * RD a b) ≤ ∫ x in a..b, x * f x ^ 2 := by
  rcases ha.lt_or_eq with ha | rfl
  --> ha : 0 < a
  · exact flux1 h hf ha hab t s
  --> ha : 0 ≤ 0;  hab : 0 < b;  hs : 0 = 0 → s = 0
  --> ⊢ (2 * t * F b - 2 * s * F 0 - 2 * (t - s) * (ar 0 b)⁻¹ * ∫ (x : ℝ) in 0..b, x * F x) - (t ^ 2 * RU 0 b + s ^ 2 * RD 0 b) ≤ ∫ (x : ℝ) in 0..b, x * f x ^ 2
  have hF := cont_of h
  --> hF : Continuous F
  have e := ii_ftc (F := fun x => x ^ 2 * F x) (f := fun x => 2 * (x * F x) + x ^ 2 * f x) 0 b
    fun x => ((hasDerivAt_pow 2 x).fun_mul (h x)).congr_deriv (by simp; /-> x : ℝ  ⊢ 2 * x * F x = 2 * (x * F x) -/ ring)
  --> e : ∫ (x : ℝ) in 0..b, 2 * (x * F x) + x ^ 2 * f x = b ^ 2 * F b - 0 ^ 2 * F 0
  have := ii_le (fun x => 2 * t / b ^ 2 * (x ^ 2 * f x) - (t / b ^ 2) ^ 2 * x ^ 3) (fun x => x * f x ^ 2) hab.le fun x h0 _ => by
    --> x : ℝ;  h0 : 0 ≤ x;  x✝ : x ≤ b
    --> ⊢ 2 * t / b ^ 2 * (x ^ 2 * f x) - (t / b ^ 2) ^ 2 * x ^ 3 ≤ x * f x ^ 2
    linear_combination mul_nonneg h0 (sq_nonneg (f x - t / b ^ 2 * x))
  --> this : ∫ (x : ℝ) in 0..b, 2 * t / b ^ 2 * (x ^ 2 * f x) - (t / b ^ 2) ^ 2 * x ^ 3 ≤ ∫ (x : ℝ) in 0..b, x * f x ^ 2
  iil at e this
  --> e : (2 * ∫ (x : ℝ) in 0..b, x * F x) + ∫ (x : ℝ) in 0..b, x ^ 2 * f x = b ^ 2 * F b - 0 ^ 2 * F 0
  --> this : (2 * t / b ^ 2 * ∫ (x : ℝ) in 0..b, x ^ 2 * f x) - (t / b ^ 2) ^ 2 * ∫ (x : ℝ) in 0..b, x ^ 3 ≤ ∫ (x : ℝ) in 0..b, x * f x ^ 2
  rw [eq_sub_of_add_eq' e, integral_pow] at this
  --> this : 2 * t / b ^ 2 * (b ^ 2 * F b - 0 ^ 2 * F 0 - 2 * ∫ (x : ℝ) in 0..b, x * F x) - (t / b ^ 2) ^ 2 * ((b ^ (3 + 1) - 0 ^ (3 + 1)) / (↑3 + 1)) ≤ ∫ (x : ℝ) in 0..b, x * f x ^ 2
  refine le_trans (le_of_sub_nonneg ((show 0 ≤ 5 / 12 * t ^ 2 by positivity).trans_eq ?_)) this
  --> ⊢ 5 / 12 * t ^ 2 = 2 * t / b ^ 2 * (b ^ 2 * F b - 0 ^ 2 * F 0 - 2 * ∫ (x : ℝ) in 0..b, x * F x) - (t / b ^ 2) ^ 2 * ((b ^ (3 + 1) - 0 ^ (3 + 1)) / (↑3 + 1)) - (… - (t ^ 2 * RU 0 b + s ^ 2 * RD 0 b))
  rw [hs rfl, ar, RU]; norm_num; field_simp; /-> ⊢ 5 * t ^ 2 * b ^ 2 * 4 * 3 = 12 * t * ((2 * (b ^ 2 * F b - 2 * ∫ (x : ℝ) in 0..b, x * F x) * 4 - t * b ^ 2) * 3 - 4 * (2 * (b ^ 2 * F b - 2 * ∫ (x : ℝ) in 0..b, x * F x) * 3 - t * b ^ 2 * (3 - 1))) -/ ring

theorem chain (n : ℕ) (W : ℝ) (B c U D E : ℕ → ℝ)
    (h : ∀ j < n + 1, ∀ t s, (j = 0 → s = 0) → 2 * t * B (j + 1) - 2 * s * B j - W * (2 * (t - s) * c j + t ^ 2 * U j + s ^ 2 * D j) ≤ E j) :
    W * ∑ j ∈ range n, 1 / (U j + D (j + 1)) * (c (j + 1) - c j) ^ 2 ≤ ∑ j ∈ range (n + 1), E j := by
  suffices ∀ t, W * ∑ j ∈ range n, 1 / (U j + D (j + 1)) * (c (j + 1) - c j) ^ 2 + 2 * t * B (n + 1) - W * (2 * t * c n + t ^ 2 * U n) ≤ ∑ j ∈ range (n + 1), E j by
    --> this : ∀ (t : ℝ), W * ∑ j ∈ range n, 1 / (U j + D (j + 1)) * (c (j + 1) - c j) ^ 2 + 2 * t * B (n + 1) - W * (2 * t * c n + t ^ 2 * U n) ≤ ∑ j ∈ range (n + 1), E j
    simpa using this 0
  induction n with
  --> h : ∀ j < 0 + 1, …
  --> ⊢ ∀ (t : ℝ), W * ∑ j ∈ range 0, … + 2 * t * B (0 + 1) - W * (2 * t * c 0 + t ^ 2 * U 0) ≤ ∑ j ∈ range (0 + 1), E j
  | zero => intro t; /-> t : ℝ -/ simpa using h 0 one_pos t 0 fun _ => rfl
  | succ n ih =>
    --> ih : (∀ j < n + 1, ∀ (t s : ℝ), (j = 0 → s = 0) → 2 * t * B (j + 1) - 2 * s * B j - W * (2 * (t - s) * c j + t ^ 2 * U j + s ^ 2 * D j) ≤ E j) → ∀ (t : ℝ), W * ∑ j ∈ range n, 1 / (U j + D (j + 1)) * (c (j + 1) - c j) ^ 2 + 2 * t * B (n + 1) - W * (2 * t * c n + t ^ 2 * U n) ≤ ∑ j ∈ range (n + 1), E j
    --> h : ∀ j < n + 1 + 1, …
    --> ⊢ ∀ (t : ℝ), W * ∑ j ∈ range (n + 1), … + 2 * t * B (n + 1 + 1) - W * (2 * t * c (n + 1) + t ^ 2 * U (n + 1)) ≤ ∑ j ∈ range (n + 1 + 1), E j
    intro t
    --> t : ℝ
    set s := (c (n + 1) - c n) / (U n + D (n + 1)) with hs
    have e : 1 / (U n + D (n + 1)) * (c (n + 1) - c n) ^ 2 = 2 * s * (c (n + 1) - c n) - s ^ 2 * (U n + D (n + 1)) := by
      rw [hs]; by_cases z : U n + D (n + 1) = 0
      --> z : U n + D (n + 1) = 0
      --> ⊢ … = 2 * ((c (n + 1) - c n) / (U n + D (n + 1))) * (c (n + 1) - c n) - ((c (n + 1) - c n) / (U n + D (n + 1))) ^ 2 * (U n + D (n + 1))
      · simp [z]
      --> z : ¬U n + D (n + 1) = 0
      --> ⊢ … = 2 * ((c (n + 1) - c n) / (U n + D (n + 1))) * (c (n + 1) - c n) - ((c (n + 1) - c n) / (U n + D (n + 1))) ^ 2 * (U n + D (n + 1))
      · field_simp; /-> ⊢ (c (n + 1) - c n) ^ 2 = (c (n + 1) - c n) ^ 2 * (2 - 1) -/ ring
    rw [sum_range_succ, sum_range_succ E, e]
    --> ⊢ W * (∑ x ∈ range n, 1 / (U x + D (x + 1)) * (c (x + 1) - c x) ^ 2 + (2 * s * (c (n + 1) - c n) - s ^ 2 * (U n + D (n + 1)))) + 2 * t * B (n + 1 + 1) - … ≤ ∑ x ∈ range (n + 1), E x + E (n + 1)
    linarith [ih (fun j hj => h j (by omega)) s, h (n + 1) (by omega) t s (by simp)]

def BI (a b c d : ℝ) (g : ℝ × ℝ → ℝ) : ℝ := ∫ z in c..d, ∫ r in a..b, r * g (r, z)
variable {a b c d : ℝ} {f g : ℝ × ℝ → ℝ}
theorem BI_add (hf : Continuous f) (hg : Continuous g) : BI a b c d (fun p => f p + g p) = BI a b c d f + BI a b c d g := by
  simp only [BI, mul_add]; iil; /-> ⊢ ∫ (z : ℝ) in c..d, (∫ (x : ℝ) in a..b, x * f (x, z)) + ∫ (x : ℝ) in a..b, x * g (x, z) = (∫ (z : ℝ) in c..d, ∫ (r : ℝ) in a..b, r * f (r, z)) + ∫ (z : ℝ) in c..d, ∫ (r : ℝ) in a..b, r * g (r, z) -/ exact ii_add _ _ (by fun_prop) (by fun_prop)
theorem BI_sub (hf : Continuous f) (hg : Continuous g) : BI a b c d (fun p => f p - g p) = BI a b c d f - BI a b c d g := by
  simp only [BI, mul_sub]; iil; /-> ⊢ ∫ (z : ℝ) in c..d, (∫ (x : ℝ) in a..b, x * f (x, z)) - ∫ (x : ℝ) in a..b, x * g (x, z) = (∫ (z : ℝ) in c..d, ∫ (r : ℝ) in a..b, r * f (r, z)) - ∫ (z : ℝ) in c..d, ∫ (r : ℝ) in a..b, r * g (r, z) -/ exact ii_sub _ _ (by fun_prop) (by fun_prop)
theorem BI_mul (k : ℝ) : BI a b c d (fun p => k * f p) = k * BI a b c d f := by simp only [BI, mul_left_comm _ k, ii_mul]
theorem BI_prod (u v : ℝ → ℝ) : BI a b c d (fun p => u p.1 * v p.2) = (∫ r in a..b, r * u r) * ∫ z in c..d, v z := by
  simp only [BI, ← mul_assoc, intervalIntegral.integral_mul_const, ii_mul]
theorem BI_const (k : ℝ) : BI a b c d (fun _ => k) = ar a b * (d - c) * k := by
  simp only [BI, intervalIntegral.integral_mul_const, ar_eq, ii_const]; /-> ⊢ (d - c) * ar a b * k = ar a b * (d - c) * k -/ ring
theorem BI_sum (s : Finset ℕ) {f : ℕ → ℝ × ℝ → ℝ} (h : ∀ i, Continuous (f i)) : BI a b c d (fun p => ∑ i ∈ s, f i p) = ∑ i ∈ s, BI a b c d (f i) := by
  induction s using Finset.induction with
  --> ⊢ (BI a b c d fun p => ∑ i ∈ ∅, f i p) = ∑ i ∈ ∅, BI a b c d (f i)
  | empty => simp [BI]
  --> i : ℕ;  hi : i ∉ s;  ih : (BI a b c d fun p => ∑ i ∈ s, f i p) = ∑ i ∈ s, BI a b c d (f i)
  --> ⊢ (BI a b c d fun p => ∑ i ∈ insert i s, f i p) = ∑ i ∈ insert i s, BI a b c d (f i)
  | insert i s hi ih => simp only [sum_insert hi]; /-> ⊢ (BI a b c d fun p => f i p + ∑ i ∈ s, f i p) = BI a b c d (f i) + ∑ i ∈ s, BI a b c d (f i) -/ rw [BI_add (h i) (by fun_prop), ih]
theorem BI_le (f g : ℝ × ℝ → ℝ) (ha : 0 ≤ a) (h : a ≤ b) (k : c ≤ d) (H : ∀ r z, a ≤ r → r ≤ b → c ≤ z → z ≤ d → f (r, z) ≤ g (r, z))
    (hf : Continuous f := by fun_prop) (hg : Continuous g := by fun_prop) : BI a b c d f ≤ BI a b c d g :=
  ii_le _ _ k fun z h1 h2 => ii_le _ _ h fun r h3 h4 => mul_le_mul_of_nonneg_left (H r z h3 h4 h1 h2) (ha.trans h3)
theorem BI_nn (ha : 0 ≤ a) (h : a ≤ b) (k : c ≤ d) (H : ∀ r z, a ≤ r → r ≤ b → c ≤ z → z ≤ d → 0 ≤ g (r, z)) : 0 ≤ BI a b c d g :=
  intervalIntegral.integral_nonneg k fun z hz => intervalIntegral.integral_nonneg h fun r hr => mul_nonneg (ha.trans hr.1) (H r z hr.1 hr.2 hz.1 hz.2)
theorem BI_z (hf : Continuous f) (e) : BI a b c d f = BI a b c e f + BI a b e d f :=
  (intervalIntegral.integral_add_adjacent_intervals (Continuous.intervalIntegrable (by fun_prop) ..) (Continuous.intervalIntegrable (by fun_prop) ..)).symm
theorem BI_r (hf : Continuous f) (e) : BI a b c d f = BI a e c d f + BI e b c d f := by
  unfold BI; rw [← ii_add _ _ (by fun_prop) (by fun_prop)]; congr 1; ext z
  --> z : ℝ
  --> ⊢ ∫ (r : ℝ) in a..b, r * f (r, z) = (∫ (r : ℝ) in a..e, r * f (r, z)) + ∫ (r : ℝ) in e..b, r * f (r, z)
  exact (intervalIntegral.integral_add_adjacent_intervals (Continuous.intervalIntegrable (by fun_prop) ..) (Continuous.intervalIntegrable (by fun_prop) ..)).symm
theorem BI_grid (hf : Continuous f) (r z : ℕ → ℝ) (n k : ℕ) :
    BI (r 0) (r n) (z 0) (z k) f = ∑ j ∈ range k, ∑ i ∈ range n, BI (r i) (r (i + 1)) (z j) (z (j + 1)) f := by
  induction k with
  --> ⊢ BI (r 0) (r n) (z 0) (z 0) f = ∑ j ∈ range 0, ∑ i ∈ range n, BI (r i) (r (i + 1)) (z j) (z (j + 1)) f
  | zero => simp [BI]
  | succ k ih =>
    --> ih : BI (r 0) (r n) (z 0) (z k) f = ∑ j ∈ range k, ∑ i ∈ range n, BI (r i) (r (i + 1)) (z j) (z (j + 1)) f
    --> ⊢ BI (r 0) (r n) (z 0) (z (k + 1)) f = ∑ j ∈ range (k + 1), …
    rw [sum_range_succ, ← ih, BI_z hf (z k)]; congr 1; clear ih
    --> ⊢ BI (r 0) (r n) (z k) (z (k + 1)) f = ∑ i ∈ range n, BI (r i) (r (i + 1)) (z k) (z (k + 1)) f
    induction n with
    --> ⊢ BI (r 0) (r 0) (z k) (z (k + 1)) f = ∑ i ∈ range 0, BI (r i) (r (i + 1)) (z k) (z (k + 1)) f
    | zero => simp [BI]
    --> ih : BI (r 0) (r n) (z k) (z (k + 1)) f = ∑ i ∈ range n, BI (r i) (r (i + 1)) (z k) (z (k + 1)) f
    --> ⊢ BI (r 0) (r (n + 1)) (z k) (z (k + 1)) f = ∑ i ∈ range (n + 1), BI (r i) (r (i + 1)) (z k) (z (k + 1)) f
    | succ n ih => rw [sum_range_succ, ← ih, BI_r hf (r n)]
macro "bii" loc:(Lean.Parser.Tactic.location)? : tactic => `(tactic| simp (disch := fun_prop) only [BI_add, BI_sub, BI_mul, BI_const] $(loc)?)

structure C2 (F Fr Fz : ℝ × ℝ → ℝ) : Prop where
  c : Continuous F
  cr : Continuous Fr
  cz : Continuous Fz
  dr : ∀ z r, HasDerivAt (fun r => F (r, z)) (Fr (r, z)) r
  dz : ∀ r z, HasDerivAt (fun z => F (r, z)) (Fz (r, z)) z
variable {F Fr Fz : ℝ × ℝ → ℝ}
theorem BI_swap (h : a ≤ b) (k : c ≤ d) (hf : Continuous f) : BI a b c d f = ∫ r in a..b, r * ∫ z in c..d, f (r, z) := by
  rw [BI, ii_swap h k fun r z => r * f (r, z)]; /-> ⊢ ∫ (r : ℝ) in a..b, ∫ (z : ℝ) in c..d, r * f (r, z) = ∫ (r : ℝ) in a..b, r * ∫ (z : ℝ) in c..d, f (r, z) -/ simp only [ii_mul]

theorem C2.poin (C : C2 F Fr Fz) (ha : 0 ≤ a) (h : a < b) (k : c < d) {m} (hm : BI a b c d F = ar a b * (d - c) * m) :
    BI a b c d (fun p => (F p - m) ^ 2) ≤ CR a b * BI a b c d (fun p => Fr p ^ 2) + ((d - c) / π) ^ 2 * BI a b c d fun p => Fz p ^ 2 := by
  obtain ⟨c0, c1, c2, dr, dz⟩ := C
  --> c0 : Continuous F;  c1 : Continuous Fr;  c2 : Continuous Fz
  --> dr : ∀ (z r : ℝ), HasDerivAt (fun r => F (r, z)) (Fr (r, z)) r
  --> dz : ∀ (r z : ℝ), HasDerivAt (fun z => F (r, z)) (Fz (r, z)) z
  have p := sub_pos.2 k; have A := ar_pos ha h
  --> p : 0 < d - c;  A : 0 < ar a b
  obtain ⟨B, hB⟩ : ∃ B : ℝ → ℝ, B = fun z => (∫ r in a..b, r * F (r, z)) / ar a b := ⟨_, rfl⟩
  have cB : Continuous B := by rw [hB]; /-> ⊢ Continuous fun z => (∫ (r : ℝ) in a..b, r * F (r, z)) / ar a b -/ fun_prop
  have iB : ∫ z in c..d, B z = (d - c) * m := by rw [hB, intervalIntegral.integral_div, ← BI, hm]; /-> ⊢ ar a b * (d - c) * m / ar a b = (d - c) * m -/ field_simp
  have h1 : BI a b c d (fun p => (F p - B p.2) ^ 2) ≤ CR a b * BI a b c d fun p => Fr p ^ 2 := by
    rw [BI, BI, ← ii_mul]; /-> ⊢ ∫ (z : ℝ) in c..d, ∫ (r : ℝ) in a..b, r * (F (r, z) - B (r, z).2) ^ 2 ≤ ∫ (x : ℝ) in c..d, CR a b * ∫ (r : ℝ) in a..b, r * Fr (r, x) ^ 2 -/ exact ii_le _ _ k.le fun z _ _ => by rw [hB]; /-> z : ℝ;  x✝¹ : c ≤ z;  x✝ : z ≤ d  ⊢ ∫ (r : ℝ) in a..b, r * (F (r, z) - (fun z => (∫ (r : ℝ) in a..b, r * F (r, z)) / ar a b) (r, z).2) ^ 2 ≤ CR a b * ∫ (r : ℝ) in a..b, r * Fr (r, z) ^ 2 -/ exact poin1 (dr z) (by fun_prop) ha h
  grw [← h1]
  --> ⊢ (BI a b c d fun p => (F p - m) ^ 2) ≤ (BI a b c d fun p => (F p - B p.2) ^ 2) + …
  rw [BI_swap h.le k.le (by fun_prop), BI_swap h.le k.le (by fun_prop), BI_swap h.le k.le (by fun_prop), ← ii_mul, ← ii_add _ _ (by fun_prop) (by fun_prop)]
  --> ⊢ ∫ (r : ℝ) in a..b, r * ∫ (z : ℝ) in c..d, (F (r, z) - m) ^ 2 ≤ ∫ (x : ℝ) in a..b, (x * ∫ (z : ℝ) in c..d, (F (x, z) - B (x, z).2) ^ 2) + ((d - c) / π) ^ 2 * (x * ∫ (z : ℝ) in c..d, Fz (x, z) ^ 2)
  refine ii_le _ _ h.le fun r h0 _ => ?_
  --> r : ℝ;  h0 : a ≤ r;  x✝ : r ≤ b
  --> ⊢ … ≤ (r * ∫ (z : ℝ) in c..d, (F (r, z) - B (r, z).2) ^ 2) + ((d - c) / π) ^ 2 * (r * ∫ (z : ℝ) in c..d, Fz (r, z) ^ 2)
  rw [mul_left_comm _ r, ← mul_add]; refine mul_le_mul_of_nonneg_left ?_ (ha.trans h0)
  --> ⊢ … ≤ (∫ (z : ℝ) in c..d, (F (r, z) - B (r, z).2) ^ 2) + ((d - c) / π) ^ 2 * ∫ (z : ℝ) in c..d, Fz (r, z) ^ 2
  have h2 := poin0 (fun z => (dz r z).sub_const m) (by fun_prop) k
  --> h2 : (∫ (x : ℝ) in c..d, (F (r, x) - m) ^ 2) - (d - c)⁻¹ * (∫ (x : ℝ) in c..d, F (r, x) - m) ^ 2 ≤ ((d - c) / π) ^ 2 * ∫ (x : ℝ) in c..d, Fz (r, x) ^ 2
  obtain ⟨t, ht⟩ : ∃ t, ∫ z in c..d, (F (r, z) - m) = (d - c) * t := ⟨_, (mul_div_cancel₀ _ p.ne').symm⟩
  have h3 := ii_le (fun z => 2 * t * (F (r, z) - B z) - t ^ 2) (fun z => (F (r, z) - B z) ^ 2) k.le fun z _ _ => by nlinarith [sq_nonneg (F (r, z) - B z - t)]
  --> h3 : ∫ (x : ℝ) in c..d, 2 * t * (F (r, x) - B x) - t ^ 2 ≤ ∫ (x : ℝ) in c..d, (F (r, x) - B x) ^ 2
  rw [ht, show (d - c)⁻¹ * ((d - c) * t) ^ 2 = (d - c) * t ^ 2 by field_simp] at h2
  --> h2 : … - (d - c) * t ^ 2 ≤ …
  iil at h3 ht
  --> h3 : 2 * t * ((∫ (x : ℝ) in c..d, F (r, x)) - ∫ (x : ℝ) in c..d, B x) - (d - c) * t ^ 2 ≤ …
  --> ht : (∫ (x : ℝ) in c..d, F (r, x)) - (d - c) * m = (d - c) * t
  linear_combination h2 + h3 - 2 * t * ht + 2 * t * iB

theorem C2.fz (C : C2 F Fr Fz) (ha : 0 ≤ a) (h : a < b) (k : c < d) {m} (hm : BI a b c d F = ar a b * (d - c) * m) (t s : ℝ) :
    2 * t * (∫ r in a..b, r * F (r, d)) - 2 * s * (∫ r in a..b, r * F (r, c)) - ar a b * (2 * (t - s) * m + t ^ 2 * ((d - c) / 2) + s ^ 2 * ((d - c) / 2)) ≤
      BI a b c d fun p => Fz p ^ 2 := by
  obtain ⟨c0, c1, c2, dr, dz⟩ := C
  --> c0 : Continuous F;  c1 : Continuous Fr;  c2 : Continuous Fz
  --> dr : ∀ (z r : ℝ), HasDerivAt (fun r => F (r, z)) (Fr (r, z)) r
  --> dz : ∀ (r z : ℝ), HasDerivAt (fun z => F (r, z)) (Fz (r, z)) z
  have p := sub_pos.2 k
  --> p : 0 < d - c
  rw [BI_swap h.le k.le (by fun_prop)] at hm ⊢
  --> hm : ∫ (r : ℝ) in a..b, r * ∫ (z : ℝ) in c..d, F (r, z) = ar a b * (d - c) * m
  --> ⊢ … ≤ ∫ (r : ℝ) in a..b, r * ∫ (z : ℝ) in c..d, Fz (r, z) ^ 2
  refine le_trans ?_ (ii_le (fun r => 2 * t * (r * F (r, d)) - 2 * s * (r * F (r, c)) - 2 * (t - s) * (d - c)⁻¹ * (r * ∫ z in c..d, F (r, z)) - (t ^ 2 * ((d - c) / 2) + s ^ 2 * ((d - c) / 2)) * r) _ h.le
    fun r h0 _ => by have := ha.trans h0; /-> r : ℝ;  h0 : a ≤ r;  x✝ : r ≤ b;  this : 0 ≤ r  ⊢ 2 * t * (r * F (r, d)) - 2 * s * (r * F (r, c)) - 2 * (t - s) * (d - c)⁻¹ * (r * ∫ (z : ℝ) in c..d, F (r, z)) - (t ^ 2 * ((d - c) / 2) + s ^ 2 * ((d - c) / 2)) * r ≤ … -/ linear_combination r * flux0 (dz r) (by fun_prop) k t s)
  --> ⊢ … ≤ ∫ (x : ℝ) in a..b, 2 * t * (x * F (x, d)) - 2 * s * (x * F (x, c)) - 2 * (t - s) * (d - c)⁻¹ * (x * ∫ (z : ℝ) in c..d, F (x, z)) - (t ^ 2 * ((d - c) / 2) + s ^ 2 * ((d - c) / 2)) * x
  iterate 3 rw [ii_sub _ _ (by fun_prop) (by fun_prop)]
  --> ⊢ … ≤ (((∫ (x : ℝ) in a..b, 2 * t * (x * F (x, d))) - ∫ (x : ℝ) in a..b, 2 * s * (x * F (x, c))) - ∫ (x : ℝ) in a..b, …) - ∫ (x : ℝ) in a..b, …
  rw [ii_mul, ii_mul, ii_mul, ii_mul fun x => x, hm, ar_eq]; apply le_of_eq; field_simp; /-> ⊢ 2 ^ 2 * ((t * ∫ (r : ℝ) in a..b, r * F (r, d)) - s * ∫ (r : ℝ) in a..b, r * F (r, c)) - ar a b * (2 ^ 2 * (t - s) * m + t ^ 2 * (d - c) + s ^ 2 * (d - c)) = 2 ^ 2 * (((t * ∫ (r : ℝ) in a..b, r * F (r, d)) - s * ∫ (r : ℝ) in a..b, r * F (r, c)) - ar a b * (t - s) * m) - ar a b * (d - c) * (t ^ 2 + s ^ 2) -/ ring
theorem C2.fr (C : C2 F Fr Fz) (ha : 0 ≤ a) (h : a < b) (k : c < d) {m} (hm : BI a b c d F = ar a b * (d - c) * m) (t s : ℝ) (hs : a = 0 → s = 0) :
    2 * t * (∫ z in c..d, F (b, z)) - 2 * s * (∫ z in c..d, F (a, z)) - (d - c) * (2 * (t - s) * m + t ^ 2 * RU a b + s ^ 2 * RD a b) ≤
      BI a b c d fun p => Fr p ^ 2 := by
  obtain ⟨c0, c1, c2, dr, dz⟩ := C
  --> c0 : Continuous F;  c1 : Continuous Fr;  c2 : Continuous Fz
  --> dr : ∀ (z r : ℝ), HasDerivAt (fun r => F (r, z)) (Fr (r, z)) r
  --> dz : ∀ (r z : ℝ), HasDerivAt (fun z => F (r, z)) (Fz (r, z)) z
  have p := ar_pos ha h
  --> p : 0 < ar a b
  refine le_trans ?_ (ii_le _ _ k.le fun z _ _ => flux2 (dr z) (by fun_prop) ha h t s hs)
  --> ⊢ … ≤ ∫ (x : ℝ) in c..d, (2 * t * F (b, x) - 2 * s * F (a, x) - 2 * (t - s) * (ar a b)⁻¹ * ∫ (x_1 : ℝ) in a..b, x_1 * F (x_1, x)) - (t ^ 2 * RU a b + s ^ 2 * RD a b)
  iterate 3 rw [ii_sub _ _ (by fun_prop) (by fun_prop)]
  --> ⊢ … ≤ (((∫ (x : ℝ) in c..d, 2 * t * F (b, x)) - ∫ (x : ℝ) in c..d, 2 * s * F (a, x)) - ∫ (x : ℝ) in c..d, …) - ∫ (x : ℝ) in c..d, t ^ 2 * RU a b + s ^ 2 * RD a b
  rw [ii_mul, ii_mul, ii_mul, ii_const, ← BI, hm]; apply le_of_eq; field_simp; /-> ⊢ 2 * ((t * ∫ (z : ℝ) in c..d, F (b, z)) - s * ∫ (z : ℝ) in c..d, F (a, z)) - … = 2 * (((t * ∫ (z : ℝ) in c..d, F (b, z)) - s * ∫ (z : ℝ) in c..d, F (a, z)) - (d - c) * (t - s) * m) - (d - c) * (t ^ 2 * RU a b + s ^ 2 * RD a b) -/ ring

theorem BI_out (hg : Continuous g) {R} (h0 : 0 ≤ b) (h1 : b ≤ R) (h2 : -R ≤ c) (h3 : c ≤ d) (h4 : d ≤ R)
    (H : ∀ r z, 0 ≤ r → (b ≤ r ∨ z ≤ c ∨ d ≤ z) → 0 ≤ g (r, z)) : BI 0 b c d g ≤ BI 0 R (-R) R g := by
  rw [BI_z (c := -R) hg c, BI_z (d := R) hg d, BI_r (b := R) (c := c) hg b]
  --> ⊢ BI 0 b c d g ≤ BI 0 R (-R) c g + (BI 0 b c d g + BI b R c d g + BI 0 R d R g)
  have a1 := BI_nn (g := g) le_rfl (h0.trans h1) h2 fun r z a _ _ e => H r z a (by tauto)
  --> a1 : 0 ≤ BI 0 R (-R) c g
  have a2 := BI_nn (g := g) le_rfl (h0.trans h1) h4 fun r z a _ e _ => H r z a (by tauto)
  --> a2 : 0 ≤ BI 0 R d R g
  have a3 := BI_nn (g := g) h0 h1 h3 fun r z a _ _ _ => H r z (h0.trans a) (by tauto)
  --> a3 : 0 ≤ BI b R c d g
  linarith

def tg (m c : ℕ) (φ : ℝ) : ℝ := if c = 0 then cos (m * φ) else sin (m * φ)
@[fun_prop] theorem tg_cont (m c) : Continuous (tg m c) := by unfold tg; split_ifs <;> fun_prop
def fco (m c : ℕ) (g : ℝ → ℝ) : ℝ := ∫ φ in -π..π, tg m c φ * g φ
theorem pars {g : ℝ → ℝ} (hg : Continuous g) : HasSum (fun m => dg m / (2 * π) * ∑ c ∈ range (dg m), fco m c g ^ 2) (∫ φ in -π..π, g φ ^ 2) := by
  have hp : -π < π := by linarith [pi_pos]
  have cg : Continuous fun x => (g x : ℂ) := by fun_prop
  have H := hasSum_sq_fourierCoeffOn hp (f := fun x => (g x : ℂ)) ((memLp_two_iff_integrable_sq_norm cg.aestronglyMeasurable).2 (cg.norm.pow 2).integrableOn_Ioc)
  --> H : HasSum (fun i => ‖fourierCoeffOn hp (fun x => ↑(g x)) i‖ ^ 2) ((π - -π)⁻¹ • ∫ (x : ℝ) in -π..π, ‖↑(g x)‖ ^ 2)
  have e (n : ℤ) : ‖fourierCoeffOn hp (fun x => (g x : ℂ)) n‖ ^ 2 = ((∫ φ in -π..π, cos (n * φ) * g φ) ^ 2 + (∫ φ in -π..π, sin (n * φ) * g φ) ^ 2) / (2 * π) ^ 2 := by
    have (x : ℝ) : fourier (-n) (x : AddCircle (π - -π)) • (g x : ℂ) = (cos (n * x) * g x : ℝ) + (-(sin (n * x) * g x) : ℝ) * Complex.I := by
      rw [fourier_coe_apply, show 2 * (π : ℂ) * Complex.I * (-n : ℤ) * x / (π - -π : ℝ) = -(n * x) * Complex.I by
        push_cast; rw [sub_neg_eq_add, ← two_mul]; field_simp, Complex.exp_mul_I]; simp; /-> ⊢ (Complex.cos (↑n * ↑x) + -(Complex.sin (↑n * ↑x) * Complex.I)) * ↑(g x) = Complex.cos (↑n * ↑x) * ↑(g x) + -(Complex.sin (↑n * ↑x) * ↑(g x) * Complex.I) -/ ring
    rw [fourierCoeffOn_eq_integral]; simp only [this]
    --> ⊢ ‖(1 / (π - -π)) • ∫ (x : ℝ) in -π..π, ↑(cos (↑n * x) * g x) + ↑(-(sin (↑n * x) * g x)) * Complex.I‖ ^ 2 = …
    rw [intervalIntegral.integral_add (Continuous.intervalIntegrable (by fun_prop) ..) (Continuous.intervalIntegrable (by fun_prop) ..),
      intervalIntegral.integral_mul_const, intervalIntegral.integral_ofReal, intervalIntegral.integral_ofReal, norm_smul, mul_pow, Complex.sq_norm,
      Complex.normSq_add_mul_I, intervalIntegral.integral_neg, norm_eq_abs, sq_abs]; /-> ⊢ (1 / (π - -π)) ^ 2 * ((∫ (x : ℝ) in -π..π, cos (↑n * x) * g x) ^ 2 + (-∫ (x : ℝ) in -π..π, sin (↑n * x) * g x) ^ 2) = … -/ ring
  have := (H.nat_add_neg.sub (hasSum_ite_eq 0 (‖fourierCoeffOn hp (fun x => (g x : ℂ)) 0‖ ^ 2))).mul_left (2 * π)
  --> this : HasSum (fun i => 2 * π * (‖fourierCoeffOn hp (fun x => ↑(g x)) ↑i‖ ^ 2 + ‖fourierCoeffOn hp (fun x => ↑(g x)) (-↑i)‖ ^ 2 - if i = 0 then ‖fourierCoeffOn hp (fun x => ↑(g x)) 0‖ ^ 2 else 0)) (2 * π * (((π - -π)⁻¹ • ∫ (x : ℝ) in -π..π, ‖↑(g x)‖ ^ 2) + ‖fourierCoeffOn hp (fun x => ↑(g x)) 0‖ ^ 2 - ‖fourierCoeffOn hp (fun x => ↑(g x)) 0‖ ^ 2))
  refine HasSum.congr_fun (Eq.subst (motive := fun v => HasSum _ v) ?_ this) fun m => ?_
  --> ⊢ 2 * π * (((π - -π)⁻¹ • ∫ (x : ℝ) in -π..π, ‖↑(g x)‖ ^ 2) + ‖fourierCoeffOn hp (fun x => ↑(g x)) 0‖ ^ 2 - ‖fourierCoeffOn hp (fun x => ↑(g x)) 0‖ ^ 2) = ∫ (φ : ℝ) in -π..π, g φ ^ 2
  · simp [← two_mul]; /-> ⊢ 2 * π * (π⁻¹ * 2⁻¹ * ∫ (x : ℝ) in -π..π, g x ^ 2) = ∫ (φ : ℝ) in -π..π, g φ ^ 2 -/ field_simp
  --> m : ℕ
  --> ⊢ … = 2 * π * (‖fourierCoeffOn hp (fun x => ↑(g x)) ↑m‖ ^ 2 + ‖fourierCoeffOn hp (fun x => ↑(g x)) (-↑m)‖ ^ 2 - if m = 0 then ‖fourierCoeffOn hp (fun x => ↑(g x)) 0‖ ^ 2 else 0)
  · simp only [e]; /-> ⊢ … = 2 * π * (((∫ (φ : ℝ) in -π..π, cos (↑↑m * φ) * g φ) ^ 2 + (∫ (φ : ℝ) in -π..π, sin (↑↑m * φ) * g φ) ^ 2) / (2 * π) ^ 2 + ((∫ (φ : ℝ) in -π..π, cos (↑(-↑m) * φ) * g φ) ^ 2 + (∫ (φ : ℝ) in -π..π, sin (↑(-↑m) * φ) * g φ) ^ 2) / (2 * π) ^ 2 - if m = 0 then ((∫ (φ : ℝ) in -π..π, cos (↑0 * φ) * g φ) ^ 2 + (∫ (φ : ℝ) in -π..π, sin (↑0 * φ) * g φ) ^ 2) / (2 * π) ^ 2 else 0) -/ by_cases h : m = 0 <;> simp [h, dg, fco, tg, sum_range_succ, ← two_mul] <;> field_simp <;> ring
theorem fco_deriv {g g' : ℝ → ℝ} (h : ∀ x, HasDerivAt g (g' x) x) (hg : Continuous g') (per : g (-π) = g π) (m : ℕ) :
    ∑ c ∈ range (dg m), fco m c g' ^ 2 = m ^ 2 * ∑ c ∈ range (dg m), fco m c g ^ 2 := by
  have cg := cont_of h
  --> cg : Continuous g
  have e1 := ii_ftc (F := fun x => cos (m * x) * g x) (f := fun x => cos (m * x) * g' x - m * (sin (m * x) * g x)) (-π) π
    fun x => (((hasDerivAt_id' x).const_mul (m : ℝ)).cos.fun_mul (h x)).congr_deriv (by ring)
  --> e1 : ∫ (x : ℝ) in -π..π, cos (↑m * x) * g' x - ↑m * (sin (↑m * x) * g x) = cos (↑m * π) * g π - cos (↑m * -π) * g (-π)
  have e2 := ii_ftc (F := fun x => sin (m * x) * g x) (f := fun x => sin (m * x) * g' x + m * (cos (m * x) * g x)) (-π) π
    fun x => (((hasDerivAt_id' x).const_mul (m : ℝ)).sin.fun_mul (h x)).congr_deriv (by ring)
  --> e2 : ∫ (x : ℝ) in -π..π, sin (↑m * x) * g' x + ↑m * (cos (↑m * x) * g x) = sin (↑m * π) * g π - sin (↑m * -π) * g (-π)
  iil at e1 e2
  --> e1 : (∫ (x : ℝ) in -π..π, cos (↑m * x) * g' x) - ↑m * ∫ (x : ℝ) in -π..π, sin (↑m * x) * g x = …
  --> e2 : (∫ (x : ℝ) in -π..π, sin (↑m * x) * g' x) + ↑m * ∫ (x : ℝ) in -π..π, cos (↑m * x) * g x = …
  simp only [mul_neg, cos_neg, sin_neg, per, sub_self, sin_nat_mul_pi] at e1 e2
  --> e1 : (∫ (x : ℝ) in -π..π, cos (↑m * x) * g' x) - ↑m * ∫ (x : ℝ) in -π..π, sin (↑m * x) * g x = 0
  --> e2 : (∫ (x : ℝ) in -π..π, sin (↑m * x) * g' x) + ↑m * ∫ (x : ℝ) in -π..π, cos (↑m * x) * g x = 0 * g π - -0 * g π
  have a1 : fco m 0 g' = m * fco m 1 g := by simp [fco, tg]; /-> ⊢ ∫ (φ : ℝ) in -π..π, cos (↑m * φ) * g' φ = ↑m * ∫ (φ : ℝ) in -π..π, sin (↑m * φ) * g φ -/ linarith
  have a2 : fco m 1 g' = -m * fco m 0 g := by simp [fco, tg]; /-> ⊢ ∫ (φ : ℝ) in -π..π, sin (↑m * φ) * g' φ = -(↑m * ∫ (φ : ℝ) in -π..π, cos (↑m * φ) * g φ) -/ linarith
  unfold dg; split_ifs with h <;> simp only [sum_range_succ, sum_range_zero, a1, a2]
  --> h : m = 0  ⊢ 0 + (↑m * fco m 1 g) ^ 2 = ↑m ^ 2 * (0 + fco m 0 g ^ 2)
  · simp [h]
  --> h : ¬m = 0
  --> ⊢ 0 + (↑m * fco m 1 g) ^ 2 + (-↑m * fco m 0 g) ^ 2 = ↑m ^ 2 * (0 + fco m 0 g ^ 2 + fco m 1 g ^ 2)
  · ring

theorem pt_eq (r z φ) : pt r z φ = (r * cos φ) • unit 0 + (r * sin φ) • unit 1 + z • unit 2 := by
  ext i; fin_cases i <;> simp [pt, unit]
@[fun_prop] theorem pt_cont {X} [TopologicalSpace X] {r z φ : X → ℝ} (h1 : Continuous r) (h2 : Continuous z) (h3 : Continuous φ) :
    Continuous fun x => pt (r x) (z x) (φ x) := by simp only [pt_eq]; fun_prop
theorem cylB {g : Space → ℝ} (hg : Continuous g) {R} (R0 : 0 ≤ R) (H : ∀ x, R ≤ ‖x‖ → g x = 0) :
    ∫ x, g x = BI 0 R (-R) R fun p => ∫ φ in -π..π, g (pt p.1 p.2 φ) := by
  have hp : -π ≤ π := by linarith [pi_pos]
  have Z (r z φ) (h : R ≤ |r| ∨ R ≤ |z|) : g (pt r z φ) = 0 := H _ (by
    --> r z φ : ℝ;  h : R ≤ |r| ∨ R ≤ |z|  ⊢ R ≤ ‖pt r z φ‖
    rcases h with h | h <;> exact h.trans (abs_le_of_sq_le_sq (by rw [nsq_pt]; nlinarith) (norm_nonneg _)))
  rw [cyl (hg.integrable_of_hasCompactSupport (.intro (isCompact_closedBall 0 R) fun x hx => H x (le_of_lt (by simpa using hx)))), BI,
    intervalIntegral.integral_of_le (by linarith), setIntegral_eq_integral_of_forall_compl_eq_zero]
  --> ⊢ ∫ (z : ℝ), ∫ (p : ℝ × ℝ) in Set.Ioi 0 ×ˢ Set.Ioo (-π) π, p.1 • g (pt p.1 z p.2) = ∫ (x : ℝ), ∫ (r : ℝ) in 0..R, r * ∫ (φ : ℝ) in -π..π, g (pt (r, x).1 (r, x).2 φ) ∂volume
  · congr 1; ext z
    --> z : ℝ  ⊢ … = ∫ (r : ℝ) in 0..R, r * ∫ (φ : ℝ) in -π..π, g (pt (r, z).1 (r, z).2 φ)
    rw [setIntegral_eq_of_subset_of_forall_diff_eq_zero (s := Set.Ioc 0 R ×ˢ Set.Ioo (-π) π) (measurableSet_Ioi.prod measurableSet_Ioo)
      (Set.prod_mono Set.Ioc_subset_Ioi_self le_rfl), Measure.volume_eq_prod, setIntegral_prod]
    --> ⊢ ∫ (x : ℝ) in Set.Ioc 0 R, ∫ (y : ℝ) in Set.Ioo (-π) π, (x, y).1 • g (pt (x, y).1 z (x, y).2) = …
    · simp only [intervalIntegral.integral_of_le R0, intervalIntegral.integral_of_le hp, integral_Ioc_eq_integral_Ioo, smul_eq_mul, integral_const_mul]
    --> ⊢ IntegrableOn (fun x => x.1 • g (pt x.1 z x.2)) (Set.Ioc 0 R ×ˢ Set.Ioo (-π) π) (volume.prod volume)
    · exact (Continuous.continuousOn (by fun_prop) |>.integrableOn_compact (isCompact_Icc.prod isCompact_Icc)).mono_set (Set.prod_mono Set.Ioc_subset_Icc_self Set.Ioo_subset_Icc_self)
    --> ⊢ ∀ x ∈ Set.Ioi 0 ×ˢ Set.Ioo (-π) π \ Set.Ioc 0 R ×ˢ Set.Ioo (-π) π, x.1 • g (pt x.1 z x.2) = 0
    · intro p h; /-> p : ℝ × ℝ;  h : p ∈ Set.Ioi 0 ×ˢ Set.Ioo (-π) π \ Set.Ioc 0 R ×ˢ Set.Ioo (-π) π  ⊢ p.1 • g (pt p.1 z p.2) = 0 -/ rw [Z _ _ _ (.inl (le_trans (not_lt.1 fun k => h.2 ⟨⟨h.1.1, k.le⟩, h.1.2⟩) (le_abs_self _))), smul_zero]
  --> ⊢ ∀ x ∉ Set.Ioc (-R) R, ∫ (r : ℝ) in 0..R, r * ∫ (φ : ℝ) in -π..π, g (pt (r, x).1 (r, x).2 φ) = 0
  · intro z hz; /-> z : ℝ;  hz : z ∉ Set.Ioc (-R) R  ⊢ ∫ (r : ℝ) in 0..R, r * ∫ (φ : ℝ) in -π..π, g (pt (r, z).1 (r, z).2 φ) = 0 -/ simp [Z _ z _ (.inr (not_lt.1 fun k => hz ⟨(abs_lt.1 k).1, (abs_lt.1 k).2.le⟩))]

theorem ii_deriv {G G' : ℝ → ℝ → ℝ} (c1 : Continuous fun p : ℝ × ℝ => G p.1 p.2) (c2 : Continuous fun p : ℝ × ℝ => G' p.1 p.2)
    (h : ∀ t φ, HasDerivAt (G · φ) (G' t φ) t) (a b t : ℝ) : HasDerivAt (fun t => ∫ φ in a..b, G t φ) (∫ φ in a..b, G' t φ) t := …  -- left out, as it's proved elsewhere

theorem Ya_pt (m c r z φ) : Ya m c (pt r z φ) = r ^ m * tg m c φ := by
  have : ze (pt r z φ) ^ m = (r ^ m : ℝ) * Complex.exp ((m * φ : ℝ) * Complex.I) := by
    rw [ze_pt, mul_pow, ← Complex.exp_nat_mul]; /-> ⊢ ↑r ^ m * Complex.exp (↑m * (↑φ * Complex.I)) = ↑(r ^ m) * Complex.exp (↑(↑m * φ) * Complex.I) -/ simp [mul_assoc]
  rw [Ya, this, ph, tg]; generalize r ^ m = A; generalize (m : ℝ) * φ = B; /-> A B : ℝ  ⊢ ((if c = 0 then 1 else -Complex.I) * (↑A * Complex.exp (↑B * Complex.I))).re = A * if c = 0 then cos B else sin B -/ split_ifs <;> simp

theorem reduce {f : Space → ℝ} (hf : Test f) {θ : ℝ} (hθ : 0 ≤ θ) (M : ℕ) {V : Space → ℝ} {U : ℝ × ℝ → ℝ} (cV : Continuous V) (cU : Continuous U)
    (hV : ∀ r z φ, V (pt r z φ) = U (r, z)) (tail : ∀ r z, 0 ≤ r → 0 ≤ U (r, z) + θ * M ^ 2 / (r ^ 2 + 0.000000000001)) (R1 : ℝ) :
    ∃ R ≥ R1, ∃ F Fr Fz : ℕ → ℕ → ℝ × ℝ → ℝ, (∀ m c, C2 (F m c) (Fr m c) (Fz m c)) ∧
      (∀ m c a u, ∫ x, Ya m c x * eg a u x * f x = BI 0 R (-R) R fun p => p.1 ^ m * exp (-a * p.1 ^ 2) * exp (-a * p.2 ^ 2 + 2 * u * p.2) * F m c p) ∧
      ∑ m ∈ range M, dg m / (2 * π) * ∑ c ∈ range (dg m), BI 0 R (-R) R (fun p => θ * (Fr m c p ^ 2 + Fz m c p ^ 2) + (U p + θ * m ^ 2 / (p.1 ^ 2 + 0.000000000001)) * F m c p ^ 2) ≤
        ∫ x, (θ * gradSq f x + V x * f x ^ 2) := by
  obtain ⟨ρ, hρ⟩ := hf.compact.isBounded.subset_ball 0
  --> ρ : ℝ;  hρ : tsupport f ⊆ Metric.ball 0 ρ
  obtain ⟨R, R0, hR, hR1⟩ : ∃ R, 0 ≤ R ∧ ρ ≤ R ∧ R1 ≤ R := ⟨max 0 (max ρ R1), by simp, by simp, by simp⟩
  have far (x : Space) (h : R ≤ ‖x‖) : f x = 0 ∧ gradSq f x = 0 := by
    have : x ∉ tsupport f := fun k => (hR.trans h).not_gt (by simpa using hρ k)
    exact ⟨image_eq_zero_of_notMem_tsupport this, by simp [gradSq, pd, fderiv_of_notMem_tsupport ℝ this]⟩
  have cf := hf.smooth.continuous
  --> cf : Continuous f
  have cd (k) : Continuous (pd (unit k) f) := (hf.smooth.continuous_fderiv (by simp)).clm_apply continuous_const
  have c0 := cd 0; have c1 := cd 1; have c2 := cd 2
  --> c0 : Continuous (pd (unit 0) f);  c1 : Continuous (pd (unit 1) f);  c2 : Continuous (pd (unit 2) f)
  have cq (m : ℕ) : Continuous fun p : ℝ × ℝ => θ * m ^ 2 / (p.1 ^ 2 + 0.000000000001) := continuous_const.div (by fun_prop) fun p => by positivity
  have D {x y z : ℝ → ℝ} {x' y' z' t} (h1 : HasDerivAt x x' t) (h2 : HasDerivAt y y' t) (h3 : HasDerivAt z z' t) {P : ℝ → Space}
      (hP : ∀ t, P t = x t • unit 0 + y t • unit 1 + z t • unit 2) :
      HasDerivAt (fun t => f (P t)) (x' * pd (unit 0) f (P t) + y' * pd (unit 1) f (P t) + z' * pd (unit 2) f (P t)) t := by
    have : HasDerivAt P (x' • unit 0 + y' • unit 1 + z' • unit 2) t := by
      rw [funext hP]; /-> ⊢ HasDerivAt (fun x_1 => x x_1 • unit 0 + y x_1 • unit 1 + z x_1 • unit 2) … t -/ exact ((h1.smul_const _).add (h2.smul_const _)).add (h3.smul_const _)
    exact ((hf.smooth.differentiable (by simp) _).hasFDerivAt.comp_hasDerivAt t this).congr_deriv (by simp [pd])
  have gs (x) : gradSq f x = pd (unit 0) f x ^ 2 + pd (unit 1) f x ^ 2 + pd (unit 2) f x ^ 2 := Fin.sum_univ_three _
  generalize pd (unit 0) f = f0 at *; generalize pd (unit 1) f = f1 at *; generalize pd (unit 2) f = f2 at *
  --> f0 : Space → ℝ;  c0 : Continuous f0;  f1 : Space → ℝ;  c1 : Continuous f1;  f2 : Space → ℝ
  --> c2 : Continuous f2
  --> D : ∀ {x y z : ℝ → ℝ} {x' y' z' t : ℝ}, HasDerivAt x x' t → HasDerivAt y y' t → HasDerivAt z z' t → ∀ {P : ℝ → Space}, … → HasDerivAt (fun t => f (P t)) (x' * f0 (P t) + y' * f1 (P t) + z' * f2 (P t)) t
  --> gs : ∀ (x : Space), gradSq f x = f0 x ^ 2 + f1 x ^ 2 + f2 x ^ 2
  have cg : Continuous (gradSq f) := by rw [funext gs]; /-> ⊢ Continuous fun x => f0 x ^ 2 + f1 x ^ 2 + f2 x ^ 2 -/ fun_prop
  let F (m c : ℕ) (p : ℝ × ℝ) := fco m c fun φ => f (pt p.1 p.2 φ)
  let Fr (m c : ℕ) (p : ℝ × ℝ) := fco m c fun φ => cos φ * f0 (pt p.1 p.2 φ) + sin φ * f1 (pt p.1 p.2 φ)
  let Fz (m c : ℕ) (p : ℝ × ℝ) := fco m c fun φ => f2 (pt p.1 p.2 φ)
  have C (m c : ℕ) : C2 (F m c) (Fr m c) (Fz m c) := by
    simp only [F, Fr, Fz, fco]
    --> ⊢ C2 (fun p => ∫ (φ : ℝ) in -π..π, tg m c φ * f (pt p.1 p.2 φ)) (fun p => ∫ (φ : ℝ) in -π..π, tg m c φ * (cos φ * f0 (pt p.1 p.2 φ) + sin φ * f1 (pt p.1 p.2 φ))) fun p => ∫ (φ : ℝ) in -π..π, tg m c φ * f2 (pt p.1 p.2 φ)
    refine ⟨by fun_prop, by fun_prop, by fun_prop, fun z r => ?_, fun r z => ?_⟩
    --> z r : ℝ
    --> ⊢ HasDerivAt (fun r => ∫ (φ : ℝ) in -π..π, tg m c φ * f (pt (r, z).1 (r, z).2 φ)) (∫ (φ : ℝ) in -π..π, tg m c φ * (cos φ * f0 (pt (r, z).1 (r, z).2 φ) + sin φ * f1 (pt (r, z).1 (r, z).2 φ))) r
    · exact ii_deriv (G := fun t φ => tg m c φ * f (pt t z φ)) (G' := fun t φ => tg m c φ * (cos φ * f0 (pt t z φ) + sin φ * f1 (pt t z φ))) (by fun_prop) (by fun_prop)
        (fun t φ => ((D (hasDerivAt_mul_const _) (hasDerivAt_mul_const _) (hasDerivAt_const t z) (pt_eq · z φ)).const_mul _).congr_deriv (by ring)) _ _ _
    --> r z : ℝ
    --> ⊢ HasDerivAt (fun z => ∫ (φ : ℝ) in -π..π, tg m c φ * f (pt (r, z).1 (r, z).2 φ)) (∫ (φ : ℝ) in -π..π, tg m c φ * f2 (pt (r, z).1 (r, z).2 φ)) z
    · exact ii_deriv (G := fun t φ => tg m c φ * f (pt r t φ)) (G' := fun t φ => tg m c φ * f2 (pt r t φ)) (by fun_prop) (by fun_prop)
        (fun t φ => ((D (hasDerivAt_const t _) (hasDerivAt_const t _) (hasDerivAt_id' t) (pt_eq r · φ)).const_mul _).congr_deriv (by ring)) _ _ _
  refine ⟨R, hR1, F, Fr, Fz, C, fun m c a u => ?_, ?_⟩
  --> m c : ℕ;  a u : ℝ
  --> ⊢ ∫ (x : Space), Ya m c x * eg a u x * f x = BI 0 R (-R) R fun p => p.1 ^ m * rexp (-a * p.1 ^ 2) * rexp (-a * p.2 ^ 2 + 2 * u * p.2) * F m c p
  · have := (Ya_temp m c).continuous
    --> this : Continuous (Ya m c)
    rw [cylB (by unfold eg; fun_prop) R0 fun x h => by simp [(far x h).1]]
    --> ⊢ (BI 0 R (-R) R fun p => ∫ (φ : ℝ) in -π..π, Ya m c (pt p.1 p.2 φ) * eg a u (pt p.1 p.2 φ) * f (pt p.1 p.2 φ)) = …
    congr 1; ext p; simp only [F, fco, ← ii_mul]; congr 1; ext φ
    --> p : ℝ × ℝ;  φ : ℝ  ⊢ … = … * (tg m c φ * f (pt p.1 p.2 φ))
    rw [Ya_pt, eg, nsq_pt, show pt p.1 p.2 φ 2 = p.2 from rfl]; simp only [mul_add, exp_add]; /-> ⊢ p.1 ^ m * tg m c φ * (rexp (-a * p.1 ^ 2) * rexp (-a * p.2 ^ 2) * rexp (2 * u * p.2)) * f (pt p.1 p.2 φ) = p.1 ^ m * rexp (-a * p.1 ^ 2) * (rexp (-a * p.2 ^ 2) * rexp (2 * u * p.2)) * (tg m c φ * f (pt p.1 p.2 φ)) -/ ring
  --> ⊢ (∑ m ∈ range M, ↑(dg m) / (2 * π) * ∑ c ∈ range (dg m), BI 0 R (-R) R fun p => θ * (Fr m c p ^ 2 + Fz m c p ^ 2) + (U p + θ * ↑m ^ 2 / (p.1 ^ 2 + 1e-12)) * F m c p ^ 2) ≤ ∫ (x : Space), θ * gradSq f x + V x * f x ^ 2
  have cE (m c : ℕ) : Continuous fun p : ℝ × ℝ => θ * (Fr m c p ^ 2 + Fz m c p ^ 2) + (U p + θ * m ^ 2 / (p.1 ^ 2 + 0.000000000001)) * F m c p ^ 2 :=
    (continuous_const.mul (((C m c).cr.pow 2).add ((C m c).cz.pow 2))).add ((cU.add (cq m)).mul ((C m c).c.pow 2))
  have cS (m : ℕ) := (continuous_finset_sum (range (dg m)) fun c _ => cE m c).const_mul (dg m / (2 * π))
  --> cS : ∀ (m : ℕ), Continuous fun x => ↑(dg m) / (2 * π) * ∑ i ∈ range (dg m), (θ * (Fr m i x ^ 2 + Fz m i x ^ 2) + (U x + θ * ↑m ^ 2 / (x.1 ^ 2 + 1e-12)) * F m i x ^ 2)
  rw [cylB (by fun_prop) R0 fun x h => by simp [far x h]]
  --> ⊢ … ≤ BI 0 R (-R) R fun p => ∫ (φ : ℝ) in -π..π, θ * gradSq f (pt p.1 p.2 φ) + V (pt p.1 p.2 φ) * f (pt p.1 p.2 φ) ^ 2
  simp only [← BI_sum _ (cE _), ← BI_mul]; rw [← BI_sum _ cS]
  --> ⊢ (BI 0 R (-R) R fun p => ∑ i ∈ range M, ↑(dg i) / (2 * π) * ∑ i_1 ∈ range (dg i), (θ * (Fr i i_1 p ^ 2 + Fz i i_1 p ^ 2) + (U p + θ * ↑i ^ 2 / (p.1 ^ 2 + 1e-12)) * F i i_1 p ^ 2)) ≤ …
  refine BI_le _ _ le_rfl R0 (by linarith) (fun r z h0 _ _ _ => ?_) (continuous_finset_sum _ fun m _ => cS m)
  --> r z : ℝ;  h0 : 0 ≤ r;  x✝² : r ≤ R;  x✝¹ : -R ≤ z;  x✝ : z ≤ R
  --> ⊢ ∑ i ∈ range M, ↑(dg i) / (2 * π) * ∑ i_1 ∈ range (dg i), (θ * (Fr i i_1 (r, z) ^ 2 + Fz i i_1 (r, z) ^ 2) + (U (r, z) + θ * ↑i ^ 2 / ((r, z).1 ^ 2 + 1e-12)) * F i i_1 (r, z) ^ 2) ≤ ∫ (φ : ℝ) in -π..π, θ * gradSq f (pt (r, z).1 (r, z).2 φ) + V (pt (r, z).1 (r, z).2 φ) * f (pt (r, z).1 (r, z).2 φ) ^ 2
  have dφ (φ : ℝ) : HasDerivAt (fun φ => f (pt r z φ)) (r * (cos φ * f1 (pt r z φ) - sin φ * f0 (pt r z φ))) φ :=
    (D ((hasDerivAt_cos φ).const_mul r) ((hasDerivAt_sin φ).const_mul r) (hasDerivAt_const φ z) (pt_eq r z)).congr_deriv (by ring)
  have p3 := pars (g := fun φ => r * (cos φ * f1 (pt r z φ) - sin φ * f0 (pt r z φ))) (by fun_prop)
  --> p3 : HasSum (fun m => ↑(dg m) / (2 * π) * ∑ c ∈ range (dg m), (fco m c fun φ => r * (cos φ * f1 (pt r z φ) - sin φ * f0 (pt r z φ))) ^ 2) (∫ (φ : ℝ) in -π..π, (r * (cos φ * f1 (pt r z φ) - sin φ * f0 (pt r z φ))) ^ 2)
  simp only [fco_deriv dφ (by fun_prop) (by simp [pt])] at p3
  --> p3 : HasSum (fun m => ↑(dg m) / (2 * π) * (↑m ^ 2 * ∑ c ∈ range (dg m), (fco m c fun φ => f (pt r z φ)) ^ 2)) …
  have S := ((((pars (g := fun φ => cos φ * f0 (pt r z φ) + sin φ * f1 (pt r z φ)) (by fun_prop)).add (pars (g := fun φ => f2 (pt r z φ)) (by fun_prop))).add
    (p3.mul_left (r ^ 2 + 0.000000000001)⁻¹)).mul_left θ).add ((pars (g := fun φ => f (pt r z φ)) (by fun_prop)).mul_left (U (r, z)))
  refine (sum_le_hasSum (range M) (fun m hm => ?_) (S.congr_fun fun m => ?_)).trans ?_
  --> m : ℕ;  hm : m ∉ range M
  --> ⊢ 0 ≤ ↑(dg m) / (2 * π) * ∑ i ∈ range (dg m), (θ * (Fr m i (r, z) ^ 2 + Fz m i (r, z) ^ 2) + (U (r, z) + θ * ↑m ^ 2 / ((r, z).1 ^ 2 + 1e-12)) * F m i (r, z) ^ 2)
  · have : 0 ≤ U (r, z) + θ * m ^ 2 / (r ^ 2 + 0.000000000001) := (tail r z h0).trans (by gcongr; /-> ⊢ M ≤ m -/ simpa using hm)
    positivity
  --> m : ℕ  ⊢ (long)
  · simp only [mul_sum, ← sum_add_distrib]; exact sum_congr rfl fun c _ => by simp only [F, Fr, Fz]; /-> c : ℕ;  x✝ : c ∈ range (dg m)  ⊢ (long) -/ ring
  --> ⊢ θ * (((∫ (φ : ℝ) in -π..π, (cos φ * f0 (pt r z φ) + sin φ * f1 (pt r z φ)) ^ 2) + ∫ (φ : ℝ) in -π..π, f2 (pt r z φ) ^ 2) + (r ^ 2 + 1e-12)⁻¹ * ∫ (φ : ℝ) in -π..π, (r * (cos φ * f1 (pt r z φ) - sin φ * f0 (pt r z φ))) ^ 2) + U (r, z) * ∫ (φ : ℝ) in -π..π, f (pt r z φ) ^ 2 ≤ …
  · have := ii_le (fun φ => θ * ((cos φ * f0 (pt r z φ) + sin φ * f1 (pt r z φ)) ^ 2 + f2 (pt r z φ) ^ 2 +
        (r ^ 2 + 0.000000000001)⁻¹ * (r * (cos φ * f1 (pt r z φ) - sin φ * f0 (pt r z φ))) ^ 2) + U (r, z) * f (pt r z φ) ^ 2)
      (fun φ => θ * gradSq f (pt r z φ) + V (pt r z φ) * f (pt r z φ) ^ 2) (a := -π) (b := π) (by linarith [pi_pos]) fun φ _ _ => by
        --> φ : ℝ;  x✝¹ : -π ≤ φ;  x✝ : φ ≤ π
        --> ⊢ θ * (… + f2 (pt r z φ) ^ 2 + (r ^ 2 + 1e-12)⁻¹ * …) + U (r, z) * f (pt r z φ) ^ 2 ≤ θ * gradSq f (pt r z φ) + V (pt r z φ) * f (pt r z φ) ^ 2
        rw [hV, gs, mul_pow, ← mul_assoc]
        --> ⊢ θ * (… + (r ^ 2 + 1e-12)⁻¹ * r ^ 2 * … ^ 2) + U (r, z) * f (pt r z φ) ^ 2 ≤ θ * (f0 (pt r z φ) ^ 2 + f1 (pt r z φ) ^ 2 + f2 (pt r z φ) ^ 2) + U (r, z) * f (pt r z φ) ^ 2
        have : (r ^ 2 + 0.000000000001)⁻¹ * r ^ 2 ≤ 1 := inv_mul_le_one_of_le₀ (by linarith) (by positivity)
        grw [this]; apply le_of_eq
        --> ⊢ θ * (… + 1 * …) + U (r, z) * f (pt r z φ) ^ 2 = …
        linear_combination θ * (f0 (pt r z φ) ^ 2 + f1 (pt r z φ) ^ 2) * sin_sq_add_cos_sq φ
    --> this : ∫ (x : ℝ) in -π..π, θ * ((cos x * f0 (pt r z x) + sin x * f1 (pt r z x)) ^ 2 + f2 (pt r z x) ^ 2 + (r ^ 2 + 1e-12)⁻¹ * (r * (cos x * f1 (pt r z x) - sin x * f0 (pt r z x))) ^ 2) + U (r, z) * f (pt r z x) ^ 2 ≤ ∫ (x : ℝ) in -π..π, θ * gradSq f (pt r z x) + V (pt r z x) * f (pt r z x) ^ 2
    refine le_trans (le_of_eq ?_) this
    --> ⊢ … = ∫ (x : ℝ) in -π..π, θ * ((cos x * f0 (pt r z x) + sin x * f1 (pt r z x)) ^ 2 + f2 (pt r z x) ^ 2 + (r ^ 2 + 1e-12)⁻¹ * (r * (cos x * f1 (pt r z x) - sin x * f0 (pt r z x))) ^ 2) + U (r, z) * f (pt r z x) ^ 2
    iil
end HF
end
end

-- Module Cell
def Cell.Facts : Prop :=
  (((Numerics.«pr» (20 : ℕ)) ≤ (Numerics.«fr» Numerics.«NFR»)) ∧ (((Numerics.«pr» (20 : ℕ)) ≤ (Numerics.«fz» Numerics.«NFZ»)) ∧ (((∑ «g» ∈ Finset.range ((5 : ℕ) + Numerics.«NGR»), (∑ «t» ∈ Finset.range (Numerics.«vn» «g»), (Numerics.«vfar» (Numerics.«vt» «g» «t» (0 : ℕ)) … (the rest restates the numerics in Lean)
section
noncomputable section
namespace HF
open QM Real Finset Numerics

theorem aff_le {l r x : ℝ} (h : x ∈ Set.Icc l r) (p q : ℝ) : |p + q * x| ≤ haff p q l r := by
  rcases le_total 0 q with k | k
  --> k : 0 ≤ q
  · exact abs_le_max_abs_abs (by nlinarith [h.1]) (by nlinarith [h.2])
  --> k : q ≤ 0
  · rw [haff, max_comm]; /-> ⊢ |p + q * x| ≤ max |p + q * r| |p + q * l| -/ exact abs_le_max_abs_abs (by nlinarith [h.2]) (by nlinarith [h.1])
theorem hexp_le {l r x A : ℝ} (h : x ∈ Set.Icc l r) (hA : 0 ≤ A) (B c : ℝ) : exp (-A * x ^ 2 + B * x) ≤ hexp A B c l r := by
  refine exp_le_exp.2 ?_
  --> ⊢ -A * x ^ 2 + B * x ≤ -A * c ^ 2 + B * c + max ((B - 2 * A * c) * (l - c)) ((B - 2 * A * c) * (r - c))
  have : (B - 2 * A * c) * (x - c) ≤ max ((B - 2 * A * c) * (l - c)) ((B - 2 * A * c) * (r - c)) := by
    rcases le_total 0 (B - 2 * A * c) with k | k
    --> k : 0 ≤ B - 2 * A * c
    · exact le_max_of_le_right (by nlinarith [h.2])
    --> k : B - 2 * A * c ≤ 0
    · exact le_max_of_le_left (by nlinarith [h.1])
  nlinarith [mul_nonneg hA (sq_nonneg (x - c))]
theorem hsup_le {l r x A : ℝ} (h : x ∈ Set.Icc l r) (hA : 0 ≤ A) (p q B c : ℝ) : |hval p q A B x| ≤ hsup p q A B c l r := by
  rw [hval, abs_mul, abs_exp]; /-> ⊢ |p + q * x| * rexp (-A * x ^ 2 + B * x) ≤ hsup p q A B c l r -/ exact mul_le_mul_of_nonneg (aff_le h ..) (hexp_le h hA ..) (abs_nonneg _) (exp_pos _).le
theorem hsum_ge {ι} (s : Finset ι) (k K p q A B c : ι → ℝ) (hA : ∀ i, 0 ≤ A i) (hk : ∀ i, |k i| ≤ K i) {l r x : ℝ} (h : x ∈ Set.Icc l r) :
    min (∑ i ∈ s, k i * hval (p i) (q i) (A i) (B i) l) (∑ i ∈ s, k i * hval (p i) (q i) (A i) (B i) r) -
      (∑ i ∈ s, K i * hsec (p i) (q i) (A i) (B i) (c i) l r) * (r - l) ^ 2 / 8 ≤ ∑ i ∈ s, k i * hval (p i) (q i) (A i) (B i) x := by
  have L (p q x : ℝ) := ((hasDerivAt_id' x).const_mul q).const_add p
  --> L : ∀ (p q x : ℝ), HasDerivAt (fun x => p + q * x) (q * 1) x
  have E (i : ι) (x : ℝ) := (((hasDerivAt_pow 2 x).const_mul (-A i)).fun_add ((hasDerivAt_id' x).const_mul (B i))).exp
  --> E : ∀ (i : ι) (x : ℝ), HasDerivAt (fun x => rexp (-A i * x ^ 2 + B i * x)) (rexp (-A i * x ^ 2 + B i * x) * (-A i * (↑2 * x ^ (2 - 1)) + B i * 1)) x
  have b (i : ι) {x} (h : x ∈ Set.Icc l r) : |k i * ((2 * q i * (B i + -2 * A i * x) + (p i + q i * x) * ((B i + -2 * A i * x) ^ 2 - 2 * A i)) * exp (-A i * x ^ 2 + B i * x))| ≤
      K i * hsec (p i) (q i) (A i) (B i) (c i) l r := by
    have M {a b c d : ℝ} (h : |a| ≤ c) (k : |b| ≤ d) : |a * b| ≤ c * d := by rw [abs_mul]; /-> ⊢ |a| * |b| ≤ c * d -/ exact mul_le_mul h k (abs_nonneg _) ((abs_nonneg _).trans h)
    have a := aff_le h (B i) (-2 * A i)
    --> a : |B i + -2 * A i * x| ≤ haff (B i) (-2 * A i) l r
    refine M (hk i) (M ((abs_add_le _ _).trans (add_le_add (M (by simp) a) (M (aff_le h ..) ?_))) ((abs_exp _).le.trans (hexp_le h (hA i) ..)))
    --> ⊢ |(B i + -2 * A i * x) ^ 2 - 2 * A i| ≤ max (haff (B i) (-2 * A i) l r ^ 2 - 2 * A i) (2 * A i)
    have := sq_le_sq' (abs_le.1 a).1 (abs_le.1 a).2
    --> this : (B i + -2 * A i * x) ^ 2 ≤ haff (B i) (-2 * A i) l r ^ 2
    exact max_le_max (by linarith) (by linarith [sq_nonneg (B i + -2 * A i * x)])
  exact min_ends_sub_le (f := fun x => ∑ i ∈ s, k i * hval (p i) (q i) (A i) (B i) x)
    (f' := fun x => ∑ i ∈ s, k i * ((q i + (p i + q i * x) * (B i + -2 * A i * x)) * exp (-A i * x ^ 2 + B i * x)))
    (f'' := fun x => ∑ i ∈ s, k i * ((2 * q i * (B i + -2 * A i * x) + (p i + q i * x) * ((B i + -2 * A i * x) ^ 2 - 2 * A i)) * exp (-A i * x ^ 2 + B i * x)))
    (fun x hx => ⟨.fun_sum fun i _ => (((L _ _ x).fun_mul (E i x)).const_mul _).congr_deriv (by push_cast; /-> h : x✝¹ ∈ Set.Icc l r;  hx : x ∈ Set.Icc l r;  i : ι;  x✝ : i ∈ s  ⊢ k i * (q i * 1 * rexp (-A i * x ^ 2 + B i * x) + (p i + q i * x) * (rexp (-A i * x ^ 2 + B i * x) * (-A i * (2 * x ^ 1) + B i * 1))) = k i * ((q i + (p i + q i * x) * (B i + -2 * A i * x)) * rexp (-A i * x ^ 2 + B i * x)) -/ ring),
      .fun_sum fun i _ => (((((L _ _ x).fun_mul (L _ _ x)).const_add _).fun_mul (E i x)).const_mul _).congr_deriv (by push_cast; ring),
      sum_le_sum fun i _ => (le_abs_self _).trans (b i hx)⟩) (sum_nonneg fun i _ => (abs_nonneg _).trans (b i h)) h

theorem vt_pos (g t) : 0 < vt g t 1 := by
  unfold vt; split_ifs
  --> h✝¹ : t < vn g;  h✝ : g < 4  ⊢ 0 < vN g (mc (23 + g) t) (pos (Numerics.mt (23 + g) t)) 1
  exacts [pos_pos _, sa_pos _, add_pos (ga_pos ..) (ga_pos ..), one_pos]
def vS := (range (5 + NGR)).sigma fun g => range (vn g)
def vR (x : (_ : ℕ) × ℕ) := hval (vt x.1 x.2 0 * vt x.1 x.2 3) (vt x.1 x.2 0 * vt x.1 x.2 4) 0 (-vt x.1 x.2 1)
def vZ (x : (_ : ℕ) × ℕ) := hval 1 0 (vt x.1 x.2 1) (2 * vt x.1 x.2 2)
def V2 (s z : ℝ) : ℝ := ∑ x ∈ vS, vR x s * vZ x z
@[fun_prop] theorem V2_cont {X} [TopologicalSpace X] {s z : X → ℝ} (h : Continuous s) (k : Continuous z) : Continuous fun x => V2 (s x) (z x) := by
  unfold V2 vR vZ hval; /-> ⊢ Continuous fun x => ∑ x_1 ∈ vS, (vt x_1.fst x_1.snd 0 * vt x_1.fst x_1.snd 3 + vt x_1.fst x_1.snd 0 * vt x_1.fst x_1.snd 4 * s x) * rexp (-0 * s x ^ 2 + -vt x_1.fst x_1.snd 1 * s x) * ((1 + 0 * z x) * rexp (-vt x_1.fst x_1.snd 1 * z x ^ 2 + 2 * vt x_1.fst x_1.snd 2 * z x)) -/ fun_prop
theorem fr_mono : StrictMono fr := strictMono_nat_of_lt_succ fun i => by simp [fr, sum_range_succ, pos_pos]
theorem fz_mono : StrictMono fz := strictMono_nat_of_lt_succ fun i => by simp [fz, sum_range_succ, pos_pos]
theorem fr_nn (i) : 0 ≤ fr i := sum_nonneg fun _ _ => (pos_pos _).le
theorem vlow_le {i j r z} (hr : r ∈ Set.Icc (fr i) (fr (i + 1))) (hz : z ∈ Set.Icc (fz j) (fz (j + 1))) : vlow j i ≤ V2 (r ^ 2) z + pr 7 := by
  have hs : r ^ 2 ∈ Set.Icc (fr i ^ 2) (fr (i + 1) ^ 2) := ⟨pow_le_pow_left₀ (fr_nn i) hr.1 2, pow_le_pow_left₀ ((fr_nn i).trans hr.1) hr.2 2⟩
  have E (A B : ℕ → ℕ → ℝ) : ∑ g ∈ range (5 + NGR), ∑ t ∈ range (vn g), (if t < vn g then A g t else 0) * (if t < vn g then B g t else 0) = ∑ x ∈ vS, A x.1 x.2 * B x.1 x.2 := by
    rw [vS, sum_sigma]; /-> ⊢ … = ∑ a ∈ range (5 + NGR), ∑ s ∈ range (vn a), A ⟨a, s⟩.fst ⟨a, s⟩.snd * B ⟨a, s⟩.fst ⟨a, s⟩.snd -/ exact sc fun g _ => sc fun t ht => by rw [if_pos ht, if_pos ht]
  let c (x : (_ : ℕ) × ℕ) := max (fz j) (min (fz (j + 1)) (vt x.1 x.2 2 / vt x.1 x.2 1))
  have Z {s} (hs : s ∈ Set.Icc (fr i ^ 2) (fr (i + 1) ^ 2)) : min (V2 s (fz j)) (V2 s (fz (j + 1))) -
      (∑ g ∈ range (5 + NGR), ∑ t ∈ range (vn g), r1 i g t * z2 j g t) * (fz (j + 1) - fz j) ^ 2 / 8 ≤ V2 s z := by
    simp only [r1, z2, E]
    --> ⊢ … - (∑ x ∈ vS, hsup (vt x.fst x.snd 0 * vt x.fst x.snd 3) (vt x.fst x.snd 0 * vt x.fst x.snd 4) 0 (-vt x.fst x.snd 1) (fr i ^ 2) (fr i ^ 2) (fr (i + 1) ^ 2) * hsec 1 0 (vt x.fst x.snd 1) (2 * vt x.fst x.snd 2) (max (fz j) (min (fz (j + 1)) (vt x.fst x.snd 2 / vt x.fst x.snd 1))) (fz j) (fz (j + 1))) * (fz (j + 1) - fz j) ^ 2 / 8 ≤ V2 s z
    exact hsum_ge vS (vR · s) _ (fun _ => 1) (fun _ => 0) _ _ c (fun x => (vt_pos x.1 x.2).le) (fun x => hsup_le hs le_rfl ..) hz
  have R : min (V2 (fr i ^ 2) z) (V2 (fr (i + 1) ^ 2) z) -
      (∑ g ∈ range (5 + NGR), ∑ t ∈ range (vn g), z1 j g t * r2 i g t) * (fr (i + 1) ^ 2 - fr i ^ 2) ^ 2 / 8 ≤ V2 (r ^ 2) z := by
    simp only [z1, r2, E, V2, mul_comm (vR _ _)]
    exact hsum_ge vS (vZ · z) _ _ _ (fun _ => 0) _ (fun _ => fr i ^ 2) (fun x => le_rfl) (fun x => hsup_le hz (vt_pos ..).le _ _ _ (c x)) hs
  have N (j i : ℕ) : vnode j i = V2 (fr i ^ 2) (fz j) := E _ _
  grw [← R, ← Z ⟨le_rfl, hs.1.trans hs.2⟩, ← Z ⟨hs.1.trans hs.2, le_rfl⟩]
  simp only [vlow, N, min_sub_sub_right, le_rfl]

def th : ℝ := pr 4 + pr 5 + pr 6
theorem th_pos : 0 < th := add_pos (add_pos (pr_pos _) (pr_pos _)) (pr_pos _)
def Um (m : ℕ) (p : ℝ × ℝ) : ℝ := V2 (p.1 ^ 2) p.2 + pr 7 + th * m ^ 2 / (p.1 ^ 2 + 0.000000000001)
@[fun_prop] theorem Um_cont (m) : Continuous (Um m) := Continuous.add (by fun_prop) (continuous_const.div (by fun_prop) fun p => by positivity)
theorem vm_le {i j r z} (m) (hr : r ∈ Set.Icc (fr i) (fr (i + 1))) (hz : z ∈ Set.Icc (fz j) (fz (j + 1))) : vm m j i ≤ Um m (r, z) := by
  refine add_le_add (vlow_le hr hz) (?_ : th * _ / _ ≤ _)
  --> ⊢ th * ↑m ^ 2 / (fr (i + 1) ^ 2 + 1e-12) ≤ th * ↑m ^ 2 / ((r, z).1 ^ 2 + 1e-12)
  have := th_pos; have := (fr_nn i).trans hr.1; have := hr.2; dsimp only; /-> this✝¹ : 0 < th;  this✝ : 0 ≤ r;  this : r ≤ fr (i + 1)  ⊢ th * ↑m ^ 2 / (fr (i + 1) ^ 2 + 1e-12) ≤ th * ↑m ^ 2 / (r ^ 2 + 1e-12) -/ gcongr
theorem find_cell (g : ℕ → ℝ) {x n} (h : g 0 ≤ x) (k : x < g n) : ∃ i < n, g i ≤ x ∧ x < g (i + 1) := by
  induction n with
  | zero => linarith
  | succ n ih =>
    rcases lt_or_ge x (g n) with l | l
    · obtain ⟨i, a, b⟩ := ih l; exact ⟨i, by omega, b⟩
    · exact ⟨n, by omega, l, k⟩
theorem Um_cases (F : Cell.Facts) (m) {r z} (h0 : 0 ≤ r) : pr 8 ≤ Um m (r, z) ∨
    ∃ j < NFZ, ∃ i < NFR, (fr i ≤ r ∧ r < fr (i + 1)) ∧ (fz j ≤ z ∧ z < fz (j + 1)) ∧ vm m j i ≤ Um m (r, z) := by
  obtain ⟨h1, h2, h3⟩ := F.1
  --> h1 : pr 20 ≤ fr NFR;  h2 : pr 20 ≤ fz NFZ
  --> h3 : ∑ g ∈ range (5 + NGR), ∑ t ∈ range (vn g), vfar (vt g t 0) (vt g t 1) (vt g t 2) (vt g t 3) (vt g t 4) + pr 8 ≤ pr 7
  rcases lt_or_ge (r ^ 2 + z ^ 2) (pr 20 ^ 2) with h | h
  --> h : r ^ 2 + z ^ 2 < pr 20 ^ 2
  · have a := abs_lt_of_sq_lt_sq' (a := r) (by nlinarith) (pr_pos 20).le
    --> a : -pr 20 < r ∧ r < pr 20
    have b := abs_lt_of_sq_lt_sq' (a := z) (by nlinarith) (pr_pos 20).le
    --> b : -pr 20 < z ∧ z < pr 20
    obtain ⟨i, hi, a⟩ := find_cell fr (by simpa [fr]) (a.2.trans_le h1)
    --> i : ℕ;  hi : i < NFR;  a : fr i ≤ r ∧ r < fr (i + 1)
    obtain ⟨j, hj, b⟩ := find_cell fz (by simpa [fz] using b.1.le) (b.2.trans_le h2)
    --> j : ℕ;  hj : j < NFZ;  b : fz j ≤ z ∧ z < fz (j + 1)
    exact .inr ⟨j, hj, i, hi, a, b, vm_le m ⟨a.1, a.2.le⟩ ⟨b.1, b.2.le⟩⟩
  --> h : pr 20 ^ 2 ≤ r ^ 2 + z ^ 2
  left
  --> ⊢ pr 8 ≤ Um m (r, z)
  have : -V2 (r ^ 2) z ≤ ∑ g ∈ range (5 + NGR), ∑ t ∈ range (vn g), vfar (vt g t 0) (vt g t 1) (vt g t 2) (vt g t 3) (vt g t 4) := by
    rw [V2, ← sum_neg_distrib, vS, sum_sigma]
    --> ⊢ ∑ a ∈ range (5 + NGR), ∑ s ∈ range (vn a), -(vR ⟨a, s⟩ (r ^ 2) * vZ ⟨a, s⟩ z) ≤ …
    refine sle fun g _ => sle fun t _ => (neg_le_abs _).trans ?_
    --> g : ℕ;  x✝¹ : g < 5 + NGR;  t : ℕ;  x✝ : t < vn g
    --> ⊢ |vR ⟨g, t⟩ (r ^ 2) * vZ ⟨g, t⟩ z| ≤ vfar (vt g t 0) (vt g t 1) (vt g t 2) (vt g t 3) (vt g t 4)
    simp only [vR, vZ, hval, vfar]
    --> ⊢ |(vt g t 0 * vt g t 3 + vt g t 0 * vt g t 4 * r ^ 2) * rexp (-0 * (r ^ 2) ^ 2 + -vt g t 1 * r ^ 2) * ((1 + 0 * z) * rexp (-vt g t 1 * z ^ 2 + 2 * vt g t 2 * z))| ≤ |vt g t 0| * (|vt g t 3| + |vt g t 4| * (4 / vt g t 1)) * rexp (2 * vt g t 2 * vt g t 2 / vt g t 1 - vt g t 1 * pr 20 ^ 2 / 4)
    have ha := vt_pos g t
    --> ha : 0 < vt g t 1
    generalize vt g t 0 = w, vt g t 1 = a, vt g t 2 = u, vt g t 3 = p, vt g t 4 = q at ha ⊢
    --> w a u p q : ℝ;  ha : 0 < a
    --> ⊢ |(w * p + w * q * r ^ 2) * rexp (-0 * (r ^ 2) ^ 2 + -a * r ^ 2) * ((1 + 0 * z) * rexp (-a * z ^ 2 + 2 * u * z))| ≤ |w| * (|p| + |q| * (4 / a)) * rexp (2 * u * u / a - a * pr 20 ^ 2 / 4)
    have e : |p + q * r ^ 2| ≤ (|p| + |q| * (4 / a)) * exp (a * r ^ 2 / 4) := by
      grw [abs_add_le, ← add_one_le_exp, abs_mul, abs_sq]
      --> ⊢ |p| + |q| * r ^ 2 ≤ (|p| + |q| * (4 / a)) * (a * r ^ 2 / 4 + 1)
      refine le_of_sub_nonneg ((show 0 ≤ |p| * (a * r ^ 2 / 4) + |q| * (4 / a) by positivity).trans_eq ?_); field_simp; /-> ⊢ |p| * a ^ 2 * r ^ 2 + 4 ^ 2 * |q| = (|p| * a + 4 * |q|) * (a * r ^ 2 + 4) - a * 4 * (|p| + r ^ 2 * |q|) -/ ring
    rw [mul_assoc w q, ← mul_add]
    --> ⊢ |w * (p + q * r ^ 2) * … * …| ≤ …
    simp only [abs_mul, abs_exp, zero_mul, neg_zero, add_zero, zero_add, one_mul]
    --> ⊢ |w| * |p + q * r ^ 2| * rexp (-a * r ^ 2) * rexp (-a * z ^ 2 + 2 * u * z) ≤ …
    grw [e]; simp only [mul_assoc, ← exp_add]; gcongr _ * (_ * exp ?_)
    --> ⊢ a * r ^ 2 / 4 + -a * r ^ 2 + (-a * z ^ 2 + 2 * (u * z)) ≤ 2 * (u * u) / a - a * pr 20 ^ 2 / 4
    have : 0 ≤ a * z ^ 2 / 2 - 2 * (u * z) + 2 * (u * u) / a := (show 0 ≤ (a * z - 2 * u) ^ 2 / (2 * a) by positivity).trans_eq (by field_simp; /-> ⊢ (a * z - 2 * u) ^ 2 = a * z * (a * z - 2 ^ 2 * u) + 2 ^ 2 * u ^ 2 -/ ring)
    nlinarith
  have t := th_pos
  --> t : 0 < th
  exact le_add_of_le_of_nonneg (by dsimp only; linarith) (by positivity)

def BC (m j i : ℕ) := BI (cr m i) (cr m (i + 1)) (cz m j) (cz m (j + 1))
def BB (m : ℕ) := BI 0 (cr m (cR m)) (cz m 0) (cz m (cZ m))
theorem cri_succ (m i) : cri m (i + 1) = cri m i + (cr0 m i + 1) := sum_range_succ ..
theorem czi_succ (m i) : czi m (i + 1) = czi m i + (cz0 m i + 1) := by simp only [czi, sum_range_succ]; /-> ⊢ ∑ k ∈ range i, (cz0 m k + 1) + (cz0 m i + 1) + cn m 4 = ∑ k ∈ range i, (cz0 m k + 1) + cn m 4 + (cz0 m i + 1) -/ ring
theorem cr_mono (m) : StrictMono (cr m) := strictMono_nat_of_lt_succ fun i => fr_mono (by simp [cri_succ])
theorem cz_mono (m) : StrictMono (cz m) := strictMono_nat_of_lt_succ fun i => fz_mono (by simp [czi_succ])
theorem cr_zero (m) : cr m 0 = 0 := rfl
theorem cr_nn (m i) : 0 ≤ cr m i := fr_nn _
theorem cr_lt (m i) : cr m i < cr m (i + 1) := cr_mono m i.lt_succ_self
theorem cz_lt (m i) : cz m i < cz m (i + 1) := cz_mono m i.lt_succ_self
theorem BB_eq {f} (hf : Continuous f) (m) : BB m f = ∑ j ∈ range (cZ m), ∑ i ∈ range (cR m), BC m j i f := BI_grid hf (cr m) ..
theorem BC_cov {f g : ℝ × ℝ → ℝ} (hf : Continuous f) (hg : Continuous g) (m j i) (a b : ℝ) :
    BC m j i (fun p => (f p - a) * (g p - b)) = BC m j i (fun p => f p * g p) - a * BC m j i g - b * BC m j i f + car m i * chz m j * (a * b) := by
  simp only [BC, show ∀ p, (f p - a) * (g p - b) = f p * g p - a * g p - b * f p + a * b from fun p => by ring]
  --> ⊢ (BI (cr m i) (cr m (i + 1)) (cz m j) (cz m (j + 1)) fun p => f p * g p - a * g p - b * f p + a * b) = (BI (cr m i) (cr m (i + 1)) (cz m j) (cz m (j + 1)) fun p => f p * g p) - a * BI (cr m i) (cr m (i + 1)) (cz m j) (cz m (j + 1)) g - b * BI (cr m i) (cr m (i + 1)) (cz m j) (cz m (j + 1)) f + car m i * chz m j * (a * b)
  rw [BI_add (by fun_prop) (by fun_prop), BI_sub (by fun_prop) (by fun_prop), BI_sub (by fun_prop) (by fun_prop), BI_const, BI_mul, BI_mul]; /-> ⊢ … + ar (cr m i) (cr m (i + 1)) * (cz m (j + 1) - cz m j) * (a * b) = (BI (cr m i) (cr m (i + 1)) (cz m j) (cz m (j + 1)) fun p => f p * g p) - a * BI (cr m i) (cr m (i + 1)) (cz m j) (cz m (j + 1)) g - b * BI (cr m i) (cr m (i + 1)) (cz m j) (cz m (j + 1)) f + car m i * chz m j * (a * b) -/ rfl

theorem cd_le (H : Cell.Facts) {m j i} (hm : m < MC) (hj : j < cZ m) (hi : i < cR m) {F} (hF : Continuous F) {c} (hc : BC m j i F = car m i * chz m j * c) :
    cd m j i * c ^ 2 ≤ BC m j i (fun p => Um m p * F p ^ 2) + cP m j i * BC m j i fun p => (F p - c) ^ 2 := by
  rw [cd]
  --> ⊢ ((car m i * chz m j) ^ 2 / ∑ l ∈ range (cz0 m j + 1), ∑ k ∈ range (cr0 m i + 1), fvol (czi m j + l) (cri m i + k) / (vm m (czi m j + l) (cri m i + k) + cP m j i) - cP m j i * (car m i * chz m j)) * c ^ 2 ≤ …
  set S := ∑ l ∈ range (cz0 m j + 1), ∑ k ∈ range (cr0 m i + 1), fvol (czi m j + l) (cri m i + k) / (vm m (czi m j + l) (cri m i + k) + cP m j i) with hS
  --> ⊢ ((car m i * chz m j) ^ 2 / S - cP m j i * (car m i * chz m j)) * c ^ 2 ≤ …
  have K (t : ℝ) : -t ^ 2 * S ≤ BC m j i fun p => Um m p * F p ^ 2 + cP m j i * F p ^ 2 - 2 * t * F p := by
    rw [BC, cr, cr, cz, cz, cri_succ, czi_succ]
    --> ⊢ -t ^ 2 * S ≤ BI (fr (cri m i)) (fr (cri m i + (cr0 m i + 1))) (fz (czi m j)) (fz (czi m j + (cz0 m j + 1))) …
    refine le_of_le_of_eq ?_ (BI_grid (by fun_prop) (fun k => fr (cri m i + k)) (fun l => fz (czi m j + l)) _ _).symm
    --> ⊢ -t ^ 2 * S ≤ ∑ j_1 ∈ range (cz0 m j + 1), ∑ i_1 ∈ range (cr0 m i + 1), BI (fr (cri m i + i_1)) (fr (cri m i + (i_1 + 1))) (fz (czi m j + j_1)) (fz (czi m j + (j_1 + 1))) …
    simp only [hS, mul_sum]
    --> ⊢ ∑ x ∈ range (cz0 m j + 1), ∑ i_1 ∈ range (cr0 m i + 1), -t ^ 2 * (fvol (czi m j + x) (cri m i + i_1) / (vm m (czi m j + x) (cri m i + i_1) + cP m j i)) ≤ …
    refine sle fun l hl => sle fun k hk => ?_
    --> l : ℕ;  hl : l < cz0 m j + 1;  k : ℕ;  hk : k < cr0 m i + 1
    --> ⊢ -t ^ 2 * (fvol (czi m j + l) (cri m i + k) / (vm m (czi m j + l) (cri m i + k) + cP m j i)) ≤ BI (fr (cri m i + k)) (fr (cri m i + (k + 1))) (fz (czi m j + l)) (fz (czi m j + (l + 1))) …
    have p := H.2.2.2.1 m hm j hj i hi l hl k hk
    --> p : 0 < vm m (czi m j + l) (cri m i + k) + cP m j i
    refine le_trans ?_ (BI_le (fun _ => -t ^ 2 / (vm m (czi m j + l) (cri m i + k) + cP m j i)) _ (fr_nn _) (fr_mono.monotone (by omega)) (fz_mono.monotone (by omega)) fun r z a b c d => ?_)
    --> ⊢ … ≤ BI (fr (cri m i + k)) (fr (cri m i + (k + 1))) (fz (czi m j + l)) (fz (czi m j + (l + 1))) fun x => -t ^ 2 / (vm m (czi m j + l) (cri m i + k) + cP m j i)
    · rw [BI_const]; apply le_of_eq; simp only [fvol, ar, add_assoc]; /-> ⊢ -t ^ 2 * ((fr (cri m i + (k + 1)) ^ 2 - fr (cri m i + k) ^ 2) / 2 * (fz (czi m j + (l + 1)) - fz (czi m j + l)) / …) = (fr (cri m i + (k + 1)) ^ 2 - fr (cri m i + k) ^ 2) / 2 * (fz (czi m j + (l + 1)) - fz (czi m j + l)) * (-t ^ 2 / …) -/ ring
    --> hc : BC m j i F = car m i * chz m j * c✝;  r z : ℝ;  a : fr (cri m i + k) ≤ r
    --> b : r ≤ fr (cri m i + (k + 1));  c : fz (czi m j + l) ≤ z;  d : z ≤ fz (czi m j + (l + 1))
    --> ⊢ -t ^ 2 / … ≤ Um m (r, z) * F (r, z) ^ 2 + cP m j i * F (r, z) ^ 2 - 2 * t * F (r, z)
    · grw [← vm_le (i := cri m i + k) (j := czi m j + l) m ⟨a, b⟩ ⟨c, d⟩]
      --> ⊢ … ≤ vm m (czi m j + l) (cri m i + k) * F (r, z) ^ 2 + cP m j i * F (r, z) ^ 2 - 2 * t * F (r, z)
      rw [div_le_iff₀ p]; /-> ⊢ -t ^ 2 ≤ (… - 2 * t * F (r, z)) * (vm m (czi m j + l) (cri m i + k) + cP m j i) -/ nlinarith [sq_nonneg ((vm m (czi m j + l) (cri m i + k) + cP m j i) * F (r, z) - t)]
  have := K (car m i * chz m j * c / S)
  --> this : -(car m i * chz m j * c / S) ^ 2 * S ≤ BC m j i fun p => Um m p * F p ^ 2 + cP m j i * F p ^ 2 - 2 * (car m i * chz m j * c / S) * F p
  have v := BC_cov hF hF m j i c c
  --> v : (BC m j i fun p => (F p - c) * (F p - c)) = (BC m j i fun p => F p * F p) - c * BC m j i F - c * BC m j i F + car m i * chz m j * (c * c)
  simp only [← sq, hc] at v
  --> v : (BC m j i fun p => (F p - c) ^ 2) = (BC m j i fun p => F p ^ 2) - c * (car m i * chz m j * c) - c * (car m i * chz m j * c) + car m i * chz m j * c ^ 2
  rw [BC, BI_sub (by fun_prop) (by fun_prop), BI_add (by fun_prop) (by fun_prop), BI_mul, BI_mul, ← BC, hc] at this
  --> this : … ≤ ((BC m j i fun p => Um m p * F p ^ 2) + cP m j i * BC m j i fun p => F p ^ 2) - 2 * (car m i * chz m j * c / S) * (car m i * chz m j * c)
  have e : S⁻¹ ^ 2 * S = S⁻¹ := by by_cases z : S = 0 <;> simp [z, sq]
  rw [v]; /-> ⊢ … ≤ … + cP m j i * ((BC m j i fun p => F p ^ 2) - c * (car m i * chz m j * c) - c * (car m i * chz m j * c) + car m i * chz m j * c ^ 2) -/ linear_combination this + (car m i * chz m j * c) ^ 2 * e

theorem quad_sq {ι} (n) (s : Finset ι) (k : ι → ℝ) (v : ι → ℕ → ℝ) (x) :
    quad n (fun i j => ∑ e ∈ s, k e * (v e i * v e j)) x = ∑ e ∈ s, k e * (∑ i ∈ range n, x i * v e i) ^ 2 := by
  simp only [quad, sq, mul_sum, sum_mul]; rw [sum_comm (s := s)]
  --> ⊢ ∑ x_1 ∈ range n, ∑ x_2 ∈ range n, ∑ i ∈ s, x x_1 * (k i * (v i x_1 * v i x_2)) * x x_2 = ∑ y ∈ range n, ∑ x_1 ∈ s, ∑ i ∈ range n, k x_1 * (x i * v x_1 i * (x y * v x_1 y))
  refine sc fun i _ => ?_; rw [sum_comm]; /-> i : ℕ;  x✝ : i < n  ⊢ ∑ y ∈ s, ∑ x_1 ∈ range n, x i * (k y * (v y i * v y x_1)) * x x_1 = ∑ x_1 ∈ s, ∑ i_1 ∈ range n, k x_1 * (x i_1 * v x_1 i_1 * (x i * v x_1 i)) -/ exact sum_congr rfl fun _ _ => sc fun _ _ => by ring
theorem quad_t3 (n A x) : quad n (fun i j => t3 n n i j (A i j)) x = quad n A x := sc fun i hi => sc fun j hj => by simp only [t3_eq hi hj]
theorem quad_dl (n) (k : ℕ → ℝ) (x) : quad (n + 1) (fun i j => t3 (n + 1) (n + 1) i j (∑ e ∈ range n, k e * (cdl e i * cdl e j))) x = ∑ e ∈ range n, k e * (x (e + 1) - x e) ^ 2 := by
  rw [quad_t3, quad_sq]; /-> ⊢ ∑ e ∈ range n, k e * (∑ i ∈ range (n + 1), x i * cdl e i) ^ 2 = ∑ e ∈ range n, k e * (x (e + 1) - x e) ^ 2 -/ exact sc fun e he => by simp [cdl, mul_sub, he, he.le]
def cTz (m i j : ℕ) : ℝ := t3 (cZ m) (cZ m) i j (∑ e ∈ range (cn m 1), 1 / (chz m e / 2 + chz m (e + 1) / 2) * (cdl e i * cdl e j))
theorem sum_cut {n N} (h : n ≤ N) (X : ℕ → ℝ) : ∑ i ∈ range N, (if i < n then X i else 0) = ∑ i ∈ range n, X i := by
  rw [← sum_filter]; congr 1; ext; simp; omega
theorem cA_pos' (H : Cell.Facts) {m} (hm : m < MC) (c : ℕ → ℕ → ℝ) (hc : ∀ i, c (cZ m) i = 0) :
    0 ≤ pr 4 * ∑ j ∈ range (cZ m), chz m j * quad (cR m) (cTr m) (c j) + ∑ j ∈ range (cZ m), ∑ i ∈ range (cR m), cd m j i * c j i ^ 2 +
      pr 4 * ∑ i ∈ range (cR m), car m i * quad (cZ m) (cTz m) (c · i) + ∑ l ∈ range (cn m 3), cS m l * (∑ j ∈ range (cZ m), ∑ i ∈ range (cR m), c j i * cI m j i l) ^ 2 := by
  obtain ⟨hZ, fin, step⟩ := H.2.2.2.2.1 m hm
  --> hZ : cZ m = cn m 6 * cn m 5
  --> fin : psd (cD m) fun p q => cPt m (cn m 6) p q + if p = q then if p < cn m 3 then cS m p else 1 else 0
  --> step : ∀ t < cn m 6, psd (cN m) fun p q => cSl m t p q
  let x (t p : ℕ) : ℝ := if p < cn m 3 then ∑ j ∈ range (t * cn m 5), ∑ i ∈ range (cR m), c j i * cI m j i p else c (t * cn m 5 + (p - cn m 3) / cR m) ((p - cn m 3) % cR m)
  have x0 (t p : ℕ) (h : p < cn m 3) : x t p = ∑ j ∈ range (t * cn m 5), ∑ i ∈ range (cR m), c j i * cI m j i p := if_pos h
  have x1 (t p : ℕ) : x t (cn m 3 + p) = c (t * cn m 5 + p / cR m) (p % cR m) := by simp [x]
  clear_value x
  let E (j : ℕ) := pr 4 * (chz m j * quad (cR m) (cTr m) (c j)) + ∑ i ∈ range (cR m), cd m j i * c j i ^ 2 + pr 4 * ∑ i ∈ range (cR m), car m i * (ckz m j * (c (j + 1) i - c j i) ^ 2)
  have R0 : 0 < cR m := Nat.succ_pos _
  have N : cN m = cD m + cn m 5 * cR m := by simp only [cN, cD]; /-> ⊢ cn m 3 + (cn m 5 + 1) * cR m = cn m 3 + cR m + cn m 5 * cR m -/ ring
  have S {t} (ht : t < cn m 6) : quad (cD m) (cPt m (t + 1)) (x (t + 1)) ≤ ∑ j ∈ range (cn m 5), E (t * cn m 5 + j) + quad (cD m) (cPt m t) (x t) := by
    have : 0 ≤ quad _ _ _ := step t ht (x t)
    --> this : 0 ≤ quad (cN m) (fun p q => cSl m t p q) (x t)
    simp only [cSl] at this; rw [quad_sub, quad_add, sub_nonneg] at this
    --> this : quad (cN m) (fun p q => if p < q then 0 else (if q < p then 2 else 1) * ∑ n ∈ range (cD m), cTT m t p n * cPT m t q n) (x t) ≤ quad (cN m) (fun p q => if p < cn m 3 ∨ q < cn m 3 then 0 else cA m t ((p - cn m 3) / cR m) ((p - cn m 3) % cR m) ((q - cn m 3) / cR m) ((q - cn m 3) % cR m)) (x t) + quad (cN m) (fun p q => if p < cD m ∧ q < cD m then cPt m t p q else 0) (x t)
    refine le_of_eq_of_le ?_ (this.trans_eq (congrArg₂ _ ?_ ?_))
    --> ⊢ … = quad (cN m) (fun p q => if p < q then 0 else (if q < p then 2 else 1) * ∑ n ∈ range (cD m), cTT m t p n * cPT m t q n) (x t)
    · have nx {n} (hn : n < cD m) : x (t + 1) n = ∑ p ∈ range (cN m), x t p * cTm m t n p := by
        by_cases h : n < cn m 3
        --> h : n < cn m 3
        · rw [cN, sum_range_add, x0 _ _ h, add_mul, one_mul, sum_range_add, ← x0 _ _ h]; congr 1
          --> ⊢ x t n = ∑ x_1 ∈ range (cn m 3), x t x_1 * cTm m t n x_1
          · rw [sc fun p hp => by rw [cTm, if_pos h, if_pos hp]]; /-> ⊢ x t n = ∑ i ∈ range (cn m 3), x t i * if i = n then 1 else 0 -/ simp [h]
          --> ⊢ ∑ x ∈ range (cn m 5), ∑ i ∈ range (cR m), c (t * cn m 5 + x) i * cI m (t * cn m 5 + x) i n = ∑ x_1 ∈ range ((cn m 5 + 1) * cR m), x t (cn m 3 + x_1) * cTm m t n (cn m 3 + x_1)
          · refine Eq.trans ?_ ((sum_range_div_mod _ _ fun j i => c (t * cn m 5 + j) i * if j < cn m 5 then cI m (t * cn m 5 + j) i n else 0).symm.trans (sc fun p _ => by simp [x1, cTm, h]))
            --> ⊢ … = ∑ i ∈ range (cn m 5 + 1), ∑ j ∈ range (cR m), c (t * cn m 5 + i) j * if i < cn m 5 then cI m (t * cn m 5 + i) j n else 0
            rw [← sum_cut (cn m 5).le_succ]; /-> ⊢ (∑ i ∈ range (cn m 5).succ, if i < cn m 5 then ∑ i_1 ∈ range (cR m), c (t * cn m 5 + i) i_1 * cI m (t * cn m 5 + i) i_1 n else 0) = … -/ exact sc fun j _ => by split_ifs <;> simp
        --> h : ¬n < cn m 3
        · simp only [cTm, if_neg h, mul_ite, mul_one, mul_zero, sum_ite_eq', mem_range]; rw [if_pos (by omega)]
          --> ⊢ x (t + 1) n = x t (n + cn m 5 * cR m)
          obtain ⟨k, rfl⟩ := Nat.exists_eq_add_of_le (not_lt.1 h)
          --> k : ℕ;  hn : cn m 3 + k < cD m;  h : ¬cn m 3 + k < cn m 3
          --> ⊢ x (t + 1) (cn m 3 + k) = x t (cn m 3 + k + cn m 5 * cR m)
          rw [add_assoc, x1, x1, Nat.add_mul_div_right _ _ R0, Nat.add_mul_mod_self_right]; congr 1; /-> ⊢ (t + 1) * cn m 5 + k / cR m = t * cn m 5 + (k / cR m + cn m 5) -/ ring
      let B (p q : ℕ) := ∑ i ∈ range (cD m), ∑ j ∈ range (cD m), cTm m t i p * cPt m (t + 1) i j * cTm m t j q
      have sB (p q : ℕ) : B p q = B q p := by
        simp only [B]; rw [sum_comm]; refine sc fun i _ => sc fun j _ => ?_
        --> i : ℕ;  x✝¹ : i < cD m;  j : ℕ;  x✝ : j < cD m
        --> ⊢ cTm m t j p * cPt m (t + 1) j i * cTm m t i q = cTm m t i q * cPt m (t + 1) i j * cTm m t j p
        rw [show cPt m (t + 1) j i = cPt m (t + 1) i j by simp [cPt, max_comm, min_comm]]; /-> ⊢ cTm m t j p * cPt m (t + 1) i j * cTm m t i q = cTm m t i q * cPt m (t + 1) i j * cTm m t j p -/ ring
      trans quad (cN m) B (x t)
      --> ⊢ quad (cD m) (cPt m (t + 1)) (x (t + 1)) = quad (cN m) B (x t)
      · exact Eq.trans (sc fun i hi => sc fun j hj => by rw [nx hi, nx hj]) (quad_conj (range (cN m)) (fun p n => cTm m t n p) (x t))
      --> ⊢ quad (cN m) B (x t) = …
      trans quad (cN m) (fun p q => if p < q then 0 else (if q < p then 2 else 1) * B p q) (x t)
      --> ⊢ quad (cN m) B (x t) = quad (cN m) (fun p q => if p < q then 0 else (if q < p then 2 else 1) * B p q) (x t)
      · clear_value B; unfold quad; symm
        --> ⊢ ∑ i ∈ range (cN m), ∑ j ∈ range (cN m), x t i * … i j * x t j = ∑ i ∈ range (cN m), ∑ j ∈ range (cN m), x t i * B i j * x t j
        apply mul_left_cancel₀ (two_ne_zero' ℝ); rw [two_mul]; nth_rw 2 [sum_comm]
        --> ⊢ … + ∑ y ∈ range (cN m), ∑ x_1 ∈ range (cN m), x t x_1 * (fun p q => if p < q then 0 else (if q < p then 2 else 1) * B p q) x_1 y * x t y = 2 * …
        simp only [mul_sum, ← sum_add_distrib]; refine sc fun j _ => sc fun k _ => ?_
        --> j : ℕ;  x✝¹ : j < cN m;  k : ℕ;  x✝ : k < cN m
        --> ⊢ (x t j * if j < k then 0 else (if k < j then 2 else 1) * B j k) * x t k + (x t k * if k < j then 0 else (if j < k then 2 else 1) * B k j) * x t j = 2 * (x t j * B j k * x t k)
        rw [sB k j]; /-> ⊢ … + (x t k * if k < j then 0 else (if j < k then 2 else 1) * B j k) * x t j = 2 * (x t j * B j k * x t k) -/ split_ifs <;> first | omega | ring1
      --> ⊢ quad (cN m) (fun p q => if p < q then 0 else (if q < p then 2 else 1) * B p q) (x t) = …
      refine sc fun p hp => sc fun q hq => ?_
      --> p : ℕ;  hp : p < cN m;  q : ℕ;  hq : q < cN m  ⊢ x t p * … p q * x t q = x t p * … p q * x t q
      have : ∑ n ∈ range (cD m), cTT m t p n * cPT m t q n = B p q := sc fun n hn => by
        --> n : ℕ;  hn : n < cD m
        --> ⊢ cTT m t p n * cPT m t q n = ∑ j ∈ range (cD m), cTm m t n p * cPt m (t + 1) n j * cTm m t j q
        rw [cTT, cPT, if_pos ⟨ht, hp, hn⟩, if_pos ⟨ht, hq, hn⟩, mul_sum]; /-> ⊢ ∑ i ∈ range (cD m), cTm m t n p * (cPt m (t + 1) n i * cTT m t q i) = … -/ exact sc fun k hk => by rw [cTT, if_pos ⟨ht, hq, hk⟩, mul_assoc]
      simp only [this]
    --> ⊢ quad (cN m) (fun p q => if p < cn m 3 ∨ q < cn m 3 then 0 else cA m t ((p - cn m 3) / cR m) ((p - cn m 3) % cR m) ((q - cn m 3) / cR m) ((q - cn m 3) % cR m)) (x t) = …
    · trans ∑ j ∈ range (cn m 5 + 1), ∑ i ∈ range (cR m), ∑ k ∈ range (cn m 5 + 1), ∑ l ∈ range (cR m), c (t * cn m 5 + j) i * cA m t j i k l * c (t * cn m 5 + k) l
      --> ⊢ … = ∑ j ∈ range (cn m 5 + 1), ∑ i ∈ range (cR m), ∑ k ∈ range (cn m 5 + 1), ∑ l ∈ range (cR m), c (t * cn m 5 + j) i * cA m t j i k l * c (t * cn m 5 + k) l
      · rw [← quad_dm, quad, cN, sum_range_add, sum_eq_zero fun p hp => by simp [mem_range.1 hp], zero_add]; refine sc fun p _ => ?_
        --> p : ℕ;  x✝ : p < (cn m 5 + 1) * cR m  ⊢ (long)
        rw [sum_range_add, sum_eq_zero fun p hp => by simp [mem_range.1 hp]]; simp [x1]
      --> ⊢ ∑ j ∈ range (cn m 5 + 1), ∑ i ∈ range (cR m), ∑ k ∈ range (cn m 5 + 1), ∑ l ∈ range (cR m), c (t * cn m 5 + j) i * cA m t j i k l * c (t * cn m 5 + k) l = …
      simp only [cA, mul_add, add_mul, sum_add_distrib, E]; congr 1
      · rw [← sum_add_distrib, ← sum_cut (cn m 5).le_succ]; refine sc fun j hj => ?_
        --> j : ℕ;  hj : j < cn m 5 + 1  ⊢ (long)
        split_ifs with h
        --> h : j < cn m 5
        --> ⊢ ∑ x ∈ range (cR m), ∑ x_1 ∈ range (cn m 5 + 1), ∑ x_2 ∈ range (cR m), (c (t * cn m 5 + j) x * if j = x_1 ∧ j < cn m 5 then pr 4 * chz m (t * cn m 5 + j) * cTr m x x_2 + if x = x_2 then cd m (t * cn m 5 + j) x else 0 else 0) * c (t * cn m 5 + x_1) x_2 = pr 4 * (chz m (t * cn m 5 + j) * quad (cR m) (cTr m) (c (t * cn m 5 + j))) + ∑ i ∈ range (cR m), cd m (t * cn m 5 + j) i * c (t * cn m 5 + j) i ^ 2
        · simp only [quad, mul_sum, ← sum_add_distrib]; refine sc fun i hi => ?_
          --> i : ℕ;  hi : i < cR m
          --> ⊢ ∑ x ∈ range (cn m 5 + 1), ∑ x_1 ∈ range (cR m), (c (t * cn m 5 + j) i * if j = x ∧ j < cn m 5 then pr 4 * chz m (t * cn m 5 + j) * cTr m i x_1 + if i = x_1 then cd m (t * cn m 5 + j) i else 0 else 0) * c (t * cn m 5 + x) x_1 = ∑ i_1 ∈ range (cR m), pr 4 * (chz m (t * cn m 5 + j) * (c (t * cn m 5 + j) i * cTr m i i_1 * c (t * cn m 5 + j) i_1)) + …
          simp [h, h.le, hi, mul_add, add_mul, sum_add_distrib]; congr 1
          --> ⊢ ∑ x ∈ range (cR m), c (t * cn m 5 + j) i * (pr 4 * chz m (t * cn m 5 + j) * cTr m i x) * c (t * cn m 5 + j) x = …
          · exact sc fun _ _ => by ring
          --> ⊢ c (t * cn m 5 + j) i * cd m (t * cn m 5 + j) i * c (t * cn m 5 + j) i = …
          · ring
        --> h : ¬j < cn m 5
        --> ⊢ ∑ x ∈ range (cR m), ∑ x_1 ∈ range (cn m 5 + 1), ∑ x_2 ∈ range (cR m), (c (t * cn m 5 + j) x * if j = x_1 ∧ j < cn m 5 then pr 4 * chz m (t * cn m 5 + j) * cTr m x x_2 + if x = x_2 then cd m (t * cn m 5 + j) x else 0 else 0) * c (t * cn m 5 + x_1) x_2 = 0
        · simp [h]
      --> ⊢ ∑ x ∈ range (cn m 5 + 1), ∑ x_1 ∈ range (cR m), ∑ x_2 ∈ range (cn m 5 + 1), ∑ x_3 ∈ range (cR m), (c (t * cn m 5 + x) x_1 * if x_1 = x_3 then pr 4 * car m x_1 * ∑ e ∈ range (cn m 5), ckz m (t * cn m 5 + e) * (cdl e x * cdl e x_2) else 0) * c (t * cn m 5 + x_2) x_3 = ∑ x ∈ range (cn m 5), pr 4 * ∑ i ∈ range (cR m), car m i * (ckz m (t * cn m 5 + x) * (c (t * cn m 5 + x + 1) i - c (t * cn m 5 + x) i) ^ 2)
      · simp only [mul_sum (s := range (cR m))]; rw [sum_comm, sum_comm (s := range (cn m 5))]; refine sc fun i hi => ?_
        --> i : ℕ;  hi : i < cR m
        --> ⊢ ∑ x ∈ range (cn m 5 + 1), ∑ x_1 ∈ range (cn m 5 + 1), ∑ x_2 ∈ range (cR m), (c (t * cn m 5 + x) i * if i = x_2 then pr 4 * car m i * ∑ e ∈ range (cn m 5), ckz m (t * cn m 5 + e) * (cdl e x * cdl e x_1) else 0) * c (t * cn m 5 + x_1) x_2 = ∑ x ∈ range (cn m 5), pr 4 * (car m i * …)
        simp only [← mul_sum, add_assoc]
        --> ⊢ … = pr 4 * (car m i * ∑ i_1 ∈ range (cn m 5), ckz m (t * cn m 5 + i_1) * (c (t * cn m 5 + (i_1 + 1)) i - c (t * cn m 5 + i_1) i) ^ 2)
        rw [← quad_dl (cn m 5) _ fun j => c (t * cn m 5 + j) i, quad_t3, quad]; simp only [mul_sum (s := range (cn m 5 + 1))]
        --> ⊢ … = ∑ x ∈ range (cn m 5 + 1), ∑ i_1 ∈ range (cn m 5 + 1), pr 4 * (car m i * ((c (t * cn m 5 + x) i * ∑ e ∈ range (cn m 5), ckz m (t * cn m 5 + e) * (cdl e x * cdl e i_1)) * c (t * cn m 5 + i_1) i))
        refine sc fun j _ => sc fun k _ => ?_; simp [hi]; /-> j : ℕ;  x✝¹ : j < cn m 5 + 1;  k : ℕ;  x✝ : k < cn m 5 + 1  ⊢ c (t * cn m 5 + j) i * (pr 4 * car m i * ∑ e ∈ range (cn m 5), ckz m (t * cn m 5 + e) * (cdl e j * cdl e k)) * c (t * cn m 5 + k) i = pr 4 * (car m i * ((c (t * cn m 5 + j) i * ∑ e ∈ range (cn m 5), ckz m (t * cn m 5 + e) * (cdl e j * cdl e k)) * c (t * cn m 5 + k) i)) -/ ring
    --> ⊢ quad (cN m) (fun p q => if p < cD m ∧ q < cD m then cPt m t p q else 0) (x t) = quad (cD m) (cPt m t) (x t)
    · simp only [quad, ← sum_cut (show cD m ≤ cN m by omega)]; refine sc fun p _ => ?_
      --> p : ℕ;  x✝ : p < cN m
      --> ⊢ ∑ x_1 ∈ range (cN m), (x t p * if p < cD m ∧ x_1 < cD m then cPt m t p x_1 else 0) * x t x_1 = if p < cD m then ∑ i ∈ range (cN m), if i < cD m then x t p * cPt m t p i * x t i else 0 else 0
      split_ifs with h <;> simp [h]
  have I (t : ℕ) (h : t ≤ cn m 6) : quad (cD m) (cPt m t) (x t) ≤ ∑ j ∈ range (t * cn m 5), E j := by
    induction t with
    --> h : 0 ≤ cn m 6  ⊢ quad (cD m) (cPt m 0) (x 0) ≤ ∑ j ∈ range (0 * cn m 5), E j
    | zero => simp only [zero_mul, sum_range_zero]; /-> ⊢ quad (cD m) (cPt m 0) (x 0) ≤ 0 -/ exact sum_nonpos fun p _ => sum_nonpos fun q _ => by by_cases k : p < cn m 3; simp [x0 _ _ k]; /-> p : ℕ;  x✝¹ : p ∈ range (cD m);  q : ℕ;  x✝ : q ∈ range (cD m);  k : ¬p < cn m 3  ⊢ x 0 p * cPt m 0 p q * x 0 q ≤ 0 -/ simp [cPt, not_lt.1 k]
    --> ih : t ≤ cn m 6 → quad (cD m) (cPt m t) (x t) ≤ ∑ j ∈ range (t * cn m 5), E j;  h : t + 1 ≤ cn m 6
    --> ⊢ quad (cD m) (cPt m (t + 1)) (x (t + 1)) ≤ ∑ j ∈ range ((t + 1) * cn m 5), E j
    | succ t ih => rw [add_mul, one_mul, sum_range_add]; /-> ⊢ … ≤ ∑ x ∈ range (t * cn m 5), E x + ∑ x ∈ range (cn m 5), E (t * cn m 5 + x) -/ linarith only [ih (by omega), S h]
  have a := I _ le_rfl
  --> a : quad (cD m) (cPt m (cn m 6)) (x (cn m 6)) ≤ ∑ j ∈ range (cn m 6 * cn m 5), E j
  have b : 0 ≤ quad _ _ _ := fin (x (cn m 6))
  --> b : 0 ≤ quad (cD m) (fun p q => cPt m (cn m 6) p q + if p = q then if p < cn m 3 then cS m p else 1 else 0) (x (cn m 6))
  rw [quad_add, quad_diagonal] at b
  --> b : 0 ≤ quad (cD m) (cPt m (cn m 6)) (x (cn m 6)) + ∑ i ∈ range (cD m), (if i < cn m 3 then cS m i else 1) * x (cn m 6) i ^ 2
  rw [show range (cD m) = range (cn m 3 + cR m) from rfl, sum_range_add, sum_eq_zero (s := range (cR m)) (fun p hp => by
    --> b : 0 ≤ … + (∑ x_1 ∈ range (cn m 3), (if x_1 < cn m 3 then cS m x_1 else 1) * x (cn m 6) x_1 ^ 2 + ∑ x_1 ∈ range (cR m), (if cn m 3 + x_1 < cn m 3 then cS m (cn m 3 + x_1) else 1) * x (cn m 6) (cn m 3 + x_1) ^ 2)
    --> p : ℕ;  hp : p ∈ range (cR m)
    --> ⊢ (if cn m 3 + p < cn m 3 then cS m (cn m 3 + p) else 1) * x (cn m 6) (cn m 3 + p) ^ 2 = 0
    rw [x1, Nat.div_eq_of_lt (mem_range.1 hp), add_zero, ← hZ, hc]; simp), sc (n := cn m 3) fun l hl => by rw [x0 _ _ hl, if_pos hl]] at b
  --> b : 0 ≤ … + (∑ i ∈ range (cn m 3), cS m i * (∑ j ∈ range (cn m 6 * cn m 5), ∑ i_1 ∈ range (cR m), c j i_1 * cI m j i_1 i) ^ 2 + 0)
  simp only [← hZ, E, sum_add_distrib, ← mul_sum] at a b
  --> a : … ≤ pr 4 * ∑ i ∈ range (cZ m), chz m i * quad (cR m) (cTr m) (c i) + ∑ x ∈ range (cZ m), ∑ i ∈ range (cR m), cd m x i * c x i ^ 2 + pr 4 * ∑ i ∈ range (cZ m), ∑ i_1 ∈ range (cR m), car m i_1 * (ckz m i * (c (i + 1) i_1 - c i i_1) ^ 2)
  --> b : 0 ≤ … + (∑ x ∈ range (cn m 3), cS m x * (∑ x_1 ∈ range (cZ m), ∑ i ∈ range (cR m), c x_1 i * cI m x_1 i x) ^ 2 + 0)
  have e : ∑ j ∈ range (cZ m), ∑ i ∈ range (cR m), car m i * (ckz m j * (c (j + 1) i - c j i) ^ 2) = ∑ i ∈ range (cR m), car m i * quad (cZ m) (cTz m) (c · i) := by
    rw [sum_comm]; refine sc fun i _ => ?_; rw [← mul_sum]; congr 1
    --> i : ℕ;  x✝ : i < cR m
    --> ⊢ ∑ i_1 ∈ range (cZ m), ckz m i_1 * (c (i_1 + 1) i - c i_1 i) ^ 2 = quad (cZ m) (cTz m) fun x => c x i
    refine Eq.trans ?_ (quad_dl _ _ _).symm; simp only [ckz, ite_mul, zero_mul]; /-> ⊢ (∑ i_1 ∈ range (cZ m), if i_1 < cn m 1 then 1 / (chz m i_1 / 2 + chz m (i_1 + 1) / 2) * (c (i_1 + 1) i - c i_1 i) ^ 2 else 0) = ∑ e ∈ range (cn m 1), 1 / (chz m e / 2 + chz m (e + 1) / 2) * (c (e + 1) i - c e i) ^ 2 -/ exact sum_cut (Nat.le_succ _) _
  rw [e] at a; /-> a : … ≤ … + pr 4 * ∑ i ∈ range (cR m), car m i * quad (cZ m) (cTz m) fun x => c x i -/ linarith only [a, b]

theorem cA_pos (H : Cell.Facts) {m} (hm : m < MC) (c : ℕ → ℕ → ℝ) :
    0 ≤ pr 4 * ∑ j ∈ range (cZ m), chz m j * quad (cR m) (cTr m) (c j) + ∑ j ∈ range (cZ m), ∑ i ∈ range (cR m), cd m j i * c j i ^ 2 +
      pr 4 * ∑ i ∈ range (cR m), car m i * quad (cZ m) (cTz m) (c · i) + ∑ l ∈ range (cn m 3), cS m l * (∑ j ∈ range (cZ m), ∑ i ∈ range (cR m), c j i * cI m j i l) ^ 2 := by
  refine (cA_pos' H hm (fun j => if j < cZ m then c j else 0) (by simp)).trans_eq ?_
  --> ⊢ (pr 4 * ∑ j ∈ range (cZ m), chz m j * quad (cR m) (cTr m) (if j < cZ m then c j else 0) + ∑ j ∈ range (cZ m), ∑ i ∈ range (cR m), cd m j i * (if j < cZ m then c j else 0) i ^ 2 + pr 4 * ∑ i ∈ range (cR m), car m i * quad (cZ m) (cTz m) fun x => (if x < cZ m then c x else 0) i) + ∑ l ∈ range (cn m 3), cS m l * (∑ j ∈ range (cZ m), ∑ i ∈ range (cR m), (if j < cZ m then c j else 0) i * cI m j i l) ^ 2 = …
  refine congrArg₂ _ (congrArg₂ _ (congrArg₂ _ (congrArg _ (sc fun j h => ?_)) (sc fun j h => ?_))
    (congrArg _ (sc fun i _ => congrArg _ (sc fun j h => sc fun k l => ?_)))) (sc fun l _ => congrArg _ (congrArg (· ^ 2) (sc fun j h => ?_))) <;> simp only [*, if_true]

theorem Jz_d {a} (ha : 0 < a) (u x) : HasDerivAt (Jz a u) (exp (-a * x ^ 2 + 2 * u * x)) x := by
  have e (y : ℝ) : HasDerivAt Numerics.erf (2 / √π * exp (-y ^ 2)) y :=
    (Continuous.integral_hasStrictDerivAt (f := fun t => exp (-t ^ 2)) (by fun_prop) 0 y).hasDerivAt.const_mul _
  refine ((((e _).comp x (((hasDerivAt_id' x).sub_const (u / a)).const_mul √a)).const_mul _).const_mul _).congr_deriv ?_
  --> ⊢ rexp (u * u / a) * (√π / (2 * √a) * (2 / √π * rexp (-(√a * (x - u / a)) ^ 2) * (√a * 1))) = rexp (-a * x ^ 2 + 2 * u * x)
  rw [show -a * x ^ 2 + 2 * u * x = u * u / a + -(√a * (x - u / a)) ^ 2 by rw [mul_pow, sq_sqrt ha.le]; field_simp; ring, exp_add]
  --> ⊢ … = rexp (u * u / a) * rexp (-(√a * (x - u / a)) ^ 2)
  field_simp
theorem Jr_d {a} (ha : 0 < a) (n x) : HasDerivAt (Jr n a) (x ^ n * exp (-a * x ^ 2)) x := by
  have E := ((hasDerivAt_pow 2 x).const_mul (-a)).exp
  --> E : HasDerivAt (fun x => rexp (-a * x ^ 2)) (rexp (-a * x ^ 2) * (-a * (↑2 * x ^ (2 - 1)))) x
  induction n using Nat.twoStepInduction with
  --> ⊢ HasDerivAt (Jr 0 a) (x ^ 0 * rexp (-a * x ^ 2)) x
  | zero => rw [show Jr 0 a = Jz a 0 by ext; rw [Jr]; rfl]; /-> ⊢ HasDerivAt (Jz a 0) (x ^ 0 * rexp (-a * x ^ 2)) x -/ simpa using Jz_d ha 0 x
  --> ⊢ HasDerivAt (Jr 1 a) (x ^ 1 * rexp (-a * x ^ 2)) x
  | one => rw [show Jr 1 a = fun x => -exp (-a * x ^ 2) / (2 * a) by ext; rw [Jr]; rfl]; /-> ⊢ HasDerivAt (fun x => -rexp (-a * x ^ 2) / (2 * a)) (x ^ 1 * rexp (-a * x ^ 2)) x -/ exact (E.fun_neg.div_const _).congr_deriv (by push_cast; /-> ⊢ -(rexp (-a * x ^ 2) * (-a * (2 * x ^ 1))) / (2 * a) = x ^ 1 * rexp (-a * x ^ 2) -/ field_simp)
  | more n ih _ =>
    --> ih : HasDerivAt (Jr n a) (x ^ n * rexp (-a * x ^ 2)) x
    --> a✝ : HasDerivAt (Jr (n + 1) a) (x ^ (n + 1) * rexp (-a * x ^ 2)) x
    --> ⊢ HasDerivAt (Jr (n + 2) a) (x ^ (n + 2) * rexp (-a * x ^ 2)) x
    rw [show Jr (n + 2) a = fun x => ((n + 1 : ℕ) * Jr n a x - x ^ (n + 1) * exp (-a * x ^ 2)) / (2 * a) by ext; rw [Jr]; /-> ⊢ (if n + 2 = 0 then Jz a 0 x✝ else if n + 2 = 1 then -rexp (-a * x✝ ^ 2) / (2 * a) else (↑(n + 2 - 1) * Jr (n + 2 - 2) a x✝ - x✝ ^ (n + 2 - 1) * rexp (-a * x✝ ^ 2)) / (2 * a)) = (↑(n + 1) * Jr n a x✝ - x✝ ^ (n + 1) * rexp (-a * x✝ ^ 2)) / (2 * a) -/ simp]
    --> ⊢ HasDerivAt (fun x => (↑(n + 1) * Jr n a x - x ^ (n + 1) * rexp (-a * x ^ 2)) / (2 * a)) (x ^ (n + 2) * rexp (-a * x ^ 2)) x
    exact (((ih.const_mul _).fun_sub ((hasDerivAt_pow _ x).fun_mul E)).div_const _).congr_deriv (by push_cast; field_simp; /-> ⊢ (↑n + 1) * x ^ n - ((↑n + 1) * x ^ n + -(a * x * x ^ (n + 1) * 2)) = a * 2 * x ^ (n + 2) -/ ring)
def ee (n : ℕ) (a u : ℝ) (p : ℝ × ℝ) : ℝ := p.1 ^ n * exp (-a * p.1 ^ 2) * exp (-a * p.2 ^ 2 + 2 * u * p.2)
@[fun_prop] theorem ee_cont (n a u) : Continuous (ee n a u) := by unfold ee; /-> ⊢ Continuous fun p => p.1 ^ n * rexp (-a * p.1 ^ 2) * rexp (-a * p.2 ^ 2 + 2 * u * p.2) -/ fun_prop
theorem BI_ee {a} (ha : 0 < a) (n u l r c d) : BI l r c d (ee n a u) = (Jr (n + 1) a r - Jr (n + 1) a l) * (Jz a u d - Jz a u c) := by
  rw [← ii_ftc _ _ (Jz_d ha u), ← ii_ftc _ _ (Jr_d ha _)]
  --> ⊢ BI l r c d (ee n a u) = (∫ (x : ℝ) in l..r, x ^ (n + 1) * rexp (-a * x ^ 2)) * ∫ (x : ℝ) in c..d, rexp (-a * x ^ 2 + 2 * u * x)
  refine (BI_prod (fun r => r ^ n * exp (-a * r ^ 2)) fun z => exp (-a * z ^ 2 + 2 * u * z)).trans ?_
  --> ⊢ (∫ (r : ℝ) in l..r, r * (r ^ n * rexp (-a * r ^ 2))) * ∫ (z : ℝ) in c..d, rexp (-a * z ^ 2 + 2 * u * z) = …
  simp only [pow_succ' _ n, mul_assoc]
theorem tot_ee {a} (ha : 0 < a) (m u) : ∫ p : ℝ × ℝ in Set.Ioi 0 ×ˢ Set.univ, p.1 * ee (m + m) a u p = m.factorial / (2 * a ^ (m + 1)) * (exp (u * u / a) * √(π / a)) := by
  have := integral_rpow_mul_exp_neg_mul_rpow (p := 2) (q := (m + m + 1 : ℕ)) (by norm_num) (by linarith [Nat.cast_nonneg (α := ℝ) (m + m + 1)]) ha
  --> this : ∫ (x : ℝ) in Set.Ioi 0, x ^ ↑(m + m + 1) * rexp (-a * x ^ 2) = a ^ (-(↑(m + m + 1) + 1) / 2) * (1 / 2) * Gamma ((↑(m + m + 1) + 1) / 2)
  simp only [rpow_natCast, rpow_two] at this
  --> this : ∫ (x : ℝ) in Set.Ioi 0, x ^ (m + m + 1) * rexp (-a * x ^ 2) = …
  have e (p : ℝ × ℝ) : p.1 * ee (m + m) a u p = p.1 ^ (m + m + 1) * exp (-a * p.1 ^ 2) * (exp (u * u / a) * exp (-a * (p.2 - u / a) ^ 2)) := by
    rw [ee, ← exp_add, show u * u / a + -a * (p.2 - u / a) ^ 2 = -a * p.2 ^ 2 + 2 * u * p.2 by field_simp; ring]; /-> ⊢ p.1 * (p.1 ^ (m + m) * rexp (-a * p.1 ^ 2) * rexp (-a * p.2 ^ 2 + 2 * u * p.2)) = … * rexp (-a * p.2 ^ 2 + 2 * u * p.2) -/ ring
  simp only [e]
  --> ⊢ ∫ (p : ℝ × ℝ) in Set.Ioi 0 ×ˢ Set.univ, p.1 ^ (m + m + 1) * rexp (-a * p.1 ^ 2) * (rexp (u * u / a) * rexp (-a * (p.2 - u / a) ^ 2)) = …
  rw [Measure.volume_eq_prod, setIntegral_prod_mul (fun r : ℝ => r ^ (m + m + 1) * exp (-a * r ^ 2)) fun z => exp (u * u / a) * exp (-a * (z - u / a) ^ 2),
    this, neg_div, show (((m + m + 1 : ℕ) : ℝ) + 1) / 2 = m + 1 by push_cast; ring, Gamma_nat_eq_factorial, rpow_neg ha.le, rpow_add_one ha.ne', rpow_natCast,
    setIntegral_univ, integral_const_mul, integral_sub_right_eq_self (fun z => exp (-a * z ^ 2)), integral_gaussian]; /-> ⊢ (a ^ m * a)⁻¹ * (1 / 2) * ↑m.factorial * (rexp (u * u / a) * √(π / a)) = … -/ ring

def chi2 (m l : ℕ) (x : ℝ × ℝ) : ℝ := ∑ p ∈ range (cn m 2), cC m l p * ee m (ca m p) (cu m p) x
@[fun_prop] theorem chi2_cont (m l) : Continuous (chi2 m l) := by unfold chi2; /-> ⊢ Continuous fun x => ∑ p ∈ range (cn m 2), cC m l p * ee m (ca m p) (cu m p) x -/ fun_prop
theorem ca_pos (m p) : 0 < ca m p := pos_pos _
theorem BI_lin {a b c d} (n) (k : ℕ → ℝ) {f : ℕ → ℝ × ℝ → ℝ} (h : ∀ i, Continuous (f i)) :
    BI a b c d (fun p => ∑ i ∈ range n, k i * f i p) = ∑ i ∈ range n, k i * BI a b c d (f i) := by
  rw [BI_sum _ fun i => (h i).const_mul _]; /-> ⊢ (∑ i ∈ range n, BI a b c d fun x => k i * f i x) = ∑ i ∈ range n, k i * BI a b c d (f i) -/ simp only [BI_mul]
theorem BC_chi {m j i} (hj : j < cZ m) (hi : i < cR m) (x : ℕ → ℝ) :
    BC m j i (fun p => ∑ l ∈ range (cn m 3), x l * chi2 m l p) = ∑ l ∈ range (cn m 3), x l * cI m j i l := by
  rw [BC, BI_lin _ _ (chi2_cont m)]; refine sc fun l hl => ?_
  --> l : ℕ;  hl : l < cn m 3
  --> ⊢ x l * BI (cr m i) (cr m (i + 1)) (cz m j) (cz m (j + 1)) (chi2 m l) = x l * cI m j i l
  unfold chi2; rw [BI_lin _ _ fun _ => ee_cont ..]; /-> ⊢ x l * ∑ i_1 ∈ range (cn m 2), cC m l i_1 * BI (cr m i) (cr m (i + 1)) (cz m j) (cz m (j + 1)) (ee m (ca m i_1) (cu m i_1)) = x l * cI m j i l -/ simp only [BI_ee (ca_pos ..), cI, cIr, cIz, hi, hj, hl, and_self, if_true]

theorem cG_le (H : Cell.Facts) {m} (hm : m < MC) {R} (R0 : 0 ≤ R) (x : ℕ → ℝ) {X} (hX : X = fun p => ∑ l ∈ range (cn m 3), x l * chi2 m l p) :
    ∑ j ∈ range (cZ m), ∑ i ∈ range (cR m), (cpr m i + cpz m j) / pr 6 * (BC m j i (fun p => X p ^ 2) - BC m j i X ^ 2 / (car m i * chz m j)) +
      (BI 0 R (-R) R (fun p => X p ^ 2) - BB m fun p => X p ^ 2) / pr 8 ≤ ∑ l ∈ range (cn m 3), Numerics.pos (cM0 m l) * x l ^ 2 := by
  let y (p : ℕ) := ∑ l ∈ range (cn m 3), x l * cC m l p
  let N := cn m 2
  let k (t : ℕ) := y (t / N) * y (t % N); let a (t : ℕ) := ca m (t / N) + ca m (t % N); let u (t : ℕ) := cu m (t / N) + cu m (t % N)
  have ha (t : ℕ) : 0 < a t := add_pos (ca_pos ..) (ca_pos ..)
  have e (p : ℝ × ℝ) : X p ^ 2 = ∑ t ∈ range (N * N), k t * ee (m + m) (a t) (u t) p := by
    have : X p = ∑ q ∈ range N, y q * ee m (ca m q) (cu m q) p := by simp only [hX, chi2, y, mul_sum, sum_mul, mul_assoc]; /-> ⊢ ∑ l ∈ range (cn m 3), ∑ i ∈ range (cn m 2), x l * (cC m l i * ee m (ca m i) (cu m i) p) = ∑ x_1 ∈ range N, ∑ x_2 ∈ range (cn m 3), x x_2 * (cC m x_2 x_1 * ee m (ca m x_1) (cu m x_1) p) -/ exact sum_comm
    rw [this, sq, sum_mul_sum, ← sum_range_div_mod]
    --> ⊢ ∑ p_1 ∈ range (N * N), y (p_1 / N) * ee m (ca m (p_1 / N)) (cu m (p_1 / N)) p * (y (p_1 % N) * ee m (ca m (p_1 % N)) (cu m (p_1 % N)) p) = …
    exact sc fun t _ => by simp only [k, a, u, ee, neg_add, add_mul, mul_add, exp_add]; /-> t : ℕ;  x✝ : t < N * N  ⊢ (long) -/ ring
  have h1 : ∑ t ∈ range (N * N), k t * cGf m (a t) (u t) ≤ ∑ l ∈ range (cn m 3), Numerics.pos (cM0 m l) * x l ^ 2 +
      ∑ j ∈ range (cZ m), ∑ i ∈ range (cR m), (cpr m i + cpz m j) / pr 6 * (BC m j i X ^ 2 / (car m i * chz m j)) := by
    have := (H.2.2.2.2.2.1 m hm x).trans_eq (quad_t3 _ _ x)
    --> this : 0 ≤ quad (cn m 3) (fun i j => (if i = j then pos (cM0 m i) else 0) + ∑ jj ∈ range (cZ m), ∑ ii ∈ range (cR m), cwv m jj ii * (cI m jj ii i * cI m jj ii j) - ∑ p ∈ range (cn m 2), cC m i p * cGh m j p) x
    rw [quad_sub, quad_add, quad_diagonal, quad_sum, sub_nonneg] at this
    --> this : quad (cn m 3) (fun i j => …) x ≤ ∑ i ∈ range (cn m 3), pos (cM0 m i) * x i ^ 2 + ∑ a ∈ range (cZ m), quad (cn m 3) (fun i j => ∑ ii ∈ range (cR m), cwv m a ii * (cI m a ii i * cI m a ii j)) x
    refine le_of_eq_of_le ?_ (this.trans_eq ?_)
    --> ⊢ … = quad (cn m 3) (fun i j => ∑ p ∈ range (cn m 2), cC m i p * cGh m j p) x
    · simp only [cGh, mul_sum, ← mul_assoc]
      --> ⊢ … = quad (cn m 3) (fun i j => ∑ p ∈ range (cn m 2), ∑ x ∈ range (cn m 2), cC m i p * cGp m (max p x) (min p x) * cC m j x) x
      refine Eq.trans ?_ (quad_conj _ _ _)
      --> ⊢ … = quad (cn m 2) (fun p x => cGp m (max p x) (min p x)) fun i => ∑ a ∈ range (cn m 3), x a * cC m a i
      rw [sum_range_div_mod N N fun p q => y p * y q * cGf m (ca m p + ca m q) (cu m p + cu m q)]
      --> ⊢ ∑ i ∈ range N, ∑ j ∈ range N, y i * y j * cGf m (ca m i + ca m j) (cu m i + cu m j) = …
      refine sc fun p hp => sc fun q hq => ?_
      --> p : ℕ;  hp : p < N;  q : ℕ;  hq : q < N
      --> ⊢ y p * y q * cGf m (ca m p + ca m q) (cu m p + cu m q) = (fun i => …) p * (fun p x => cGp m (max p x) (min p x)) p q * (fun i => ∑ a ∈ range (cn m 3), x a * cC m a i) q
      beta_reduce
      --> ⊢ … = (∑ a ∈ range (cn m 3), x a * cC m a p) * cGp m (max p q) (min p q) * ∑ a ∈ range (cn m 3), x a * cC m a q
      rw [cGp, if_pos ⟨max_lt hp hq, by omega⟩, mul_right_comm]
      --> ⊢ y p * … * y q = … * cGf m (ca m (max p q) + ca m (min p q)) (cu m (max p q) + cu m (min p q)) * …
      rcases le_total p q with h | h <;> simp only [h, max_eq_left, max_eq_right, min_eq_left, min_eq_right, y, add_comm]
    --> ⊢ ∑ i ∈ range (cn m 3), pos (cM0 m i) * x i ^ 2 + ∑ a ∈ range (cZ m), quad (cn m 3) (fun i j => ∑ ii ∈ range (cR m), cwv m a ii * (cI m a ii i * cI m a ii j)) x = …
    · congr 1; refine sc fun j hj => ?_
      --> j : ℕ;  hj : j < cZ m
      --> ⊢ quad (cn m 3) (fun i j_1 => ∑ ii ∈ range (cR m), cwv m j ii * (cI m j ii i * cI m j ii j_1)) x = …
      rw [quad_sq]; refine sc fun i hi => ?_
      --> i : ℕ;  hi : i < cR m  ⊢ cwv m j i * (∑ i_1 ∈ range (cn m 3), x i_1 * cI m j i i_1) ^ 2 = …
      rw [hX, BC_chi hj hi, cwv, if_pos ⟨hj, hi⟩]; /-> ⊢ (cpr m i + cpz m j) / pr 6 / (car m i * chz m j) * … = (cpr m i + cpz m j) / pr 6 * ((∑ l ∈ range (cn m 3), x l * cI m j i l) ^ 2 / (car m i * chz m j)) -/ ring
  clear_value k a u
  have h2 : BI 0 R (-R) R (fun p => X p ^ 2) ≤ ∑ t ∈ range (N * N), k t * (m.factorial / (2 * a t ^ (m + 1)) * (exp (u t * u t / a t) * √(π / a t))) := by
    have I (t : ℕ) : IntegrableOn (fun p : ℝ × ℝ => k t * (p.1 * ee (m + m) (a t) (u t) p)) (Set.Ioi 0 ×ˢ Set.univ) :=
      (Integrable.of_integral_ne_zero (by have := ha t; rw [tot_ee this]; positivity)).const_mul _
    have e' (p : ℝ × ℝ) : ∑ t ∈ range (N * N), k t * (p.1 * ee (m + m) (a t) (u t) p) = p.1 * X p ^ 2 := by simp only [e, mul_sum, mul_left_comm]
    have I' : IntegrableOn (fun p : ℝ × ℝ => p.1 * X p ^ 2) (Set.Ioi 0 ×ˢ Set.univ) := by simp only [← e']; /-> ⊢ IntegrableOn (fun p => ∑ t ∈ range (N * N), k t * (p.1 * ee (m + m) (a t) (u t) p)) (Set.Ioi 0 ×ˢ Set.univ) volume -/ exact integrable_finsetSum _ fun t _ => I t
    have sub : Set.Ioc 0 R ×ˢ Set.Ioc (-R) R ⊆ Set.Ioi 0 ×ˢ Set.univ := Set.prod_mono Set.Ioc_subset_Ioi_self (by simp)
    simp only [← tot_ee (ha _), ← integral_const_mul]
    --> ⊢ (BI 0 R (-R) R fun p => X p ^ 2) ≤ ∑ x ∈ range (N * N), ∫ (a_1 : ℝ × ℝ) in Set.Ioi 0 ×ˢ Set.univ, k x * (a_1.1 * ee (m + m) (a x) (u x) a_1)
    rw [← integral_finsetSum _ fun t _ => I t, BI_swap R0 (by linarith) (by rw [hX]; fun_prop)]; simp only [e']
    --> ⊢ ∫ (r : ℝ) in 0..R, r * ∫ (z : ℝ) in -R..R, X (r, z) ^ 2 ≤ ∫ (a : ℝ × ℝ) in Set.Ioi 0 ×ˢ Set.univ, a.1 * X a ^ 2
    refine le_of_eq_of_le ?_ (setIntegral_mono_set (s := Set.Ioc 0 R ×ˢ Set.Ioc (-R) R) I' ((ae_restrict_mem (measurableSet_Ioi.prod .univ)).mono fun p hp => mul_nonneg (le_of_lt hp.1) (sq_nonneg _)) (.of_forall sub))
    --> ⊢ … = ∫ (x : ℝ × ℝ) in Set.Ioc 0 R ×ˢ Set.Ioc (-R) R, x.1 * X x ^ 2
    rw [Measure.volume_eq_prod, setIntegral_prod _ (I'.mono_set sub)]
    --> ⊢ … = ∫ (x : ℝ) in Set.Ioc 0 R, ∫ (y : ℝ) in Set.Ioc (-R) R, (x, y).1 * X (x, y) ^ 2
    simp only [intervalIntegral.integral_of_le R0, intervalIntegral.integral_of_le (neg_le_self R0), integral_const_mul]
  have p8 := pr_pos 8
  --> p8 : 0 < pr 8
  grw [h2]
  --> ⊢ … + (∑ t ∈ range (N * N), k t * (↑m.factorial / (2 * a t ^ (m + 1)) * (rexp (u t * u t / a t) * √(π / a t))) - BB m fun p => X p ^ 2) / pr 8 ≤ …
  simp only [mul_sub, sum_sub_distrib]
  --> ⊢ (∑ x ∈ range (cZ m), ∑ x_1 ∈ range (cR m), (cpr m x_1 + cpz m x) / pr 6 * BC m x x_1 fun p => X p ^ 2) - ∑ x ∈ range (cZ m), ∑ x_1 ∈ range (cR m), (cpr m x_1 + cpz m x) / pr 6 * (BC m x x_1 X ^ 2 / (car m x_1 * chz m x)) + … ≤ …
  rw [sub_add_eq_add_sub, sub_le_iff_le_add]; refine le_of_eq_of_le ?_ h1
  --> ⊢ … + … = ∑ t ∈ range (N * N), k t * cGf m (a t) (u t)
  simp only [e, BC, BB, BI_lin _ _ fun _ => ee_cont .., BI_ee (ha _), mul_sum]
  --> ⊢ ∑ x ∈ range (cZ m), ∑ x_1 ∈ range (cR m), ∑ i ∈ range (N * N), (cpr m x_1 + cpz m x) / pr 6 * (k i * ((Jr (m + m + 1) (a i) (cr m (x_1 + 1)) - Jr (m + m + 1) (a i) (cr m x_1)) * (Jz (a i) (u i) (cz m (x + 1)) - Jz (a i) (u i) (cz m x)))) + (… - ∑ x ∈ range (N * N), k x * ((Jr (m + m + 1) (a x) (cr m (cR m)) - Jr (m + m + 1) (a x) 0) * (Jz (a x) (u x) (cz m (cZ m)) - Jz (a x) (u x) (cz m 0)))) / pr 8 = …
  rw [← sum_c3, ← sum_sub_distrib, sum_div, ← sum_add_distrib]
  --> ⊢ ∑ x ∈ range (N * N), (∑ i ∈ range (cZ m), ∑ j ∈ range (cR m), (cpr m j + cpz m i) / pr 6 * (k x * ((Jr (m + m + 1) (a x) (cr m (j + 1)) - Jr (m + m + 1) (a x) (cr m j)) * (Jz (a x) (u x) (cz m (i + 1)) - Jz (a x) (u x) (cz m i)))) + (k x * (↑m.factorial / (2 * a x ^ (m + 1)) * (rexp (u x * u x / a x) * √(π / a x))) - …) / pr 8) = …
  refine sc fun t _ => ?_
  --> t : ℕ;  x✝ : t < N * N  ⊢ (long)
  simp only [cGf, mul_add (k t)]; congr 1
  · rw [← sum_range_sub fun j => Jz (a t) (u t) (cz m j), ← sum_range_sub fun i => Jr (m + m + 1) (a t) (cr m i)]
    simp only [mul_sum, sum_mul, ← sum_add_distrib, sum_div]; exact sc fun _ _ => sc fun _ _ => by ring
  · rw [cr_zero]; ring

theorem Um_out (H : Cell.Facts) {m} (hm : m < MC) {r z} (h0 : 0 ≤ r) (h : cr m (cR m) ≤ r ∨ z ≤ cz m 0 ∨ cz m (cZ m) ≤ z) : pr 8 ≤ Um m (r, z) := by
  have K (z : ℝ) (h : cr m (cR m) ≤ r ∨ z < cz m 0 ∨ cz m (cZ m) ≤ z) : pr 8 ≤ Um m (r, z) := by
    rcases Um_cases H m (z := z) h0 with k | ⟨j, hj, i, hi, a, b, c⟩
    --> k : pr 8 ≤ Um m (r, z)
    · exact k
    --> j : ℕ;  hj : j < NFZ;  i : ℕ;  hi : i < NFR;  a : fr i ≤ r ∧ r < fr (i + 1)
    --> b : fz j ≤ z ∧ z < fz (j + 1);  c : vm m j i ≤ Um m (r, z)
    rcases H.2.2.1 m hm j hj i hi with ⟨k1, k2, k3⟩ | k
    --> k1 : i < cri m (cR m);  k2 : czi m 0 ≤ j;  k3 : j < czi m (cZ m)
    · have k1 := fr_mono.monotone (Nat.add_one_le_of_lt k1); have k2 := fz_mono.monotone k2; have k3 := fz_mono.monotone (Nat.add_one_le_of_lt k3)
      --> k1 : fr (i + 1) ≤ fr (cri m (cR m));  k2 : fz (czi m 0) ≤ fz j;  k3 : fz (j + 1) ≤ fz (czi m (cZ m))
      simp only [cr, cz] at h; /-> h : fr (cri m (cR m)) ≤ r ∨ z < fz (czi m 0) ∨ fz (czi m (cZ m)) ≤ z -/ rcases h with h | h | h <;> linarith [a.2, b.1, b.2]
    --> k : pr 8 ≤ vm m j i
    · exact k.trans c
  rcases h with h | h | h
  --> h : cr m (cR m) ≤ r
  · exact K z (.inl h)
  --> h : z ≤ cz m 0
  · have : closure (Set.Iio (cz m 0)) ⊆ {z | pr 8 ≤ Um m (r, z)} := closure_minimal (fun z h => K z (.inr (.inl h))) (isClosed_le continuous_const (by fun_prop))
    exact this (by simpa)
  --> h : cz m (cZ m) ≤ z
  · exact K z (.inr (.inr h))

theorem cell2 (H : Cell.Facts) {m} (hm : m < MC) {R} (hR : |cr m (cR m)| + |cz m 0| + |cz m (cZ m)| ≤ R) {F Fr Fz} (C : C2 F Fr Fz) :
    0 ≤ BI 0 R (-R) R (fun p => th * (Fr p ^ 2 + Fz p ^ 2) + Um m p * F p ^ 2) +
      ∑ l ∈ range (cn m 3), cM m l * BI 0 R (-R) R (fun p => chi2 m l p * F p) ^ 2 := by
  have c0 := C.c; have c1 := C.cr; have c2 := C.cz
  --> c0 : Continuous F;  c1 : Continuous Fr;  c2 : Continuous Fz
  have p4 := pr_pos 4; have p5 := pr_pos 5; have p6 := pr_pos 6; have p8 := pr_pos 8; have t0 := th_pos
  --> p4 : 0 < pr 4;  p5 : 0 < pr 5;  p6 : 0 < pr 6;  p8 : 0 < pr 8;  t0 : 0 < th
  have vol (j i : ℕ) : 0 < car m i * chz m j := mul_pos (ar_pos (cr_nn ..) (cr_lt ..)) (sub_pos.2 (cz_lt ..))
  obtain ⟨c, hc⟩ : ∃ c : ℕ → ℕ → ℝ, ∀ j i, BC m j i F = car m i * chz m j * c j i := ⟨_, fun j i => (mul_div_cancel₀ _ (vol j i).ne').symm⟩
  have hA := cA_pos H hm c
  --> hA : 0 ≤ (pr 4 * ∑ j ∈ range (cZ m), chz m j * quad (cR m) (cTr m) (c j) + ∑ j ∈ range (cZ m), ∑ i ∈ range (cR m), cd m j i * c j i ^ 2 + pr 4 * ∑ i ∈ range (cR m), car m i * quad (cZ m) (cTz m) fun x => c x i) + ∑ l ∈ range (cn m 3), cS m l * (∑ j ∈ range (cZ m), ∑ i ∈ range (cR m), c j i * cI m j i l) ^ 2
  obtain ⟨yb, hx⟩ : ∃ x : ℕ → ℝ, ∀ l, ∑ j ∈ range (cZ m), ∑ i ∈ range (cR m), c j i * cI m j i l = x l := ⟨_, fun _ => rfl⟩
  obtain ⟨x, hxx⟩ : ∃ x : ℕ → ℝ, ∀ l, Numerics.pos (cM0 m l) * x l = yb l - BI 0 R (-R) R (fun p => chi2 m l p * F p) := ⟨_, fun _ => mul_div_cancel₀ _ (pos_pos _).ne'⟩
  simp only [hx] at hA
  --> hA : 0 ≤ … + ∑ x ∈ range (cn m 3), cS m x * yb x ^ 2
  obtain ⟨X, hX⟩ : ∃ X : ℝ × ℝ → ℝ, X = fun p => ∑ l ∈ range (cn m 3), x l * chi2 m l p := ⟨_, rfl⟩
  have cX : Continuous X := by rw [hX]; /-> ⊢ Continuous fun p => ∑ l ∈ range (cn m 3), x l * chi2 m l p -/ fun_prop
  have hG := cG_le H hm (le_trans (by positivity) hR) x hX
  --> hG : ∑ j ∈ range (cZ m), ∑ i ∈ range (cR m), (cpr m i + cpz m j) / pr 6 * ((BC m j i fun p => X p ^ 2) - BC m j i X ^ 2 / (car m i * chz m j)) + ((BI 0 R (-R) R fun p => X p ^ 2) - BB m fun p => X p ^ 2) / pr 8 ≤ ∑ l ∈ range (cn m 3), pos (cM0 m l) * x l ^ 2
  have k1 : ∑ j ∈ range (cZ m), chz m j * quad (cR m) (cTr m) (c j) ≤ BB m fun p => Fr p ^ 2 := by
    rw [BB_eq (by fun_prop)]; refine sle fun j _ => ?_
    --> j : ℕ;  x✝ : j < cZ m
    --> ⊢ chz m j * quad (cR m) (cTr m) (c j) ≤ ∑ i ∈ range (cR m), BC m j i fun p => Fr p ^ 2
    refine (congrArg (chz m j * ·) (quad_dl _ _ _)).trans_le ?_
    --> ⊢ chz m j * ∑ e ∈ range (cn m 0), 1 / (cRU (cr m e) (cr m (e + 1)) + cRD (cr m (e + 1)) (cr m (e + 1 + 1))) * (c j (e + 1) - c j e) ^ 2 ≤ …
    exact chain _ _ (fun i => ∫ z in cz m j..cz m (j + 1), F (cr m i, z)) _ (fun i => RU (cr m i) (cr m (i + 1))) (fun i => RD (cr m i) (cr m (i + 1))) _
      fun i _ t s hs => C.fr (cr_nn ..) (cr_lt ..) (cz_lt ..) (hc j i) t s fun h => hs ((cr_mono m).injective h)
  have k2 : ∑ i ∈ range (cR m), car m i * quad (cZ m) (cTz m) (c · i) ≤ BB m fun p => Fz p ^ 2 := by
    rw [BB_eq (by fun_prop), sum_comm]; refine sle fun i _ => ?_
    --> i : ℕ;  x✝ : i < cR m
    --> ⊢ (car m i * quad (cZ m) (cTz m) fun x => c x i) ≤ ∑ x ∈ range (cZ m), BC m x i fun p => Fz p ^ 2
    refine (congrArg (car m i * ·) (quad_dl _ _ _)).trans_le ?_
    --> ⊢ car m i * ∑ e ∈ range (cn m 1), 1 / (chz m e / 2 + chz m (e + 1) / 2) * (c (e + 1) i - c e i) ^ 2 ≤ …
    exact chain _ _ (fun j => ∫ r in cr m i..cr m (i + 1), r * F (r, cz m j)) (c · i) (fun j => chz m j / 2) (fun j => chz m j / 2) _
      fun j _ t s _ => C.fz (cr_nn ..) (cr_lt ..) (cz_lt ..) (hc j i) t s
  obtain ⟨G, hGd⟩ : ∃ G : ℝ × ℝ → ℝ, G = fun p => th * (Fr p ^ 2 + Fz p ^ 2) + Um m p * F p ^ 2 := ⟨_, rfl⟩
  have cG : Continuous G := by rw [hGd]; /-> ⊢ Continuous fun p => th * (Fr p ^ 2 + Fz p ^ 2) + Um m p * F p ^ 2 -/ fun_prop
  have k3 (j i : ℕ) : pr 4 * (BC m j i (fun p => Fr p ^ 2) + BC m j i fun p => Fz p ^ 2) + cd m j i * c j i ^ 2 + 2 * (c j i * BC m j i X) ≤ BC m j i G + 2 * BC m j i (fun p => X p * F p) +
      (cpr m i + cpz m j) / pr 6 * (BC m j i (fun p => X p ^ 2) - BC m j i X ^ 2 / (car m i * chz m j)) ∨ ¬(j < cZ m ∧ i < cR m) := by
    refine or_not_of_imp fun ⟨hj, hi⟩ => ?_
    --> x✝ : j < cZ m ∧ i < cR m;  hj : j < cZ m;  hi : i < cR m
    --> ⊢ pr 4 * ((BC m j i fun p => Fr p ^ 2) + BC m j i fun p => Fz p ^ 2) + cd m j i * c j i ^ 2 + 2 * (c j i * BC m j i X) ≤ (BC m j i G + 2 * BC m j i fun p => X p * F p) + (cpr m i + cpz m j) / pr 6 * ((BC m j i fun p => X p ^ 2) - BC m j i X ^ 2 / (car m i * chz m j))
    have a1 := cd_le H hm hj hi c0 (hc j i)
    --> a1 : cd m j i * c j i ^ 2 ≤ (BC m j i fun p => Um m p * F p ^ 2) + cP m j i * BC m j i fun p => (F p - c j i) ^ 2
    have a2 : BC m j i (fun p => (F p - c j i) ^ 2) ≤ cpr m i * BC m j i (fun p => Fr p ^ 2) + cpz m j * BC m j i fun p => Fz p ^ 2 := C.poin (cr_nn ..) (cr_lt ..) (cz_lt ..) (hc j i)
    have nn (f : ℝ × ℝ → ℝ) : 0 ≤ BC m j i fun p => f p ^ 2 := BI_nn (cr_nn ..) (cr_lt ..).le (cz_lt ..).le fun _ _ _ _ _ _ => sq_nonneg _
    have n1 := nn Fr; have n2 := nn Fz
    --> n1 : 0 ≤ BC m j i fun p => Fr p ^ 2;  n2 : 0 ≤ BC m j i fun p => Fz p ^ 2
    have q1 : 0 < cpr m i := CR_pos (cr_nn ..) (cr_lt ..)
    have q2 : 0 ≤ cpz m j := sq_nonneg _
    have a3 {w : ℝ} (h1 : cpr m i ≤ w) (h2 : cpz m j ≤ w) : BC m j i (fun p => (F p - c j i) ^ 2) / w ≤ BC m j i (fun p => Fr p ^ 2) + BC m j i fun p => Fz p ^ 2 := by
      rw [div_le_iff₀' (q1.trans_le h1), mul_add]; /-> ⊢ (BC m j i fun p => (F p - c j i) ^ 2) ≤ (w * BC m j i fun p => Fr p ^ 2) + w * BC m j i fun p => Fz p ^ 2 -/ grw [a2, h1, h2]
    have a4 := a3 (le_max_left _ _) (le_max_right _ _)
    --> a4 : (BC m j i fun p => (F p - c j i) ^ 2) / max (cpr m i) (cpz m j) ≤ (BC m j i fun p => Fr p ^ 2) + BC m j i fun p => Fz p ^ 2
    have a5 := a3 (w := cpr m i + cpz m j) (by linarith) (by linarith)
    --> a5 : (BC m j i fun p => (F p - c j i) ^ 2) / (cpr m i + cpz m j) ≤ (BC m j i fun p => Fr p ^ 2) + BC m j i fun p => Fz p ^ 2
    have w0 : 0 < cpr m i + cpz m j := by positivity
    generalize cpr m i + cpz m j = w at a5 w0 ⊢
    --> w : ℝ
    --> a5 : (BC m j i fun p => (F p - c j i) ^ 2) / w ≤ (BC m j i fun p => Fr p ^ 2) + BC m j i fun p => Fz p ^ 2
    --> w0 : 0 < w  ⊢ … ≤ … + w / pr 6 * …
    have v := vol j i
    --> v : 0 < car m i * chz m j
    obtain ⟨b, hb⟩ : ∃ b, BC m j i X = car m i * chz m j * b := ⟨_, (mul_div_cancel₀ _ v.ne').symm⟩
    have a6 := BI_le (fun p => -2 * ((X p - b) * (F p - c j i))) (fun p => pr 6 / w * (F p - c j i) ^ 2 + w / pr 6 * ((X p - b) * (X p - b))) (cr_nn m i) (cr_lt ..).le (cz_lt m j).le
      fun r z _ _ _ _ => le_of_sub_nonneg ((show 0 ≤ (pr 6 * (F (r, z) - c j i) + w * (X (r, z) - b)) ^ 2 / (w * pr 6) by positivity).trans_eq (by field_simp; /-> r z : ℝ;  x✝³ : cr m i ≤ r;  x✝² : r ≤ cr m (i + 1);  x✝¹ : cz m j ≤ z;  x✝ : z ≤ cz m (j + 1)  ⊢ (pr 6 * (F (r, z) - c j i) + w * (X (r, z) - b)) ^ 2 = pr 6 ^ 2 * (F (r, z) - c j i) ^ 2 + w ^ 2 * (X (r, z) - b) ^ 2 - -(pr 6 * (F (r, z) - c j i) * w * (X (r, z) - b) * 2) -/ ring))
    --> a6 : (BI (cr m i) (cr m (i + 1)) (cz m j) (cz m (j + 1)) fun p => -2 * ((X p - b) * (F p - c j i))) ≤ BI (cr m i) (cr m (i + 1)) (cz m j) (cz m (j + 1)) fun p => pr 6 / w * (F p - c j i) ^ 2 + w / pr 6 * ((X p - b) * (X p - b))
    rw [BI_add (by fun_prop) (by fun_prop), BI_mul, BI_mul, BI_mul, ← BC, BC_cov cX c0, BC_cov cX cX, hc, hb] at a6
    --> a6 : -2 * ((BC m j i fun p => X p * F p) - b * (car m i * chz m j * c j i) - c j i * (car m i * chz m j * b) + car m i * chz m j * (b * c j i)) ≤ (pr 6 / w * BC m j i fun p => (F p - c j i) ^ 2) + w / pr 6 * ((BC m j i fun p => X p * X p) - b * (car m i * chz m j * b) - b * (car m i * chz m j * b) + car m i * chz m j * (b * b))
    have a7 : BC m j i G = th * (BC m j i (fun p => Fr p ^ 2) + BC m j i fun p => Fz p ^ 2) + BC m j i fun p => Um m p * F p ^ 2 := by
      rw [hGd, BC, BI_add (by fun_prop) (by fun_prop), BI_mul, BI_add (by fun_prop) (by fun_prop)]
    simp only [← sq] at a6
    --> a6 : … ≤ … + w / pr 6 * ((BC m j i fun p => X p ^ 2) - b * (car m i * chz m j * b) - b * (car m i * chz m j * b) + car m i * chz m j * b ^ 2)
    rw [a7, hb, show (car m i * chz m j * b) ^ 2 / (car m i * chz m j) = car m i * chz m j * b ^ 2 by rw [div_eq_iff v.ne']; ring, th]
    --> ⊢ … + 2 * (c j i * (car m i * chz m j * b)) ≤ (((pr 4 + pr 5 + pr 6) * ((BC m j i fun p => Fr p ^ 2) + BC m j i fun p => Fz p ^ 2) + BC m j i fun p => Um m p * F p ^ 2) + 2 * BC m j i fun p => X p * F p) + w / pr 6 * ((BC m j i fun p => X p ^ 2) - car m i * chz m j * b ^ 2)
    rw [cP] at a1
    --> a1 : cd m j i * c j i ^ 2 ≤ … + pr 5 / max (cpr m i) (cpz m j) * BC m j i fun p => (F p - c j i) ^ 2
    linear_combination a1 + pr 5 * a4 + pr 6 * a5 + a6
  have k4 := sle fun j hj => sle fun i hi => (k3 j i).resolve_right (not_not.2 ⟨hj, hi⟩)
  --> k4 : ∑ i ∈ range (cZ m), ∑ i_1 ∈ range (cR m), (pr 4 * ((BC m i i_1 fun p => Fr p ^ 2) + BC m i i_1 fun p => Fz p ^ 2) + cd m i i_1 * c i i_1 ^ 2 + 2 * (c i i_1 * BC m i i_1 X)) ≤ ∑ i ∈ range (cZ m), ∑ i_1 ∈ range (cR m), ((BC m i i_1 G + 2 * BC m i i_1 fun p => X p * F p) + (cpr m i_1 + cpz m i) / pr 6 * ((BC m i i_1 fun p => X p ^ 2) - BC m i i_1 X ^ 2 / (car m i_1 * chz m i)))
  simp only [sum_add_distrib, ← mul_sum] at k4
  iterate 4 rw [← BB_eq (by fun_prop)] at k4
  --> k4 : pr 4 * ((BB m fun p => Fr p ^ 2) + BB m fun p => Fz p ^ 2) + ∑ x ∈ range (cZ m), ∑ x_1 ∈ range (cR m), cd m x x_1 * c x x_1 ^ 2 + 2 * ∑ i ∈ range (cZ m), ∑ i_1 ∈ range (cR m), c i i_1 * BC m i i_1 X ≤ (BB m G + 2 * BB m fun p => X p * F p) + ∑ x ∈ range (cZ m), ∑ x_1 ∈ range (cR m), (cpr m x_1 + cpz m x) / pr 6 * ((BC m x x_1 fun p => X p ^ 2) - BC m x x_1 X ^ 2 / (car m x_1 * chz m x))
  have k5 : ∑ j ∈ range (cZ m), ∑ i ∈ range (cR m), c j i * BC m j i X = ∑ l ∈ range (cn m 3), x l * yb l := by
    rw [sc fun j hj => sc fun i hi => by rw [hX, BC_chi hj hi, mul_sum], ← sum_c3]
    --> ⊢ ∑ k ∈ range (cn m 3), ∑ i ∈ range (cZ m), ∑ j ∈ range (cR m), c i j * (x k * cI m i j k) = ∑ l ∈ range (cn m 3), x l * yb l
    simp only [mul_left_comm (c _ _), ← mul_sum, hx]
  have k6 := BI_out (g := fun p => G p + 2 * (X p * F p) + (pr 8)⁻¹ * X p ^ 2) (R := R) (c := cz m 0) (d := cz m (cZ m)) (by fun_prop) (cr_nn m (cR m))
    (by linarith only [hR, le_abs_self (cr m (cR m)), abs_nonneg (cz m 0), abs_nonneg (cz m (cZ m))])
    (by linarith only [hR, abs_nonneg (cr m (cR m)), neg_le_abs (cz m 0), abs_nonneg (cz m (cZ m))]) ((cz_mono m).monotone (by omega))
    (by linarith only [hR, abs_nonneg (cr m (cR m)), abs_nonneg (cz m 0), le_abs_self (cz m (cZ m))]) fun r z h0 h => by
      --> r z : ℝ;  h0 : 0 ≤ r;  h : cr m (cR m) ≤ r ∨ z ≤ cz m 0 ∨ cz m (cZ m) ≤ z
      --> ⊢ 0 ≤ G (r, z) + 2 * (X (r, z) * F (r, z)) + (pr 8)⁻¹ * X (r, z) ^ 2
      simp only [hGd]; grw [← Um_out H hm h0 h]
      --> ⊢ 0 ≤ th * (Fr (r, z) ^ 2 + Fz (r, z) ^ 2) + pr 8 * F (r, z) ^ 2 + 2 * (X (r, z) * F (r, z)) + (pr 8)⁻¹ * X (r, z) ^ 2
      exact (show 0 ≤ th * (Fr (r, z) ^ 2 + Fz (r, z) ^ 2) + (pr 8 * F (r, z) + X (r, z)) ^ 2 / pr 8 by positivity).trans_eq (by field_simp; /-> ⊢ … * pr 8 + (pr 8 * F (r, z) + X (r, z)) ^ 2 = pr 8 * (th * (Fr (r, z) ^ 2 + Fz (r, z) ^ 2) + pr 8 * F (r, z) ^ 2 + F (r, z) * X (r, z) * 2) + X (r, z) ^ 2 -/ ring)
  --> k6 : (BI 0 (cr m (cR m)) (cz m 0) (cz m (cZ m)) fun p => G p + 2 * (X p * F p) + (pr 8)⁻¹ * X p ^ 2) ≤ BI 0 R (-R) R fun p => G p + 2 * (X p * F p) + (pr 8)⁻¹ * X p ^ 2
  iterate 4 rw [BI_add (by fun_prop) (by fun_prop)] at k6
  --> k6 : ((BI 0 (cr m (cR m)) (cz m 0) (cz m (cZ m)) G + BI 0 (cr m (cR m)) (cz m 0) (cz m (cZ m)) fun p => 2 * (X p * F p)) + BI 0 (cr m (cR m)) (cz m 0) (cz m (cZ m)) fun p => (pr 8)⁻¹ * X p ^ 2) ≤ (BI 0 R (-R) R G + BI 0 R (-R) R fun p => 2 * (X p * F p)) + BI 0 R (-R) R fun p => (pr 8)⁻¹ * X p ^ 2
  simp only [BI_mul] at k6
  --> k6 : ((… + 2 * BI 0 (cr m (cR m)) (cz m 0) (cz m (cZ m)) fun p => X p * F p) + (pr 8)⁻¹ * BI 0 (cr m (cR m)) (cz m 0) (cz m (cZ m)) fun p => X p ^ 2) ≤ (BI 0 R (-R) R G + 2 * BI 0 R (-R) R fun p => X p * F p) + (pr 8)⁻¹ * BI 0 R (-R) R fun p => X p ^ 2
  have k7 : 2 * BI 0 R (-R) R (fun p => X p * F p) + ∑ l ∈ range (cn m 3), Numerics.pos (cM0 m l) * x l ^ 2 + ∑ l ∈ range (cn m 3), cS m l * yb l ^ 2 ≤
      2 * ∑ l ∈ range (cn m 3), x l * yb l + ∑ l ∈ range (cn m 3), cM m l * BI 0 R (-R) R (fun p => chi2 m l p * F p) ^ 2 := by
    simp only [hX, sum_mul, mul_assoc]
    --> ⊢ (2 * BI 0 R (-R) R fun p => ∑ x_1 ∈ range (cn m 3), x x_1 * (chi2 m x_1 p * F p)) + … + … ≤ …
    rw [BI_lin _ _ (f := fun l p => chi2 m l p * F p) fun _ => by fun_prop, mul_sum, mul_sum, ← sum_add_distrib, ← sum_add_distrib, ← sum_add_distrib]
    --> ⊢ ∑ x_1 ∈ range (cn m 3), (2 * (x x_1 * BI 0 R (-R) R fun p => chi2 m x_1 p * F p) + pos (cM0 m x_1) * x x_1 ^ 2 + cS m x_1 * yb x_1 ^ 2) ≤ ∑ x_1 ∈ range (cn m 3), (2 * (x x_1 * yb x_1) + cM m x_1 * (BI 0 R (-R) R fun p => chi2 m x_1 p * F p) ^ 2)
    refine sle fun l hl => ?_
    --> l : ℕ;  hl : l < cn m 3
    --> ⊢ 2 * (x l * BI 0 R (-R) R fun p => chi2 m l p * F p) + pos (cM0 m l) * x l ^ 2 + cS m l * yb l ^ 2 ≤ 2 * (x l * yb l) + cM m l * (BI 0 R (-R) R fun p => chi2 m l p * F p) ^ 2
    have d := H.2.2.2.2.2.2.1 m hm l hl
    --> d : 0 < 1 - cS m l * pos (cM0 m l)
    rw [cM, show BI 0 R (-R) R (fun p => chi2 m l p * F p) = yb l - Numerics.pos (cM0 m l) * x l by rw [hxx]; /-> ⊢ (BI 0 R (-R) R fun p => chi2 m l p * F p) = yb l - (yb l - BI 0 R (-R) R fun p => chi2 m l p * F p) -/ ring]
    --> ⊢ 2 * (x l * (yb l - pos (cM0 m l) * x l)) + pos (cM0 m l) * x l ^ 2 + cS m l * yb l ^ 2 ≤ 2 * (x l * yb l) + cS m l / (1 - cS m l * pos (cM0 m l)) * (yb l - pos (cM0 m l) * x l) ^ 2
    have g0 := pos_pos (cM0 m l)
    --> g0 : 0 < pos (cM0 m l)
    generalize Numerics.pos (cM0 m l) = g at d g0 ⊢
    --> g : ℝ;  d : 0 < 1 - cS m l * g;  g0 : 0 < g
    --> ⊢ 2 * (x l * (yb l - g * x l)) + g * x l ^ 2 + cS m l * yb l ^ 2 ≤ 2 * (x l * yb l) + cS m l / (1 - cS m l * g) * (yb l - g * x l) ^ 2
    rw [← sub_le_iff_le_add', div_mul_eq_mul_div, le_div_iff₀ d]
    --> ⊢ (… - 2 * (x l * yb l)) * (1 - cS m l * g) ≤ cS m l * (yb l - g * x l) ^ 2
    linarith only [mul_nonneg g0.le (sq_nonneg (x l - cS m l * yb l))]
  rw [← hGd]; simp only [BB] at k1 k2 k4 hG
  --> hG : … + ((BI 0 R (-R) R fun p => X p ^ 2) - BI 0 (cr m (cR m)) (cz m 0) (cz m (cZ m)) fun p => X p ^ 2) / pr 8 ≤ …
  --> k1 : … ≤ BI 0 (cr m (cR m)) (cz m 0) (cz m (cZ m)) fun p => Fr p ^ 2
  --> k2 : … ≤ BI 0 (cr m (cR m)) (cz m 0) (cz m (cZ m)) fun p => Fz p ^ 2
  --> k4 : pr 4 * ((BI 0 (cr m (cR m)) (cz m 0) (cz m (cZ m)) fun p => Fr p ^ 2) + BI 0 (cr m (cR m)) (cz m 0) (cz m (cZ m)) fun p => Fz p ^ 2) + … + … ≤ (BI 0 (cr m (cR m)) (cz m 0) (cz m (cZ m)) G + 2 * BI 0 (cr m (cR m)) (cz m 0) (cz m (cZ m)) fun p => X p * F p) + …
  --> ⊢ 0 ≤ BI 0 R (-R) R G + ∑ l ∈ range (cn m 3), cM m l * (BI 0 R (-R) R fun p => chi2 m l p * F p) ^ 2
  linear_combination hA + hG + pr 4 * k1 + pr 4 * k2 + k4 - 2 * k5 + k6 + k7

def chi (m c l : ℕ) : Tr := ∑ p ∈ range (cn m 2), cC m l p • pm m c (ca m p) (cu m p)
def V3 (x : Space) : ℝ := V2 (x 0 ^ 2 + x 1 ^ 2) (x 2)
theorem V3_eq (x) : V3 x = ∑ g ∈ range (5 + NGR), ∑ t ∈ range (vn g), vt g t 0 * ((vt g t 3 + vt g t 4 * (x 0 ^ 2 + x 1 ^ 2)) * eg (vt g t 1) (vt g t 2) x) := by
  rw [V3, V2, vS, sum_sigma]; refine sc fun g _ => sc fun t _ => ?_
  --> g : ℕ;  x✝¹ : g < 5 + NGR;  t : ℕ;  x✝ : t < vn g
  --> ⊢ vR ⟨g, t⟩ (x.ofLp 0 ^ 2 + x.ofLp 1 ^ 2) * vZ ⟨g, t⟩ (x.ofLp 2) = …
  simp only [vR, vZ, hval, eg, nsq, mul_add, exp_add, neg_zero, zero_mul, exp_zero]; ring
@[fun_prop] theorem V3_trial : Trial V3 := by
  rw [funext V3_eq]; refine .sum _ fun g _ => .sum _ fun t _ => ?_
  --> g : ℕ;  x✝¹ : g ∈ range (5 + NGR);  t : ℕ;  x✝ : t ∈ range (vn g)
  --> ⊢ Trial fun x => vt g t 0 * ((vt g t 3 + vt g t 4 * (x.ofLp 0 ^ 2 + x.ofLp 1 ^ 2)) * eg (vt g t 1) (vt g t 2) x)
  have := eg_trial (vt_pos g t) (vt g t 2); /-> this : Trial (eg (vt g t 1) (vt g t 2)) -/ fun_prop

theorem cell3 (H : Cell.Facts) (f : Tr) : 0 ≤ th * gr f f + (∫ x, V3 x * (f.v x * f.v x)) + pr 7 * ip f f +
    ∑ m ∈ range MC, dg m / (2 * π) * ∑ c ∈ range (dg m), ∑ l ∈ range (cn m 3), cM m l * ip (chi m c l) f ^ 2 := by
  obtain ⟨G, hG⟩ := f.trial.exists_approximates
  --> G : ℕ → Space → ℝ;  hG : Approximates G f.v
  simp only [gr_sq, ip_def, ← sq]
  --> ⊢ 0 ≤ (((th * ∫ (x : Space), gradSq f.v x) + ∫ (x : Space), V3 x * f.v x ^ 2) + pr 7 * ∫ (x : Space), f.v x ^ 2) + ∑ x ∈ range MC, ↑(dg x) / (2 * π) * ∑ x_1 ∈ range (dg x), ∑ x_2 ∈ range (cn x 3), cM x x_2 * (∫ (x_3 : Space), (chi x x_1 x_2).v x_3 * f.v x_3) ^ 2
  refine ge_of_tendsto' ((((hG.gradSq.integral.const_mul _).add (hG.value.sq.integral_mul V3_trial.slow.weight)).add (hG.value.sq.integral.const_mul _)).add
    (tendsto_finsetSum _ fun m _ => (tendsto_finsetSum _ fun c _ => tendsto_finsetSum _ fun l _ => ((hG.value.integral_mul (Tr.slow _).weight).pow 2).const_mul _).const_mul _)) fun n => ?_
  --> n : ℕ
  --> ⊢ 0 ≤ (((th * ∫ (x : Space), gradSq (G n) x) + ∫ (x : Space), V3 x * G n x ^ 2) + pr 7 * ∫ (x : Space), G n x ^ 2) + ∑ c ∈ range MC, ↑(dg c) / (2 * π) * ∑ c_1 ∈ range (dg c), ∑ c_2 ∈ range (cn c 3), cM c c_2 * (∫ (x : Space), (chi c c_1 c_2).v x * G n x) ^ 2
  have hg := hG.test n
  --> hg : Test (G n)
  generalize G n = g at hg
  --> g : Space → ℝ;  hg : Test g
  --> ⊢ 0 ≤ (((th * ∫ (x : Space), gradSq g x) + ∫ (x : Space), V3 x * g x ^ 2) + pr 7 * ∫ (x : Space), g x ^ 2) + ∑ c ∈ range MC, ↑(dg c) / (2 * π) * ∑ c_1 ∈ range (dg c), ∑ c_2 ∈ range (cn c 3), cM c c_2 * (∫ (x : Space), (chi c c_1 c_2).v x * g x) ^ 2
  obtain ⟨R, hR, F, Fr, Fz, C, h1, h2⟩ := reduce hg th_pos.le MC (V := fun x => V3 x + pr 7) (U := fun p => V2 (p.1 ^ 2) p.2 + pr 7) (by unfold V3; fun_prop) (by fun_prop)
    (fun r z φ => by simp only [V3]; congr 2; simp [pt]; linear_combination r ^ 2 * sin_sq_add_cos_sq φ) (fun r z h0 => by
      --> r z : ℝ;  h0 : 0 ≤ r  ⊢ 0 ≤ V2 ((r, z).1 ^ 2) (r, z).2 + pr 7 + th * ↑MC ^ 2 / (r ^ 2 + 1e-12)
      rcases Um_cases H MC (z := z) h0 with k | ⟨j, hj, i, hi, -, -, c⟩
      --> k : pr 8 ≤ Um MC (r, z)
      exacts [(pr_pos 8).le.trans k, (H.2.1 j hj i hi).trans c]) (∑ m ∈ range MC, (|cr m (cR m)| + |cz m 0| + |cz m (cZ m)|))
  --> R : ℝ;  hR : R ≥ ∑ m ∈ range MC, (|cr m (cR m)| + |cz m 0| + |cz m (cZ m)|)
  --> F Fr Fz : ℕ → ℕ → ℝ × ℝ → ℝ;  C : ∀ (m c : ℕ), C2 (F m c) (Fr m c) (Fz m c)
  --> h1 : ∀ (m c : ℕ) (a u : ℝ), ∫ (x : Space), Ya m c x * eg a u x * g x = BI 0 R (-R) R fun p => p.1 ^ m * rexp (-a * p.1 ^ 2) * rexp (-a * p.2 ^ 2 + 2 * u * p.2) * F m c p
  --> h2 : (∑ m ∈ range MC, ↑(dg m) / (2 * π) * ∑ c ∈ range (dg m), BI 0 R (-R) R fun p => th * (Fr m c p ^ 2 + Fz m c p ^ 2) + (V2 (p.1 ^ 2) p.2 + pr 7 + th * ↑m ^ 2 / (p.1 ^ 2 + 1e-12)) * F m c p ^ 2) ≤ ∫ (x : Space), th * gradSq g x + (V3 x + pr 7) * g x ^ 2
  simp only [add_mul _ (pr 7)] at h2
  --> h2 : … ≤ ∫ (x : Space), th * gradSq g x + (V3 x * g x ^ 2 + pr 7 * g x ^ 2)
  rw [integral_add (by fun_prop) (by fun_prop), integral_add (by fun_prop) (by fun_prop), integral_const_mul, integral_const_mul, ← add_assoc] at h2
  --> h2 : … ≤ ((th * ∫ (a : Space), gradSq g a) + ∫ (a : Space), V3 a * g a ^ 2) + pr 7 * ∫ (a : Space), g a ^ 2
  grw [← h2]; simp only [← sum_add_distrib, ← mul_add]
  --> ⊢ 0 ≤ ∑ x ∈ range MC, ↑(dg x) / (2 * π) * ∑ x_1 ∈ range (dg x), ((BI 0 R (-R) R fun p => th * (Fr x x_1 p ^ 2 + Fz x x_1 p ^ 2) + (V2 (p.1 ^ 2) p.2 + pr 7 + th * ↑x ^ 2 / (p.1 ^ 2 + 1e-12)) * F x x_1 p ^ 2) + ∑ c ∈ range (cn x 3), cM x c * (∫ (x_2 : Space), (chi x x_1 c).v x_2 * g x_2) ^ 2)
  refine sum_nonneg fun m hm => mul_nonneg (by positivity) (sum_nonneg fun c _ => ?_)
  --> m : ℕ;  hm : m ∈ range MC;  c : ℕ;  x✝ : c ∈ range (dg m)
  --> ⊢ 0 ≤ (BI 0 R (-R) R fun p => th * (Fr m c p ^ 2 + Fz m c p ^ 2) + (V2 (p.1 ^ 2) p.2 + pr 7 + th * ↑m ^ 2 / (p.1 ^ 2 + 1e-12)) * F m c p ^ 2) + ∑ c_1 ∈ range (cn m 3), cM m c_1 * (∫ (x : Space), (chi m c c_1).v x * g x) ^ 2
  refine (cell2 H (mem_range.1 hm) ((single_le_sum (f := fun m => |cr m (cR m)| + |cz m 0| + |cz m (cZ m)|) (fun _ _ => by positivity) hm).trans hR) (C m c)).trans_eq ?_
  --> ⊢ (BI 0 R (-R) R fun p => th * (Fr m c p ^ 2 + Fz m c p ^ 2) + Um m p * F m c p ^ 2) + ∑ l ∈ range (cn m 3), cM m l * (BI 0 R (-R) R fun p => chi2 m l p * F m c p) ^ 2 = …
  congr 1; refine sc fun l _ => ?_; congr 2
  --> l : ℕ;  x✝ : l < cn m 3
  --> ⊢ (BI 0 R (-R) R fun p => chi2 m l p * F m c p) = ∫ (x : Space), (chi m c l).v x * g x
  simp only [chi2, chi, v_sum, v_smul, sum_mul, mul_assoc]
  --> ⊢ (BI 0 R (-R) R fun p => ∑ x ∈ range (cn m 2), cC m l x * (ee m (ca m x) (cu m x) p * F m c p)) = ∫ (x : Space), ∑ x_1 ∈ range (cn m 2), cC m l x_1 * ((pm m c (ca m x_1) (cu m x_1)).v x * g x)
  rw [BI_lin _ _ (f := fun p x => ee m (ca m p) (cu m p) x * F m c x) fun _ => (ee_cont ..).mul (C m c).c, integral_finsetSum _ fun _ _ => by fun_prop]
  --> ⊢ (∑ i ∈ range (cn m 2), cC m l i * BI 0 R (-R) R fun x => ee m (ca m i) (cu m i) x * F m c x) = ∑ i ∈ range (cn m 2), ∫ (a : Space), cC m l i * ((pm m c (ca m i) (cu m i)).v a * g a)
  simp only [integral_const_mul, v_pm (ca_pos ..), h1, ee]
end HF
end
end

-- Module Qs
def Qs.Facts : Prop :=
  (((0 : ℝ) ≤ Numerics.«QC1») ∧ (((2 : ℕ) ≤ Numerics.«MK») ∧ (Numerics.«MK» ≤ Numerics.«MC»))) ∧
  (∀ «s» : ℕ, «s» < (1 : ℕ) → (∀ «i» : ℕ, «i» < (360 : ℕ) → ((0 : ℝ) ≤ ((∑ «j» ∈ Finset.range ((((1 : ℕ) + (1 : ℕ)) + (Numerics.«mn» (1 : ℕ))) + (1 : ℕ)), (if ((Numerics.«qat» «s» … (the rest restates the numerics in Lean)
section
noncomputable section
namespace HF
open QM Real Finset Numerics

theorem ip_ext {f g : Tr} (h : ∀ k, ip f k = ip g k) : f = g := sub_eq_zero.1 (ip_zero (by rw [LinearMap.map_sub₂, h, sub_self]))
theorem ip_sg {m c n d} (hc : c < dg m) (hd : d < dg n) (a i) : ip (sb m c a) (gb n d i) = if m = n ∧ c = d then SG m a i else 0 := by
  rw [sb, gb]; bil; rw [ip_pm (sa_pos _) (ga_pos ..) _ _ hc hd]; split_ifs with h
  --> h : m = n ∧ c = d  ⊢ sw a * (ovc m * ovl m (sa a + ga n i) (su a + gu n i)) = SG m a i
  · rw [h.1]; /-> ⊢ sw a * (ovc n * ovl n (sa a + ga n i) (su a + gu n i)) = SG n a i -/ rfl
  --> h : ¬(m = n ∧ c = d)  ⊢ sw a * 0 = 0
  · simp
theorem L1_sb {m c} (hm : m < MK) (hc : c < dg m) (a) : frOp L1 (sb m c a) = ∑ j ∈ range (gn m), LS m a j • gb m c j := by
  refine ip_ext fun k => ?_
  --> k : Tr  ⊢ (ip ((frOp L1) (sb m c a))) k = (ip (∑ j ∈ range (gn m), LS m a j • gb m c j)) k
  simp only [frOp_bf, bf_suml, ip_comm _ (sb m c a)]; rw [sum_blk hm hc, sum_comm]
  --> ⊢ ∑ y ∈ range (gn m), ∑ x ∈ range (gn m), (ip (sb m c a)) (gb m c x) * L1 m x y * (ip (gb m c y)) k = ∑ i ∈ range (gn m), LS m a i * (ip (gb m c i)) k
  · simp [ip_sg hc hc, LS, sum_mul]
  --> ⊢ ∀ n < MK, ∀ d < dg n, ¬(m = n ∧ c = d) → ∑ x ∈ range (gn n), ∑ x_1 ∈ range (gn n), (ip (sb m c a)) (gb n d x) * L1 n x x_1 * (ip (gb n d x_1)) k = 0
  · intro n _ d hd ne; simp only [ip_sg hc hd, if_neg ne]; /-> n : ℕ;  a✝ : n < MK;  d : ℕ;  hd : d < dg n;  ne : ¬(m = n ∧ c = d)  ⊢ ∑ x ∈ range (gn n), ∑ x_1 ∈ range (gn n), 0 * L1 n x x_1 * (ip (gb n d x_1)) k = 0 -/ simp
def gm' (m c i : ℕ) : Tr := (∑ a ∈ range (ns m), og m i a • sb m c a) * sb 0 0 (NS - 1)
def em (m c i : ℕ) : Tr := (occ 0 m i - 1) • Lop (om 0 m c i) - gm' m c i
def qF (m c k i : ℕ) : Tr := if k = 0 then gb m c i else if k = 1 then chi m c i else if k = 2 then om 0 m c i else em m c i
theorem qF_eq (h2 : 2 ≤ MK) {m c k i} (hc : c < dg m) (hi : i < qct m k) :
    ∑ s ∈ range 5, ∑ t ∈ range (qlen m s), qC m k i s t • pm m c (qA m s t) (qU m s t) = qF m c k i := by
  simp only [qC, if_pos hi, qF]; unfold qct at hi
  --> hi : i < if k = 0 then if m < MK then gn m else 0 else if k = 1 then cn m 3 else if m < 2 then nt 0 m else 0
  --> ⊢ (long)
  by_cases k0 : k = 0
  --> k0 : k = 0  ⊢ (long)
  · have hm : m < MK := by by_contra h; /-> h : ¬m < MK  ⊢ False -/ simp [k0, h] at hi
    simp [k0, hm] at hi; /-> hi : i < gn m  ⊢ (long) -/ simp [k0, sum_range_succ, qlen, hm, hi, qA, qU, gb]
  --> k0 : ¬k = 0  ⊢ (long)
  by_cases k1 : k = 1
  --> k1 : k = 1  ⊢ (long)
  · simp [k1, sum_range_succ, qlen, qA, qU, chi]
  --> k1 : ¬k = 1  ⊢ (long)
  have hm : m < 2 := by by_contra h; simp only [if_neg k0, if_neg k1, if_neg h] at hi; /-> h : ¬m < 2;  hi : i < 0  ⊢ False -/ omega
  by_cases k2 : k = 2
  --> k2 : k = 2  ⊢ (long)
  · simp [k2, sum_range_succ, qlen, qA, qU, om, sb, hm, smul_smul]
  --> k2 : ¬k = 2  ⊢ (long)
  have hk := hm.trans_le h2
  --> hk : m < MK  ⊢ (long)
  have e1 : frOp L1 (om 0 m c i) = ∑ t ∈ range (gn m), (∑ a ∈ range (ns m), oU 0 m i a * LS m a t) • pm m c (ga m t) (gu m t) := by
    simp only [om, map_sum, map_smul, L1_sb hk hc, smul_sum, sum_smul, smul_smul, gb]; /-> ⊢ ∑ x ∈ range (ns m), ∑ x_1 ∈ range (gn m), (oU 0 m i x * LS m x x_1) • pm m c (ga m x_1) (gu m x_1) = ∑ x ∈ range (gn m), ∑ i_1 ∈ range (ns m), (oU 0 m i i_1 * LS m i_1 x) • pm m c (ga m x) (gu m x) -/ exact sum_comm
  have e2 : (GD 1).op (om 0 m c i) = ∑ t ∈ range (ns m * mn 1), (oU 0 m i (t / mn 1) * (sw (t / mn 1) * qh m t 0)) • pm m c (qh m t 1) (qh m t 2) := by
    simp only [om, sb, map_sum, map_smul]
    --> ⊢ ∑ x ∈ range (ns m), oU 0 m i x • sw x • (GD 1).op (pm m c (sa x) (su x)) = …
    simp only [GS.op_apply, GD, heat_pm (mt_nn ..) (sa_pos _), smul_sum]; rw [← sum_range_div_mod]; /-> ⊢ ∑ p ∈ range (ns m * mn 1), oU 0 m i (p / mn 1) • sw (p / mn 1) • hpm m (Numerics.mt 1 (p % mn 1)) (mc 1 (p % mn 1)) (sa (p / mn 1)) (su (p / mn 1)) 0 • pm m c (hpm m (Numerics.mt 1 (p % mn 1)) (mc 1 (p % mn 1)) (sa (p / mn 1)) (su (p / mn 1)) 1) (hpm m (Numerics.mt 1 (p % mn 1)) (mc 1 (p % mn 1)) (sa (p / mn 1)) (su (p / mn 1)) 2) = … -/ simp only [smul_smul, qh]
  have e3 : gm' m c i = ∑ t ∈ range (ns m), (og m i t * (sw (NS - 1) * sw t)) • pm m c (sa (NS - 1) + sa t) (su (NS - 1) + su t) := by
    rw [gm', sum_mul]; refine sc fun t _ => ?_
    --> t : ℕ;  x✝ : t < ns m  ⊢ og m i t • sb m c t * sb 0 0 (NS - 1) = …
    rw [← mul_pm (sa_pos _) (sa_pos _)]; ext x; simp only [sb, v_mul, v_smul]; /-> x : Space  ⊢ og m i t * (sw t * (pm m c (sa t) (su t)).v x) * (sw (NS - 1) * (pm 0 0 (sa (NS - 1)) (su (NS - 1))).v x) = og m i t * (sw (NS - 1) * sw t) * ((pm 0 0 (sa (NS - 1)) (su (NS - 1))).v x * (pm m c (sa t) (su t)).v x) -/ ring
  simp only [em, Lop, LinearMap.add_apply, e1, e2, e3, smul_add, smul_sum, smul_smul]
  simp [k0, k1, k2, sum_range_succ, qlen, hm, hk, qA, qU]; abel
theorem qA_pos (m s t) : 0 < qA m s t := by
  unfold qA; split_ifs
  --> h✝ : s = 0  ⊢ 0 < ga m t
  exacts [ga_pos .., ca_pos .., sa_pos _, add_pos (sa_pos _) (sa_pos _), hpm_pos (mt_nn ..) (sa_pos _) ..]
def nuf (m c l : ℕ) : Tr := ∑ i ∈ range (gn m), nu m l i • gb m c i
def NQf (q : Tr) : ℝ := ∑ m ∈ range MK, ∑ c ∈ range (dg m), ∑ l ∈ range (ni 24), ip (nuf m c l) q ^ 2
theorem q_dom (F : Qs.Facts) {q : Tr} (hq : q ∈ Nice) : 0 ≤ QC0 * ip q q + QC1 * gr q q - ip q (Lop q) + NQf q - (1 + pr 9) * FQ MK gn gb kM q -
    ∑ m ∈ range MC, dg m / (2 * π) * ∑ c ∈ range (dg m), ∑ l ∈ range (cn m 3), cM m l * ip (chi m c l) q ^ 2 +
    ∑ m ∈ range 2, ∑ c ∈ range (dg m), ∑ i ∈ range (nt 0 m), (pr 23 * ip (om 0 m c i) q ^ 2 + -1 / Numerics.pos (or0 m i 1) * ip (em m c i) q ^ 2) := by
  obtain ⟨⟨c1, h2, hK⟩, p1, p2, dec, ct, d, -⟩ := F
  --> c1 : 0 ≤ QC1;  h2 : 2 ≤ MK;  hK : MK ≤ MC
  --> p1 : ∀ s < 1, ∀ i < 360, 0 ≤ (∑ j ∈ range (1 + 1 + mn 1 + 1), if qat s j = 0 then qac s j else 0) + (qaP s (mesh 1e-3 360 i) (mesh 1e-3 360 (i + 1)) 0 + ∑ k ∈ range 8, min 0 (qaP s (mesh 1e-3 360 i) (mesh 1e-3 360 (i + 1)) (k + 1)))
  --> p2 : ∀ s < 1, ∀ i < 360, 0 ≤ (∑ j ∈ range ((1 + 1 + mn 1) * mn 5 + 1), if qbt s j = 0 then qbc s j else 0) + (qbP s (mesh 1e-3 360 i) (mesh 1e-3 360 (i + 1)) 0 + ∑ k ∈ range 8, min 0 (qbP s (mesh 1e-3 360 i) (mesh 1e-3 360 (i + 1)) (k + 1)))
  --> dec : ∀ m < MC, ∀ s < 5, ∀ t < qlen m s, qdec m (qoff m s + t) 0 = s ∧ qdec m (qoff m s + t) 1 = t ∧ qoff m s + t < qoff m 5
  --> ct : ∀ m < MC, ∀ k < 4, qct m k ≤ qQ m
  --> d : ∀ m < MC, psd (4 * qQ m) fun i j => dqG m i j + ∑ k ∈ range (4 * qQ m), dqG m i k * dqHG m k j
  let P := ((GS.one (QC0 + QC1 / pr 19)).app (.one (-(QC1 / pr 19)) (pr 19) (pr_pos _).le)).app ((GD 1).sm (-1))
  let φ (m c k i : ℕ) : Tr := ∑ s ∈ range 5, ∑ t ∈ range (qlen m s), qC m k i s t • pm m c (qA m s t) (qU m s t)
  have B := P.domF (GD 5) (fun k hk => by
    --> k : ℝ;  hk : k > 0  ⊢ 0 < P.f k ∧ 1 ≤ P.f k * (GD 5).f k
    have a := (P.app (.one (-0.00001))).pw 0 0 0.001 360 (p1 0 one_pos) (by simp) hk
    --> a : 0 ≤ 0 / k ^ 2 + 0 / k + (P.app (GS.one (-1e-5) 0 ⋯)).f k
    have b := ((P.mul (GD 5)).app (.one (-1))).pw 0 0 0.001 360 (p2 0 one_pos) (by simp) hk
    --> b : 0 ≤ 0 / k ^ 2 + 0 / k + ((P.mul (GD 5)).app (GS.one (-1) 0 ⋯)).f k
    simp at a b; constructor <;> linarith) (M := MC) (N := fun m => 4 * qQ m) (φ := fun m c i => φ m c (i / qQ m) (i % qQ m)) (e := pr 3)
    (Γ := fun m i j => ∑ s ∈ range 5, ∑ t ∈ range (qlen m s), qD m i s t * qE m j s t) (H := fun m i j => qH2 m (i / qQ m) (i % qQ m) (j / qQ m) (j % qQ m))
    (fun m hm c hc n _ d hd i hi j hj => by
      --> m : ℕ;  hm : m < MC;  c : ℕ;  hc : c < dg m;  n : ℕ;  x✝ : n < MC;  d : ℕ;  hd : d < dg n;  i : ℕ
      --> hi : i < (fun m => 4 * qQ m) m;  j : ℕ;  hj : j < (fun m => 4 * qQ m) n
      --> ⊢ ((LinearMap.compl₂ ip (GD 5).op) ((fun m c i => φ m c (i / qQ m) (i % qQ m)) m c i)) ((fun m c i => φ m c (i / qQ m) (i % qQ m)) n d j) = if m = n ∧ c = d then (fun m i j => ∑ s ∈ range 5, ∑ t ∈ range (qlen m s), qD m i s t * qE m j s t) m i j else 0
      simp only [φ]; rw [sum_sigma', sum_sigma', bf_sum]
      --> ⊢ ∑ i_1 ∈ (range 5).sigma fun s => range (qlen m s), qC m (i / qQ m) (i % qQ m) i_1.fst i_1.snd * ∑ j_1 ∈ (range 5).sigma fun s => range (qlen n s), qC n (j / qQ n) (j % qQ n) j_1.fst j_1.snd * ((LinearMap.compl₂ ip (GD 5).op) (pm m c (qA m i_1.fst i_1.snd) (qU m i_1.fst i_1.snd))) (pm n d (qA n j_1.fst j_1.snd) (qU n j_1.fst j_1.snd)) = if m = n ∧ c = d then … else 0
      simp only [sum_sigma, LinearMap.compl₂_apply, hov_eq (qA_pos ..) (qA_pos ..) _ _ _ hc hd]
      --> ⊢ (∑ x ∈ range 5, ∑ x_1 ∈ range (qlen m x), qC m (i / qQ m) (i % qQ m) x x_1 * ∑ x_2 ∈ range 5, ∑ x_3 ∈ range (qlen n x_2), qC n (j / qQ n) (j % qQ n) x_2 x_3 * if m = n ∧ c = d then hov m 5 (qA m x x_1) (qU m x x_1) (qA n x_2 x_3) (qU n x_2 x_3) else 0) = …
      split_ifs with h
      --> h : m = n ∧ c = d
      --> ⊢ ∑ x ∈ range 5, ∑ x_1 ∈ range (qlen m x), qC m (i / qQ m) (i % qQ m) x x_1 * ∑ x_2 ∈ range 5, ∑ x_3 ∈ range (qlen n x_2), qC n (j / qQ n) (j % qQ n) x_2 x_3 * … = …
      · obtain ⟨rfl, -⟩ := h
        --> hd : d < dg m;  hj : j < (fun m => 4 * qQ m) m
        --> ⊢ ∑ x ∈ range 5, ∑ x_1 ∈ range (qlen m x), qC m (i / qQ m) (i % qQ m) x x_1 * ∑ x_2 ∈ range 5, ∑ x_3 ∈ range (qlen m x_2), qC m (j / qQ m) (j % qQ m) x_2 x_3 * hov m 5 (qA m x x_1) (qU m x x_1) (qA m x_2 x_3) (qU m x_2 x_3) = …
        refine sc fun s hs => sc fun t ht => ?_
        --> s : ℕ;  hs : s < 5;  t : ℕ;  ht : t < qlen m s
        --> ⊢ qC m (i / qQ m) (i % qQ m) s t * ∑ x ∈ range 5, ∑ x_1 ∈ range (qlen m x), qC m (j / qQ m) (j % qQ m) x x_1 * hov m 5 (qA m s t) (qU m s t) (qA m x x_1) (qU m x x_1) = qD m i s t * qE m j s t
        rw [qD, qE, if_pos ⟨hi, ht⟩, if_pos ⟨hj, ht⟩]; congr 1; refine sc fun d hd => sc fun l hl => ?_
        --> hd✝ : d✝ < dg m;  hd : d < 5;  l : ℕ;  hl : l < qlen m d
        --> ⊢ qC m (j / qQ m) (j % qQ m) d l * hov m 5 (qA m s t) (qU m s t) (qA m d l) (qU m d l) = qD m j d l * qT m (qoff m s + t) (qoff m d + l)
        have a := dec m hm s hs t ht; have b := dec m hm d hd l hl
        --> a : qdec m (qoff m s + t) 0 = s ∧ qdec m (qoff m s + t) 1 = t ∧ qoff m s + t < qoff m 5
        --> b : qdec m (qoff m d + l) 0 = d ∧ qdec m (qoff m d + l) 1 = l ∧ qoff m d + l < qoff m 5
        rw [qD, qT, if_pos ⟨hj, hl⟩, if_pos ⟨a.2.2, b.2.2⟩, a.1, a.2.1, b.1, b.2.1]
      --> h : ¬(m = n ∧ c = d)
      --> ⊢ ∑ x ∈ range 5, ∑ x_1 ∈ range (qlen m x), qC m (i / qQ m) (i % qQ m) x x_1 * ∑ x ∈ range 5, ∑ x_2 ∈ range (qlen n x), qC n (j / qQ n) (j % qQ n) x x_2 * 0 = 0
      · simp) d q
  --> B : 0 ≤ (ip q) (P.op q) + FQ MC (fun m => 4 * qQ m) (fun m c i => φ m c (i / qQ m) (i % qQ m)) (fun m i j => qH2 m (i / qQ m) (i % qQ m) (j / qQ m) (j % qQ m)) q
  have e := ((P.sp q q).add ((GD 1).sp q q)).le (((sp_ip q q).mul QC0).add ((sp_gr hq).mul QC1)) fun k _ => by
    --> k : Space;  x✝ : 0 < ‖k‖
    --> ⊢ P.f ‖k‖ * (Ht q k * Ht q k) + (GD 1).f ‖k‖ * (Ht q k * Ht q k) ≤ QC0 * (Ht q k * Ht q k) + QC1 * (‖k‖ ^ 2 * (Ht q k * Ht q k))
    have p := pr_pos 19
    --> p : 0 < pr 19
    have : P.f ‖k‖ + (GD 1).f ‖k‖ ≤ QC0 + QC1 * ‖k‖ ^ 2 := by
      simp only [P, GS.f_app, GS.f_sm, GS.f_one, neg_zero, zero_mul, exp_zero]
      --> ⊢ (QC0 + QC1 / pr 19) * 1 + -(QC1 / pr 19) * rexp (-pr 19 * ‖k‖ ^ 2) + -1 * (GD 1).f ‖k‖ + (GD 1).f ‖k‖ ≤ QC0 + QC1 * ‖k‖ ^ 2
      linear_combination QC1 / pr 19 * add_one_le_exp (-pr 19 * ‖k‖ ^ 2) + ‖k‖ ^ 2 * div_mul_cancel₀ QC1 p.ne'
    linear_combination Ht q k ^ 2 * this
  --> e : (ip q) (P.op q) + (ip q) ((GD 1).op q) ≤ QC0 * (ip q) q + QC1 * (gr q) q
  let X (m c k : ℕ) := quad (qct m k) (qH m k) fun i => ip (qF m c k i) q
  rw [FQ, sc fun m hm => sc (B := fun c => ∑ k ∈ range 4, X m c k) fun c hc => ?_] at B
  swap
  --> B : 0 ≤ (ip q) (P.op q) + ∑ m ∈ range MC, ∑ c ∈ range (dg m), quad (4 * qQ m) (fun i j => …) fun i => (ip (φ m c (i / qQ m) (i % qQ m))) q
  --> m : ℕ;  hm : m < MC;  c : ℕ;  hc : c < dg m
  --> ⊢ (quad (4 * qQ m) (fun i j => qH2 m (i / qQ m) (i % qQ m) (j / qQ m) (j % qQ m)) fun i => (ip (φ m c (i / qQ m) (i % qQ m))) q) = ∑ k ∈ range 4, X m c k
  · refine (quad_dm 4 (qQ m) (qH2 m) fun k i => ip (φ m c k i) q).trans (sc fun k hk => ?_)
    --> k : ℕ;  hk : k < 4
    --> ⊢ ∑ i ∈ range (qQ m), ∑ d ∈ range 4, ∑ j ∈ range (qQ m), (ip (φ m c k i)) q * qH2 m k i d j * (ip (φ m c d j)) q = X m c k
    simp only [X, quad, ← sum_cut (ct m hm k hk)]; refine sc fun i _ => ?_
    --> i : ℕ;  x✝ : i < qQ m
    --> ⊢ … = if i < qct m k then ∑ i_1 ∈ range (qQ m), if i_1 < qct m k then (ip (qF m c k i)) q * qH m k i i_1 * (ip (qF m c k i_1)) q else 0 else 0
    rw [sum_eq_single_of_mem k (mem_range.2 hk) fun l _ h => by simp [qH2, h.symm]]
    --> ⊢ ∑ j ∈ range (qQ m), (ip (φ m c k i)) q * qH2 m k i k j * (ip (φ m c k j)) q = …
    split_ifs with hi
    --> hi : i < qct m k
    --> ⊢ ∑ j ∈ range (qQ m), (ip (φ m c k i)) q * qH2 m k i k j * (ip (φ m c k j)) q = ∑ i_1 ∈ range (qQ m), if i_1 < qct m k then (ip (qF m c k i)) q * qH m k i i_1 * (ip (qF m c k i_1)) q else 0
    · refine sc fun j _ => ?_; split_ifs with hj
      --> j : ℕ;  x✝ : j < qQ m;  hj : j < qct m k
      --> ⊢ … = (ip (qF m c k i)) q * qH m k i j * (ip (qF m c k j)) q
      · simp only [qH2, hi, hj, φ, qF_eq h2 hc hi, qF_eq h2 hc hj, and_self, if_true]
      --> j : ℕ;  x✝ : j < qQ m;  hj : ¬j < qct m k
      --> ⊢ (ip (φ m c k i)) q * qH2 m k i k j * (ip (φ m c k j)) q = 0
      · simp [qH2, hj]
    --> hi : ¬i < qct m k  ⊢ ∑ j ∈ range (qQ m), (ip (φ m c k i)) q * qH2 m k i k j * (ip (φ m c k j)) q = 0
    · simp [qH2, hi]
  --> B : 0 ≤ (ip q) (P.op q) + ∑ i ∈ range MC, ∑ i_1 ∈ range (dg i), ∑ k ∈ range 4, X i i_1 k
  simp only [sum_range_succ, sum_range_zero, zero_add, sum_add_distrib] at B
  --> B : 0 ≤ (ip q) (P.op q) + (∑ x ∈ range MC, ∑ x_1 ∈ range (dg x), X x x_1 0 + ∑ x ∈ range MC, ∑ x_1 ∈ range (dg x), X x x_1 1 + ∑ x ∈ range MC, ∑ x_1 ∈ range (dg x), X x x_1 2 + ∑ x ∈ range MC, ∑ x_1 ∈ range (dg x), X x x_1 3)
  have x0 : ∑ m ∈ range MC, ∑ c ∈ range (dg m), X m c 0 = NQf q - FQ MK gn gb L1 q - (1 + pr 9) * FQ MK gn gb kM q := by
    simp only [NQf, FQ, mul_sum, ← sum_sub_distrib]; rw [← sum_cut hK]; refine sc fun m _ => ?_
    --> m : ℕ;  x✝ : m < MC
    --> ⊢ ∑ c ∈ range (dg m), X m c 0 = if m < MK then ∑ x ∈ range (dg m), ((∑ l ∈ range (ni 24), (ip (nuf m x l)) q ^ 2 - quad (gn m) (L1 m) fun i => (ip (gb m x i)) q) - (1 + pr 9) * quad (gn m) (kM m) fun i => (ip (gb m x i)) q) else 0
    split_ifs with h
    --> h : m < MK  ⊢ ∑ c ∈ range (dg m), X m c 0 = …
    · refine sc fun c _ => ?_
      --> c : ℕ;  x✝ : c < dg m
      --> ⊢ X m c 0 = (∑ l ∈ range (ni 24), (ip (nuf m c l)) q ^ 2 - quad (gn m) (L1 m) fun i => (ip (gb m c i)) q) - (1 + pr 9) * quad (gn m) (kM m) fun i => (ip (gb m c i)) q
      have := quad_sq (gn m) (range (ni 24)) (fun _ => 1) (nu m) fun i => ip (gb m c i) q
      --> this : (quad (gn m) (fun i j => ∑ e ∈ range (ni 24), 1 * (nu m e i * nu m e j)) fun i => (ip (gb m c i)) q) = ∑ e ∈ range (ni 24), 1 * (∑ i ∈ range (gn m), (ip (gb m c i)) q * nu m e i) ^ 2
      simp only [one_mul, mul_comm (ip _ q)] at this
      --> this : (quad (gn m) (fun i j => ∑ x ∈ range (ni 24), nu m x i * nu m x j) fun i => (ip (gb m c i)) q) = ∑ x ∈ range (ni 24), (∑ x_1 ∈ range (gn m), nu m x x_1 * (ip (gb m c x_1)) q) ^ 2
      simp only [X]; unfold qH; simp only [qct, qF, if_true, if_pos h, nuf, bf_suml]; /-> ⊢ (quad (gn m) (fun i j => ∑ l ∈ range (ni 24), nu m l i * nu m l j - L1 m i j - (1 + pr 9) * kM m i j) fun i => (ip (gb m c i)) q) = (∑ x ∈ range (ni 24), (∑ i ∈ range (gn m), nu m x i * (ip (gb m c i)) q) ^ 2 - …) - … -/ rw [quad_sub, quad_sub, quad_mul, this]
    --> h : ¬m < MK  ⊢ ∑ c ∈ range (dg m), X m c 0 = 0
    · simp [X, qct, h, quad]
  have x1 : ∑ m ∈ range MC, ∑ c ∈ range (dg m), X m c 1 = -∑ m ∈ range MC, dg m / (2 * π) * ∑ c ∈ range (dg m), ∑ l ∈ range (cn m 3), cM m l * ip (chi m c l) q ^ 2 := by
    simp only [X]; unfold qH; /-> ⊢ (∑ x ∈ range MC, ∑ x_1 ∈ range (dg x), quad (qct x 1) (fun i j => if 1 = 0 then ∑ l ∈ range (ni 24), nu x l i * nu x l j - L1 x i j - (1 + pr 9) * kM x i j else if i = j then if 1 = 1 then -(↑(dg x) / (2 * π)) * cM x i else if 1 = 2 then pr 23 else -1 / pos (or0 x i 1) else 0) fun i => (ip (qF x x_1 1 i)) q) = … -/ simp [qct, qF, quad_diagonal, mul_sum, mul_assoc]
  have x2 : ∑ m ∈ range MC, ∑ c ∈ range (dg m), X m c 2 + ∑ m ∈ range MC, ∑ c ∈ range (dg m), X m c 3 =
      ∑ m ∈ range 2, ∑ c ∈ range (dg m), ∑ i ∈ range (nt 0 m), (pr 23 * ip (om 0 m c i) q ^ 2 + -1 / Numerics.pos (or0 m i 1) * ip (em m c i) q ^ 2) := by
    rw [← sum_cut (h2.trans hK), ← sum_add_distrib]; refine sc fun m _ => ?_
    --> m : ℕ;  x✝ : m < MC
    --> ⊢ ∑ c ∈ range (dg m), X m c 2 + ∑ c ∈ range (dg m), X m c 3 = if m < 2 then … else 0
    simp only [X]; unfold qH; by_cases h : m ≤ 1 <;> simp [qct, qF, quad_diagonal, h, sum_add_distrib]
  rw [Lop, LinearMap.add_apply, map_add, ip_comm q (frOp _ _), frOp_self]; /-> ⊢ 0 ≤ QC0 * (ip q) q + QC1 * (gr q) q - ((ip q) ((GD 1).op q) + FQ MK gn gb L1 q) + NQf q - (1 + pr 9) * FQ MK gn gb kM q - … + … -/ linarith

theorem V3_int (F : Kt.Facts) (q : Tr) : ∫ x, V3 x * (q.v x * q.v x) = ip (q * Vt) q - ∑ A ∈ range 4, nZ A * (GP (23 + A)).pot A q q - (1 + pr 9) * ∑ g ∈ range NGR, GW (MK + g) q := by
  let T (g t : ℕ) (x : Space) := vt g t 0 * ((vt g t 3 + vt g t 4 * (x 0 ^ 2 + x 1 ^ 2)) * eg (vt g t 1) (vt g t 2) x) * (q.v x * q.v x)
  have I (g t : ℕ) : Integrable (T g t) := wint (Trial.slow (by have := eg_trial (vt_pos g t) (vt g t 2); fun_prop)).weight q q
  have : ∫ x, V3 x * (q.v x * q.v x) = ∑ g ∈ range (5 + NGR), ∑ t ∈ range (vn g), ∫ x, T g t x := by
    simp only [V3_eq, sum_mul]; rw [integral_finsetSum _ fun g _ => integrable_finsetSum _ fun t _ => I g t]
    --> ⊢ ∑ i ∈ range (5 + NGR), ∫ (a : Space), ∑ i_1 ∈ range (vn i), T i i_1 a = …
    exact sc fun g _ => integral_finsetSum _ fun t _ => I g t
  have a1 : ∑ g ∈ range 4, ∑ t ∈ range (vn g), ∫ x, T g t x = -1 * ∑ A ∈ range 4, nZ A * (GP (23 + A)).pot A q q := by
    simp only [GS.pot_eq, mul_sum, ← integral_const_mul, GP]; refine sc fun g h => ?_
    --> g : ℕ;  h : g < 4
    --> ⊢ … = ∑ x ∈ range (mn (23 + g)), ∫ (a : Space), -1 * (nZ g * (mc (23 + g) x * (rexp (-pos (Numerics.mt (23 + g) x) * ‖a - ax (nP g)‖ ^ 2) * (q.v a * q.v a))))
    rw [vn, if_pos h]; refine sc fun t ht => ?_; congr 1; ext x
    --> t : ℕ;  ht : t < mn (23 + g);  x : Space
    --> ⊢ T g t x = -1 * (nZ g * (mc (23 + g) t * (rexp (-pos (Numerics.mt (23 + g) t) * ‖x - ax (nP g)‖ ^ 2) * (q.v x * q.v x))))
    rw [gauss_eg]; simp [T, vt, vn, h, ht, vN, pick]; /-> ⊢ nZ g * (mc (23 + g) t * rexp (-(pos (Numerics.mt (23 + g) t) * nP g ^ 2))) * eg (pos (Numerics.mt (23 + g) t)) (pos (Numerics.mt (23 + g) t) * nP g) x * (q.v x * q.v x) = nZ g * (mc (23 + g) t * (rexp (-(pos (Numerics.mt (23 + g) t) * nP g ^ 2)) * eg (pos (Numerics.mt (23 + g) t)) (pos (Numerics.mt (23 + g) t) * nP g) x * (q.v x * q.v x))) -/ ring
  have a2 : ∑ t ∈ range (vn 4), ∫ x, T 4 t x = ip (q * Vt) q := by
    simp only [Vt, mul_sum, mul_smul_comm, bf_suml]; refine sc (n := NS) fun t ht => ?_
    --> t : ℕ;  ht : t < NS  ⊢ ∫ (x : Space), T 4 t x = sh0 t 2 * (ip (q * bs 0 t)) q
    rw [show bs 0 t = gt (sa t) (sh0 t 1) 0 0 from rfl, ip_gt3 (sa_pos t), ← integral_const_mul]; congr 1; ext x
    --> x : Space  ⊢ T 4 t x = sh0 t 2 * (rexp (-sa t * ‖x - ax (sh0 t 1)‖ ^ 2) * (q.v x * q.v x))
    rw [gauss_eg]; /-> ⊢ T 4 t x = sh0 t 2 * (rexp (-sa t * sh0 t 1 ^ 2) * eg (sa t) (sa t * sh0 t 1) x * (q.v x * q.v x)) -/ simp [T, vt, vn, ht, pick, sw, su, sq, mul_assoc]
  have a3 : ∑ g ∈ range NGR, ∑ t ∈ range (vn (5 + g)), ∫ x, T (5 + g) t x = -(1 + pr 9) * ∑ g ∈ range NGR, GW (MK + g) q := by
    rw [mul_sum]; refine sc fun g hg => ?_
    --> g : ℕ;  hg : g < NGR
    --> ⊢ ∑ t ∈ range (vn (5 + g)), ∫ (x : Space), T (5 + g) t x = -(1 + pr 9) * GW (MK + g) q
    have h1 : ¬ 5 + g < 4 := by omega
    have h2 : ¬ 5 + g = 4 := by omega
    have n : vn (5 + g) = gn (MK + g) * gn (MK + g) := by simp [vn, h1, h2]
    have m := (F.2.1 g hg).1
    --> m : gm (MK + g) < 2
    rw [GW, sum_c3, ← sum_range_div_mod, mul_sum, n]; refine sc fun t ht => ?_
    --> t : ℕ;  ht : t < gn (MK + g) * gn (MK + g)
    --> ⊢ ∫ (x : Space), T (5 + g) t x = -(1 + pr 9) * ∑ k ∈ range (dg (gm (MK + g))), pr 21 / gmu (MK + g) ^ 2 * gY (MK + g) (t / gn (MK + g)) (t % gn (MK + g)) * (ip (gf (MK + g) k (t / gn (MK + g)) * q)) (gf (MK + g) k (t % gn (MK + g)) * q)
    simp only [T, vt, n, if_pos ht, if_neg h1, if_neg h2, Nat.add_sub_cancel_left, ← mul_sum, ip_def]
    generalize MK + g = G at m ⊢; generalize t / gn G = i; generalize t % gn G = j
    --> G : ℕ;  m : gm G < 2;  i j : ℕ
    --> ⊢ ∫ (x : Space), vW G i j 0 * ((vW G i j 3 + vW G i j 4 * (x.ofLp 0 ^ 2 + x.ofLp 1 ^ 2)) * eg (vW G i j 1) (vW G i j 2) x) * (q.v x * q.v x) = -(1 + pr 9) * (pr 21 / gmu G ^ 2 * gY G i j * ∑ i_1 ∈ range (dg (gm G)), ∫ (x : Space), (gf G i_1 i * q).v x * (gf G i_1 j * q).v x)
    rw [← integral_finsetSum (f := fun c x => (gf G c i * q).v x * (gf G c j * q).v x) _ fun c _ => (gf G c i * q * (gf G c j * q)).rapid.integrable, ← integral_const_mul, ← integral_const_mul]; congr 1; ext x
    --> x : Space  ⊢ … = -(1 + pr 9) * (pr 21 / gmu G ^ 2 * gY G i j * ∑ i_1 ∈ range (dg (gm G)), …)
    simp only [gf, v_mul, v_pm (ga_pos ..), vW]
    generalize gm G = M at m ⊢
    --> M : ℕ;  m : M < 2  ⊢ (long)
    interval_cases M <;> simp [pick, dg, sum_range_succ, Ya, ph, ze, ← eg_mul] <;> ring
  rw [this, sum_range_add, sum_range_succ, a1, a2, a3]; /-> ⊢ -1 * … + (ip (q * Vt)) q + -(1 + pr 9) * ∑ g ∈ range NGR, GW (MK + g) q = (ip (q * Vt)) q - ∑ A ∈ range 4, nZ A * (((GP (23 + A)).pot A) q) q - … -/ ring

theorem q_space (F0 : Tool.Facts) (K : Kt.Facts) (C : Cell.Facts) (F : Qs.Facts) {q : Tr} (hq : q ∈ Nice) (o : ∀ k < NT0, ip (uu 0 k) q = 0) :
    (1 + pr 9) * KR 0 q q + LL q q + ∑ A ∈ range 4, nZ A * (GP (23 + A)).pot A q q +
      ∑ k ∈ range NT0, ip ((rk k - 1) • Lop (uu 0 k) - gg k) q ^ 2 / Numerics.pos (or0 (om1 k) (oi 0 k) 1) ≤
      (TKC - pr 17 - 100 * pr 12) * gr q q + (pr 18 - 25 * pr 13) * ip q q + ip (q * Vt) q + NQf q := by
  have h1 := q_dom F hq
  --> h1 : 0 ≤ QC0 * (ip q) q + QC1 * (gr q) q - (ip q) (Lop q) + NQf q - (1 + pr 9) * FQ MK gn gb kM q - ∑ m ∈ range MC, ↑(dg m) / (2 * π) * ∑ c ∈ range (dg m), ∑ l ∈ range (cn m 3), cM m l * (ip (chi m c l)) q ^ 2 + ∑ m ∈ range 2, ∑ c ∈ range (dg m), ∑ i ∈ range (nt 0 m), (pr 23 * (ip (om 0 m c i)) q ^ 2 + -1 / pos (or0 m i 1) * (ip (em m c i)) q ^ 2)
  rw [← sum_NT' 0 fun m c i => pr 23 * ip (om 0 m c i) q ^ 2 + -1 / Numerics.pos (or0 m i 1) * ip (em m c i) q ^ 2,
    sc (n := NT 0) (B := fun k => -(ip ((rk k - 1) • Lop (uu 0 k) - gg k) q ^ 2 / Numerics.pos (or0 (om1 k) (oi 0 k) 1))) fun k hk => by
      --> h1 : 0 ≤ … + ∑ k ∈ range (NT 0), (pr 23 * (ip (om 0 (min (ob 0 k) 1) (ob 0 k - 1) (oi 0 k))) q ^ 2 + -1 / pos (or0 (min (ob 0 k) 1) (oi 0 k) 1) * (ip (em (min (ob 0 k) 1) (ob 0 k - 1) (oi 0 k))) q ^ 2)
      --> k : ℕ;  hk : k < NT 0
      --> ⊢ pr 23 * (ip (om 0 (min (ob 0 k) 1) (ob 0 k - 1) (oi 0 k))) q ^ 2 + -1 / pos (or0 (min (ob 0 k) 1) (oi 0 k) 1) * (ip (em (min (ob 0 k) 1) (ob 0 k - 1) (oi 0 k))) q ^ 2 = -(… / pos (or0 (om1 k) (oi 0 k) 1))
      simp only [em, gm', ← uu_om, o k hk, gg, gg0, bs_sb (ob_lt ..), show bs 0 (NS - 1) = sb 0 0 (NS - 1) from bs_sb three_pos _, rk, om1]; ring, sum_neg_distrib] at h1
  --> h1 : 0 ≤ … + -∑ x ∈ range (NT 0), (ip ((rk x - 1) • Lop (uu 0 x) - gg x)) q ^ 2 / pos (or0 (om1 x) (oi 0 x) 1)
  have h2 := cell3 C q
  --> h2 : 0 ≤ (th * (gr q) q + ∫ (x : Space), V3 x * (q.v x * q.v x)) + pr 7 * (ip q) q + ∑ m ∈ range MC, ↑(dg m) / (2 * π) * ∑ c ∈ range (dg m), ∑ l ∈ range (cn m 3), cM m l * (ip (chi m c l)) q ^ 2
  rw [V3_int K, th] at h2
  --> h2 : 0 ≤ (pr 4 + pr 5 + pr 6) * (gr q) q + ((ip (q * Vt)) q - ∑ A ∈ range 4, nZ A * (((GP (23 + A)).pot A) q) q - (1 + pr 9) * ∑ g ∈ range NGR, GW (MK + g) q) + pr 7 * (ip q) q + …
  rw [QC0, QC1] at h1
  --> h1 : 0 ≤ (pr 18 - pr 7 - 25 * pr 13 - (1 + pr 9) * KC0) * (ip q) q + (TKC - 2 * pr 0 - pr 17 - 100 * pr 12 - (pr 4 + pr 5 + pr 6) - (1 + pr 9) * KC1) * (gr q) q - (ip q) (Lop q) + NQf q - (1 + pr 9) * FQ MK gn gb kM q - … + …
  have p := pr_pos 9
  --> p : 0 < pr 9
  rw [LL_apply, NT0]; /-> ⊢ (1 + pr 9) * ((KR 0) q) q + ((ip q) (Lop q) + 2 * pr 0 * (gr q) q) + … + ∑ k ∈ range (NT 0), … ≤ … -/ linear_combination h1 + h2 + (1 + pr 9) * KR_le F0 K q
end HF
end
end

-- Module Low
def Low.Facts : Prop :=
  (Numerics.psd Numerics.«NT0» fun «k» «l» : ℕ => (Numerics.«mA» «k» «l»)) ∧
  True
section
noncomputable section
namespace HF
open QM Real Finset Numerics

theorem uu_mat (B : BF) (k l) {X : ℕ → ℕ → ℝ} (h : ∀ a < ns (om1 k), ∀ c < ns (om1 l), B (bs (ob 0 k) a) (bs (ob 0 l) c) = X a c) :
    B (uu 0 k) (uu 0 l) = ∑ a ∈ range (ns (om1 k)), oU 0 (om1 k) (oi 0 k) a * ∑ c ∈ range (ns (om1 l)), oU 0 (om1 l) (oi 0 l) c * X a c :=
  (bf_sum ..).trans (sc fun a ha => congrArg _ (sc fun c hc => by rw [h a ha c hc]; /-> ⊢ oU 0 (min (ob 0 l) 1) (oi 0 l) c * X a c = oU 0 (om1 l) (oi 0 l) c * X a c -/ rfl))
def VB : BF := ip ∘ₗ mR Vt
theorem VB_apply (f g) : VB f g = ip (f * Vt) g := rfl
theorem VB_symm (f g) : VB f g = VB g f := by simp only [VB_apply, ip_def, v_mul]; congr 1; ext; /-> x✝ : Space  ⊢ f.v x✝ * Vt.v x✝ * g.v x✝ = g.v x✝ * Vt.v x✝ * f.v x✝ -/ ring
theorem ip_bs3 (t a c k l) : ip (bs (ob 0 k) a * bs 0 t) (bs (ob 0 l) c) = if ob 0 k = ob 0 l then tpre (om1 k) a c * tov (om1 k) a c (sa t) (sh0 t 1) else 0 :=
  (ip_gt3 (sa_pos t) ..).trans (tov_eq (sa_pos t).le _ _ _ (ob_lt ..) (ob_lt ..))
theorem mT_eq (k l) : gr (uu 0 k) (uu 0 l) = mT k l := uu_mat _ _ _ fun _ _ _ _ => gr_gt (sa_pos _) (sa_pos _) ..
theorem mV_eq (k l) : VB (uu 0 k) (uu 0 l) = mV k l := uu_mat _ _ _ fun _ _ _ _ => by
  --> ⊢ (VB (bs (ob 0 k) x✝³)) (bs (ob 0 l) x✝¹) = if ob 0 k = ob 0 l then aV (om1 k) x✝³ x✝¹ else 0
  simp only [VB_apply, Vt, mul_sum, mul_smul_comm, bf_suml, ip_bs3]; split_ifs; rfl; /-> h✝ : ¬ob 0 k = ob 0 l  ⊢ ∑ x ∈ range NS, sh0 x 2 * 0 = 0 -/ simp
theorem mE_eq (k l) : Eb (uu 0 k) (uu 0 l) = mE k l := uu_mat _ _ _ fun _ _ _ _ => Eb_bs _ _ (ob_lt ..) (ob_lt ..)
theorem mK_eq (F : Eri.Facts) (k l) : KR 0 (uu 0 k) (uu 0 l) = mK k l := uu_mat _ _ _ fun a ha c hc => by
  --> ⊢ ((KR 0) (bs (ob 0 k) a)) (bs (ob 0 l) c) = if ob 0 k = ob 0 l then oK 0 (ob 0 k) a c else 0
  split_ifs with h
  --> h : ob 0 k = ob 0 l  ⊢ ((KR 0) (bs (ob 0 k) a)) (bs (ob 0 l) c) = oK 0 (ob 0 k) a c
  · rw [om1, ← h] at hc; /-> hc : c < ns (min (ob 0 k) 1) -/ rw [← h, KR_bs F 0 (ob_lt ..) ha hc]
  --> h : ¬ob 0 k = ob 0 l  ⊢ ((KR 0) (bs (ob 0 k) a)) (bs (ob 0 l) c) = 0
  · exact KR_off F 0 (ob_lt ..) (ob_lt ..) h (lt_NS ha) (lt_NS hc)
theorem mL_eq (h2 : 2 ≤ MK) (k l) : LL (uu 0 k) (uu 0 l) = mL k l + 2 * pr 0 * mT k l := by
  rw [LL_apply, mT_eq]; congr 1
  --> ⊢ (ip (uu 0 k)) (Lop (uu 0 l)) = mL k l
  refine uu_mat (ip.compl₂ Lop) _ _ fun a _ c _ => ?_
  --> a : ℕ;  x✝¹ : a < ns (om1 k);  c : ℕ;  x✝ : c < ns (om1 l)
  --> ⊢ ((LinearMap.compl₂ ip Lop) (bs (ob 0 k) a)) (bs (ob 0 l) c) = if ob 0 k = ob 0 l then aL (om1 k) a c else 0
  have hb := ob_lt 0 k; have hd := ob_lt 0 l
  --> hb : ob 0 k < 3;  hd : ob 0 l < 3
  rw [om1]; generalize ob 0 k = b at *; generalize ob 0 l = d at *
  --> b : ℕ;  hb : b < 3;  d : ℕ;  hd : d < 3
  --> ⊢ ((LinearMap.compl₂ ip Lop) (bs b a)) (bs d c) = if b = d then aL (min b 1) a c else 0
  simp only [LinearMap.compl₂_apply, bs_sb hb, bs_sb hd, Lop, LinearMap.add_apply, map_add, L1_sb (m := min d 1) (by omega) (b_dg hd), bf_sumr, ip_sg (b_dg hb) (b_dg hd)]
  --> ⊢ ((ip (sb (min b 1) (b - 1) a)) ((GD 1).op (sb (min d 1) (d - 1) c)) + ∑ x ∈ range (gn (min d 1)), LS (min d 1) c x * if min b 1 = min d 1 ∧ b - 1 = d - 1 then SG (min b 1) a x else 0) = …
  simp only [sb]; bil; rw [hov_eq (sa_pos _) (sa_pos _) _ _ _ (b_dg hb) (b_dg hd)]
  --> ⊢ (sw c * (sw a * if min b 1 = min d 1 ∧ b - 1 = d - 1 then hov (min b 1) 1 (sa a) (su a) (sa c) (su c) else 0) + …) = …
  simp only [show min b 1 = min d 1 ∧ b - 1 = d - 1 ↔ b = d by omega]; split_ifs with h
  --> h : b = d
  --> ⊢ sw c * (sw a * …) + ∑ x ∈ range (gn (min d 1)), LS (min d 1) c x * SG (min b 1) a x = aL (min b 1) a c
  · rw [aL, h]; /-> ⊢ sw c * (sw a * hov (min d 1) 1 (sa a) (su a) (sa c) (su c)) + ∑ x ∈ range (gn (min d 1)), LS (min d 1) c x * SG (min d 1) a x = sw a * sw c * hov (min d 1) 1 (sa a) (su a) (sa c) (su c) + ∑ j ∈ range (gn (min d 1)), LS (min d 1) c j * SG (min d 1) a j -/ ring
  --> h : ¬b = d  ⊢ sw c * (sw a * 0) + ∑ x ∈ range (gn (min d 1)), LS (min d 1) c x * 0 = 0
  · simp

def Err (s v : Tr) : ℝ := Cb s s - 2 * ip s v + 1 / (4 * π) * gr v v
def lin (x : ℕ → ℝ) (f : ℕ → Tr) : Tr := ∑ k ∈ range NT0, x k • f k
theorem lin_nice (x) {f : ℕ → Tr} (h : ∀ k, f k ∈ Nice) : lin x f ∈ Nice := sum_mem fun k _ => Nice.smul_mem _ (h k)
def cof (f : Tr) (k : ℕ) : ℝ := ip (uu 0 k) f
def Qp (f : Tr) : Tr := f - lin (cof f) (uu 0)
theorem Qp_orth (E : Eri.Facts) (f) {k} (h : k < NT0) : ip (uu 0 k) (Qp f) = 0 := by
  rw [Qp, map_sub, lin, bf_sumr, sc fun l hl => by rw [uu_on E three_pos h hl]]; /-> ⊢ ((ip (uu 0 k)) f - ∑ i ∈ range NT0, cof f i * if k = i then 1 else 0) = 0 -/ simp [h, cof]
theorem Qp_lin (E : Eri.Facts) (f x) : ip (lin x (uu 0)) (Qp f) = 0 := by
  rw [lin, bf_suml]; /-> ⊢ ∑ i ∈ range NT0, x i * (ip (uu 0 i)) (Qp f) = 0 -/ exact sum_eq_zero fun k h => by rw [Qp_orth E f (mem_range.1 h), mul_zero]
def Hf (f : Tr) : ℝ := gr f f / 2 - pot nucV nucV_w f f + ip (f * f) hv - KR 0 f f - LL f f + 2 * ∑ k ∈ range NT0, rk k * cof f k * LL (uu 0 k) f + pr 18 * ip f f
def wu (k : ℕ) : Tr := (-4 * π * wk k) • uu 0 k
theorem wu_nice (k) : wu k ∈ Nice := Nice.smul_mem _ (uu_nice ..)
def NN (k l : ℕ) : ℝ := ∑ j ∈ range NT0, nuu k j * nuu l j
theorem rk_nn (k) : 0 ≤ rk k := occ_nn ..
theorem KR0 (f g) : KR 0 f g = ∑ j ∈ range NT0, rk j * Cb (uu 0 j * f) (uu 0 j * g) := KR_apply ..

structure All : Prop where
  t : Tool.Facts
  z : ZC.Facts
  e : Eri.Facts
  r : Res.Facts
  n : Nuc.Facts
  k : Kt.Facts
  c : Cell.Facts
  q : Qs.Facts
  l : Low.Facts

theorem Hf_ge (F : All) {f : Tr} (hf : f ∈ Nice) : LW * ∑ k ∈ range NT0, dk k * cof f k ^ 2 ≤ Hf f + (∑ j ∈ range NT0, rk j * Err (lin (cof f) (uu 0 j * uu 0 ·)) (lin (cof f) (vf · j))) / pr 9 +
    Err (lin (cof f) res) (lin (cof f) wu) / (4 * π * pr 17) + NQf (Qp f) + quad NT0 NN (cof f) := by
  have hq : Qp f ∈ Nice := sub_mem hf (lin_nice _ (uu_nice 0))
  have h1 := q_space F.t F.k F.c F.q hq fun k => Qp_orth F.e f
  --> h1 : (1 + pr 9) * ((KR 0) (Qp f)) (Qp f) + (LL (Qp f)) (Qp f) + ∑ A ∈ range 4, nZ A * (((GP (23 + A)).pot A) (Qp f)) (Qp f) + ∑ k ∈ range NT0, (ip ((rk k - 1) • Lop (uu 0 k) - gg k)) (Qp f) ^ 2 / pos (or0 (om1 k) (oi 0 k) 1) ≤ (TKC - pr 17 - 100 * pr 12) * (gr (Qp f)) (Qp f) + (pr 18 - 25 * pr 13) * (ip (Qp f)) (Qp f) + (ip (Qp f * Vt)) (Qp f) + NQf (Qp f)
  have o := Qp_lin F.e f (cof f)
  --> o : (ip (lin (cof f) (uu 0))) (Qp f) = 0
  have d : f = lin (cof f) (uu 0) + Qp f := by simp [Qp]
  have n : ip f f = ∑ k ∈ range NT0, cof f k ^ 2 + ip (Qp f) (Qp f) := by
    have a : ip (lin (cof f) (uu 0)) f = ∑ k ∈ range NT0, cof f k ^ 2 := by simp only [lin, bf_suml, cof, sq]
    have b := congrArg (ip (Qp f)) d; have c := congrArg (ip · f) d
    --> b : (ip (Qp f)) f = (ip (Qp f)) (lin (cof f) (uu 0) + Qp f)
    --> c : (ip f) f = (ip (lin (cof f) (uu 0) + Qp f)) f
    bil at b c; rw [ip_comm] at o; /-> o : (ip (Qp f)) (lin (cof f) (uu 0)) = 0;  b : (ip (Qp f)) f = (ip (Qp f)) (lin (cof f) (uu 0)) + (ip (Qp f)) (Qp f);  c : (ip f) f = (ip (lin (cof f) (uu 0))) f + (ip (Qp f)) f -/ linarith
  rw [Hf, hv_ip, n]; clear n
  --> ⊢ … ≤ (gr f) f / 2 - ((pot nucV nucV_w) f) f + (∑ A ∈ range 4, nZ A * (((GP (7 + A)).pot A) f) f + (ip (f * Vt)) f) - ((KR 0) f) f - (LL f) f + 2 * ∑ k ∈ range NT0, rk k * cof f k * (LL (uu 0 k)) f + pr 18 * (∑ k ∈ range NT0, cof f k ^ 2 + (ip (Qp f)) (Qp f)) + … + … + NQf (Qp f) + quad NT0 NN (cof f)
  generalize Qp f = q at *; generalize cof f = b at *
  --> q : Tr;  hq : q ∈ Nice
  --> h1 : (1 + pr 9) * ((KR 0) q) q + (LL q) q + ∑ A ∈ range 4, nZ A * (((GP (23 + A)).pot A) q) q + ∑ k ∈ range NT0, … q ^ 2 / pos (or0 (om1 k) (oi 0 k) 1) ≤ (TKC - pr 17 - 100 * pr 12) * (gr q) q + (pr 18 - 25 * pr 13) * (ip q) q + (ip (q * Vt)) q + NQf q
  --> b : ℕ → ℝ;  o : (ip (lin b (uu 0))) q = 0;  d : f = lin b (uu 0) + q
  --> ⊢ LW * ∑ k ∈ range NT0, dk k * b k ^ 2 ≤ … + 2 * ∑ k ∈ range NT0, rk k * b k * (LL (uu 0 k)) f + pr 18 * (∑ k ∈ range NT0, b k ^ 2 + (ip q) q) + (∑ j ∈ range NT0, rk j * Err (lin b fun x => uu 0 j * uu 0 x) (lin b fun x => vf x j)) / pr 9 + Err (lin b res) (lin b wu) / (4 * π * pr 17) + NQf q + quad NT0 NN b
  have p9 := pr_pos 9; have p17 := pr_pos 17
  --> p9 : 0 < pr 9;  p17 : 0 < pr 17
  have h2 := nuc_le F.n (lin b (uu 0)) q
  --> h2 : ((pot nucV nucV_w) (lin b (uu 0) + q)) (lin b (uu 0) + q) ≤ ∑ A ∈ range 4, nZ A * (((GP (7 + A)).pot A) (lin b (uu 0) + q)) (lin b (uu 0) + q) + (Eb (lin b (uu 0))) (lin b (uu 0)) + ∑ A ∈ range 4, nZ A * (((GP (23 + A)).pot A) q) q + 25 * (4 * pr 11 * (gr (lin b (uu 0) + q)) (lin b (uu 0) + q) + 4 * pr 12 * (gr q) q + pr 13 * (ip q) q)
  have h3 : 0 ≤ TKC * gr (lin b (uu 0)) (lin b (uu 0)) + VB (lin b (uu 0)) (lin b (uu 0)) - Eb (lin b (uu 0)) (lin b (uu 0)) - KR 0 (lin b (uu 0)) (lin b (uu 0)) - LL (lin b (uu 0)) (lin b (uu 0)) +
      2 * ∑ k ∈ range NT0, rk k * b k * LL (uu 0 k) (lin b (uu 0)) + ∑ k ∈ range NT0, (pr 18 - Numerics.pos (or0 (om1 k) (oi 0 k) 1) - LW * dk k) * b k ^ 2 + quad NT0 NN b := by
    refine (F.l.1 b).trans_eq (?_ : quad NT0 (fun k l => mA k l) b = _)
    --> ⊢ quad NT0 (fun k l => mA k l) b = …
    simp only [mA]; rw [quad_add, quad_add, quad_diagonal]; congr 2
    --> ⊢ quad NT0 (fun k l => TKC * mT k l + mV k l - mE k l - mK k l + (2 * rk k - 1) * (mL k l + 2 * pr 0 * mT k l)) b = …
    simp only [lin, bf_sum]; simp only [bf_sumr, mL_eq F.q.1.2.1, mT_eq, mV_eq, mE_eq, mK_eq F.e, mul_sum, ← sum_add_distrib, ← sum_sub_distrib]
    --> ⊢ … = ∑ x ∈ range NT0, ∑ x_1 ∈ range NT0, (TKC * (b x * (b x_1 * mT x x_1)) + b x * (b x_1 * mV x x_1) - b x * (b x_1 * mE x x_1) - b x * (b x_1 * mK x x_1) - b x * (b x_1 * (mL x x_1 + 2 * pr 0 * mT x x_1)) + 2 * (rk x * b x * (b x_1 * (mL x x_1 + 2 * pr 0 * mT x x_1))))
    exact sc fun _ _ => sc fun _ _ => by ring
  have h4 : 2 * KR 0 (lin b (uu 0)) q - 2 * ∑ j ∈ range NT0, rk j * ip (uu 0 j * q) (lin b (vf · j)) ≤
      pr 9 * KR 0 q q + (∑ j ∈ range NT0, rk j * Err (lin b (uu 0 j * uu 0 ·)) (lin b (vf · j))) / pr 9 := by
    simp only [KR0, mul_sum (s := range NT0) (R := ℝ), sum_div, ← sum_add_distrib, ← sum_sub_distrib]; refine sle fun j _ => ?_
    --> j : ℕ;  x✝ : j < NT0
    --> ⊢ 2 * (rk j * (Cb (uu 0 j * lin b (uu 0))) (uu 0 j * q)) - 2 * (rk j * …) ≤ pr 9 * (rk j * (Cb (uu 0 j * q)) (uu 0 j * q)) + … / pr 9
    rw [show lin b (uu 0 j * uu 0 ·) = uu 0 j * lin b (uu 0) by simp only [lin, mul_sum, mul_smul_comm]]
    --> ⊢ … ≤ … + rk j * Err (uu 0 j * lin b (uu 0)) (lin b fun x => vf x j) / pr 9
    generalize uu 0 j * lin b (uu 0) = s; generalize uu 0 j * q = t
    --> s t : Tr
    --> ⊢ 2 * (rk j * (Cb s) t) - 2 * (rk j * (ip t) (lin b fun x => vf x j)) ≤ pr 9 * (rk j * (Cb t) t) + rk j * Err s (lin b fun x => vf x j) / pr 9
    have a := poisson (s - pr 9 • t) (lin_nice b (vf_nice · j)); bil at a; rw [Cb_comm t s] at a
    --> a : 2 * ((ip s) (lin b fun x => vf x j) - pr 9 * (ip t) (lin b fun x => vf x j)) ≤ (Cb s) s - pr 9 * (Cb s) t - pr 9 * ((Cb s) t - pr 9 * (Cb t) t) + 1 / (4 * π) * (gr (lin b fun x => vf x j)) (lin b fun x => vf x j)
    have c : 2 * Cb s t - 2 * ip t (lin b (vf · j)) - pr 9 * Cb t t ≤ Err s (lin b (vf · j)) / pr 9 := by rw [le_div_iff₀ p9, Err]; /-> ⊢ (… - pr 9 * (Cb t) t) * pr 9 ≤ (Cb s) s - 2 * (ip s) (lin b fun x => vf x j) + 1 / (4 * π) * (gr (lin b fun x => vf x j)) (lin b fun x => vf x j) -/ linarith
    have r := rk_nn j; /-> r : 0 ≤ rk j -/ linear_combination rk j * c
  have h5 : -2 * ip (lin b res) q + gr (lin b wu) q / (2 * π) - pr 17 * gr q q ≤ Err (lin b res) (lin b wu) / (4 * π * pr 17) := by
    have a := poisson (lin b res) (sub_mem (lin_nice b wu_nice) (Nice.smul_mem (4 * π * pr 17) hq)); bil at a; rw [gr_comm q (lin ..)] at a
    --> a : 2 * ((ip (lin b res)) (lin b wu) - 4 * π * pr 17 * (ip (lin b res)) q) ≤ (Cb (lin b res)) (lin b res) + 1 / (4 * π) * ((gr (lin b wu)) (lin b wu) - 4 * π * pr 17 * (gr (lin b wu)) q - 4 * π * pr 17 * ((gr (lin b wu)) q - 4 * π * pr 17 * (gr q) q))
    rw [le_div_iff₀ (by positivity), Err, ← sub_nonneg]; /-> ⊢ 0 ≤ (Cb (lin b res)) (lin b res) - 2 * (ip (lin b res)) (lin b wu) + 1 / (4 * π) * (gr (lin b wu)) (lin b wu) - (… - pr 17 * (gr q) q) * (4 * π * pr 17) -/ exact (sub_nonneg.2 a).trans_eq (by field_simp; ring)
  have h6 : 2 * ip (lin b res) q - gr (lin b wu) q / (2 * π) + 2 * ∑ j ∈ range NT0, rk j * ip (uu 0 j * q) (lin b (vf · j)) ≤
      2 * TKC * gr (lin b (uu 0)) q + 2 * VB (lin b (uu 0)) q - 2 * LL (lin b (uu 0)) q + 2 * ∑ k ∈ range NT0, rk k * b k * LL (uu 0 k) q +
      ∑ k ∈ range NT0, Numerics.pos (or0 (om1 k) (oi 0 k) 1) * b k ^ 2 + ∑ k ∈ range NT0, ip ((rk k - 1) • Lop (uu 0 k) - gg k) q ^ 2 / Numerics.pos (or0 (om1 k) (oi 0 k) 1) := by
    rw [show ∑ j ∈ range NT0, rk j * ip (uu 0 j * q) (lin b (vf · j)) = ∑ k ∈ range NT0, b k * ip (∑ j ∈ range NT0, rk j • (uu 0 j * vf k j)) q by
      simp only [lin, bf_suml, bf_sumr, mul_sum]; rw [sum_comm]; /-> ⊢ ∑ y ∈ range NT0, ∑ x ∈ range NT0, rk x * (b y * (ip (uu 0 x * q)) (vf y x)) = ∑ x ∈ range NT0, ∑ i ∈ range NT0, b x * (rk i * (ip (uu 0 i * vf x i)) q) -/ exact sc fun _ _ => sc fun _ _ => by rw [ip_mul _ (vf ..), ip_comm]; /-> x✝³ : ℕ;  x✝² : x✝³ < NT0;  x✝¹ : ℕ;  x✝ : x✝¹ < NT0  ⊢ rk x✝¹ * (b x✝³ * (ip (vf x✝³ x✝¹)) (uu 0 x✝¹ * q)) = b x✝³ * (rk x✝¹ * (ip (vf x✝³ x✝¹)) (uu 0 x✝¹ * q)) -/ ring]
    --> ⊢ … + 2 * ∑ k ∈ range NT0, b k * (ip (∑ j ∈ range NT0, rk j • (uu 0 j * vf k j))) q ≤ …
    simp only [lin, bf_suml _ _ b, mul_sum, sum_div, ← sum_add_distrib, ← sum_sub_distrib]; refine sle fun k _ => ?_
    --> k : ℕ;  x✝ : k < NT0
    --> ⊢ 2 * (b k * (ip (res k)) q) - b k * (gr (wu k)) q / (2 * π) + 2 * (b k * …) ≤ 2 * TKC * (b k * (gr (uu 0 k)) q) + 2 * (b k * (VB (uu 0 k)) q) - 2 * (b k * (LL (uu 0 k)) q) + 2 * (rk k * b k * (LL (uu 0 k)) q) + … + …
    have he := pos_pos (or0 (om1 k) (oi 0 k) 1); generalize Numerics.pos (or0 (om1 k) (oi 0 k) 1) = e at he
    --> e : ℝ;  he : 0 < e  ⊢ … ≤ … + e * b k ^ 2 + … / e
    refine le_of_sub_nonneg ((show 0 ≤ (e * b k + ip ((rk k - 1) • Lop (uu 0 k) - gg k) q) ^ 2 / e by positivity).trans_eq ?_)
    --> ⊢ (e * b k + …) ^ 2 / e = 2 * TKC * (b k * (gr (uu 0 k)) q) + 2 * (b k * (VB (uu 0 k)) q) - 2 * (b k * (LL (uu 0 k)) q) + 2 * (rk k * b k * (LL (uu 0 k)) q) + e * b k ^ 2 + (ip ((rk k - 1) • Lop (uu 0 k) - gg k)) q ^ 2 / e - (2 * (b k * (ip (res k)) q) - b k * (gr (wu k)) q / (2 * π) + 2 * (b k * (ip (∑ j ∈ range NT0, rk j • (uu 0 j * vf k j))) q))
    rw [res, wu, wk, VB_apply, LL_apply, Lop_symm, ip_comm q]; bil; field_simp; ring
  simp only [sub_mul (pr 18 - _), sub_mul (pr 18), mul_assoc LW, sum_sub_distrib, ← mul_sum] at h3
  --> h3 : 0 ≤ … + (pr 18 * ∑ i ∈ range NT0, b i ^ 2 - ∑ x ∈ range NT0, pos (or0 (om1 x) (oi 0 x) 1) * b x ^ 2 - LW * ∑ i ∈ range NT0, dk i * b i ^ 2) + quad NT0 NN b
  generalize lin b (uu 0) = B at *
  --> B : Tr;  o : (ip B) q = 0;  d : f = B + q
  --> h2 : ((pot nucV nucV_w) (B + q)) (B + q) ≤ ∑ A ∈ range 4, nZ A * (((GP (7 + A)).pot A) (B + q)) (B + q) + (Eb B) B + … + 25 * (4 * pr 11 * (gr (B + q)) (B + q) + 4 * pr 12 * (gr q) q + pr 13 * (ip q) q)
  --> h4 : 2 * ((KR 0) B) q - … ≤ …;  h6 : … ≤ 2 * TKC * (gr B) q + 2 * (VB B) q - 2 * (LL B) q + … + … + …
  --> h3 : 0 ≤ TKC * (gr B) B + (VB B) B - (Eb B) B - ((KR 0) B) B - (LL B) B + 2 * ∑ k ∈ range NT0, rk k * b k * (LL (uu 0 k)) B + … + quad NT0 NN b
  subst d
  --> hf : B + q ∈ Nice
  --> ⊢ … ≤ (gr (B + q)) (B + q) / 2 - ((pot nucV nucV_w) (B + q)) (B + q) + (∑ A ∈ range 4, nZ A * (((GP (7 + A)).pot A) (B + q)) (B + q) + (ip ((B + q) * Vt)) (B + q)) - ((KR 0) (B + q)) (B + q) - (LL (B + q)) (B + q) + 2 * ∑ k ∈ range NT0, rk k * b k * (LL (uu 0 k)) (B + q) + … + … + … + NQf q + quad NT0 NN b
  simp only [← VB_apply] at h1 ⊢
  --> h1 : … ≤ … + (VB q) q + NQf q
  --> ⊢ … ≤ … + (… + (VB (B + q)) (B + q)) - ((KR 0) (B + q)) (B + q) - (LL (B + q)) (B + q) + … + … + … + … + NQf q + quad NT0 NN b
  generalize ∑ A ∈ range 4, nZ A * (GP (7 + A)).pot A (B + q) (B + q) = W at *; generalize pot nucV nucV_w (B + q) (B + q) = V at *
  --> W V : ℝ;  h2 : V ≤ W + (Eb B) B + … + …
  --> ⊢ … ≤ (gr (B + q)) (B + q) / 2 - V + (W + (VB (B + q)) (B + q)) - ((KR 0) (B + q)) (B + q) - (LL (B + q)) (B + q) + … + … + … + … + NQf q + quad NT0 NN b
  bil at h2 ⊢; simp only [mul_add (rk _ * _), sum_add_distrib, gr_comm q B, VB_symm q B, KR_symm 0 q B, LL_symm q B] at h2 ⊢
  --> h2 : V ≤ … + 25 * (4 * pr 11 * ((gr B) B + (gr B) q + ((gr B) q + (gr q) q)) + 4 * pr 12 * (gr q) q + pr 13 * (ip q) q)
  --> ⊢ … ≤ ((gr B) B + (gr B) q + ((gr B) q + (gr q) q)) / 2 - V + (W + ((VB B) B + (VB B) q + ((VB B) q + (VB q) q))) - (((KR 0) B) B + ((KR 0) B) q + (((KR 0) B) q + ((KR 0) q) q)) - ((LL B) B + (LL B) q + ((LL B) q + (LL q) q)) + 2 * (∑ x ∈ range NT0, rk x * b x * (LL (uu 0 x)) B + ∑ x ∈ range NT0, rk x * b x * (LL (uu 0 x)) q) + … + … + … + NQf q + quad NT0 NN b
  rw [TKC] at h1 h3 h6
  --> h1 : … ≤ (1 / 2 - 100 * pr 11 - pr 17 - 100 * pr 12) * (gr q) q + (pr 18 - 25 * pr 13) * (ip q) q + (VB q) q + NQf q
  --> h6 : … ≤ 2 * (1 / 2 - 100 * pr 11) * (gr B) q + 2 * (VB B) q - 2 * (LL B) q + … + … + …
  --> h3 : 0 ≤ (1 / 2 - 100 * pr 11) * (gr B) B + (VB B) B - (Eb B) B - ((KR 0) B) B - (LL B) B + … + … + quad NT0 NN b
  linear_combination h1 + h2 + h3 + h4 + h5 + h6

variable {n : ℕ} {α : Fin n → Tr}
def ON (α : Fin n → Tr) : Prop := ∀ i j, ip (α i) (α j) = if i = j then 1 else 0
theorem ON.bess (h : ON α) (f : Tr) : ∑ i, ip f (α i) ^ 2 ≤ ip f f := by
  rw [ip_sq]; simp only [ip_comm f, ip_def]
  --> ⊢ ∑ x, (∫ (x_1 : Space), (α x).v x_1 * f.v x_1) ^ 2 ≤ ∫ (x : Space), f.v x ^ 2
  exact bessel univ (fun i _ => (α i).rapid.memLp) (fun i _ j _ => (ip_def ..).symm.trans (h i j)) f.rapid.memLp
def tau (α : Fin n → Tr) : ℝ := ∑ i, ∑ k ∈ range NT0, dk k * cof (α i) k ^ 2
theorem ON.tr (h : ON α) (E : Eri.Facts) (d : ℕ → ℝ) (hd : ∀ k, 0 ≤ d k) {A} (hA : psd NT0 A) :
    ∑ i, quad NT0 A (cof (α i)) ≤ (1 + ∑ i, ∑ k ∈ range NT0, d k * cof (α i) k ^ 2) * ∑ k ∈ range NT0, A k k / (1 + d k) := by
  set t := ∑ i, ∑ k ∈ range NT0, d k * cof (α i) k ^ 2 with ht
  --> ⊢ ∑ i, quad NT0 A (cof (α i)) ≤ (1 + t) * ∑ k ∈ range NT0, A k k / (1 + d k)
  have nn (y : ℕ → ℝ) : 0 ≤ ∑ k ∈ range NT0, d k * y k ^ 2 := sum_nonneg fun k _ => mul_nonneg (hd k) (sq_nonneg _)
  have t0 : 0 ≤ t := sum_nonneg fun i _ => nn _
  have := psd_trace hA (B := fun k l => (if k = l then (1 + t) / (1 + d k) else 0) - ∑ i, cof (α i) k * cof (α i) l) (fun x => by
    --> x : ℕ → ℝ
    obtain ⟨y, hy⟩ : ∃ y : ℕ → ℝ, ∀ k, x k = (1 + d k) * y k := ⟨_, fun k => (mul_div_cancel₀ _ (by have := hd k; positivity)).symm⟩
    have a := quad_sq NT0 univ (fun _ => 1) (fun i => cof (α i)) x
    --> a : quad NT0 (fun i j => ∑ e, 1 * (cof (α e) i * cof (α e) j)) x = ∑ e, 1 * (∑ i ∈ range NT0, x i * cof (α e) i) ^ 2
    let u (i : Fin n) := ∑ k ∈ range NT0, y k * cof (α i) k
    let v (i : Fin n) := ∑ k ∈ range NT0, d k * y k * cof (α i) k
    have c : ∑ i, u i ^ 2 ≤ ∑ k ∈ range NT0, y k ^ 2 := by
      have c := h.bess (lin y (uu 0))
      --> c : ∑ i, (ip (lin y (uu 0))) (α i) ^ 2 ≤ (ip (lin y (uu 0))) (lin y (uu 0))
      rw [lin, quad_bf ip NT0 (uu 0) y fun k a l b => uu_on E three_pos a b, quad_diagonal] at c
      --> c : ∑ i, (ip (∑ k ∈ range NT0, y k • uu 0 k)) (α i) ^ 2 ≤ ∑ i ∈ range NT0, 1 * y i ^ 2
      simpa only [bf_suml, one_mul, u, cof] using c
    have e : ∑ i, v i ^ 2 ≤ t * ∑ k ∈ range NT0, d k * y k ^ 2 := by
      rw [ht, sum_mul]; /-> ⊢ ∑ i, v i ^ 2 ≤ ∑ i, (∑ k ∈ range NT0, d k * cof (α i) k ^ 2) * ∑ k ∈ range NT0, d k * y k ^ 2 -/ exact sum_le_sum fun i _ => sum_sq_le_sum_mul_sum_of_sq_le_mul _ (fun k _ => mul_nonneg (hd k) (sq_nonneg _)) (fun k _ => mul_nonneg (hd k) (sq_nonneg _)) fun k _ => le_of_eq (by ring)
    have f : 2 * ∑ i, u i * v i ≤ t * ∑ k ∈ range NT0, y k ^ 2 + ∑ k ∈ range NT0, d k * y k ^ 2 :=
      two_mul_le_add_of_sq_le_mul (by positivity) (nn y) ((sum_mul_sq_le_sq_mul_sq _ u v).trans ((mul_le_mul c e (by positivity) (by positivity)).trans_eq (by ring)))
    show 0 ≤ quad _ _ _
    --> ⊢ 0 ≤ quad NT0 (fun k l => (if k = l then (1 + t) / (1 + d k) else 0) - ∑ i, cof (α i) k * cof (α i) l) x
    simp only [one_mul] at a
    --> a : quad NT0 (fun i j => ∑ x, cof (α x) i * cof (α x) j) x = ∑ x_1, (∑ i ∈ range NT0, x i * cof (α x_1) i) ^ 2
    rw [quad_sub, a, quad_diagonal, sc (B := fun k => (1 + t) * (y k ^ 2 + d k * y k ^ 2)) fun k _ => by have := hd k; rw [hy]; /-> k : ℕ;  x✝ : k < NT0;  this : 0 ≤ d k  ⊢ (1 + t) / (1 + d k) * ((1 + d k) * y k) ^ 2 = (1 + t) * (y k ^ 2 + d k * y k ^ 2) -/ field_simp,
      sum_congr (s₁ := univ) rfl (g := fun i => u i ^ 2 + v i ^ 2 + 2 * (u i * v i)) fun i _ => by simp only [hy, add_mul, one_mul, sum_add_distrib, u, v]; /-> i : Fin n;  x✝ : i ∈ univ  ⊢ (∑ x ∈ range NT0, y x * cof (α i) x + ∑ x ∈ range NT0, d x * y x * cof (α i) x) ^ 2 = (∑ x ∈ range NT0, y x * cof (α i) x) ^ 2 + (∑ x ∈ range NT0, d x * y x * cof (α i) x) ^ 2 + 2 * ((∑ x ∈ range NT0, y x * cof (α i) x) * ∑ x ∈ range NT0, d x * y x * cof (α i) x) -/ ring]
    --> ⊢ 0 ≤ ∑ i ∈ range NT0, (1 + t) * (y i ^ 2 + d i * y i ^ 2) - ∑ i, (u i ^ 2 + v i ^ 2 + 2 * (u i * v i))
    simp only [← mul_sum, sum_add_distrib]; linarith) fun k _ l _ => by
      --> k : ℕ;  x✝¹ : k < NT0;  l : ℕ;  x✝ : l < NT0
      --> ⊢ (if k = l then (1 + t) / (1 + d k) else 0) - ∑ i, cof (α i) k * cof (α i) l = (if l = k then (1 + t) / (1 + d l) else 0) - ∑ i, cof (α i) l * cof (α i) k
      by_cases e : k = l
      --> e : k = l
      · rw [e]
      --> e : ¬k = l
      · simp only [if_neg e, if_neg (Ne.symm e), mul_comm]
  --> this : 0 ≤ ∑ i ∈ range NT0, ∑ j ∈ range NT0, A i j * ((if i = j then (1 + t) / (1 + d i) else 0) - ∑ i_1, cof (α i_1) i * cof (α i_1) j)
  simp only [mul_sub, sum_sub_distrib, sub_nonneg] at this
  --> this : ∑ x ∈ range NT0, ∑ x_1 ∈ range NT0, A x x_1 * ∑ i, cof (α i) x * cof (α i) x_1 ≤ ∑ x ∈ range NT0, ∑ x_1 ∈ range NT0, A x x_1 * if x = x_1 then (1 + t) / (1 + d x) else 0
  rw [mul_sum]; refine le_of_eq_of_le ?_ (this.trans_eq (sc fun k hk => by simp [hk]; /-> k : ℕ;  hk : k < NT0  ⊢ A k k * ((1 + t) / (1 + d k)) = (1 + t) * (A k k / (1 + d k)) -/ ring))
  --> ⊢ ∑ i, quad NT0 A (cof (α i)) = ∑ x ∈ range NT0, ∑ x_1 ∈ range NT0, A x x_1 * ∑ i, cof (α i) x * cof (α i) x_1
  simp only [quad, mul_sum]; rw [sum_comm]; refine sc fun k _ => ?_; rw [sum_comm]; /-> k : ℕ;  x✝ : k < NT0  ⊢ ∑ y ∈ range NT0, ∑ x, cof (α x) k * A k y * cof (α x) y = ∑ x ∈ range NT0, ∑ i, A k x * (cof (α i) k * cof (α i) x) -/ exact sc fun _ _ => sum_congr rfl fun _ _ => by ring
theorem ON.err (h : ON α) (E : Eri.Facts) (s) {v : ℕ → Tr} (hv : ∀ k, v k ∈ Nice) : ∑ i, Err (lin (cof (α i)) s) (lin (cof (α i)) v) ≤ (1 + tau α) * ∑ k ∈ range NT0, Err (s k) (v k) / (1 + dk k) := by
  have e (x : ℕ → ℝ) : Err (lin x s) (lin x v) = quad NT0 (fun k l => Cb (s k) (s l) - 2 * ip (s k) (v l) + 1 / (4 * π) * gr (v k) (v l)) x := by
    simp only [Err, lin, bf_sum, mul_sum, ← sum_add_distrib, ← sum_sub_distrib]; /-> ⊢ ∑ x_1 ∈ range NT0, ∑ x_2 ∈ range NT0, (x x_1 * (x x_2 * (Cb (s x_1)) (s x_2)) - 2 * (x x_1 * (x x_2 * (ip (s x_1)) (v x_2))) + 1 / (4 * π) * (x x_1 * (x x_2 * (gr (v x_1)) (v x_2)))) = … -/ exact sc fun _ _ => sc fun _ _ => by ring
  simp only [e]; refine h.tr E dk (fun _ => abs_nonneg _) fun x => le_of_le_of_eq ?_ (e x)
  --> x : ℕ → ℝ  ⊢ 0 ≤ Err (lin x s) (lin x v)
  have := poisson (lin x s) (lin_nice x hv); rw [Err]; /-> this : 2 * (ip (lin x s)) (lin x v) ≤ (Cb (lin x s)) (lin x s) + 1 / (4 * π) * (gr (lin x v)) (lin x v)  ⊢ 0 ≤ (Cb (lin x s)) (lin x s) - 2 * (ip (lin x s)) (lin x v) + 1 / (4 * π) * (gr (lin x v)) (lin x v) -/ linarith

theorem sum_Hf (F : All) (h : ON α) (hn : ∀ i, α i ∈ Nice) : 0 ≤ ∑ i, Hf (α i) + LOSS := by
  have h0 := sum_le_sum fun i (_ : i ∈ univ) => Hf_ge F (hn i)
  --> h0 : ∑ i, LW * ∑ k ∈ range NT0, dk k * cof (α i) k ^ 2 ≤ ∑ i, (Hf (α i) + (∑ j ∈ range NT0, rk j * Err (lin (cof (α i)) fun x => uu 0 j * uu 0 x) (lin (cof (α i)) fun x => vf x j)) / pr 9 + Err (lin (cof (α i)) res) (lin (cof (α i)) wu) / (4 * π * pr 17) + NQf (Qp (α i)) + quad NT0 NN (cof (α i)))
  simp only [sum_add_distrib, ← sum_div, ← mul_sum] at h0
  --> h0 : LW * ∑ i, … ≤ ∑ x, Hf (α x) + (∑ i, ∑ j ∈ range NT0, …) / pr 9 + (∑ i, …) / (4 * π * pr 17) + ∑ x, NQf (Qp (α x)) + ∑ x, quad NT0 NN (cof (α x))
  have p9 := pr_pos 9; have p17 := pr_pos 17
  --> p9 : 0 < pr 9;  p17 : 0 < pr 17
  have h1 : ∑ i, ∑ j ∈ range NT0, rk j * Err (lin (cof (α i)) (uu 0 j * uu 0 ·)) (lin (cof (α i)) (vf · j)) ≤ (1 + tau α) * FIT := by
    rw [sum_comm]; simp only [← mul_sum]
    --> ⊢ ∑ x ∈ range NT0, rk x * ∑ i, Err (lin (cof (α i)) fun x_1 => uu 0 x * uu 0 x_1) (lin (cof (α i)) fun x_1 => vf x_1 x) ≤ (1 + tau α) * FIT
    refine (sle fun j _ => mul_le_mul_of_nonneg_left (h.err F.e _ (vf_nice · j)) (rk_nn j)).trans_eq ?_
    --> ⊢ ∑ i ∈ range NT0, rk i * ((1 + tau α) * ∑ k ∈ range NT0, Err (uu 0 i * uu 0 k) (vf k i) / (1 + dk k)) = (1 + tau α) * FIT
    simp only [mul_left_comm (rk _)]; rw [← mul_sum]; congr 1
    --> ⊢ ∑ i ∈ range NT0, rk i * ∑ k ∈ range NT0, Err (uu 0 i * uu 0 k) (vf k i) / (1 + dk k) = FIT
    simp only [mul_sum]; rw [sum_comm]; refine sc fun k hk => ?_
    --> k : ℕ;  hk : k < NT0
    --> ⊢ ∑ x ∈ range NT0, rk x * (Err (uu 0 x * uu 0 k) (vf k x) / (1 + dk k)) = (mK k k - 2 * (mV k k + mg k - RUk k) + 1 / (4 * π) * VGk k) / (1 + dk k)
    simp only [← mul_div_assoc, ← sum_div]; congr 1
    --> ⊢ ∑ i ∈ range NT0, rk i * Err (uu 0 i * uu 0 k) (vf k i) = … + 1 / (4 * π) * VGk k
    have g : ip (gg k) (uu 0 k) = mg k := by simp only [gg, gg0, sum_mul, smul_mul_assoc, uu, ou, bf_sum, ip_bs3, if_true]; /-> ⊢ ∑ x ∈ range (ns (om1 k)), og (om1 k) (oi 0 k) x * ∑ x_1 ∈ range (ns (min (ob 0 k) 1)), oU 0 (min (ob 0 k) 1) (oi 0 k) x_1 * (tpre (om1 k) x x_1 * tov (om1 k) x x_1 (sa (NS - 1)) (sh0 (NS - 1) 1)) = mg k -/ rfl
    rw [← mK_eq F.e, ← mV_eq, ← g, ← res_ip F.e F.r hk, ← vf_gr, KR0, VB_apply, res]; bil
    --> ⊢ … = ∑ j ∈ range NT0, rk j * (Cb (uu 0 j * uu 0 k)) (uu 0 j * uu 0 k) - 2 * ((ip (uu 0 k * Vt)) (uu 0 k) + (ip (gg k)) (uu 0 k) - ((ip (uu 0 k * Vt)) (uu 0 k) + (ip (gg k)) (uu 0 k) - (ip (∑ j ∈ range NT0, rk j • (uu 0 j * vf k j))) (uu 0 k))) + 1 / (4 * π) * ∑ j ∈ range NT0, rk j * (gr (vf k j)) (vf k j)
    simp only [sub_sub_cancel, bf_suml, mul_sum, ← sum_add_distrib, ← sum_sub_distrib]
    --> ⊢ … = ∑ x ∈ range NT0, (rk x * (Cb (uu 0 x * uu 0 k)) (uu 0 x * uu 0 k) - 2 * (rk x * (ip (uu 0 x * vf k x)) (uu 0 k)) + 1 / (4 * π) * (rk x * (gr (vf k x)) (vf k x)))
    exact sc fun j _ => by rw [Err, ip_mul _ (vf ..), ip_comm]; /-> j : ℕ;  x✝ : j < NT0  ⊢ rk j * ((Cb (uu 0 j * uu 0 k)) (uu 0 j * uu 0 k) - 2 * (ip (vf k j)) (uu 0 j * uu 0 k) + 1 / (4 * π) * (gr (vf k j)) (vf k j)) = rk j * (Cb (uu 0 j * uu 0 k)) (uu 0 j * uu 0 k) - 2 * (rk j * (ip (vf k j)) (uu 0 j * uu 0 k)) + 1 / (4 * π) * (rk j * (gr (vf k j)) (vf k j)) -/ ring
  have h2 : _ ≤ (1 + tau α) * RES := (h.err F.e res wu_nice).trans_eq (by
    --> ⊢ (1 + tau α) * ∑ k ∈ range NT0, Err (res k) (wu k) / (1 + dk k) = (1 + tau α) * RES
    rw [RES, ← res_Cb F.e F.r, ← sum_add_distrib]; congr 1; refine sc fun k hk => ?_
    --> k : ℕ;  hk : k < NT0
    --> ⊢ Err (res k) (wu k) / (1 + dk k) = (Cb (res k)) (res k) / (1 + dk k) + (8 * π * wk k * RUk k + 4 * π * wk k ^ 2 * mT k k) / (1 + dk k)
    rw [Err, wu]; bil; rw [res_ip F.e F.r hk, mT_eq]; field_simp; /-> ⊢ ((Cb (res k)) (res k) - -(2 * 4 * π * wk k * RUk k) + 4 * π * wk k ^ 2 * mT k k) / (1 + dk k) = ((Cb (res k)) (res k) + π * wk k * (RUk k * 8 + 4 * wk k * mT k k)) / (1 + dk k) -/ ring)
  --> h2 : ∑ i, Err (lin (cof (α i)) res) (lin (cof (α i)) wu) ≤ (1 + tau α) * RES
  have h3 : ∑ i, NQf (Qp (α i)) ≤ NQT := by
    unfold NQf; rw [sum_comm]; refine sle fun m hm => ?_; rw [sum_comm]; refine sle fun c hc => ?_; rw [sum_comm]; refine sle fun l _ => ?_
    --> m : ℕ;  hm : m < MK;  c : ℕ;  hc : c < dg m;  l : ℕ;  x✝ : l < ni 24
    --> ⊢ ∑ x, (ip (nuf m c l)) (Qp (α x)) ^ 2 ≤ ∑ i ∈ range (gn m), nu m l i * ∑ j ∈ range (gn m), nu m l j * gS m i j
    refine le_of_le_of_eq (b := ip (nuf m c l) (nuf m c l)) ?_ (by simp only [nuf, bf_sum, ip_gb hm hc hc, and_self, if_true])
    --> ⊢ ∑ x, (ip (nuf m c l)) (Qp (α x)) ^ 2 ≤ (ip (nuf m c l)) (nuf m c l)
    generalize nuf m c l = g
    --> g : Tr  ⊢ ∑ x, (ip g) (Qp (α x)) ^ 2 ≤ (ip g) g
    have s (f g : Tr) : ip g (Qp f) = ip (Qp g) (Qp f) := by rw [Qp.eq_1 g, LinearMap.map_sub₂, Qp_lin F.e, sub_zero]
    have t (f : Tr) : ip g (Qp f) = ip (Qp g) f := by rw [s, ip_comm, ← s, ip_comm]
    simp only [t]; /-> ⊢ ∑ x, (ip (Qp g)) (α x) ^ 2 ≤ (ip g) g -/ linarith [h.bess (Qp g), s g g, cs_form ip ip_comm ip_nonneg one_pos g (Qp g)]
  have h4 := h.tr F.e (fun _ => 0) (fun _ => le_rfl) (A := NN) (psd_gram NT0 (range NT0) nuu)
  --> h4 : ∑ i, quad NT0 NN (cof (α i)) ≤ (1 + ∑ i, ∑ k ∈ range NT0, 0 * cof (α i) k ^ 2) * ∑ k ∈ range NT0, NN k k / (1 + 0)
  simp only [zero_mul, sum_const_zero, add_zero, one_mul, div_one] at h4
  --> h4 : ∑ i, quad NT0 NN (cof (α i)) ≤ ∑ x ∈ range NT0, NN x x
  grw [h1, h2, h3, h4] at h0
  --> h0 : … ≤ ∑ x, Hf (α x) + (1 + tau α) * FIT / pr 9 + (1 + tau α) * RES / (4 * π * pr 17) + NQT + ∑ x ∈ range NT0, NN x x
  simp only [NN, tau, LW] at h0; rw [LOSS, LW]; /-> h0 : (FIT / pr 9 + RES / (4 * π * pr 17)) * … ≤ ∑ x, Hf (α x) + (1 + ∑ i, ∑ k ∈ range NT0, dk k * cof (α i) k ^ 2) * FIT / pr 9 + (1 + ∑ i, ∑ k ∈ range NT0, dk k * cof (α i) k ^ 2) * RES / (4 * π * pr 17) + NQT + ∑ x ∈ range NT0, ∑ j ∈ range NT0, nuu x j * nuu x j  ⊢ 0 ≤ ∑ i, Hf (α i) + (FIT / pr 9 + RES / (4 * π * pr 17) + NQT + ∑ k ∈ range NT0, ∑ j ∈ range NT0, nuu k j * nuu k j) -/ linear_combination h0

theorem E1_ge (F : All) (h : ON α) (hn : ∀ i, α i ∈ Nice) : XR - LOSS - n * pr 18 ≤ E1 α + ip (rho α) hv := by
  have h1 := sum_Hf F h hn
  --> h1 : 0 ≤ ∑ i, Hf (α i) + LOSS
  have h2 := exch_le F.t F.z (univ.disjSum (range NT0)) (Sum.elim (fun _ => 1) fun k => -rk k) (Sum.elim α (uu 0))
  --> h2 : ∑ p ∈ univ.disjSum (range NT0), ∑ q ∈ univ.disjSum (range NT0), Sum.elim (fun x => 1) (fun k => -rk k) p * Sum.elim (fun x => 1) (fun k => -rk k) q * ((Cb (Sum.elim α (uu 0) p * Sum.elim α (uu 0) q)) (Sum.elim α (uu 0) p * Sum.elim α (uu 0) q) - 2 * (ip (Sum.elim α (uu 0) p)) (Sum.elim α (uu 0) q) * (LL (Sum.elim α (uu 0) p)) (Sum.elim α (uu 0) q)) ≤ 0
  simp only [sum_disjSum, Sum.elim_inl, Sum.elim_inr, sum_add_distrib] at h2
  have a1 : ∑ i, ∑ j, 1 * 1 * (Cb (α i * α j) (α i * α j) - 2 * ip (α i) (α j) * LL (α i) (α j)) = XX α - 2 * ∑ i, LL (α i) (α i) := by
    simp [h _ _, XX, mul_sum]
  have a2 : ∑ i, ∑ k ∈ range NT0, 1 * -rk k * (Cb (α i * uu 0 k) (α i * uu 0 k) - 2 * ip (α i) (uu 0 k) * LL (α i) (uu 0 k)) =
      2 * ∑ i, ∑ k ∈ range NT0, rk k * cof (α i) k * LL (uu 0 k) (α i) - ∑ i, KR 0 (α i) (α i) := by
    simp only [KR0, mul_sum, ← sum_sub_distrib]; /-> ⊢ … = ∑ x, ∑ x_1 ∈ range NT0, (2 * (rk x_1 * cof (α x) x_1 * (LL (uu 0 x_1)) (α x)) - rk x_1 * (Cb (uu 0 x_1 * α x)) (uu 0 x_1 * α x)) -/ exact sum_congr rfl fun i _ => sc fun k _ => by rw [mul_comm (α i), ip_comm, LL_symm, cof]; /-> i : Fin n;  x✝¹ : i ∈ univ;  k : ℕ;  x✝ : k < NT0  ⊢ 1 * -rk k * ((Cb (uu 0 k * α i)) (uu 0 k * α i) - 2 * (ip (uu 0 k)) (α i) * (LL (uu 0 k)) (α i)) = 2 * (rk k * (ip (uu 0 k)) (α i) * (LL (uu 0 k)) (α i)) - rk k * (Cb (uu 0 k * α i)) (uu 0 k * α i) -/ ring
  have a3 : ∑ k ∈ range NT0, ∑ i, -rk k * 1 * (Cb (uu 0 k * α i) (uu 0 k * α i) - 2 * ip (uu 0 k) (α i) * LL (uu 0 k) (α i)) =
      2 * ∑ i, ∑ k ∈ range NT0, rk k * cof (α i) k * LL (uu 0 k) (α i) - ∑ i, KR 0 (α i) (α i) := by
    rw [sum_comm]; simp only [KR0, mul_sum, ← sum_sub_distrib]; /-> ⊢ ∑ y, ∑ x ∈ range NT0, -rk x * 1 * ((Cb (uu 0 x * α y)) (uu 0 x * α y) - 2 * (ip (uu 0 x)) (α y) * (LL (uu 0 x)) (α y)) = ∑ x, ∑ x_1 ∈ range NT0, (2 * (rk x_1 * cof (α x) x_1 * (LL (uu 0 x_1)) (α x)) - rk x_1 * (Cb (uu 0 x_1 * α x)) (uu 0 x_1 * α x)) -/ exact sum_congr rfl fun i _ => sc fun k _ => by rw [cof]; /-> i : Fin n;  x✝¹ : i ∈ univ;  k : ℕ;  x✝ : k < NT0  ⊢ -rk k * 1 * ((Cb (uu 0 k * α i)) (uu 0 k * α i) - 2 * (ip (uu 0 k)) (α i) * (LL (uu 0 k)) (α i)) = 2 * (rk k * (ip (uu 0 k)) (α i) * (LL (uu 0 k)) (α i)) - rk k * (Cb (uu 0 k * α i)) (uu 0 k * α i) -/ ring
  have a4 : ∑ k ∈ range NT0, ∑ l ∈ range NT0, -rk k * -rk l * (Cb (uu 0 k * uu 0 l) (uu 0 k * uu 0 l) - 2 * ip (uu 0 k) (uu 0 l) * LL (uu 0 k) (uu 0 l)) = 2 * XR := by
    rw [sum_comm, XR, mul_sum]; refine sc fun k hk => ?_
    --> k : ℕ;  hk : k < NT0
    --> ⊢ ∑ x ∈ range NT0, -rk x * -rk k * ((Cb (uu 0 x * uu 0 k)) (uu 0 x * uu 0 k) - 2 * (ip (uu 0 x)) (uu 0 k) * (LL (uu 0 x)) (uu 0 k)) = 2 * (rk k * mK k k / 2 - rk k ^ 2 * (mL k k + 2 * pr 0 * mT k k))
    rw [sc fun l hl => by rw [uu_on F.e three_pos hl hk], ← mK_eq F.e, ← mL_eq F.q.1.2.1, KR0, mul_sum]
    --> ⊢ ∑ i ∈ range NT0, -rk i * -rk k * ((Cb (uu 0 i * uu 0 k)) (uu 0 i * uu 0 k) - (2 * if i = k then 1 else 0) * (LL (uu 0 i)) (uu 0 k)) = 2 * ((∑ i ∈ range NT0, rk k * (rk i * (Cb (uu 0 i * uu 0 k)) (uu 0 i * uu 0 k))) / 2 - rk k ^ 2 * (LL (uu 0 k)) (uu 0 k))
    simp only [neg_mul_neg, mul_sub, sum_sub_distrib, mul_comm (rk _) (rk k), mul_assoc]; simp [hk]; /-> ⊢ ∑ x ∈ range NT0, rk k * (rk x * (Cb (uu 0 x * uu 0 k)) (uu 0 x * uu 0 k)) - rk k * (rk k * (2 * (LL (uu 0 k)) (uu 0 k))) = 2 * (… / 2) - 2 * (rk k ^ 2 * (LL (uu 0 k)) (uu 0 k)) -/ ring
  simp only [Hf, sum_add_distrib, sum_sub_distrib, ← mul_sum, h _ _, if_true, sum_const, card_univ, Fintype.card_fin, nsmul_eq_mul] at h1
  --> h1 : 0 ≤ ∑ x, (gr (α x)) (α x) / 2 - ∑ x, ((pot nucV nucV_w) (α x)) (α x) + ∑ x, (ip (α x * α x)) hv - ∑ x, ((KR 0) (α x)) (α x) - ∑ x, (LL (α x)) (α x) + 2 * ∑ i, ∑ k ∈ range NT0, rk k * cof (α i) k * (LL (uu 0 k)) (α i) + pr 18 * (↑n * 1) + LOSS
  rw [E1, rho, LinearMap.map_sum₂, sum_sub_distrib]; /-> ⊢ XR - LOSS - ↑n * pr 18 ≤ ∑ x, (gr (α x)) (α x) / 2 - ∑ x, ((pot nucV nucV_w) (α x)) (α x) - XX α / 2 + ∑ i, (ip (α i * α i)) hv -/ linarith

theorem lower (F : All) (α : Fin 13 → Space → ℝ) (β : Fin 12 → Space → ℝ) (ha : AreOrbitals α) (hb : AreOrbitals β) : ELO ≤ hartreeFock nuclei α β := by
  have S {n} {α : Fin n → Space → ℝ} (h : AreOrbitals α) : ∃ a : Fin n → Tr, α = (fun i => (a i).v) ∧ XR - LOSS - n * pr 18 ≤ E1 a + ip (rho a) hv := by
    have t (i : Fin n) : Test (α i) := ⟨(h.1 i).1, (h.1 i).2⟩
    exact ⟨fun i => .mk _ (t i).trial, rfl, E1_ge F (fun i j => (ip_def ..).trans (h.2 i j)) fun i => ⟨(t i).smooth.differentiable (by simp), fun k => ((t i).pd _).trial⟩⟩
  obtain ⟨a, rfl, h1⟩ := S ha
  --> a : Fin 13 → Tr;  h1 : XR - LOSS - ↑13 * pr 18 ≤ E1 a + (ip (rho a)) hv
  --> ha : AreOrbitals fun i => (a i).v  ⊢ ELO ≤ hartreeFock nuclei (fun i => (a i).v) β
  obtain ⟨b, rfl, h2⟩ := S hb
  --> b : Fin 12 → Tr;  h2 : XR - LOSS - ↑12 * pr 18 ≤ E1 b + (ip (rho b)) hv
  --> hb : AreOrbitals fun i => (b i).v  ⊢ ELO ≤ hartreeFock nuclei (fun i => (a i).v) fun i => (b i).v
  have := poisson (rho a + rho b) hv_nice
  --> this : 2 * (ip (rho a + rho b)) hv ≤ (Cb (rho a + rho b)) (rho a + rho b) + 1 / (4 * π) * (gr hv) hv
  rw [hv_gr, LinearMap.map_add₂] at this
  --> this : 2 * ((ip (rho a)) hv + (ip (rho b)) hv) ≤ (Cb (rho a + rho b)) (rho a + rho b) + 1 / (4 * π) * HGR
  rw [EE_eq, EE, nuc_val, ELO]; push_cast at h1 h2; /-> h1 : XR - LOSS - 13 * pr 18 ≤ E1 a + (ip (rho a)) hv;  h2 : XR - LOSS - 12 * pr 18 ≤ E1 b + (ip (rho b)) hv  ⊢ 9 / 2.18 + 27 / 11.52 + 108 / 6.292 + 3 / 9.34 + 12 / 4.112 + 36 / 5.228 - HGR / (8 * π) - 25 * pr 18 + 2 * (XR - LOSS) ≤ 9 / 2.18 + 27 / 11.52 + 108 / 6.292 + 3 / 9.34 + 12 / 4.112 + 36 / 5.228 + E1 a + E1 b + (Cb (rho a + rho b)) (rho a + rho b) / 2 -/ linear_combination h1 + h2 + this / 2
end HF
end
end

-- Module Main
def Main.Facts : Prop :=
  (((-(311.2476 : ℝ)) ≤ Numerics.«ELO») ∧ (Numerics.«EUP» < (-(307.0671 : ℝ)))) ∧
  True
theorem Facts.Tool (h : _root_.Facts) : Tool.Facts :=
  ⟨h.1, trivial⟩
theorem Facts.Eri (h : _root_.Facts) : Eri.Facts :=
  ⟨h.2.1, h.2.2.1, trivial⟩
theorem Facts.Up (h : _root_.Facts) : Up.Facts :=
  ⟨h.2.2.2.1, trivial⟩
theorem Facts.Res (h : _root_.Facts) : Res.Facts :=
  ⟨h.2.2.2.2.1, h.2.2.2.2.2.1, trivial⟩
theorem Facts.ZC (h : _root_.Facts) : ZC.Facts := …  -- left out, as it's much like another proof
theorem Facts.Nuc (h : _root_.Facts) : Nuc.Facts := …  -- left out, as it's much like another proof
theorem Facts.Kt (h : _root_.Facts) : Kt.Facts :=
  ⟨h.2.2.2.2.2.2.2.2.2.2.2.2.2.2.2.2.2.2.2.2.1, h.2.2.2.2.2.2.2.2.2.2.2.2.2.2.2.2.2.2.2.2.2.1, h.2.2.2.2.2.2.2.2.2.2.2.2.2.2.2.2.2.2.2.2.2.2.1, h.2.2.2.2.2.2.2.2.2.2.2.2.2.2.2.2.2.2.2.2.2.2.2.1, h.2.2.2.2.2.2.2.2.2.2.2.2.2.2.2.2.2.2.2.2.2.2.2.2.1, trivial⟩
theorem Facts.Cell (h : _root_.Facts) : Cell.Facts := …  -- left out, as it's much like another proof
theorem Facts.Qs (h : _root_.Facts) : Qs.Facts :=
  ⟨h.2.2.2.2.2.2.2.2.2.2.2.2.2.2.2.2.2.2.2.2.2.2.2.2.2.2.2.2.2.2.2.2.1, h.2.2.2.2.2.2.2.2.2.2.2.2.2.2.2.2.2.2.2.2.2.2.2.2.2.2.2.2.2.2.2.2.2.1, h.2.2.2.2.2.2.2.2.2.2.2.2.2.2.2.2.2.2.2.2.2.2.2.2.2.2.2.2.2.2.2.2.2.2.1, h.2.2.2.2.2.2.2.2.2.2.2.2.2.2.2.2.2.2.2.2.2.2.2.2.2.2.2.2.2.2.2.2.2.2.2.1, h.2.2.2.2.2.2.2.2.2.2.2.2.2.2.2.2.2.2.2.2.2.2.2.2.2.2.2.2.2.2.2.2.2.2.2.2.1, h.2.2.2.2.2.2.2.2.2.2.2.2.2.2.2.2.2.2.2.2.2.2.2.2.2.2.2.2.2.2.2.2.2.2.2.2.2.1, trivial⟩
theorem Facts.Low (h : _root_.Facts) : Low.Facts :=
  ⟨h.2.2.2.2.2.2.2.2.2.2.2.2.2.2.2.2.2.2.2.2.2.2.2.2.2.2.2.2.2.2.2.2.2.2.2.2.2.2.1, trivial⟩
theorem Facts.Main (h : _root_.Facts) : Main.Facts :=
  ⟨h.2.2.2.2.2.2.2.2.2.2.2.2.2.2.2.2.2.2.2.2.2.2.2.2.2.2.2.2.2.2.2.2.2.2.2.2.2.2.2.1, trivial⟩
section
theorem HF.both (F : HF.All) (U : Up.Facts) {a b : ℝ} (h : a ≤ Numerics.ELO ∧ Numerics.EUP < b) : Claim a ∧ ¬Claim b := by
  obtain ⟨α, β, x, y, z⟩ := HF.upper F.e U h.2
  --> α : Fin 13 → Space → ℝ;  β : Fin 12 → Space → ℝ;  x : AreOrbitals α;  y : AreOrbitals β
  --> z : hartreeFock nuclei α β < b
  have L : ∀ E ∈ {E | ∃ (α : Fin 13 → Space → ℝ) (β : Fin 12 → Space → ℝ), AreOrbitals α ∧ AreOrbitals β ∧ E = hartreeFock nuclei α β}, a ≤ E := by
    rintro _ ⟨α, β, x, y, rfl⟩; /-> x✝ : AreOrbitals α✝;  y✝ : AreOrbitals β✝;  z : hartreeFock nuclei α✝ β✝ < b  ⊢ a ≤ hartreeFock nuclei α β -/ exact h.1.trans (HF.lower F α β x y)
  exact ⟨le_csInf ⟨_, α, β, x, y, rfl⟩ L, not_le.2 ((csInf_le ⟨a, L⟩ ⟨α, β, x, y, rfl⟩).trans_lt z)⟩

theorem main : Facts → Claim (-311.2476) ∧ ¬Claim (-307.0671) := fun h =>
  HF.both ⟨h.Tool, h.ZC, h.Eri, h.Res, h.Nuc, h.Kt, h.Cell, h.Qs, h.Low⟩ h.Up h.Main.1
end
```
